# Critical charge for five bosons: bounds proved in Lean

## Problem

I want rigorous lower and upper bounds on the least charge that binds five identical spinless bosons of charge -1. The nucleus has any real charge Z > 0. It is fixed. The quantity is the infimum of the Z at which the lowest energy with all the bosons is strictly below that with one fewer. The Hamiltonian is the nonrelativistic Coulomb one for point charges, with no other interaction.

## Result

The exact value is between 3.387533 and 3.435010. The bounds differ by 1.4% of the upper one.

## The claim in Lean 4

```lean
import Mathlib

open MeasureTheory

abbrev Space := EuclideanSpace ℝ (Fin 3)

/-- `N` quantum particles: their masses, their potential energy, and a condition on their wave function. -/
structure Particles (N : ℕ) where
  mass : Fin N → ℝ
  potential : (Fin N → Space) → ℝ
  Allowed : ((Fin N → Space) → ℝ) → Prop

def Particles.IsState {N : ℕ} (S : Particles N) (ψ : (Fin N → Space) → ℝ) : Prop :=
  ContDiff ℝ (⊤ : ℕ∞) ψ ∧ HasCompactSupport ψ ∧ S.Allowed ψ ∧ ∫ x, ψ x ^ 2 = 1

noncomputable def kinetic {N : ℕ} (mass : Fin N → ℝ) (ψ : (Fin N → Space) → ℝ)
    (x : Fin N → Space) : ℝ :=
  ∑ i, ∑ k, fderiv ℝ ψ x (Pi.single i (EuclideanSpace.single k 1)) ^ 2 / (2 * mass i)

noncomputable def Particles.energy {N : ℕ} (S : Particles N) (ψ : (Fin N → Space) → ℝ) : ℝ :=
  ∫ x, (kinetic S.mass ψ x + S.potential x * ψ x ^ 2)

noncomputable def Particles.groundEnergy {N : ℕ} (S : Particles N) : ℝ :=
  sInf (S.energy '' {ψ | S.IsState ψ})

/-- The Pauli principle for electrons, of which the first `up` have spin up and the rest spin down. -/
def Pauli {N : ℕ} (up : ℕ) (ψ : (Fin N → Space) → ℝ) : Prop :=
  ∀ i j : Fin N, i ≠ j → (i.val < up ↔ j.val < up) → ∀ x, ψ (x ∘ Equiv.swap i j) = -ψ x

/-- The Coulomb energy of electrons at `x`, among nuclei given as (charge, position). -/
noncomputable def coulomb {N : ℕ} (nuclei : List (ℝ × Space)) (x : Fin N → Space) : ℝ :=
  ∑ i, ((∑ j ∈ Finset.Iio i, 1 / ‖x i - x j‖) - (nuclei.map fun n => n.1 / ‖x i - n.2‖).sum)

/-- The Coulomb repulsion of the nuclei, with each pair counted once. -/
noncomputable def nuclearRepulsion : List (ℝ × Space) → ℝ
  | [] => 0
  | n :: rest => (rest.map fun m => n.1 * m.1 / ‖n.2 - m.2‖).sum + nuclearRepulsion rest

/-- `N` electrons, `up` of them with spin up, among fixed nuclei. -/
noncomputable def molecule (N up : ℕ) (nuclei : List (ℝ × Space)) : Particles N where
  mass _ := 1
  potential x := coulomb nuclei x + nuclearRepulsion nuclei
  Allowed := Pauli up

/-- The same particles, with a further condition on their wave function. -/
def Particles.restrict {N : ℕ} (S : Particles N) (P : ((Fin N → Space) → ℝ) → Prop) : Particles N :=
  { S with Allowed := fun ψ => S.Allowed ψ ∧ P ψ }

/-- The same particles, with `V` added to their potential energy. -/
def Particles.perturb {N : ℕ} (S : Particles N) (V : (Fin N → Space) → ℝ) : Particles N :=
  { S with potential := fun x => S.potential x + V x }

/-- The energy levels, by the min-max principle. They are counted from 0, with multiplicity. -/
noncomputable def Particles.level {N : ℕ} (S : Particles N) (k : ℕ) : ℝ :=
  sInf {E | ∃ ψ : Fin (k + 1) → (Fin N → Space) → ℝ, ∀ c : Fin (k + 1) → ℝ, ∑ a, c a ^ 2 = 1 →
    S.IsState (∑ a, c a • ψ a) ∧ S.energy (∑ a, c a • ψ a) ≤ E}

noncomputable def mean {N : ℕ} (f ψ : (Fin N → Space) → ℝ) : ℝ :=
  ∫ x, f x * ψ x ^ 2

/-- The value of `A` in the ground state, or its least value if there are several: the lower limit of
`A ψ` as the energy of `ψ` tends to the lowest. -/
noncomputable def Particles.groundValue {N : ℕ} (S : Particles N) (A : ((Fin N → Space) → ℝ) → ℝ) : ℝ :=
  sSup {a | ∃ ε > 0, ∀ ψ, S.IsState ψ → S.energy ψ ≤ S.groundEnergy + ε → a ≤ A ψ}

/-- Moving point charges, among any fixed nuclei. Particles with the same label are identical and have
the same spin projection. They are bosons if that label is in `bosons`, and otherwise fermions. -/
noncomputable def moving (N : ℕ) (mass charge : Fin N → ℝ) (label : Fin N → ℕ) (bosons : List ℕ)
    (fixed : List (ℝ × Space)) : Particles N where
  mass := mass
  potential x := (∑ i, ((∑ j ∈ Finset.Iio i, charge i * charge j / ‖x i - x j‖) +
    (fixed.map fun n => charge i * n.1 / ‖x i - n.2‖).sum)) + nuclearRepulsion fixed
  Allowed ψ := ∀ i j, i ≠ j → label i = label j →
    ∀ x, ψ (x ∘ Equiv.swap i j) = if label i ∈ bosons then ψ x else -ψ x

noncomputable def full (Z : ℝ) : Particles 5 :=
  moving 5
    (mass := ![1, 1, 1, 1, 1])
    (charge := ![-1, -1, -1, -1, -1])
    (label := ![0, 0, 0, 0, 0])
    (bosons := [0]) (fixed := [(Z, !₂[0, 0, 0])])

noncomputable def fewer (Z : ℝ) : Particles 4 :=
  moving 4
    (mass := ![1, 1, 1, 1])
    (charge := ![-1, -1, -1, -1])
    (label := ![0, 0, 0, 0])
    (bosons := [0]) (fixed := [(Z, !₂[0, 0, 0])])

noncomputable def quantity : ℝ :=
  sInf {Z : ℝ | 0 < Z ∧ (full Z).groundEnergy < (fewer Z).groundEnergy}

def Claim (bound : ℝ) : Prop :=
  bound ≤ quantity
```

## Numerical facts

These assertions were checked in ball arithmetic. The proof assumes them, as the proposition `Facts` about exact real numbers, with their definitions in the namespace `Numerics`. A body of `...` stands for an array in the certificate.

```python
bits = 1024

big = real(2)**(1024-50)
def rn(x: Real, s: Real) -> Real:
    return (x+s)-s
def ll(a: Nat) -> Nat:
    return 0 if a<1 else 1 if a<4 else 2 if a<9 else 3 if a<16 else 4
def yc(a: Nat, t: Nat) -> Real:
    return ((1 if t==0 else 0) if a==0 else (1 if t==0 else 0) if a==1 else (1 if t==0 else 0) if a==2 else (1 if t==0 else 0) if a==3 else (1 if t==0 else 0) if a==4 else (1 if t==0 else 0) if a==5 else (-1 if t==0 else -1 if t==1 else 2 if t==2 else 0) if a==6 else (1 if t==0 else 0) if a==7 else (1 if t==0 else -1 if t==1 else 0) if a==8 else (3 if t==0 else -1 if t==1 else 0) if a==9 else (1 if t==0 else 0) if a==10 else (-1 if t==0 else -1 if t==1 else 4 if t==2 else 0) if a==11 else (-3 if t==0 else -3 if t==1 else 2 if t==2 else 0) if a==12 else (-1 if t==0 else -1 if t==1 else 4 if t==2 else 0) if a==13 else (1 if t==0 else -1 if t==1 else 0) if a==14 else (1 if t==0 else -3 if t==1 else 0) if a==15 else (1 if t==0 else -1 if t==1 else 0) if a==16 else (3 if t==0 else -1 if t==1 else 0) if a==17 else (-1 if t==0 else -1 if t==1 else 6 if t==2 else 0) if a==18 else (-3 if t==0 else -3 if t==1 else 4 if t==2 else 0) if a==19 else (3 if t==0 else 6 if t==1 else -24 if t==2 else 3 if t==3 else -24 if t==4 else 8 if t==5 else 0) if a==20 else (-3 if t==0 else -3 if t==1 else 4 if t==2 else 0) if a==21 else (-1 if t==0 else 6 if t==1 else 1 if t==2 else -6 if t==3 else 0) if a==22 else (1 if t==0 else -3 if t==1 else 0) if a==23 else (1 if t==0 else -6 if t==1 else 1 if t==2 else 0) if a==24 else 0)
# Left out here: 6 repetitive lines, which define ya, yb, yd.

def yw(a: Nat) -> Real:
    return (1.0 if a==0 else 3.0 if a==1 else 3.0 if a==2 else 3.0 if a==3 else 15.0 if a==4 else 15.0 if a==5 else 1.25 if a==6 else 15.0 if a==7 else 3.75 if a==8 else 4.375 if a==9 else 105.0 if a==10 else 2.625 if a==11 else 1.75 if a==12 else 2.625 if a==13 else 26.25 if a==14 else 4.375 if a==15 else 78.75 if a==16 else 39.375 if a==17 else 11.25 if a==18 else 5.625 if a==19 else 0.140625 if a==20 else 5.625 if a==21 else 2.8125 if a==22 else 39.375 if a==23 else 4.921875 if a==24 else 0)
def pk(l: Nat, j: Nat) -> Real:
    return ((1.0 if j==0 else 0) if l==0 else (3.0 if j==1 else 0) if l==1 else (-2.5 if j==0 else 7.5 if j==2 else 0) if l==2 else (-10.5 if j==1 else 17.5 if j==3 else 0) if l==3 else (3.375 if j==0 else -33.75 if j==2 else 39.375 if j==4 else 0) if l==4 else 0)
@table(300)
def ix(n: Nat) -> Real:
    return 1/(real(n)+1) if n%2==0 else 0
@table(17,17,17,17)
def tm(d: Nat, a: Nat, b: Nat, c: Nat) -> Real:
    return 1 if d==0 else 0 if d==1 else real(a)*(real(a)-1)*tm(d-2,a-2,b,c)+real(b)*(real(b)-1)*tm(d-2,a,b-2,c)+real(c)*(real(c)-1)*tm(d-2,a,b,c-2)
def gi(a: Nat, c: Nat, u: Nat, v: Nat, w: Nat) -> Real:
    return sum(yc(a,s)*yc(c,t)*tm(ll(a)+ll(c)+u+v+w,ya(a,s)+ya(c,t)+u,yb(a,s)+yb(c,t)+v,yd(a,s)+yd(c,t)+w) for s in range(6) for t in range(6))
assert all(yc(a,t)==0 or ya(a,t)+yb(a,t)+yd(a,t)==ll(a) for a in range(25) for t in range(6))
assert all(0<yw(a) for a in range(25))
assert all(yw(a)*gi(a,c,0,0,0)==(factorial(ll(a)+ll(c)+1) if a==c else 0) for a in range(25) for c in range(25))
@table(25,25,9,9,9)
def gm(a: Nat, c: Nat, u: Nat, v: Nat, w: Nat) -> Real:
    return sqrt(yw(a))*sqrt(yw(c))*gi(a,c,u,v,w)/factorial(ll(a)+ll(c)+u+v+w+1) if u+v+w<9 else 0
@table(9,9,9)
def mn(j: Nat, u: Nat, v: Nat) -> Real:
    return choose(j,u)*choose(u,v)
@table(25,25,25,25,9)
def sm(a: Nat, c: Nat, b: Nat, d: Nat, j: Nat) -> Real:
    return sum(gm(a,c,v,u-v,j-u)*gm(b,d,v,u-v,j-u)*mn(j,u,v) for u in range(j+1) for v in range(u+1))
def ihil(i: Nat, j: Nat) -> Real: ...
assert all(sum((765765/(real(i+u)+1) if (i+u)%2==0 else 0)*ihil(u,j) for u in range(9))==(765765 if i==j else 0) for i in range(9) for j in range(9))
@table(25,25,25,25,9)
def hh(a: Nat, c: Nat, b: Nat, d: Nat, j: Nat) -> Real:
    return sum(ihil(j,u)*sm(a,c,b,d,u) for u in range(9))
def lm(j: Nat, i: Nat) -> Real:
    return (real(i)*(real(i)+1) if j==i else 0)-(real(i)*(real(i)-1) if j==i-2 else 0)
@table(5,40)
def ph(l: Nat, j: Nat) -> Real:
    return sum(pk(l,i)*ix(j+i) for i in range(5))/(2*real(l)+1)
@table(7,40,40)
def ao(s: Nat, j: Nat, i: Nat) -> Real:
    return pk(s,j)*ph(s,i) if s<5 else (1 if j==i else 0) if s==5 else lm(j,i)
@table(400)
def jo(m: Nat) -> Real:
    return log(2) if m==0 else 1/real(m)-jo(m-1)
@table(520,400)
def jt(d: Nat, m: Nat) -> Real:
    return jo(m) if d==0 else ((real(d)-real(m)-1)*jt(d-1,m)+1/real(2)**d)/real(d)
@table(72,72,3)
def cf(j: Nat, i: Nat, s: Nat) -> Real:
    return choose(j,i)*choose(2,s)/real(2)**i*(-1)**(j-i)*sum(choose(i,u)*(-1)**u*ix(2*u+(j-i)+s) for u in range(i+1))
@table(40,40)
def leg(l: Nat, j: Nat) -> Real:
    return 0 if j>l or (l+j)%2==1 else sqrt(2*l+1)*(-1)**((l-j)//2)*choose(l,(l-j)//2)*choose(l+j,l)/real(2)**l
def pty(a: Nat) -> Nat: ...
def hz(a: Nat, c: Nat, b: Nat, d: Nat) -> Nat:
    return 1 if (pty(a)+pty(c)+pty(b)+pty(d))%2==0 and (pty(a)//2+pty(c)//2+pty(b)//2+pty(d)//2)%2==0 and (pty(a)//4+pty(c)//4+pty(b)//4+pty(d)//4)%2==0 else 0
assert all(hz(a,c,b,d)!=0 or all(hh(a,c,b,d,j)==0 for j in range(9)) for a in range(25) for c in range(25) for b in range(25) for d in range(25))
sq2 = sqrt(2/pi)
def gn() -> Nat: ...
def gA4(s: Nat, p: Nat, i: Nat, j: Nat) -> Real: ...
def gc4(s: Nat, p: Nat) -> Real: ...
def gK4(s: Nat) -> Nat: ...
def gp4(w: Nat, i: Nat) -> Nat: ...
assert all(all(gp4(w,i)<4 and all(i==j or gp4(w,i)!=gp4(w,j) for j in range(4)) for i in range(4)) and all(v==w or sum(0 if gp4(w,i)==gp4(v,i) else 1 for i in range(4))!=0 for v in range(24)) for w in range(24))
def gS4(s: Nat, p: Nat, i: Nat, j: Nat) -> Real:
    return gA4(s,p,min(i,j),max(i,j))
def gB4(s: Nat, q: Nat, w: Nat, i: Nat, j: Nat) -> Real:
    return gS4(s,q,gp4(w,i),gp4(w,j))
def gd4(s: Nat, p: Nat, q: Nat, w: Nat) -> Real:
    def m(i: Nat, j: Nat) -> Real:
        return gS4(s,p,i,j)+gB4(s,q,w,i,j)
    l00 = sqrt(m(0,0))
    l10 = (m(1,0))/l00
    l11 = sqrt(m(1,1)-l10*l10)
    l20 = (m(2,0))/l00
    l21 = (m(2,1)-l20*l10)/l11
    l22 = sqrt(m(2,2)-l20*l20-l21*l21)
    l30 = (m(3,0))/l00
    l31 = (m(3,1)-l30*l10)/l11
    l32 = (m(3,2)-l30*l20-l31*l21)/l22
    l33 = sqrt(m(3,3)-l30*l30-l31*l31-l32*l32)
    return l00*l11*l22*l33
def ge4(s: Nat, p: Nat, q: Nat, w: Nat, la: Real, en: Real) -> Real:
    def m(i: Nat, j: Nat) -> Real:
        return gS4(s,p,i,j)+gB4(s,q,w,i,j)
    l00 = sqrt(m(0,0))
    l10 = (m(1,0))/l00
    l11 = sqrt(m(1,1)-l10*l10)
    l20 = (m(2,0))/l00
    l21 = (m(2,1)-l20*l10)/l11
    l22 = sqrt(m(2,2)-l20*l20-l21*l21)
    l30 = (m(3,0))/l00
    l31 = (m(3,1)-l30*l10)/l11
    l32 = (m(3,2)-l30*l20-l31*l21)/l22
    l33 = sqrt(m(3,3)-l30*l30-l31*l31-l32*l32)
    u00 = 1/l00
    u11 = 1/l11
    u01 = -(l10*u00)/l11
    u22 = 1/l22
    u02 = -(l20*u00+l21*u01)/l22
    u12 = -(l21*u11)/l22
    u33 = 1/l33
    u03 = -(l30*u00+l31*u01+l32*u02)/l33
    u13 = -(l31*u11+l32*u12)/l33
    u23 = -(l32*u22)/l33
    def u(i: Nat, j: Nat) -> Real:
        return ((u00 if j==0 else u01 if j==1 else u02 if j==2 else u03 if j==3 else 0) if i==0 else (u11 if j==1 else u12 if j==2 else u13 if j==3 else 0) if i==1 else (u22 if j==2 else u23 if j==3 else 0) if i==2 else (u33 if j==3 else 0) if i==3 else 0)
    @table(4,4)
    def cv(i: Nat, j: Nat) -> Real:
        return sum(u(i,a)*u(j,a) for a in range(4))
    return (3/2*sum(cv(i,j)*sum(gS4(s,p,a,i)*gB4(s,q,w,a,j) for a in range(4)) for i in range(4) for j in range(4))+sq2*sum(la*sum(1/sqrt(cv(i,i)+cv(j,j)-2*cv(i,j)) for j in range(i))-1/sqrt(cv(i,i)) for i in range(4))-en)/(l00*l11*l22*l33)**3
assert all(0<gd4(s,p,q,w) for s in range(gn()) for p in range(gK4(s)) for q in range(gK4(s)) for w in range(24))
def gq4(s: Nat, la: Real, en: Real) -> Real:
    return sum(gc4(s,p)*gc4(s,q)*sum(ge4(s,p,q,w,la,en) for w in range(24)) for p in range(gK4(s)) for q in range(gK4(s)))
def gA5(s: Nat, p: Nat, i: Nat, j: Nat) -> Real: ...
def gc5(s: Nat, p: Nat) -> Real: ...
def gK5(s: Nat) -> Nat: ...
def gp5(w: Nat, i: Nat) -> Nat: ...
assert all(all(gp5(w,i)<5 and all(i==j or gp5(w,i)!=gp5(w,j) for j in range(5)) for i in range(5)) and all(v==w or sum(0 if gp5(w,i)==gp5(v,i) else 1 for i in range(5))!=0 for v in range(120)) for w in range(120))
def gS5(s: Nat, p: Nat, i: Nat, j: Nat) -> Real:
    return gA5(s,p,min(i,j),max(i,j))
def gB5(s: Nat, q: Nat, w: Nat, i: Nat, j: Nat) -> Real:
    return gS5(s,q,gp5(w,i),gp5(w,j))
def gd5(s: Nat, p: Nat, q: Nat, w: Nat) -> Real:
    def m(i: Nat, j: Nat) -> Real:
        return gS5(s,p,i,j)+gB5(s,q,w,i,j)
    l00 = sqrt(m(0,0))
    l10 = (m(1,0))/l00
    l11 = sqrt(m(1,1)-l10*l10)
    l20 = (m(2,0))/l00
    l21 = (m(2,1)-l20*l10)/l11
    l22 = sqrt(m(2,2)-l20*l20-l21*l21)
    l30 = (m(3,0))/l00
    l31 = (m(3,1)-l30*l10)/l11
    l32 = (m(3,2)-l30*l20-l31*l21)/l22
    l33 = sqrt(m(3,3)-l30*l30-l31*l31-l32*l32)
    l40 = (m(4,0))/l00
    l41 = (m(4,1)-l40*l10)/l11
    l42 = (m(4,2)-l40*l20-l41*l21)/l22
    l43 = (m(4,3)-l40*l30-l41*l31-l42*l32)/l33
    l44 = sqrt(m(4,4)-l40*l40-l41*l41-l42*l42-l43*l43)
    return l00*l11*l22*l33*l44
# Left out here: 39 repetitive lines, which define ge5.

assert all(0<gd5(s,p,q,w) for s in range(1) for p in range(gK5(s)) for q in range(gK5(s)) for w in range(120))
def gq5(s: Nat, la: Real, en: Real) -> Real:
    return sum(gc5(s,p)*gc5(s,q)*sum(ge5(s,p,q,w,la,en) for w in range(120)) for p in range(gK5(s)) for q in range(gK5(s)))

def k_g0() -> Real: ...
def K_g0() -> Nat: ...
def L_g0() -> Nat: ...
def nd_g0(i: Nat) -> Real: ...
def n_g0() -> Nat:
    return 2*K_g0()
assert 0<k_g0()
assert 6<=K_g0()
assert 9<=L_g0()
assert all(i==j or nd_g0(i)!=nd_g0(j) for i in range(n_g0()) for j in range(n_g0()))
@table(n_g0()+9)
def mu_g0(a: Nat) -> Real:
    return factorial(a)/(2*k_g0())**(a+1)
@table(n_g0()+1,n_g0()+1)
def pc_g0(m: Nat, a: Nat) -> Real:
    return (1 if a==0 else 0) if m==0 else (0 if a==0 else pc_g0(m-1,a-1))-nd_g0(m-1)*pc_g0(m-1,a)
@table(n_g0(),n_g0()+1)
def pw_g0(i: Nat, a: Nat) -> Real:
    return nd_g0(i)**a
@table(n_g0())
def dn_g0(i: Nat) -> Real:
    return prod(1 if j==i else nd_g0(i)-nd_g0(j) for j in range(n_g0()))
@table(n_g0(),n_g0())
def lc_g0(i: Nat, a: Nat) -> Real:
    return sum(pw_g0(i,b)*pc_g0(n_g0(),a+1+b) for b in range(n_g0()-a))/dn_g0(i)
@table(2*L_g0(),n_g0(),n_g0())
def hm_g0(j: Nat, b: Nat, a: Nat) -> Real:
    return factorial(a+b+2)/(2*k_g0())**(a+b+3)*sum(cf(j,i,s)*jt(a+b+2,a+i+s) for i in range(j+1) for s in range(3))
@table(2*L_g0(),n_g0(),n_g0())
def w1_g0(j: Nat, i: Nat, b: Nat) -> Real:
    return sum(lc_g0(i,a)*hm_g0(j,b,a) for a in range(n_g0()))
@table(2*L_g0(),n_g0(),n_g0())
def w2_g0(j: Nat, i: Nat, e: Nat) -> Real:
    return sum(lc_g0(e,b)*w1_g0(j,i,b) for b in range(n_g0()))
@table(n_g0(),n_g0(),2*L_g0())
def W_g0(i: Nat, e: Nat, j: Nat) -> Real:
    return w2_g0(j,i,e)+w2_g0(j,e,i)
@table(n_g0())
def xs_g0(i: Nat) -> Real:
    return big/1024*exp(2*k_g0()*nd_g0(i))
@table(n_g0())
def xt_g0(i: Nat) -> Real:
    return big/1024*exp(-2*k_g0()*nd_g0(i))
@table(K_g0(),K_g0())
def xB_g0(m: Nat, a: Nat) -> Real:
    return sqrt(2*k_g0())*choose(m,a)*(-2*k_g0())**a/factorial(a)
@table(K_g0(),K_g0())
def xF_g0(m: Nat, a: Nat) -> Real:
    return 2*k_g0()/sqrt(m+1)*choose(m+1,a+1)*(-2*k_g0())**a/factorial(a)
@table(K_g0(),K_g0())
def xI_g0(m: Nat, a: Nat) -> Real:
    return 0 if a<m else sum(xF_g0(m,b)*mu_g0(a+b+1) for b in range(m+1))
@table(K_g0()-6,K_g0()-6)
def xU_g0(m: Nat, a: Nat) -> Real:
    return xF_g0(m,a+1)/sqrt(m+1)-xF_g0(m+1,a+1)/sqrt(m+2)

# Left out here: 112 repetitive lines, which define k_g1, K_g1, L_g1, nd_g1, n_g1, mu_g1, pc_g1, pw_g1, dn_g1, lc_g1, hm_g1, w1_g1 and more.

def N_u() -> Real: ...
def lam_u() -> Real: ...
def E_u() -> Real: ...
def e0_u() -> Real: ...
def cw_u() -> Real: ...
def q1_u() -> Real: ...
def Bw_u() -> Real: ...
def tt_u() -> Real: ...
def th_u() -> Real: ...
def Cg_u() -> Real: ...
def rho_u() -> Real: ...
def M_u() -> Nat: ...
def NR_u() -> Nat: ...
def NT_u() -> Nat: ...
def NG_u() -> Nat: ...
def nmax_u() -> Nat: ...
def nl_u(l: Nat) -> Nat: ...
def ro_u(l: Nat) -> Nat: ...
def off_u(a: Nat) -> Nat: ...
def an_u(p: Nat) -> Nat: ...
def ri_u(p: Nat) -> Nat: ...
def xo_u(u: Nat, m: Nat) -> Real: ...
def Am_u(u: Nat, v: Nat) -> Real: ...
def xX_u(l: Nat, a: Nat, b: Nat) -> Real: ...
def xchi_u(t: Nat, l: Nat, a: Nat, b: Nat) -> Real: ...
def Zd_u(i: Nat, j: Nat) -> Real: ...
def ix2_u(p: Nat, q: Nat) -> Nat: ...
def nb_u(s: Nat) -> Nat: ...
def pa_u(s: Nat, i: Nat) -> Nat: ...
def pb_u(s: Nat, i: Nat) -> Nat: ...
def g_u() -> Real:
    return N_u()*(N_u()-1)/2*lam_u()
def ga_u() -> Real:
    return 2*rho_u()*q1_u()-2
def gb_u() -> Real:
    return 2*rho_u()*ga_u()-rho_u()**2*q1_u()-Bw_u()
assert 0<lam_u() and 1<N_u() and 0<=cw_u() and 0<=q1_u() and 0<=th_u() and th_u()<=1/2 and 0<=ga_u() and 0<=gb_u()
assert cw_u()*(rho_u()**2*ga_u()-2*rho_u()*gb_u())+e0_u()+th_u()*k_g0()**2<=0 and cw_u()*rho_u()**2*gb_u()+1<=Cg_u() and Cg_u()<=th_u()*(2*k_g0()*(real(K_g0())+1))
assert off_u(0)==0 and off_u(25)==M_u() and nl_u(5)==0 and 0<M_u() and an_u(0)==0
assert all(off_u(a+1)==off_u(a)+nl_u(ll(a)) and all(an_u(off_u(a)+i)==a and ri_u(off_u(a)+i)==ro_u(ll(a))+i for i in range(nl_u(ll(a)))) for a in range(25))
assert all(an_u(p)<25 for p in range(M_u()))
@table(NR_u(),K_g0())
def o_u(u: Nat, a: Nat) -> Real:
    return sum(xo_u(u,m)*xB_g0(m,a) for m in range(K_g0()))
@table(NR_u(),K_g0()+2)
def om_u(u: Nat, b: Nat) -> Real:
    return sum(o_u(u,a)*mu_g0(a+b) for a in range(K_g0()))
def As_u(u: Nat, v: Nat) -> Real:
    return (Am_u(u,v)+Am_u(v,u))/2
@table(6,NR_u(),K_g0())
def Ao_u(l: Nat, i: Nat, b: Nat) -> Real:
    return sum(As_u(ro_u(l)+i,ro_u(l)+j)*om_u(ro_u(l)+j,b+1) for j in range(nl_u(l))) if i<nl_u(l) else 0
def co_u(x: Real, y: Real, z: Real, a: Nat, d: Nat) -> Real:
    return x/2-(1/2-y)*real(a)*(real(a)+1) if d==0 else (1/2-y)*2*k_g0()*(real(a)+1)-1+z if d==1 else -k_g0()**2/2-e0_u() if d==2 else -cw_u()*Bw_u() if d==3 else cw_u()*(x/2-real(a)*(real(a)+5)/2-5) if d==4 else cw_u()*(k_g0()*(real(a)+3)+q1_u()) if d==5 else -cw_u()*k_g0()**2/2
def mq_u(x: Real, y: Real, z: Real, a: Nat, b: Nat) -> Real:
    return sum(co_u(x,y,z,a,d)*mu_g0(a+d+b) for d in range(7))
@table(6,K_g0(),K_g0())
def mF_u(l: Nat, a: Nat, b: Nat) -> Real:
    return mq_u(real(l)*(real(l)+1),th_u(),Cg_u(),a,b)
@table(6,K_g0()-5,K_g0())
def xX1_u(l: Nat, a: Nat, b: Nat) -> Real:
    return sum(xX_u(l,a,m)*xI_g0(m,b) for m in range(b+1))
@table(6,K_g0()-5,K_g0())
def xX2_u(l: Nat, a: Nat, b: Nat) -> Real:
    return sum(xF_g0(m,a)*xX1_u(l,m,b) for m in range(K_g0()-5))
def X_u(l: Nat, a: Nat, b: Nat) -> Real:
    return 0 if a==0 and l!=0 else xX2_u(l,a,b)
@table(6,K_g0()-5,K_g0())
def FX_u(l: Nat, a: Nat, b: Nat) -> Real:
    return 2*mF_u(l,a,b)-sum(mF_u(l,a,m)*X_u(l,m,b) for m in range(K_g0()-5))
assert all(psd(K_g0(),lambda a,b: mq_u(real(l)*(real(l)+1),0,0,a,b)-mF_u(l,a,b)+sum(X_u(l,m,a)*FX_u(l,m,b) for m in range(K_g0()-5))-sum(om_u(ro_u(l)+i,a+1)*Ao_u(l,i,b) for i in range(nl_u(l)))) for l in range(6))
@table(M_u(),M_u())
def Sm_u(p: Nat, q: Nat) -> Real:
    return sum(o_u(ri_u(q),b)*om_u(ri_u(p),b) for b in range(K_g0())) if an_u(p)==an_u(q) else 0
assert psd(M_u(),lambda p,q: (1 if p==q else 0)-Sm_u(p,q))
assert tt_u()==0 or (Sm_u(0,0)<=1 and 1.1*sum(o_u(ri_u(0),b)*om_u(ri_u(0),b+2) for b in range(K_g0()))<=7.4)
@table(7,K_g0(),K_g0()-6)
def RO_u(s: Nat, e: Nat, a: Nat) -> Real:
    return -sum(o_u(ro_u(s)+i,e)*Ao_u(s,i,a+1) for i in range(nl_u(s))) if s<5 else sum((co_u(0,0,0,a+1,d) if s==5 else 1/2 if d==0 else cw_u()/2 if d==4 else 0) if e==a+d else 0 for d in range(7))
@table(NT_u(),L_g0(),K_g0(),K_g0()-6)
def xc1_u(t: Nat, l: Nat, b: Nat, m: Nat) -> Real:
    return sum(xchi_u(t,l,m,b+e)*xB_g0(b+e,b) for e in range(K_g0()-b))
@table(NT_u(),K_g0(),K_g0()-6,L_g0())
def xc2_u(t: Nat, b: Nat, a: Nat, l: Nat) -> Real:
    return sum(xU_g0(a+m,a)*xc1_u(t,l,b,a+m) for m in range(K_g0()-6-a))
@table(NT_u(),K_g0()-6,K_g0(),L_g0())
def chi_u(t: Nat, a: Nat, b: Nat, j: Nat) -> Real:
    return sum(leg(l,j)*xc2_u(t,b,a,l) for l in range(L_g0()))
@table(NT_u(),7,L_g0(),K_g0(),K_g0()-6)
def ca_u(t: Nat, s: Nat, j: Nat, b: Nat, a: Nat) -> Real:
    return 0 if s<5 and 5<=j else sum(ao(s,j,i)*chi_u(t,a,b,i) for i in range(L_g0()))
@table(NT_u(),L_g0(),K_g0(),K_g0())
def ec_u(t: Nat, j: Nat, b: Nat, e: Nat) -> Real:
    return sum(0 if s<5 and 5<=j else sum(RO_u(s,e,a)*ca_u(t,s,j,b,a) for a in range(K_g0()-6)) for s in range(7))
@table(NT_u(),L_g0(),K_g0(),K_g0())
def g1_u(t: Nat, j: Nat, e: Nat, b: Nat) -> Real:
    return sum(mu_g0(e+a+2)*chi_u(t,a,b,j) for a in range(K_g0()-6))
@table(NT_u(),K_g0(),K_g0(),L_g0())
def g2_u(t: Nat, e: Nat, b: Nat, j: Nat) -> Real:
    return sum(mu_g0(b+m)*g1_u(t,j,e,m) for m in range(K_g0()))
@table(NT_u(),L_g0(),K_g0(),K_g0())
def g3_u(t: Nat, j: Nat, b: Nat, e: Nat) -> Real:
    return sum(ix(j+i)*g2_u(t,e,b,i) for i in range(L_g0()))
@table(NT_u(),L_g0(),n_g0(),K_g0())
def ev1_u(t: Nat, j: Nat, i: Nat, b: Nat) -> Real:
    return sum((ec_u(t,j,b,a)+ec_u(t,j,a,b))/2*pw_g0(i,a) for a in range(K_g0()))
@table(NT_u(),n_g0(),n_g0(),L_g0())
def ev2_u(t: Nat, i: Nat, e: Nat, j: Nat) -> Real:
    return sum(ev1_u(t,j,i,b)*pw_g0(e,b) for b in range(K_g0())) if e<=i else 0
def ev_u(t: Nat, i: Nat, e: Nat, j: Nat) -> Real:
    return ev2_u(t,i,e,j) if e<=i else ev2_u(t,e,i,j)
@table(NT_u(),n_g0(),n_g0(),L_g0())
def V2_u(t: Nat, i: Nat, e: Nat, j: Nat) -> Real:
    return sum(W_g0(i,e,m+j)*ev_u(t,i,e,m) for m in range(L_g0())) if e<=i else 0
def V_u(t: Nat, i: Nat, e: Nat, j: Nat) -> Real:
    return V2_u(t,i,e,j) if e<=i else V2_u(t,e,i,j)
@table(NT_u(),NT_u())
def Tm_u(t: Nat, u: Nat) -> Real:
    return sum(V_u(t,i,e,j)*ev_u(u,i,e,j) for j in range(L_g0()) for i in range(n_g0()) for e in range(n_g0()))+g_u()/N_u()*sum(ec_u(t,j,b,e)*g3_u(u,j,b,e) for j in range(L_g0()) for b in range(K_g0()) for e in range(K_g0()))
assert psd(NT_u(),lambda t,u: (1 if t==u else 0)-Tm_u(t,u))
@table(NR_u(),n_g0())
def ov_u(u: Nat, i: Nat) -> Real:
    return sum(o_u(u,a)*pw_g0(i,a) for a in range(K_g0()))
@table(NT_u(),NR_u(),9,n_g0())
def b1_u(t: Nat, v: Nat, j: Nat, i: Nat) -> Real:
    return sum(V_u(t,i,e,j)*ov_u(v,e) for e in range(n_g0()))
@table(NT_u(),NR_u(),NR_u(),9)
def b2_u(t: Nat, u: Nat, v: Nat, j: Nat) -> Real:
    return sum(ov_u(u,i)*b1_u(t,v,j,i) for i in range(n_g0()))
def b3_u(t: Nat, p: Nat, q: Nat) -> Real:
    return sum(hh(an_u(p),0,an_u(q),0,j)*b2_u(t,ri_u(p),ri_u(q),j) for j in range(9))
@table(8,nmax_u(),NT_u())
def bb_u(s: Nat, i: Nat, t: Nat) -> Real:
    return (b3_u(t,pa_u(s,i),pb_u(s,i))+b3_u(t,pb_u(s,i),pa_u(s,i)))/2
@table(NR_u(),NR_u(),n_g0())
def oo_u(u: Nat, v: Nat, i: Nat) -> Real:
    return rn(ov_u(u,i)*ov_u(v,i),xs_g0(i)/256)
@table(NR_u(),NR_u(),9,n_g0())
def r1_u(u: Nat, v: Nat, j: Nat, i: Nat) -> Real:
    return rn(sum(W_g0(i,e,j)*oo_u(u,v,e) for e in range(n_g0())),xt_g0(i)/256) if u<=v else 0
@table(NR_u(),NR_u(),NR_u(),NR_u(),9)
def r2_u(a: Nat, c: Nat, b: Nat, d: Nat, j: Nat) -> Real:
    return sum(oo_u(a,c,i)*r1_u(b,d,j,i) for i in range(n_g0())) if a<=c and b<=d else 0
def r3_u(a: Nat, c: Nat, b: Nat, d: Nat, u: Nat, v: Nat, w: Nat, z: Nat) -> Real:
    return 0 if hz(a,c,b,d)==0 else sum(hh(a,c,b,d,j)*r2_u(min(u,v),max(u,v),min(w,z),max(w,z),j) for j in range(9))
def r4_u(a: Nat, b: Nat, c: Nat, d: Nat) -> Real:
    return r3_u(an_u(a),an_u(c),an_u(b),an_u(d),ri_u(a),ri_u(c),ri_u(b),ri_u(d))
def r5_u(a: Nat, b: Nat, c: Nat, d: Nat) -> Real:
    return (r4_u(a,b,c,d)+r4_u(a,b,d,c)+r4_u(b,a,c,d)+r4_u(b,a,d,c))/4
def Re_u(s: Nat, i: Nat, u: Nat, j: Nat) -> Real:
    return r5_u(pa_u(s,i),pb_u(s,i),pa_u(u,j),pb_u(u,j))-sum(bb_u(s,i,t)*bb_u(u,j,t) for t in range(NT_u()))
def Z_u(i: Nat, j: Nat) -> Real:
    return Zd_u(i,j) if i<NG_u() and j<NG_u() else 0
assert psd(NG_u(),lambda i,j: Zd_u(i,j))
def zq_u() -> Real:
    return N_u()*e0_u()-E_u()-Z_u(0,0)
assert 0<=zq_u()
@table(M_u(),M_u())
def G1_u(q: Nat, s: Nat) -> Real:
    return N_u()*(Z_u(0,ix2_u(q,s))+Z_u(ix2_u(q,s),0)+sum(sum(Z_u(ix2_u(p,q),ix2_u(r,s))*Sm_u(p,r) for r in range(M_u())) if ix2_u(p,q)<NG_u() else 0 for p in range(M_u())))
@table(M_u(),M_u())
def XQ_u(p: Nat, q: Nat) -> Real:
    return N_u()*(As_u(ri_u(p),ri_u(q)) if an_u(p)==an_u(q) else 0)+(N_u()*tt_u()*lam_u() if p==0 and q==0 else 0)-G1_u(p,q)+(2*zq_u() if p==q else 0)
assert psd(M_u(),lambda p,q: XQ_u(p,q))
@table(NG_u()+1,NG_u()+1)
def Zn_u(i: Nat, j: Nat) -> Real:
    return N_u()*(N_u()-1)*Z_u(i,j)
def B4_u(a: Nat, b: Nat, c: Nat, d: Nat) -> Real:
    return (XQ_u(a,c)-(zq_u() if a==c else 0) if b==d else 0)-Zn_u(ix2_u(c,a),ix2_u(b,d))
def B5_u(a: Nat, b: Nat, c: Nat, d: Nat) -> Real:
    return B4_u(a,b,c,d)+B4_u(a,b,d,c)+B4_u(b,a,c,d)+B4_u(b,a,d,c)
def wn_u(s: Nat, i: Nat) -> Nat:
    return 1 if pa_u(s,i)==pb_u(s,i) else 2
def Be_u(s: Nat, i: Nat, u: Nat, j: Nat) -> Real:
    return real(wn_u(s,i)*wn_u(u,j))*B5_u(pa_u(s,i),pb_u(s,i),pa_u(u,j),pb_u(u,j))/4
assert all(pa_u(s,i)<M_u() and pb_u(s,i)<M_u() for s in range(8) for i in range(nb_u(s)))
assert all(sum(wn_u(s,i)*((1 if pa_u(s,i)==p and pb_u(s,i)==q else 0)+(1 if pb_u(s,i)==p and pa_u(s,i)==q else 0)) for s in range(8) for i in range(nb_u(s)))==2 for p in range(M_u()) for q in range(M_u()))
assert all(s==u or all(Re_u(s,i,u,j)==0 and Be_u(s,i,u,j)==0 for i in range(nb_u(s)) for j in range(nb_u(u))) for s in range(8) for u in range(8))
@table(8,nmax_u(),nmax_u())
def Rb_u(s: Nat, j: Nat, i: Nat) -> Real:
    return rn(Re_u(s,i,s,j),big) if i<nb_u(s) and j<nb_u(s) else 0
@table(8,nmax_u(),nmax_u())
def Bb_u(s: Nat, i: Nat, j: Nat) -> Real:
    return rn((Be_u(s,i,s,j)+Be_u(s,j,s,i))/(2*g_u()),big/4) if i<nb_u(s) and j<nb_u(s) else 0
@table(8,nmax_u(),nmax_u())
def Tb_u(s: Nat, j: Nat, i: Nat) -> Real:
    return rn(sum(Bb_u(s,i,m)*Rb_u(s,j,m) for m in range(nb_u(s))),big*16) if i<nb_u(s) and j<nb_u(s) else 0
assert all(psd(nb_u(s),lambda i,j: Rb_u(s,j,i)+(0 if i<j else (1 if i==j else 2)*sum(Rb_u(s,i,m)*Tb_u(s,j,m) for m in range(nb_u(s))))-(0.000000000001 if i==j else 0)) for s in range(8))

def N_f0() -> Real: ...
def lam_f0() -> Real: ...
def E_f0() -> Real: ...
def e0_f0() -> Real: ...
def cw_f0() -> Real: ...
def q1_f0() -> Real: ...
def Bw_f0() -> Real: ...
def tt_f0() -> Real: ...
def th_f0() -> Real: ...
def Cg_f0() -> Real: ...
def rho_f0() -> Real: ...
def M_f0() -> Nat: ...
def NR_f0() -> Nat: ...
def NT_f0() -> Nat: ...
def NG_f0() -> Nat: ...
def nmax_f0() -> Nat: ...
def nl_f0(l: Nat) -> Nat: ...
def ro_f0(l: Nat) -> Nat: ...
def off_f0(a: Nat) -> Nat: ...
def an_f0(p: Nat) -> Nat: ...
def ri_f0(p: Nat) -> Nat: ...
def xo_f0(u: Nat, m: Nat) -> Real: ...
def Am_f0(u: Nat, v: Nat) -> Real: ...
def xX_f0(l: Nat, a: Nat, b: Nat) -> Real: ...
def xchi_f0(t: Nat, l: Nat, a: Nat, b: Nat) -> Real: ...
def Zd_f0(i: Nat, j: Nat) -> Real: ...
def ix2_f0(p: Nat, q: Nat) -> Nat: ...
def nb_f0(s: Nat) -> Nat: ...
def pa_f0(s: Nat, i: Nat) -> Nat: ...
def pb_f0(s: Nat, i: Nat) -> Nat: ...
def g_f0() -> Real:
    return N_f0()*(N_f0()-1)/2*lam_f0()
def ga_f0() -> Real:
    return 2*rho_f0()*q1_f0()-2
def gb_f0() -> Real:
    return 2*rho_f0()*ga_f0()-rho_f0()**2*q1_f0()-Bw_f0()
assert 0<lam_f0() and 1<N_f0() and 0<=cw_f0() and 0<=q1_f0() and 0<=th_f0() and th_f0()<=1/2 and 0<=ga_f0() and 0<=gb_f0()
assert cw_f0()*(rho_f0()**2*ga_f0()-2*rho_f0()*gb_f0())+e0_f0()+th_f0()*k_g0()**2<=0 and cw_f0()*rho_f0()**2*gb_f0()+1<=Cg_f0() and Cg_f0()<=th_f0()*(2*k_g0()*(real(K_g0())+1))
assert off_f0(0)==0 and off_f0(25)==M_f0() and nl_f0(5)==0 and 0<M_f0() and an_f0(0)==0
assert all(off_f0(a+1)==off_f0(a)+nl_f0(ll(a)) and all(an_f0(off_f0(a)+i)==a and ri_f0(off_f0(a)+i)==ro_f0(ll(a))+i for i in range(nl_f0(ll(a)))) for a in range(25))
assert all(an_f0(p)<25 for p in range(M_f0()))
@table(NR_f0(),K_g0())
def o_f0(u: Nat, a: Nat) -> Real:
    return sum(xo_f0(u,m)*xB_g0(m,a) for m in range(K_g0()))
@table(NR_f0(),K_g0()+2)
def om_f0(u: Nat, b: Nat) -> Real:
    return sum(o_f0(u,a)*mu_g0(a+b) for a in range(K_g0()))
def As_f0(u: Nat, v: Nat) -> Real:
    return (Am_f0(u,v)+Am_f0(v,u))/2
@table(6,NR_f0(),K_g0())
def Ao_f0(l: Nat, i: Nat, b: Nat) -> Real:
    return sum(As_f0(ro_f0(l)+i,ro_f0(l)+j)*om_f0(ro_f0(l)+j,b+1) for j in range(nl_f0(l))) if i<nl_f0(l) else 0
def co_f0(x: Real, y: Real, z: Real, a: Nat, d: Nat) -> Real:
    return x/2-(1/2-y)*real(a)*(real(a)+1) if d==0 else (1/2-y)*2*k_g0()*(real(a)+1)-1+z if d==1 else -k_g0()**2/2-e0_f0() if d==2 else -cw_f0()*Bw_f0() if d==3 else cw_f0()*(x/2-real(a)*(real(a)+5)/2-5) if d==4 else cw_f0()*(k_g0()*(real(a)+3)+q1_f0()) if d==5 else -cw_f0()*k_g0()**2/2
def mq_f0(x: Real, y: Real, z: Real, a: Nat, b: Nat) -> Real:
    return sum(co_f0(x,y,z,a,d)*mu_g0(a+d+b) for d in range(7))
@table(6,K_g0(),K_g0())
def mF_f0(l: Nat, a: Nat, b: Nat) -> Real:
    return mq_f0(real(l)*(real(l)+1),th_f0(),Cg_f0(),a,b)
@table(6,K_g0()-5,K_g0())
def xX1_f0(l: Nat, a: Nat, b: Nat) -> Real:
    return sum(xX_f0(l,a,m)*xI_g0(m,b) for m in range(b+1))
@table(6,K_g0()-5,K_g0())
def xX2_f0(l: Nat, a: Nat, b: Nat) -> Real:
    return sum(xF_g0(m,a)*xX1_f0(l,m,b) for m in range(K_g0()-5))
def X_f0(l: Nat, a: Nat, b: Nat) -> Real:
    return 0 if a==0 and l!=0 else xX2_f0(l,a,b)
@table(6,K_g0()-5,K_g0())
def FX_f0(l: Nat, a: Nat, b: Nat) -> Real:
    return 2*mF_f0(l,a,b)-sum(mF_f0(l,a,m)*X_f0(l,m,b) for m in range(K_g0()-5))
assert all(psd(K_g0(),lambda a,b: mq_f0(real(l)*(real(l)+1),0,0,a,b)-mF_f0(l,a,b)+sum(X_f0(l,m,a)*FX_f0(l,m,b) for m in range(K_g0()-5))-sum(om_f0(ro_f0(l)+i,a+1)*Ao_f0(l,i,b) for i in range(nl_f0(l)))) for l in range(6))
@table(M_f0(),M_f0())
def Sm_f0(p: Nat, q: Nat) -> Real:
    return sum(o_f0(ri_f0(q),b)*om_f0(ri_f0(p),b) for b in range(K_g0())) if an_f0(p)==an_f0(q) else 0
assert psd(M_f0(),lambda p,q: (1 if p==q else 0)-Sm_f0(p,q))
assert tt_f0()==0 or (Sm_f0(0,0)<=1 and 1.1*sum(o_f0(ri_f0(0),b)*om_f0(ri_f0(0),b+2) for b in range(K_g0()))<=7.4)
@table(7,K_g0(),K_g0()-6)
def RO_f0(s: Nat, e: Nat, a: Nat) -> Real:
    return -sum(o_f0(ro_f0(s)+i,e)*Ao_f0(s,i,a+1) for i in range(nl_f0(s))) if s<5 else sum((co_f0(0,0,0,a+1,d) if s==5 else 1/2 if d==0 else cw_f0()/2 if d==4 else 0) if e==a+d else 0 for d in range(7))
@table(NT_f0(),L_g0(),K_g0(),K_g0()-6)
def xc1_f0(t: Nat, l: Nat, b: Nat, m: Nat) -> Real:
    return sum(xchi_f0(t,l,m,b+e)*xB_g0(b+e,b) for e in range(K_g0()-b))
@table(NT_f0(),K_g0(),K_g0()-6,L_g0())
def xc2_f0(t: Nat, b: Nat, a: Nat, l: Nat) -> Real:
    return sum(xU_g0(a+m,a)*xc1_f0(t,l,b,a+m) for m in range(K_g0()-6-a))
@table(NT_f0(),K_g0()-6,K_g0(),L_g0())
def chi_f0(t: Nat, a: Nat, b: Nat, j: Nat) -> Real:
    return sum(leg(l,j)*xc2_f0(t,b,a,l) for l in range(L_g0()))
@table(NT_f0(),7,L_g0(),K_g0(),K_g0()-6)
def ca_f0(t: Nat, s: Nat, j: Nat, b: Nat, a: Nat) -> Real:
    return 0 if s<5 and 5<=j else sum(ao(s,j,i)*chi_f0(t,a,b,i) for i in range(L_g0()))
@table(NT_f0(),L_g0(),K_g0(),K_g0())
def ec_f0(t: Nat, j: Nat, b: Nat, e: Nat) -> Real:
    return sum(0 if s<5 and 5<=j else sum(RO_f0(s,e,a)*ca_f0(t,s,j,b,a) for a in range(K_g0()-6)) for s in range(7))
@table(NT_f0(),L_g0(),K_g0(),K_g0())
def g1_f0(t: Nat, j: Nat, e: Nat, b: Nat) -> Real:
    return sum(mu_g0(e+a+2)*chi_f0(t,a,b,j) for a in range(K_g0()-6))
@table(NT_f0(),K_g0(),K_g0(),L_g0())
def g2_f0(t: Nat, e: Nat, b: Nat, j: Nat) -> Real:
    return sum(mu_g0(b+m)*g1_f0(t,j,e,m) for m in range(K_g0()))
@table(NT_f0(),L_g0(),K_g0(),K_g0())
def g3_f0(t: Nat, j: Nat, b: Nat, e: Nat) -> Real:
    return sum(ix(j+i)*g2_f0(t,e,b,i) for i in range(L_g0()))
@table(NT_f0(),L_g0(),n_g0(),K_g0())
def ev1_f0(t: Nat, j: Nat, i: Nat, b: Nat) -> Real:
    return sum((ec_f0(t,j,b,a)+ec_f0(t,j,a,b))/2*pw_g0(i,a) for a in range(K_g0()))
@table(NT_f0(),n_g0(),n_g0(),L_g0())
def ev2_f0(t: Nat, i: Nat, e: Nat, j: Nat) -> Real:
    return sum(ev1_f0(t,j,i,b)*pw_g0(e,b) for b in range(K_g0())) if e<=i else 0
def ev_f0(t: Nat, i: Nat, e: Nat, j: Nat) -> Real:
    return ev2_f0(t,i,e,j) if e<=i else ev2_f0(t,e,i,j)
@table(NT_f0(),n_g0(),n_g0(),L_g0())
def V2_f0(t: Nat, i: Nat, e: Nat, j: Nat) -> Real:
    return sum(W_g0(i,e,m+j)*ev_f0(t,i,e,m) for m in range(L_g0())) if e<=i else 0
def V_f0(t: Nat, i: Nat, e: Nat, j: Nat) -> Real:
    return V2_f0(t,i,e,j) if e<=i else V2_f0(t,e,i,j)
@table(NT_f0(),NT_f0())
def Tm_f0(t: Nat, u: Nat) -> Real:
    return sum(V_f0(t,i,e,j)*ev_f0(u,i,e,j) for j in range(L_g0()) for i in range(n_g0()) for e in range(n_g0()))+g_f0()/N_f0()*sum(ec_f0(t,j,b,e)*g3_f0(u,j,b,e) for j in range(L_g0()) for b in range(K_g0()) for e in range(K_g0()))
assert psd(NT_f0(),lambda t,u: (1 if t==u else 0)-Tm_f0(t,u))
@table(NR_f0(),n_g0())
def ov_f0(u: Nat, i: Nat) -> Real:
    return sum(o_f0(u,a)*pw_g0(i,a) for a in range(K_g0()))
@table(NT_f0(),NR_f0(),9,n_g0())
def b1_f0(t: Nat, v: Nat, j: Nat, i: Nat) -> Real:
    return sum(V_f0(t,i,e,j)*ov_f0(v,e) for e in range(n_g0()))
@table(NT_f0(),NR_f0(),NR_f0(),9)
def b2_f0(t: Nat, u: Nat, v: Nat, j: Nat) -> Real:
    return sum(ov_f0(u,i)*b1_f0(t,v,j,i) for i in range(n_g0()))
def b3_f0(t: Nat, p: Nat, q: Nat) -> Real:
    return sum(hh(an_f0(p),0,an_f0(q),0,j)*b2_f0(t,ri_f0(p),ri_f0(q),j) for j in range(9))
@table(8,nmax_f0(),NT_f0())
def bb_f0(s: Nat, i: Nat, t: Nat) -> Real:
    return (b3_f0(t,pa_f0(s,i),pb_f0(s,i))+b3_f0(t,pb_f0(s,i),pa_f0(s,i)))/2
@table(NR_f0(),NR_f0(),n_g0())
def oo_f0(u: Nat, v: Nat, i: Nat) -> Real:
    return rn(ov_f0(u,i)*ov_f0(v,i),xs_g0(i)/256)
@table(NR_f0(),NR_f0(),9,n_g0())
def r1_f0(u: Nat, v: Nat, j: Nat, i: Nat) -> Real:
    return rn(sum(W_g0(i,e,j)*oo_f0(u,v,e) for e in range(n_g0())),xt_g0(i)/256) if u<=v else 0
@table(NR_f0(),NR_f0(),NR_f0(),NR_f0(),9)
def r2_f0(a: Nat, c: Nat, b: Nat, d: Nat, j: Nat) -> Real:
    return sum(oo_f0(a,c,i)*r1_f0(b,d,j,i) for i in range(n_g0())) if a<=c and b<=d else 0
def r3_f0(a: Nat, c: Nat, b: Nat, d: Nat, u: Nat, v: Nat, w: Nat, z: Nat) -> Real:
    return 0 if hz(a,c,b,d)==0 else sum(hh(a,c,b,d,j)*r2_f0(min(u,v),max(u,v),min(w,z),max(w,z),j) for j in range(9))
def r4_f0(a: Nat, b: Nat, c: Nat, d: Nat) -> Real:
    return r3_f0(an_f0(a),an_f0(c),an_f0(b),an_f0(d),ri_f0(a),ri_f0(c),ri_f0(b),ri_f0(d))
def r5_f0(a: Nat, b: Nat, c: Nat, d: Nat) -> Real:
    return (r4_f0(a,b,c,d)+r4_f0(a,b,d,c)+r4_f0(b,a,c,d)+r4_f0(b,a,d,c))/4
def Re_f0(s: Nat, i: Nat, u: Nat, j: Nat) -> Real:
    return r5_f0(pa_f0(s,i),pb_f0(s,i),pa_f0(u,j),pb_f0(u,j))-sum(bb_f0(s,i,t)*bb_f0(u,j,t) for t in range(NT_f0()))
def Z_f0(i: Nat, j: Nat) -> Real:
    return Zd_f0(i,j) if i<NG_f0() and j<NG_f0() else 0
assert psd(NG_f0(),lambda i,j: Zd_f0(i,j))
def zq_f0() -> Real:
    return N_f0()*e0_f0()-E_f0()-Z_f0(0,0)
assert 0<=zq_f0()
@table(M_f0(),M_f0())
def G1_f0(q: Nat, s: Nat) -> Real:
    return N_f0()*(Z_f0(0,ix2_f0(q,s))+Z_f0(ix2_f0(q,s),0)+sum(sum(Z_f0(ix2_f0(p,q),ix2_f0(r,s))*Sm_f0(p,r) for r in range(M_f0())) if ix2_f0(p,q)<NG_f0() else 0 for p in range(M_f0())))
@table(M_f0(),M_f0())
def XQ_f0(p: Nat, q: Nat) -> Real:
    return N_f0()*(As_f0(ri_f0(p),ri_f0(q)) if an_f0(p)==an_f0(q) else 0)+(N_f0()*tt_f0()*lam_f0() if p==0 and q==0 else 0)-G1_f0(p,q)+(2*zq_f0() if p==q else 0)
assert psd(M_f0(),lambda p,q: XQ_f0(p,q))
@table(NG_f0()+1,NG_f0()+1)
def Zn_f0(i: Nat, j: Nat) -> Real:
    return N_f0()*(N_f0()-1)*Z_f0(i,j)
def B4_f0(a: Nat, b: Nat, c: Nat, d: Nat) -> Real:
    return (XQ_f0(a,c)-(zq_f0() if a==c else 0) if b==d else 0)-Zn_f0(ix2_f0(c,a),ix2_f0(b,d))
def B5_f0(a: Nat, b: Nat, c: Nat, d: Nat) -> Real:
    return B4_f0(a,b,c,d)+B4_f0(a,b,d,c)+B4_f0(b,a,c,d)+B4_f0(b,a,d,c)
def wn_f0(s: Nat, i: Nat) -> Nat:
    return 1 if pa_f0(s,i)==pb_f0(s,i) else 2
def Be_f0(s: Nat, i: Nat, u: Nat, j: Nat) -> Real:
    return real(wn_f0(s,i)*wn_f0(u,j))*B5_f0(pa_f0(s,i),pb_f0(s,i),pa_f0(u,j),pb_f0(u,j))/4
assert all(pa_f0(s,i)<M_f0() and pb_f0(s,i)<M_f0() for s in range(8) for i in range(nb_f0(s)))
assert all(sum(wn_f0(s,i)*((1 if pa_f0(s,i)==p and pb_f0(s,i)==q else 0)+(1 if pb_f0(s,i)==p and pa_f0(s,i)==q else 0)) for s in range(8) for i in range(nb_f0(s)))==2 for p in range(M_f0()) for q in range(M_f0()))
assert all(s==u or all(Re_f0(s,i,u,j)==0 and Be_f0(s,i,u,j)==0 for i in range(nb_f0(s)) for j in range(nb_f0(u))) for s in range(8) for u in range(8))
@table(8,nmax_f0(),nmax_f0())
def Rb_f0(s: Nat, j: Nat, i: Nat) -> Real:
    return rn(Re_f0(s,i,s,j),big) if i<nb_f0(s) and j<nb_f0(s) else 0
@table(8,nmax_f0(),nmax_f0())
def Bb_f0(s: Nat, i: Nat, j: Nat) -> Real:
    return rn((Be_f0(s,i,s,j)+Be_f0(s,j,s,i))/(2*g_f0()),big/4) if i<nb_f0(s) and j<nb_f0(s) else 0
@table(8,nmax_f0(),nmax_f0())
def Tb_f0(s: Nat, j: Nat, i: Nat) -> Real:
    return rn(sum(Bb_f0(s,i,m)*Rb_f0(s,j,m) for m in range(nb_f0(s))),big*16) if i<nb_f0(s) and j<nb_f0(s) else 0
assert all(psd(nb_f0(s),lambda i,j: Rb_f0(s,j,i)+(0 if i<j else (1 if i==j else 2)*sum(Rb_f0(s,i,m)*Tb_f0(s,j,m) for m in range(nb_f0(s))))-(0.000000000001 if i==j else 0)) for s in range(8))

# Left out here: 945 repetitive lines, which define N_f1, lam_f1, E_f1, e0_f1, cw_f1, q1_f1, Bw_f1, tt_f1, th_f1, Cg_f1, rho_f1, M_f1 and more.

def N_a0() -> Real: ...
def lam_a0() -> Real: ...
def E_a0() -> Real: ...
def e0_a0() -> Real: ...
def cw_a0() -> Real: ...
def q1_a0() -> Real: ...
def Bw_a0() -> Real: ...
def tt_a0() -> Real: ...
def th_a0() -> Real: ...
def Cg_a0() -> Real: ...
def rho_a0() -> Real: ...
def M_a0() -> Nat: ...
def NR_a0() -> Nat: ...
def NT_a0() -> Nat: ...
def NG_a0() -> Nat: ...
def nmax_a0() -> Nat: ...
def nl_a0(l: Nat) -> Nat: ...
def ro_a0(l: Nat) -> Nat: ...
def off_a0(a: Nat) -> Nat: ...
def an_a0(p: Nat) -> Nat: ...
def ri_a0(p: Nat) -> Nat: ...
def xo_a0(u: Nat, m: Nat) -> Real: ...
def Am_a0(u: Nat, v: Nat) -> Real: ...
def xX_a0(l: Nat, a: Nat, b: Nat) -> Real: ...
def xchi_a0(t: Nat, l: Nat, a: Nat, b: Nat) -> Real: ...
def Zd_a0(i: Nat, j: Nat) -> Real: ...
def ix2_a0(p: Nat, q: Nat) -> Nat: ...
def nb_a0(s: Nat) -> Nat: ...
def pa_a0(s: Nat, i: Nat) -> Nat: ...
def pb_a0(s: Nat, i: Nat) -> Nat: ...
def g_a0() -> Real:
    return N_a0()*(N_a0()-1)/2*lam_a0()
def ga_a0() -> Real:
    return 2*rho_a0()*q1_a0()-2
def gb_a0() -> Real:
    return 2*rho_a0()*ga_a0()-rho_a0()**2*q1_a0()-Bw_a0()
assert 0<lam_a0() and 1<N_a0() and 0<=cw_a0() and 0<=q1_a0() and 0<=th_a0() and th_a0()<=1/2 and 0<=ga_a0() and 0<=gb_a0()
assert cw_a0()*(rho_a0()**2*ga_a0()-2*rho_a0()*gb_a0())+e0_a0()+th_a0()*k_g2()**2<=0 and cw_a0()*rho_a0()**2*gb_a0()+1<=Cg_a0() and Cg_a0()<=th_a0()*(2*k_g2()*(real(K_g2())+1))
assert off_a0(0)==0 and off_a0(25)==M_a0() and nl_a0(5)==0 and 0<M_a0() and an_a0(0)==0
assert all(off_a0(a+1)==off_a0(a)+nl_a0(ll(a)) and all(an_a0(off_a0(a)+i)==a and ri_a0(off_a0(a)+i)==ro_a0(ll(a))+i for i in range(nl_a0(ll(a)))) for a in range(25))
assert all(an_a0(p)<25 for p in range(M_a0()))
@table(NR_a0(),K_g2())
def o_a0(u: Nat, a: Nat) -> Real:
    return sum(xo_a0(u,m)*xB_g2(m,a) for m in range(K_g2()))
@table(NR_a0(),K_g2()+2)
def om_a0(u: Nat, b: Nat) -> Real:
    return sum(o_a0(u,a)*mu_g2(a+b) for a in range(K_g2()))
def As_a0(u: Nat, v: Nat) -> Real:
    return (Am_a0(u,v)+Am_a0(v,u))/2
@table(6,NR_a0(),K_g2())
def Ao_a0(l: Nat, i: Nat, b: Nat) -> Real:
    return sum(As_a0(ro_a0(l)+i,ro_a0(l)+j)*om_a0(ro_a0(l)+j,b+1) for j in range(nl_a0(l))) if i<nl_a0(l) else 0
def co_a0(x: Real, y: Real, z: Real, a: Nat, d: Nat) -> Real:
    return x/2-(1/2-y)*real(a)*(real(a)+1) if d==0 else (1/2-y)*2*k_g2()*(real(a)+1)-1+z if d==1 else -k_g2()**2/2-e0_a0() if d==2 else -cw_a0()*Bw_a0() if d==3 else cw_a0()*(x/2-real(a)*(real(a)+5)/2-5) if d==4 else cw_a0()*(k_g2()*(real(a)+3)+q1_a0()) if d==5 else -cw_a0()*k_g2()**2/2
def mq_a0(x: Real, y: Real, z: Real, a: Nat, b: Nat) -> Real:
    return sum(co_a0(x,y,z,a,d)*mu_g2(a+d+b) for d in range(7))
@table(6,K_g2(),K_g2())
def mF_a0(l: Nat, a: Nat, b: Nat) -> Real:
    return mq_a0(real(l)*(real(l)+1),th_a0(),Cg_a0(),a,b)
@table(6,K_g2()-5,K_g2())
def xX1_a0(l: Nat, a: Nat, b: Nat) -> Real:
    return sum(xX_a0(l,a,m)*xI_g2(m,b) for m in range(b+1))
@table(6,K_g2()-5,K_g2())
def xX2_a0(l: Nat, a: Nat, b: Nat) -> Real:
    return sum(xF_g2(m,a)*xX1_a0(l,m,b) for m in range(K_g2()-5))
def X_a0(l: Nat, a: Nat, b: Nat) -> Real:
    return 0 if a==0 and l!=0 else xX2_a0(l,a,b)
@table(6,K_g2()-5,K_g2())
def FX_a0(l: Nat, a: Nat, b: Nat) -> Real:
    return 2*mF_a0(l,a,b)-sum(mF_a0(l,a,m)*X_a0(l,m,b) for m in range(K_g2()-5))
assert all(psd(K_g2(),lambda a,b: mq_a0(real(l)*(real(l)+1),0,0,a,b)-mF_a0(l,a,b)+sum(X_a0(l,m,a)*FX_a0(l,m,b) for m in range(K_g2()-5))-sum(om_a0(ro_a0(l)+i,a+1)*Ao_a0(l,i,b) for i in range(nl_a0(l)))) for l in range(6))
@table(M_a0(),M_a0())
def Sm_a0(p: Nat, q: Nat) -> Real:
    return sum(o_a0(ri_a0(q),b)*om_a0(ri_a0(p),b) for b in range(K_g2())) if an_a0(p)==an_a0(q) else 0
assert psd(M_a0(),lambda p,q: (1 if p==q else 0)-Sm_a0(p,q))
assert tt_a0()==0 or (Sm_a0(0,0)<=1 and 1.1*sum(o_a0(ri_a0(0),b)*om_a0(ri_a0(0),b+2) for b in range(K_g2()))<=7.4)
@table(7,K_g2(),K_g2()-6)
def RO_a0(s: Nat, e: Nat, a: Nat) -> Real:
    return -sum(o_a0(ro_a0(s)+i,e)*Ao_a0(s,i,a+1) for i in range(nl_a0(s))) if s<5 else sum((co_a0(0,0,0,a+1,d) if s==5 else 1/2 if d==0 else cw_a0()/2 if d==4 else 0) if e==a+d else 0 for d in range(7))
@table(NT_a0(),L_g2(),K_g2(),K_g2()-6)
def xc1_a0(t: Nat, l: Nat, b: Nat, m: Nat) -> Real:
    return sum(xchi_a0(t,l,m,b+e)*xB_g2(b+e,b) for e in range(K_g2()-b))
@table(NT_a0(),K_g2(),K_g2()-6,L_g2())
def xc2_a0(t: Nat, b: Nat, a: Nat, l: Nat) -> Real:
    return sum(xU_g2(a+m,a)*xc1_a0(t,l,b,a+m) for m in range(K_g2()-6-a))
@table(NT_a0(),K_g2()-6,K_g2(),L_g2())
def chi_a0(t: Nat, a: Nat, b: Nat, j: Nat) -> Real:
    return sum(leg(l,j)*xc2_a0(t,b,a,l) for l in range(L_g2()))
@table(NT_a0(),7,L_g2(),K_g2(),K_g2()-6)
def ca_a0(t: Nat, s: Nat, j: Nat, b: Nat, a: Nat) -> Real:
    return 0 if s<5 and 5<=j else sum(ao(s,j,i)*chi_a0(t,a,b,i) for i in range(L_g2()))
@table(NT_a0(),L_g2(),K_g2(),K_g2())
def ec_a0(t: Nat, j: Nat, b: Nat, e: Nat) -> Real:
    return sum(0 if s<5 and 5<=j else sum(RO_a0(s,e,a)*ca_a0(t,s,j,b,a) for a in range(K_g2()-6)) for s in range(7))
@table(NT_a0(),L_g2(),K_g2(),K_g2())
def g1_a0(t: Nat, j: Nat, e: Nat, b: Nat) -> Real:
    return sum(mu_g2(e+a+2)*chi_a0(t,a,b,j) for a in range(K_g2()-6))
@table(NT_a0(),K_g2(),K_g2(),L_g2())
def g2_a0(t: Nat, e: Nat, b: Nat, j: Nat) -> Real:
    return sum(mu_g2(b+m)*g1_a0(t,j,e,m) for m in range(K_g2()))
@table(NT_a0(),L_g2(),K_g2(),K_g2())
def g3_a0(t: Nat, j: Nat, b: Nat, e: Nat) -> Real:
    return sum(ix(j+i)*g2_a0(t,e,b,i) for i in range(L_g2()))
@table(NT_a0(),L_g2(),n_g2(),K_g2())
def ev1_a0(t: Nat, j: Nat, i: Nat, b: Nat) -> Real:
    return sum((ec_a0(t,j,b,a)+ec_a0(t,j,a,b))/2*pw_g2(i,a) for a in range(K_g2()))
@table(NT_a0(),n_g2(),n_g2(),L_g2())
def ev2_a0(t: Nat, i: Nat, e: Nat, j: Nat) -> Real:
    return sum(ev1_a0(t,j,i,b)*pw_g2(e,b) for b in range(K_g2())) if e<=i else 0
def ev_a0(t: Nat, i: Nat, e: Nat, j: Nat) -> Real:
    return ev2_a0(t,i,e,j) if e<=i else ev2_a0(t,e,i,j)
@table(NT_a0(),n_g2(),n_g2(),L_g2())
def V2_a0(t: Nat, i: Nat, e: Nat, j: Nat) -> Real:
    return sum(W_g2(i,e,m+j)*ev_a0(t,i,e,m) for m in range(L_g2())) if e<=i else 0
def V_a0(t: Nat, i: Nat, e: Nat, j: Nat) -> Real:
    return V2_a0(t,i,e,j) if e<=i else V2_a0(t,e,i,j)
@table(NT_a0(),NT_a0())
def Tm_a0(t: Nat, u: Nat) -> Real:
    return sum(V_a0(t,i,e,j)*ev_a0(u,i,e,j) for j in range(L_g2()) for i in range(n_g2()) for e in range(n_g2()))+g_a0()/N_a0()*sum(ec_a0(t,j,b,e)*g3_a0(u,j,b,e) for j in range(L_g2()) for b in range(K_g2()) for e in range(K_g2()))
assert psd(NT_a0(),lambda t,u: (1 if t==u else 0)-Tm_a0(t,u))
@table(NR_a0(),n_g2())
def ov_a0(u: Nat, i: Nat) -> Real:
    return sum(o_a0(u,a)*pw_g2(i,a) for a in range(K_g2()))
@table(NT_a0(),NR_a0(),9,n_g2())
def b1_a0(t: Nat, v: Nat, j: Nat, i: Nat) -> Real:
    return sum(V_a0(t,i,e,j)*ov_a0(v,e) for e in range(n_g2()))
@table(NT_a0(),NR_a0(),NR_a0(),9)
def b2_a0(t: Nat, u: Nat, v: Nat, j: Nat) -> Real:
    return sum(ov_a0(u,i)*b1_a0(t,v,j,i) for i in range(n_g2()))
def b3_a0(t: Nat, p: Nat, q: Nat) -> Real:
    return sum(hh(an_a0(p),0,an_a0(q),0,j)*b2_a0(t,ri_a0(p),ri_a0(q),j) for j in range(9))
@table(8,nmax_a0(),NT_a0())
def bb_a0(s: Nat, i: Nat, t: Nat) -> Real:
    return (b3_a0(t,pa_a0(s,i),pb_a0(s,i))+b3_a0(t,pb_a0(s,i),pa_a0(s,i)))/2
@table(NR_a0(),NR_a0(),n_g2())
def oo_a0(u: Nat, v: Nat, i: Nat) -> Real:
    return rn(ov_a0(u,i)*ov_a0(v,i),xs_g2(i)/256)
@table(NR_a0(),NR_a0(),9,n_g2())
def r1_a0(u: Nat, v: Nat, j: Nat, i: Nat) -> Real:
    return rn(sum(W_g2(i,e,j)*oo_a0(u,v,e) for e in range(n_g2())),xt_g2(i)/256) if u<=v else 0
@table(NR_a0(),NR_a0(),NR_a0(),NR_a0(),9)
def r2_a0(a: Nat, c: Nat, b: Nat, d: Nat, j: Nat) -> Real:
    return sum(oo_a0(a,c,i)*r1_a0(b,d,j,i) for i in range(n_g2())) if a<=c and b<=d else 0
def r3_a0(a: Nat, c: Nat, b: Nat, d: Nat, u: Nat, v: Nat, w: Nat, z: Nat) -> Real:
    return 0 if hz(a,c,b,d)==0 else sum(hh(a,c,b,d,j)*r2_a0(min(u,v),max(u,v),min(w,z),max(w,z),j) for j in range(9))
def r4_a0(a: Nat, b: Nat, c: Nat, d: Nat) -> Real:
    return r3_a0(an_a0(a),an_a0(c),an_a0(b),an_a0(d),ri_a0(a),ri_a0(c),ri_a0(b),ri_a0(d))
def r5_a0(a: Nat, b: Nat, c: Nat, d: Nat) -> Real:
    return (r4_a0(a,b,c,d)+r4_a0(a,b,d,c)+r4_a0(b,a,c,d)+r4_a0(b,a,d,c))/4
def Re_a0(s: Nat, i: Nat, u: Nat, j: Nat) -> Real:
    return r5_a0(pa_a0(s,i),pb_a0(s,i),pa_a0(u,j),pb_a0(u,j))-sum(bb_a0(s,i,t)*bb_a0(u,j,t) for t in range(NT_a0()))
def Z_a0(i: Nat, j: Nat) -> Real:
    return Zd_a0(i,j) if i<NG_a0() and j<NG_a0() else 0
assert psd(NG_a0(),lambda i,j: Zd_a0(i,j))
def zq_a0() -> Real:
    return N_a0()*e0_a0()-E_a0()-Z_a0(0,0)
assert 0<=zq_a0()
@table(M_a0(),M_a0())
def G1_a0(q: Nat, s: Nat) -> Real:
    return N_a0()*(Z_a0(0,ix2_a0(q,s))+Z_a0(ix2_a0(q,s),0)+sum(sum(Z_a0(ix2_a0(p,q),ix2_a0(r,s))*Sm_a0(p,r) for r in range(M_a0())) if ix2_a0(p,q)<NG_a0() else 0 for p in range(M_a0())))
@table(M_a0(),M_a0())
def XQ_a0(p: Nat, q: Nat) -> Real:
    return N_a0()*(As_a0(ri_a0(p),ri_a0(q)) if an_a0(p)==an_a0(q) else 0)+(N_a0()*tt_a0()*lam_a0() if p==0 and q==0 else 0)-G1_a0(p,q)+(2*zq_a0() if p==q else 0)
assert psd(M_a0(),lambda p,q: XQ_a0(p,q))
@table(NG_a0()+1,NG_a0()+1)
def Zn_a0(i: Nat, j: Nat) -> Real:
    return N_a0()*(N_a0()-1)*Z_a0(i,j)
def B4_a0(a: Nat, b: Nat, c: Nat, d: Nat) -> Real:
    return (XQ_a0(a,c)-(zq_a0() if a==c else 0) if b==d else 0)-Zn_a0(ix2_a0(c,a),ix2_a0(b,d))
def B5_a0(a: Nat, b: Nat, c: Nat, d: Nat) -> Real:
    return B4_a0(a,b,c,d)+B4_a0(a,b,d,c)+B4_a0(b,a,c,d)+B4_a0(b,a,d,c)
def wn_a0(s: Nat, i: Nat) -> Nat:
    return 1 if pa_a0(s,i)==pb_a0(s,i) else 2
def Be_a0(s: Nat, i: Nat, u: Nat, j: Nat) -> Real:
    return real(wn_a0(s,i)*wn_a0(u,j))*B5_a0(pa_a0(s,i),pb_a0(s,i),pa_a0(u,j),pb_a0(u,j))/4
assert all(pa_a0(s,i)<M_a0() and pb_a0(s,i)<M_a0() for s in range(8) for i in range(nb_a0(s)))
assert all(sum(wn_a0(s,i)*((1 if pa_a0(s,i)==p and pb_a0(s,i)==q else 0)+(1 if pb_a0(s,i)==p and pa_a0(s,i)==q else 0)) for s in range(8) for i in range(nb_a0(s)))==2 for p in range(M_a0()) for q in range(M_a0()))
assert all(s==u or all(Re_a0(s,i,u,j)==0 and Be_a0(s,i,u,j)==0 for i in range(nb_a0(s)) for j in range(nb_a0(u))) for s in range(8) for u in range(8))
@table(8,nmax_a0(),nmax_a0())
def Rb_a0(s: Nat, j: Nat, i: Nat) -> Real:
    return rn(Re_a0(s,i,s,j),big) if i<nb_a0(s) and j<nb_a0(s) else 0
@table(8,nmax_a0(),nmax_a0())
def Bb_a0(s: Nat, i: Nat, j: Nat) -> Real:
    return rn((Be_a0(s,i,s,j)+Be_a0(s,j,s,i))/(2*g_a0()),big/4) if i<nb_a0(s) and j<nb_a0(s) else 0
@table(8,nmax_a0(),nmax_a0())
def Tb_a0(s: Nat, j: Nat, i: Nat) -> Real:
    return rn(sum(Bb_a0(s,i,m)*Rb_a0(s,j,m) for m in range(nb_a0(s))),big*16) if i<nb_a0(s) and j<nb_a0(s) else 0
assert all(psd(nb_a0(s),lambda i,j: Rb_a0(s,j,i)+(0 if i<j else (1 if i==j else 2)*sum(Rb_a0(s,i,m)*Tb_a0(s,j,m) for m in range(nb_a0(s))))-(0.000000000001 if i==j else 0)) for s in range(8))

# Left out here: 944 repetitive lines, which define N_a1, lam_a1, E_a1, e0_a1, cw_a1, q1_a1, Bw_a1, tt_a1, th_a1, Cg_a1, rho_a1, M_a1 and more.

def Uv(i: Nat, j: Nat) -> Real: ...
def Qv(i: Nat) -> Real: ...
assert N_a0()==4 and N_f0()==5 and cw_a0()==0 and tt_f0()==0 and lam_a0()==lam_f0() and tt_a0()==tt_a0() and cw_f0()<=1 and gq4(0,lam_f0(),Uv(0,0))<0 and Uv(0,0)+tt_a0()*Qv(0)<=E_a0() and Uv(0,0)+0.00000001<=E_f0() and q1_f0()+1<=6/5*lam_f0()+7/10*Qv(0) and 259/50*Qv(0)<=Bw_f0()
assert N_a1()==4 and N_f1()==5 and cw_a1()==0 and tt_f1()==0 and lam_a1()==lam_f1() and tt_a1()==tt_a0() and cw_f1()<=1 and gq4(0,lam_f1(),Uv(0,1))<0 and Uv(0,1)+tt_a0()*Qv(0)<=E_a1() and Uv(0,1)+0.00000001<=E_f1() and q1_f1()+1<=6/5*lam_f0()+7/10*Qv(0) and 259/50*Qv(0)<=Bw_f1()
assert 0<gn() and 1/10<=tt_a0() and 0<=Qv(0)
# Left out here: 12 repetitive lines.

assert 0.504<=lam_f5()
assert N_u()==4 and cw_u()==0 and tt_u()==0 and gq5(0,lam_u(),E_u())<0 and 1<3.435010*lam_u() and 0<lam_f0() and lam_f0()*3.387533<=1
```

The certificate's arrays, by value or by size: Uv: 5 × 2; Qv = [1.1368001920501931, 1.0730009312699609, 0.9566084962648792, 0.9534525610451791, 0.8664981880254147]; ihil: 9 × 9; pty = [0, 2, 4, 1, 3, 6, 0, 5, 0, 2, 7, 2, 4, 1, 4, 1, 3, 6, 3, 6, 0, 5, 0, 5, 0]; gn = 5; gK4 = [170, 36, 36, 36, 36]; gp4: 24 × 4; gA4: 5 × 170 × 4 × 4; gc4: 5 × 170; gK5 = [150]; gp5: 120 × 5; gA5: 1 × 150 × 5 × 5; gc5: 1 × 150; k_g0 = 2.25; K_g0 = 90; L_g0 = 30; nd_g0: 180; N_u = 4; lam_u = 0.29112; E_u = -1.1020714617812988; e0_u = -0.04; cw_u = 0; q1_u = 0.10000000000000009; Bw_u = 3.74; tt_u = 0; th_u = 0.007788562104812535; Cg_u = 1.0499941248352527; rho_u = 100.0; M_u = 115; NR_u = 29; NT_u = 4; NG_u = 1166; nmax_u = 1069; nl_u = [9, 7, 6, 4, 3, 0]; ro_u = [0, 9, 16, 22, 26, 29, 29]; off_u = [0, 9, 16, 23, 30, 36, 42, 48, 54, 60, 64, 68, 72, 76, 80, 84, 88, 91, 94, 97, 100, 103, 106, 109, 112, 115]; an_u: 115; ri_u: 115; xo_u: 29 × 90; Am_u: 29 × 29; xX_u: 6 × 85 × 90; xchi_u: 4 × 30 × 84 × 90; Zd_u: 1166 × 1166; ix2_u: 115 × 115; nb_u = [1069, 858, 858, 789, 858, 789, 789, 660]; pa_u: 8 × 1069; pb_u: 8 × 1069; N_f0 = 5; lam_f0 = 0.2952; E_f0 = -1.0914903975366008; e0_f0 = 0.0088; cw_f0 = 5.7e-06; q1_f0 = 0.14900000000000002; Bw_f0 = 5.888625; tt_f0 = 0; th_f0 = 0.029262535460396262; Cg_f0 = 6.083724065206934; rho_f0 = 39.78000000000004; M_f0 = 120; NR_f0 = 32; NT_f0 = 6; NG_f0 = 1206; nmax_f0 = 1180; nl_f0 = [11, 8, 6, 4, 3, 0]; ro_f0 = [0, 11, 19, 25, 29, 32, 32]; off_f0 = [0, 11, 19, 27, 35, 41, 47, 53, 59, 65, 69, 73, 77, 81, 85, 89, 93, 96, 99, 102, 105, 108, 111, 114, 117, 120]; an_f0: 120; ri_f0: 120; xo_f0: 32 × 90; Am_f0: 32 × 32; xX_f0: 6 × 85 × 90; xchi_f0: 6 × 30 × 84 × 90; Zd_f0: 1206 × 1206; ix2_f0: 120 × 120; nb_f0 = [1180, 944, 944, 848, 944, 848, 848, 704]; pa_f0: 8 × 1180; pb_f0: 8 × 1180; k_g1 = 1.0; K_g1 = 48; L_g1 = 12; ….

## Proof

Comments that start with `-->` or `/->` are Lean's own output: what is new in the first goal and its hypotheses before the next tactic, apart from very long entries. In them, … is a subterm that hasn't changed since that goal or hypothesis was last shown.

```lean
set_option maxHeartbeats 1000000
set_option maxRecDepth 10000
open MeasureTheory Finset Numerics
open scoped ContDiff
noncomputable section
section
set_option genSizeOfSpec false
set_option genInjectivity false
structure Glob : Prop where
  ydeg : (∀ a : ℕ, a < (25 : ℕ) → (∀ t : ℕ, t < (6 : ℕ) → (((Numerics.yc a t) = (0 : ℝ)) ∨ ((((Numerics.ya a t) + (Numerics.yb a t)) + (Numerics.yd a t)) = (Numerics.ll a)))))
  ywp : (∀ a : ℕ, a < (25 : ℕ) → ((0 : ℝ) < (Numerics.yw a)))
  yorth : (∀ a : ℕ, a < (25 : ℕ) → (∀ c : ℕ, c < (25 : ℕ) → (((Numerics.yw a) * (Numerics.gi a c (0 : ℕ) (0 : ℕ) (0 : ℕ))) = (if (a = c) then (Nat.cast (Nat.factorial (((Numerics.ll a) + (Numerics.ll c)) + (1 : ℕ))) : ℝ) else (0 : ℝ)))))
  hil : (∀ i : ℕ, i < (9 : ℕ) → (∀ j : ℕ, j < (9 : ℕ) → ((∑ u ∈ Finset.range (9 : ℕ), ((if (((i + u) % (2 : ℕ)) = (0 : ℕ)) then ((765765 : ℝ) / (((Nat.cast (i + u) : ℝ)) + (1 : ℝ))) else (0 : ℝ)) * (Numerics.ihil u j))) = (Nat.cast (if (i = j) then (765765 : ℕ) else (0 : ℕ)) : ℝ))))
  hzz : (∀ a : ℕ, a < (25 : ℕ) → (∀ c : ℕ, c < (25 : ℕ) → (∀ b : ℕ, b < (25 : ℕ) → (∀ d : ℕ, d < (25 : ℕ) → (((Numerics.hz a c b d) ≠ (0 : ℕ)) ∨ (∀ j : ℕ, j < (9 : ℕ) → ((Numerics.hh a c b d j) = (0 : ℝ))))))))
  perm4 : (∀ w : ℕ, w < (24 : ℕ) → ((∀ i : ℕ, i < (4 : ℕ) → (((Numerics.gp4 w i) < (4 : ℕ)) ∧ (∀ j : ℕ, j < (4 : ℕ) → ((i = j) ∨ ((Numerics.gp4 w i) ≠ (Numerics.gp4 w j)))))) ∧ (∀ v : ℕ, v < (24 : ℕ) → ((v = w) ∨ ((∑ i ∈ Finset.range (4 : ℕ), (if ((Numerics.gp4 w i) = (Numerics.gp4 v i)) then (0 : ℕ) else (1 : ℕ))) ≠ (0 : ℕ))))))
  gdp4 : (∀ s : ℕ, s < (Numerics.gn) → (∀ p : ℕ, p < (Numerics.gK4 s) → (∀ q : ℕ, q < (Numerics.gK4 s) → (∀ w : ℕ, w < (24 : ℕ) → ((0 : ℝ) < (Numerics.gd4 s p q w))))))
  perm5 : (∀ w : ℕ, w < (120 : ℕ) → ((∀ i : ℕ, i < (5 : ℕ) → (((Numerics.gp5 w i) < (5 : ℕ)) ∧ (∀ j : ℕ, j < (5 : ℕ) → ((i = j) ∨ ((Numerics.gp5 w i) ≠ (Numerics.gp5 w j)))))) ∧ (∀ v : ℕ, v < (120 : ℕ) → ((v = w) ∨ ((∑ i ∈ Finset.range (5 : ℕ), (if ((Numerics.gp5 w i) = (Numerics.gp5 v i)) then (0 : ℕ) else (1 : ℕ))) ≠ (0 : ℕ))))))
  gdp5 : (∀ s : ℕ, s < (1 : ℕ) → (∀ p : ℕ, p < (Numerics.gK5 s) → (∀ q : ℕ, q < (Numerics.gK5 s) → (∀ w : ℕ, w < (120 : ℕ) → ((0 : ℝ) < (Numerics.gd5 s p q w))))))
structure Grid where
  k : ℝ
  K : ℕ
  L : ℕ
  nd : ℕ → ℝ
  n : ℕ
  mu : ℕ → ℝ
  pc : ℕ → ℕ → ℝ
  pw : ℕ → ℕ → ℝ
  dn : ℕ → ℝ
  lc : ℕ → ℕ → ℝ
  hm : ℕ → ℕ → ℕ → ℝ
  w1 : ℕ → ℕ → ℕ → ℝ
  w2 : ℕ → ℕ → ℕ → ℝ
  W : ℕ → ℕ → ℕ → ℝ
  xs : ℕ → ℝ
  xt : ℕ → ℝ
  n_ :  n  = (((2 : ℕ) * (K)))
  mu_ : ∀ (a : ℕ), mu a = (((Nat.cast (Nat.factorial a) : ℝ) / (((2 : ℝ) * (k)) ^ (a + (1 : ℕ)))))
  pc_ : ∀ (m : ℕ) (a : ℕ), pc m a = ((if (m = (0 : ℕ)) then (Nat.cast (if (a = (0 : ℕ)) then (1 : ℕ) else (0 : ℕ)) : ℝ) else ((if (a = (0 : ℕ)) then (0 : ℝ) else (pc (m - (1 : ℕ)) (a - (1 : ℕ)))) - ((nd (m - (1 : ℕ))) * (pc (m - (1 : ℕ)) a)))))
  pw_ : ∀ (i : ℕ) (a : ℕ), pw i a = (((nd i) ^ a))
  dn_ : ∀ (i : ℕ), dn i = ((∏ j ∈ Finset.range (n), (if (j = i) then (1 : ℝ) else ((nd i) - (nd j)))))
  lc_ : ∀ (i : ℕ) (a : ℕ), lc i a = (((∑ b ∈ Finset.range ((n) - a), ((pw i b) * (pc (n) ((a + (1 : ℕ)) + b)))) / (dn i)))
  hm_ : ∀ (j : ℕ) (b : ℕ) (a : ℕ), hm j b a = ((((Nat.cast (Nat.factorial ((a + b) + (2 : ℕ))) : ℝ) / (((2 : ℝ) * (k)) ^ ((a + b) + (3 : ℕ)))) * (∑ i ∈ Finset.range (j + (1 : ℕ)), (∑ s ∈ Finset.range (3 : ℕ), ((Numerics.cf j i s) * (Numerics.jt ((a + b) + (2 : ℕ)) ((a + i) + s)))))))
  w1_ : ∀ (j : ℕ) (i : ℕ) (b : ℕ), w1 j i b = ((∑ a ∈ Finset.range (n), ((lc i a) * (hm j b a))))
  w2_ : ∀ (j : ℕ) (i : ℕ) (e : ℕ), w2 j i e = ((∑ b ∈ Finset.range (n), ((lc e b) * (w1 j i b))))
  W_ : ∀ (i : ℕ) (e : ℕ) (j : ℕ), W i e j = (((w2 j i e) + (w2 j e i)))
  k0 : ((0 : ℝ) < (k))
  K6 : ((6 : ℕ) ≤ (K))
  L9 : ((9 : ℕ) ≤ (L))
  ndinj : (∀ i : ℕ, i < (n) → (∀ j : ℕ, j < (n) → ((i = j) ∨ ((nd i) ≠ (nd j)))))
structure Cert (G : Grid) where
  N : ℝ
  lam : ℝ
  E : ℝ
  e0 : ℝ
  cw : ℝ
  q1 : ℝ
  Bw : ℝ
  tt : ℝ
  th : ℝ
  Cg : ℝ
  rho : ℝ
  M : ℕ
  NR : ℕ
  NT : ℕ
  NG : ℕ
  nmax : ℕ
  nl : ℕ → ℕ
  ro : ℕ → ℕ
  off : ℕ → ℕ
  an : ℕ → ℕ
  ri : ℕ → ℕ
  Am : ℕ → ℕ → ℝ
  Zd : ℕ → ℕ → ℝ
  ix2 : ℕ → ℕ → ℕ
  nb : ℕ → ℕ
  pa : ℕ → ℕ → ℕ
  pb : ℕ → ℕ → ℕ
  g : ℝ
  ga : ℝ
  gb : ℝ
  o : ℕ → ℕ → ℝ
  om : ℕ → ℕ → ℝ
  As : ℕ → ℕ → ℝ
  Ao : ℕ → ℕ → ℕ → ℝ
  co : ℝ → ℝ → ℝ → ℕ → ℕ → ℝ
  mq : ℝ → ℝ → ℝ → ℕ → ℕ → ℝ
  mF : ℕ → ℕ → ℕ → ℝ
  xX2 : ℕ → ℕ → ℕ → ℝ
  X : ℕ → ℕ → ℕ → ℝ
  FX : ℕ → ℕ → ℕ → ℝ
  Sm : ℕ → ℕ → ℝ
  RO : ℕ → ℕ → ℕ → ℝ
  chi : ℕ → ℕ → ℕ → ℕ → ℝ
  ca : ℕ → ℕ → ℕ → ℕ → ℕ → ℝ
  ec : ℕ → ℕ → ℕ → ℕ → ℝ
  g1 : ℕ → ℕ → ℕ → ℕ → ℝ
  g2 : ℕ → ℕ → ℕ → ℕ → ℝ
  g3 : ℕ → ℕ → ℕ → ℕ → ℝ
  ev1 : ℕ → ℕ → ℕ → ℕ → ℝ
  ev2 : ℕ → ℕ → ℕ → ℕ → ℝ
  ev : ℕ → ℕ → ℕ → ℕ → ℝ
  V2 : ℕ → ℕ → ℕ → ℕ → ℝ
  V : ℕ → ℕ → ℕ → ℕ → ℝ
  Tm : ℕ → ℕ → ℝ
  ov : ℕ → ℕ → ℝ
  b1 : ℕ → ℕ → ℕ → ℕ → ℝ
  b2 : ℕ → ℕ → ℕ → ℕ → ℝ
  b3 : ℕ → ℕ → ℕ → ℝ
  bb : ℕ → ℕ → ℕ → ℝ
  oo : ℕ → ℕ → ℕ → ℝ
  r1 : ℕ → ℕ → ℕ → ℕ → ℝ
  r2 : ℕ → ℕ → ℕ → ℕ → ℕ → ℝ
  r3 : ℕ → ℕ → ℕ → ℕ → ℕ → ℕ → ℕ → ℕ → ℝ
  r4 : ℕ → ℕ → ℕ → ℕ → ℝ
  r5 : ℕ → ℕ → ℕ → ℕ → ℝ
  Re : ℕ → ℕ → ℕ → ℕ → ℝ
  Z : ℕ → ℕ → ℝ
  zq : ℝ
  G1 : ℕ → ℕ → ℝ
  XQ : ℕ → ℕ → ℝ
  Zn : ℕ → ℕ → ℝ
  B4 : ℕ → ℕ → ℕ → ℕ → ℝ
  B5 : ℕ → ℕ → ℕ → ℕ → ℝ
  wn : ℕ → ℕ → ℕ
  Be : ℕ → ℕ → ℕ → ℕ → ℝ
  Rb : ℕ → ℕ → ℕ → ℝ
  Bb : ℕ → ℕ → ℕ → ℝ
  Tb : ℕ → ℕ → ℕ → ℝ
  g_ :  g  = (((((N) * ((N) - (1 : ℝ))) / (2 : ℝ)) * (lam)))
  ga_ :  ga  = (((((2 : ℝ) * (rho)) * (q1)) - (2 : ℝ)))
  gb_ :  gb  = ((((((2 : ℝ) * (rho)) * (ga)) - (((rho) ^ (2 : ℕ)) * (q1))) - (Bw)))
  om_ : ∀ (u : ℕ) (b : ℕ), om u b = ((∑ a ∈ Finset.range (G.K), ((o u a) * (G.mu (a + b)))))
  As_ : ∀ (u : ℕ) (v : ℕ), As u v = ((((Am u v) + (Am v u)) / (2 : ℝ)))
  Ao_ : ∀ (l : ℕ) (i : ℕ) (b : ℕ), Ao l i b = ((if (i < (nl l)) then (∑ j ∈ Finset.range (nl l), ((As ((ro l) + i) ((ro l) + j)) * (om ((ro l) + j) (b + (1 : ℕ))))) else (0 : ℝ)))
  co_ : ∀ (x : ℝ) (y : ℝ) (z : ℝ) (a : ℕ) (d : ℕ), co x y z a d = ((if (d = (0 : ℕ)) then ((x / (2 : ℝ)) - (((((1 : ℝ) / (2 : ℝ)) - y) * ((Nat.cast a : ℝ))) * (((Nat.cast a : ℝ)) + (1 : ℝ)))) else (if (d = (1 : ℕ)) then ((((((((1 : ℝ) / (2 : ℝ)) - y) * (2 : ℝ)) * (G.k)) * (((Nat.cast a : ℝ)) + (1 : ℝ))) - (1 : ℝ)) + z) else (if (d = (2 : ℕ)) then (((-((G.k) ^ (2 : ℕ))) / (2 : ℝ)) - (e0)) else (if (d = (3 : ℕ)) then ((-(cw)) * (Bw)) else (if (d = (4 : ℕ)) then ((cw) * (((x / (2 : ℝ)) - ((((Nat.cast a : ℝ)) * (((Nat.cast a : ℝ)) + (5 : ℝ))) / (2 : ℝ))) - (5 : ℝ))) else (if (d = (5 : ℕ)) then ((cw) * (((G.k) * (((Nat.cast a : ℝ)) + (3 : ℝ))) + (q1))) else (((-(cw)) * ((G.k) ^ (2 : ℕ))) / (2 : ℝ)))))))))
  mq_ : ∀ (x : ℝ) (y : ℝ) (z : ℝ) (a : ℕ) (b : ℕ), mq x y z a b = ((∑ d ∈ Finset.range (7 : ℕ), ((co x y z a d) * (G.mu ((a + d) + b)))))
  mF_ : ∀ (l : ℕ) (a : ℕ) (b : ℕ), mF l a b = ((mq (((Nat.cast l : ℝ)) * (((Nat.cast l : ℝ)) + (1 : ℝ))) (th) (Cg) a b))
  X_ : ∀ (l : ℕ) (a : ℕ) (b : ℕ), X l a b = ((if ((a = (0 : ℕ)) ∧ (l ≠ (0 : ℕ))) then (0 : ℝ) else (xX2 l a b)))
  FX_ : ∀ (l : ℕ) (a : ℕ) (b : ℕ), FX l a b = ((((2 : ℝ) * (mF l a b)) - (∑ m ∈ Finset.range ((G.K) - (5 : ℕ)), ((mF l a m) * (X l m b)))))
  Sm_ : ∀ (p : ℕ) (q : ℕ), Sm p q = ((if ((an p) = (an q)) then (∑ b ∈ Finset.range (G.K), ((o (ri q) b) * (om (ri p) b))) else (0 : ℝ)))
  RO_ : ∀ (s : ℕ) (e : ℕ) (a : ℕ), RO s e a = ((if (s < (5 : ℕ)) then (-(∑ i ∈ Finset.range (nl s), ((o ((ro s) + i) e) * (Ao s i (a + (1 : ℕ)))))) else (∑ d ∈ Finset.range (7 : ℕ), (if (e = (a + d)) then (if (s = (5 : ℕ)) then (co (0 : ℝ) (0 : ℝ) (0 : ℝ) (a + (1 : ℕ)) d) else (if (d = (0 : ℕ)) then ((1 : ℝ) / (2 : ℝ)) else (if (d = (4 : ℕ)) then ((cw) / (2 : ℝ)) else (0 : ℝ)))) else (0 : ℝ)))))
  ca_ : ∀ (t : ℕ) (s : ℕ) (j : ℕ) (b : ℕ) (a : ℕ), ca t s j b a = ((if ((s < (5 : ℕ)) ∧ ((5 : ℕ) ≤ j)) then (0 : ℝ) else (∑ i ∈ Finset.range (G.L), ((Numerics.ao s j i) * (chi t a b i)))))
  ec_ : ∀ (t : ℕ) (j : ℕ) (b : ℕ) (e : ℕ), ec t j b e = ((∑ s ∈ Finset.range (7 : ℕ), (if ((s < (5 : ℕ)) ∧ ((5 : ℕ) ≤ j)) then (0 : ℝ) else (∑ a ∈ Finset.range ((G.K) - (6 : ℕ)), ((RO s e a) * (ca t s j b a))))))
  g1_ : ∀ (t : ℕ) (j : ℕ) (e : ℕ) (b : ℕ), g1 t j e b = ((∑ a ∈ Finset.range ((G.K) - (6 : ℕ)), ((G.mu ((e + a) + (2 : ℕ))) * (chi t a b j))))
  g2_ : ∀ (t : ℕ) (e : ℕ) (b : ℕ) (j : ℕ), g2 t e b j = ((∑ m ∈ Finset.range (G.K), ((G.mu (b + m)) * (g1 t j e m))))
  g3_ : ∀ (t : ℕ) (j : ℕ) (b : ℕ) (e : ℕ), g3 t j b e = ((∑ i ∈ Finset.range (G.L), ((Numerics.ix (j + i)) * (g2 t e b i))))
  ev1_ : ∀ (t : ℕ) (j : ℕ) (i : ℕ) (b : ℕ), ev1 t j i b = ((∑ a ∈ Finset.range (G.K), ((((ec t j b a) + (ec t j a b)) / (2 : ℝ)) * (G.pw i a))))
  ev2_ : ∀ (t : ℕ) (i : ℕ) (e : ℕ) (j : ℕ), ev2 t i e j = ((if (e ≤ i) then (∑ b ∈ Finset.range (G.K), ((ev1 t j i b) * (G.pw e b))) else (0 : ℝ)))
  ev_ : ∀ (t : ℕ) (i : ℕ) (e : ℕ) (j : ℕ), ev t i e j = ((if (e ≤ i) then (ev2 t i e j) else (ev2 t e i j)))
  V2_ : ∀ (t : ℕ) (i : ℕ) (e : ℕ) (j : ℕ), V2 t i e j = ((if (e ≤ i) then (∑ m ∈ Finset.range (G.L), ((G.W i e (m + j)) * (ev t i e m))) else (0 : ℝ)))
  V_ : ∀ (t : ℕ) (i : ℕ) (e : ℕ) (j : ℕ), V t i e j = ((if (e ≤ i) then (V2 t i e j) else (V2 t e i j)))
  Tm_ : ∀ (t : ℕ) (u : ℕ), Tm t u = (((∑ j ∈ Finset.range (G.L), (∑ i ∈ Finset.range (G.n), (∑ e ∈ Finset.range (G.n), ((V t i e j) * (ev u i e j))))) + (((g) / (N)) * (∑ j ∈ Finset.range (G.L), (∑ b ∈ Finset.range (G.K), (∑ e ∈ Finset.range (G.K), ((ec t j b e) * (g3 u j b e))))))))
  ov_ : ∀ (u : ℕ) (i : ℕ), ov u i = ((∑ a ∈ Finset.range (G.K), ((o u a) * (G.pw i a))))
  b1_ : ∀ (t : ℕ) (v : ℕ) (j : ℕ) (i : ℕ), b1 t v j i = ((∑ e ∈ Finset.range (G.n), ((V t i e j) * (ov v e))))
  b2_ : ∀ (t : ℕ) (u : ℕ) (v : ℕ) (j : ℕ), b2 t u v j = ((∑ i ∈ Finset.range (G.n), ((ov u i) * (b1 t v j i))))
  b3_ : ∀ (t : ℕ) (p : ℕ) (q : ℕ), b3 t p q = ((∑ j ∈ Finset.range (9 : ℕ), ((Numerics.hh (an p) (0 : ℕ) (an q) (0 : ℕ) j) * (b2 t (ri p) (ri q) j))))
  bb_ : ∀ (s : ℕ) (i : ℕ) (t : ℕ), bb s i t = ((((b3 t (pa s i) (pb s i)) + (b3 t (pb s i) (pa s i))) / (2 : ℝ)))
  oo_ : ∀ (u : ℕ) (v : ℕ) (i : ℕ), oo u v i = ((Numerics.rn ((ov u i) * (ov v i)) ((G.xs i) / (256 : ℝ))))
  r1_ : ∀ (u : ℕ) (v : ℕ) (j : ℕ) (i : ℕ), r1 u v j i = ((if (u ≤ v) then (Numerics.rn (∑ e ∈ Finset.range (G.n), ((G.W i e j) * (oo u v e))) ((G.xt i) / (256 : ℝ))) else (0 : ℝ)))
  r2_ : ∀ (a : ℕ) (c : ℕ) (b : ℕ) (d : ℕ) (j : ℕ), r2 a c b d j = ((if ((a ≤ c) ∧ (b ≤ d)) then (∑ i ∈ Finset.range (G.n), ((oo a c i) * (r1 b d j i))) else (0 : ℝ)))
  r3_ : ∀ (a : ℕ) (c : ℕ) (b : ℕ) (d : ℕ) (u : ℕ) (v : ℕ) (w : ℕ) (z : ℕ), r3 a c b d u v w z = ((if ((Numerics.hz a c b d) = (0 : ℕ)) then (0 : ℝ) else (∑ j ∈ Finset.range (9 : ℕ), ((Numerics.hh a c b d j) * (r2 (min u v) (max u v) (min w z) (max w z) j)))))
  r4_ : ∀ (a : ℕ) (b : ℕ) (c : ℕ) (d : ℕ), r4 a b c d = ((r3 (an a) (an c) (an b) (an d) (ri a) (ri c) (ri b) (ri d)))
  r5_ : ∀ (a : ℕ) (b : ℕ) (c : ℕ) (d : ℕ), r5 a b c d = ((((((r4 a b c d) + (r4 a b d c)) + (r4 b a c d)) + (r4 b a d c)) / (4 : ℝ)))
  Re_ : ∀ (s : ℕ) (i : ℕ) (u : ℕ) (j : ℕ), Re s i u j = (((r5 (pa s i) (pb s i) (pa u j) (pb u j)) - (∑ t ∈ Finset.range (NT), ((bb s i t) * (bb u j t)))))
  Z_ : ∀ (i : ℕ) (j : ℕ), Z i j = ((if ((i < (NG)) ∧ (j < (NG))) then (Zd i j) else (0 : ℝ)))
  zq_ :  zq  = (((((N) * (e0)) - (E)) - (Z (0 : ℕ) (0 : ℕ))))
  G1_ : ∀ (q : ℕ) (s : ℕ), G1 q s = (((N) * (((Z (0 : ℕ) (ix2 q s)) + (Z (ix2 q s) (0 : ℕ))) + (∑ p ∈ Finset.range (M), (if ((ix2 p q) < (NG)) then (∑ r ∈ Finset.range (M), ((Z (ix2 p q) (ix2 r s)) * (Sm p r))) else (0 : ℝ))))))
  XQ_ : ∀ (p : ℕ) (q : ℕ), XQ p q = ((((((N) * (if ((an p) = (an q)) then (As (ri p) (ri q)) else (0 : ℝ))) + (if ((p = (0 : ℕ)) ∧ (q = (0 : ℕ))) then (((N) * (tt)) * (lam)) else (0 : ℝ))) - (G1 p q)) + (if (p = q) then ((2 : ℝ) * (zq)) else (0 : ℝ))))
  Zn_ : ∀ (i : ℕ) (j : ℕ), Zn i j = ((((N) * ((N) - (1 : ℝ))) * (Z i j)))
  B4_ : ∀ (a : ℕ) (b : ℕ) (c : ℕ) (d : ℕ), B4 a b c d = (((if (b = d) then ((XQ a c) - (if (a = c) then (zq) else (0 : ℝ))) else (0 : ℝ)) - (Zn (ix2 c a) (ix2 b d))))
  B5_ : ∀ (a : ℕ) (b : ℕ) (c : ℕ) (d : ℕ), B5 a b c d = (((((B4 a b c d) + (B4 a b d c)) + (B4 b a c d)) + (B4 b a d c)))
  wn_ : ∀ (s : ℕ) (i : ℕ), wn s i = ((if ((pa s i) = (pb s i)) then (1 : ℕ) else (2 : ℕ)))
  Be_ : ∀ (s : ℕ) (i : ℕ) (u : ℕ) (j : ℕ), Be s i u j = (((((Nat.cast ((wn s i) * (wn u j)) : ℝ)) * (B5 (pa s i) (pb s i) (pa u j) (pb u j))) / (4 : ℝ)))
  Rb_ : ∀ (s : ℕ) (j : ℕ) (i : ℕ), Rb s j i = ((if ((i < (nb s)) ∧ (j < (nb s))) then (Numerics.rn (Re s i s j) Numerics.big) else (0 : ℝ)))
  Bb_ : ∀ (s : ℕ) (i : ℕ) (j : ℕ), Bb s i j = ((if ((i < (nb s)) ∧ (j < (nb s))) then (Numerics.rn (((Be s i s j) + (Be s j s i)) / ((2 : ℝ) * (g))) (Numerics.big / (4 : ℝ))) else (0 : ℝ)))
  Tb_ : ∀ (s : ℕ) (j : ℕ) (i : ℕ), Tb s j i = ((if ((i < (nb s)) ∧ (j < (nb s))) then (Numerics.rn (∑ m ∈ Finset.range (nb s), ((Bb s i m) * (Rb s j m))) (Numerics.big * (16 : ℝ))) else (0 : ℝ)))
  pos : (((0 : ℝ) < (lam)) ∧ (((1 : ℝ) < (N)) ∧ (((0 : ℝ) ≤ (cw)) ∧ (((0 : ℝ) ≤ (q1)) ∧ (((0 : ℝ) ≤ (th)) ∧ (((th) ≤ ((1 : ℝ) / (2 : ℝ))) ∧ (((0 : ℝ) ≤ (ga)) ∧ ((0 : ℝ) ≤ (gb)))))))))
  gard : ((((((cw) * ((((rho) ^ (2 : ℕ)) * (ga)) - (((2 : ℝ) * (rho)) * (gb)))) + (e0)) + ((th) * ((G.k) ^ (2 : ℕ)))) ≤ (0 : ℝ)) ∧ ((((((cw) * ((rho) ^ (2 : ℕ))) * (gb)) + (1 : ℝ)) ≤ (Cg)) ∧ ((Cg) ≤ ((th) * (((2 : ℝ) * (G.k)) * (((Nat.cast (G.K) : ℝ)) + (1 : ℝ)))))))
  lay0 : (((off (0 : ℕ)) = (0 : ℕ)) ∧ (((off (25 : ℕ)) = (M)) ∧ (((nl (5 : ℕ)) = (0 : ℕ)) ∧ (((0 : ℕ) < (M)) ∧ ((an (0 : ℕ)) = (0 : ℕ))))))
  lay1 : (∀ a : ℕ, a < (25 : ℕ) → (((off (a + (1 : ℕ))) = ((off a) + (nl (Numerics.ll a)))) ∧ (∀ i : ℕ, i < (nl (Numerics.ll a)) → (((an ((off a) + i)) = a) ∧ ((ri ((off a) + i)) = ((ro (Numerics.ll a)) + i))))))
  lay2 : (∀ p : ℕ, p < (M) → ((an p) < (25 : ℕ)))
  rad : (∀ l : ℕ, l < (6 : ℕ) → (Numerics.psd (G.K) fun a b : ℕ => ((((mq (((Nat.cast l : ℝ)) * (((Nat.cast l : ℝ)) + (1 : ℝ))) (0 : ℝ) (0 : ℝ) a b) - (mF l a b)) + (∑ m ∈ Finset.range ((G.K) - (5 : ℕ)), ((X l m a) * (FX l m b)))) - (∑ i ∈ Finset.range (nl l), ((om ((ro l) + i) (a + (1 : ℕ))) * (Ao l i b))))))
  sub : (Numerics.psd (M) fun p q : ℕ => ((Nat.cast (if (p = q) then (1 : ℕ) else (0 : ℕ)) : ℝ) - (Sm p q)))
  sig : (((tt) = (0 : ℝ)) ∨ (((Sm (0 : ℕ) (0 : ℕ)) ≤ (1 : ℝ)) ∧ (((1.1 : ℝ) * (∑ b ∈ Finset.range (G.K), ((o (ri (0 : ℕ)) b) * (om (ri (0 : ℕ)) (b + (2 : ℕ)))))) ≤ (7.4 : ℝ))))
  tail : (Numerics.psd (NT) fun t u : ℕ => ((Nat.cast (if (t = u) then (1 : ℕ) else (0 : ℕ)) : ℝ) - (Tm t u)))
  zpsd : (Numerics.psd (NG) fun i j : ℕ => (Zd i j))
  zqp : ((0 : ℝ) ≤ (zq))
  qpsd : (Numerics.psd (M) fun p q : ℕ => (XQ p q))
  prs : (∀ s : ℕ, s < (8 : ℕ) → (∀ i : ℕ, i < (nb s) → (((pa s i) < (M)) ∧ ((pb s i) < (M)))))
  cnt : (∀ p : ℕ, p < (M) → (∀ q : ℕ, q < (M) → ((∑ s ∈ Finset.range (8 : ℕ), (∑ i ∈ Finset.range (nb s), ((wn s i) * ((if (((pa s i) = p) ∧ ((pb s i) = q)) then (1 : ℕ) else (0 : ℕ)) + (if (((pb s i) = p) ∧ ((pa s i) = q)) then (1 : ℕ) else (0 : ℕ)))))) = (2 : ℕ))))
  blk : (∀ s : ℕ, s < (8 : ℕ) → (∀ u : ℕ, u < (8 : ℕ) → ((s = u) ∨ (∀ i : ℕ, i < (nb s) → (∀ j : ℕ, j < (nb u) → (((Re s i u j) = (0 : ℝ)) ∧ ((Be s i u j) = (0 : ℝ))))))))
  fin : (∀ s : ℕ, s < (8 : ℕ) → (Numerics.psd (nb s) fun i j : ℕ => (((Rb s j i) + (if (i < j) then (0 : ℝ) else ((Nat.cast (if (i = j) then (1 : ℕ) else (2 : ℕ)) : ℝ) * (∑ m ∈ Finset.range (nb s), ((Rb s i m) * (Tb s j m)))))) - (if (i = j) then (0.000000000001 : ℝ) else (0 : ℝ)))))

end
section
section
variable {E F H : Type} [NormedAddCommGroup E] [NormedAddCommGroup F] [NormedAddCommGroup H]
@[fun_prop] def PB (f : E → F) : Prop := Continuous f ∧ ∃ (C : ℝ) (n : ℕ), 0 ≤ C ∧ ∀ x, ‖f x‖ ≤ C*(1+‖x‖)^n
lemma PB.lip {f : E → F} (h : Continuous f) (C : ℝ) (hC : 0 ≤ C) (b : ∀ x, ‖f x‖ ≤ C*‖x‖) : PB f :=
  ⟨h,C,1,hC,fun x => by nlinarith [b x]⟩
@[fun_prop] lemma PB.id' : PB (fun x : E => x) := .lip continuous_id 1 (by simp) (by simp)
@[fun_prop] lemma PB.const (c : F) : PB (fun _ : E => c) := ⟨continuous_const,‖c‖,0,by simp⟩
lemma one_le_pw (x : E) (n : ℕ) : 1 ≤ (1+‖x‖)^n := one_le_pow₀ (by simp)
@[fun_prop] lemma PB.comp {f : F → H} {g : E → F} (hf : PB f) (hg : PB g) : PB (fun x => f (g x)) := by
  obtain ⟨a,C,n,hC,h⟩ := hf; obtain ⟨b,D,m,hD,k⟩ := hg
  refine ⟨a.comp b,C*(1+D)^n,m*n,by positivity,fun x => (h _).trans ?_⟩
  rw [pow_mul,mul_assoc,← mul_pow]; gcongr; linarith [k x,one_le_pw x m]
@[fun_prop] lemma PB.fst {f : E → F × H} (h : PB f) : PB fun x => (f x).1 :=
  (PB.lip continuous_fst 1 (by simp) (fun x => by simpa using norm_fst_le x)).comp h
@[fun_prop] lemma PB.snd {f : E → F × H} (h : PB f) : PB fun x => (f x).2 :=
  (PB.lip continuous_snd 1 (by simp) (fun x => by simpa using norm_snd_le x)).comp h
@[fun_prop] lemma PB.mk {f : E → F} {g : E → H} (hf : PB f) (hg : PB g) : PB fun x => (f x,g x) := by
  obtain ⟨a,C,n,hC,h⟩ := hf; obtain ⟨b,D,m,hD,k⟩ := hg
  refine ⟨a.prodMk b,C+D,m+n,by positivity,fun x => max_le ((h x).trans ?_) ((k x).trans ?_)⟩ <;> gcongr <;> simp [*]
@[fun_prop] lemma PB.add {f g : E → F} (hf : PB f) (hg : PB g) : PB fun x => f x+g x :=
  (PB.lip (f := fun p : F × F => p.1+p.2) continuous_add 2 (by simp) (fun x => by linarith [norm_add_le x.1 x.2,norm_fst_le x,norm_snd_le x])).comp (hf.mk hg)
@[fun_prop] lemma PB.neg {f : E → F} (hf : PB f) : PB fun x => -f x := (PB.lip continuous_neg 1 (by simp) (by simp)).comp hf
@[fun_prop] lemma PB.sub {f g : E → F} (hf : PB f) (hg : PB g) : PB fun x => f x-g x := by simpa only [sub_eq_add_neg] using hf.add hg.neg
@[fun_prop] lemma PB.norm {f : E → F} (hf : PB f) : PB fun x => ‖f x‖ := (PB.lip continuous_norm 1 (by simp) (by simp)).comp hf
@[fun_prop] lemma PB.smul [NormedSpace ℝ F] {f : E → ℝ} {g : E → F} (hf : PB f) (hg : PB g) : PB fun x => f x • g x := by
  obtain ⟨a,C,n,hC,h⟩ := hf; obtain ⟨b,D,m,hD,k⟩ := hg
  --> a : Continuous f;  C : ℝ;  n : ℕ;  hC : 0 ≤ C;  h : ∀ (x : E), ‖f x‖ ≤ C * (1 + ‖x‖) ^ n
  --> b : Continuous g;  D : ℝ;  m : ℕ;  hD : 0 ≤ D;  k : ∀ (x : E), ‖g x‖ ≤ D * (1 + ‖x‖) ^ m
  refine ⟨a.smul b,C*D,n+m,by positivity,fun x => ?_⟩
  --> x : E  ⊢ ‖(fun x => f x • g x) x‖ ≤ C * D * (1 + ‖x‖) ^ (n + m)
  rw [norm_smul,pow_add,mul_mul_mul_comm]; gcongr; /-> ⊢ ‖f x‖ ≤ C * (1 + ‖x‖) ^ n -/ exacts [h x,k x]
@[fun_prop] lemma PB.mul {f g : E → ℝ} (hf : PB f) (hg : PB g) : PB fun x => f x*g x := hf.smul hg
@[fun_prop] lemma PB.div {f : E → ℝ} (c : ℝ) (hf : PB f) : PB fun x => f x/c := hf.mul (.const _)
@[fun_prop] lemma PB.pow {f : E → ℝ} (n : ℕ) (hf : PB f) : PB fun x => f x^n := by
  induction n with
  --> ⊢ PB fun x => f x ^ 0
  | zero => simpa using PB.const (1:ℝ)
  --> h : PB fun x => f x ^ n  ⊢ PB fun x => f x ^ (n + 1)
  | succ n h => exact h.mul hf
@[fun_prop] lemma PB.sum {ι : Type} (s : Finset ι) {f : ι → E → ℝ} (h : ∀ i, PB (f i)) : PB fun x => ∑ i ∈ s, f i x := by
  classical
  induction s using Finset.induction with
  --> ⊢ PB fun x => ∑ i ∈ ∅, f i x
  | empty => simpa using PB.const (0:ℝ)
  --> a : ι;  ha : a ∉ s;  k : PB fun x => ∑ i ∈ s, f i x  ⊢ PB fun x => ∑ i ∈ insert a s, f i x
  | insert a s ha k => simpa [ha] using (h a).add k
@[fun_prop] lemma PB.sqrt {f : E → ℝ} (hf : PB f) : PB fun x => √(f x) :=
  PB.comp ⟨Real.continuous_sqrt,1,1,by simp,fun x => by
    --> ⊢ ‖√x‖ ≤ 1 * (1 + ‖x‖) ^ 1
    rw [Real.norm_of_nonneg (by positivity),Real.sqrt_le_iff]; exact ⟨by positivity,by nlinarith [Real.le_norm_self x,norm_nonneg x]⟩⟩ hf
def cd (i : Fin 3) (x : Space) : ℝ := x i
@[fun_prop] lemma cd_sm (i) : ContDiff ℝ ∞ (cd i) := (EuclideanSpace.proj (𝕜 := ℝ) i).contDiff
@[fun_prop] lemma cd_c (i) : Continuous (cd i) := (cd_sm i).continuous
@[fun_prop] lemma cd_pb (i) : PB (cd i) := .lip (cd_c i) 1 (by simp) fun x => by rw [one_mul]; /-> ⊢ ‖cd i x‖ ≤ ‖x‖ -/ exact PiLp.norm_apply_le x i
def dot (x y : Space) : ℝ := cd 0 x*cd 0 y+cd 1 x*cd 1 y+cd 2 x*cd 2 y
lemma dot_eq (x y) : dot x y = inner ℝ x y := by simp [dot,cd,PiLp.inner_apply,Fin.sum_univ_three,mul_comm]
lemma dot_self (x) : dot x x = ‖x‖^2 := by simp [dot_eq]
lemma dot_comm (x y) : dot x y = dot y x := by unfold dot; ring
@[fun_prop] lemma dot_pb {f g : E → Space} (hf : PB f) (hg : PB g) : PB fun x => dot (f x) (g x) := by unfold dot; /-> ⊢ PB fun x => cd 0 (f x) * cd 0 (g x) + cd 1 (f x) * cd 1 (g x) + cd 2 (f x) * cd 2 (g x) -/ fun_prop
@[fun_prop] lemma dot_c {f g : E → Space} (hf : Continuous f) (hg : Continuous g) : Continuous fun x => dot (f x) (g x) := by unfold dot; /-> ⊢ Continuous fun x => cd 0 (f x) * cd 0 (g x) + cd 1 (f x) * cd 1 (g x) + cd 2 (f x) * cd 2 (g x) -/ fun_prop
@[fun_prop] lemma dot_sm [NormedSpace ℝ E] {f g : E → Space} (hf : ContDiff ℝ ∞ f) (hg : ContDiff ℝ ∞ g) : ContDiff ℝ ∞ fun x => dot (f x) (g x) := by unfold dot; /-> ⊢ ContDiff ℝ ∞ fun x => cd 0 (f x) * cd 0 (g x) + cd 1 (f x) * cd 1 (g x) + cd 2 (f x) * cd 2 (g x) -/ fun_prop
lemma PB.of_cs {f : E → F} (h : Continuous f) (k : HasCompactSupport f) : PB f := by
  obtain ⟨C,hC⟩ := h.bounded_above_of_compact_support k
  --> C : ℝ;  hC : ∀ (x : E), ‖f x‖ ≤ C
  exact ⟨h,C,0,(norm_nonneg _).trans (hC 0),by simpa⟩
lemma PB.bd2 {f : E × F → ℝ} (h : PB f) : ∃ (C : ℝ) (n : ℕ), 0 ≤ C ∧ ∀ x y, ‖f (x,y)‖ ≤ C*(1+‖x‖)^n*(1+‖y‖)^n := by
  obtain ⟨a,C,n,hC,h⟩ := h
  --> a : Continuous f;  C : ℝ;  n : ℕ;  hC : 0 ≤ C;  h : ∀ (x : E × F), ‖f x‖ ≤ C * (1 + ‖x‖) ^ n
  refine ⟨C,n,hC,fun x y => (h _).trans ?_⟩
  --> x : E;  y : F  ⊢ C * (1 + ‖(x, y)‖) ^ n ≤ C * (1 + ‖x‖) ^ n * (1 + ‖y‖) ^ n
  rw [mul_assoc,← mul_pow]; gcongr
  --> ⊢ 1 + ‖(x, y)‖ ≤ (1 + ‖x‖) * (1 + ‖y‖)
  have : ‖(x,y)‖ ≤ ‖x‖+‖y‖ := max_le (by simp) (by simp)
  nlinarith [norm_nonneg x,norm_nonneg y]
variable [MeasurableSpace E] [MeasurableSpace F]
class Tmp (μ : Measure E) : Prop extends SFinite μ where
  int : ∀ {f : E → ℝ}, PB f → Integrable f μ
def I (μ : Measure E) (f : E → ℝ) : ℝ := ∫ x, f x ∂μ
variable {μ : Measure E} {ν : Measure F} [Tmp μ] [Tmp ν] {f g : E → ℝ}
instance [BorelSpace E] [BorelSpace F] [SecondCountableTopology F] : Tmp (μ.prod ν) where
  int h := by
    --> ⊢ Integrable f✝ (μ.prod ν)
    obtain ⟨C,n,_,k⟩ := h.bd2
    --> C : ℝ;  n : ℕ;  left✝ : 0 ≤ C;  k : ∀ (x : E) (y : F), ‖f✝ (x, y)‖ ≤ C * (1 + ‖x‖) ^ n * (1 + ‖y‖) ^ n
    exact ((Tmp.int (μ := μ) (f := fun x => C*(1+‖x‖)^n) (by fun_prop)).mul_prod (Tmp.int (μ := ν) (f := fun x => (1+‖x‖)^n) (by fun_prop))).mono' h.1.aestronglyMeasurable (.of_forall fun p => k _ _)
@[fun_prop] lemma PB.II {f : H → E → ℝ} (h : PB fun p : H × E => f p.1 p.2) : PB fun x => I μ (fun y => f x y) := by
  obtain ⟨C,n,hC,k⟩ := h.bd2
  --> C : ℝ;  n : ℕ;  hC : 0 ≤ C
  --> k : ∀ (x : H) (y : E), ‖f (x, y).1 (x, y).2‖ ≤ C * (1 + ‖x‖) ^ n * (1 + ‖y‖) ^ n
  have i (c : ℝ) : Integrable (fun y => c*(1+‖y‖)^n) μ := Tmp.int (by fun_prop)
  refine ⟨continuous_iff_continuousAt.2 fun x => ?_,C*∫ y, (1+‖y‖)^n ∂μ,n,by positivity,fun x => ?_⟩
  --> x : H  ⊢ ContinuousAt (fun x => I μ fun y => f x y) x
  · refine continuousAt_of_dominated (.of_forall fun x => (Tmp.int (h.comp ((PB.const x).mk .id'))).1) ?_ (i (C*(1+(‖x‖+1))^n)) (.of_forall fun y => (h.1.comp (continuous_id.prodMk continuous_const)).continuousAt)
    --> ⊢ ∀ᶠ (x_1 : H) in nhds x, ∀ᵐ (a : E) ∂μ, ‖f x_1 a‖ ≤ C * (1 + (‖x‖ + 1)) ^ n * (1 + ‖a‖) ^ n
    filter_upwards [(continuous_norm.tendsto x).eventually_le_const (lt_add_one _)] with z hz
    --> z : H;  hz : ‖z‖ ≤ ‖x‖ + 1  ⊢ ∀ᵐ (a : E) ∂μ, ‖f z a‖ ≤ C * (1 + (‖x‖ + 1)) ^ n * (1 + ‖a‖) ^ n
    exact .of_forall fun y => (k z y).trans (by gcongr)
  --> x : H  ⊢ ‖(fun x => I μ fun y => f x y) x‖ ≤ (C * ∫ (y : E), (1 + ‖y‖) ^ n ∂μ) * (1 + ‖x‖) ^ n
  · refine (norm_integral_le_of_norm_le (i _) (.of_forall (k x))).trans ?_
    --> ⊢ ∫ (x_1 : E), C * (1 + ‖x‖) ^ n * (1 + ‖x_1‖) ^ n ∂μ ≤ (C * ∫ (y : E), (1 + ‖y‖) ^ n ∂μ) * (1 + ‖x‖) ^ n
    rw [integral_const_mul]; /-> ⊢ C * (1 + ‖x‖) ^ n * ∫ (a : E), (1 + ‖a‖) ^ n ∂μ ≤ (C * ∫ (y : E), (1 + ‖y‖) ^ n ∂μ) * (1 + ‖x‖) ^ n -/ linarith
lemma I_add (hf : PB f) (hg : PB g) : I μ f+I μ g = I μ fun x => f x+g x := (integral_add (Tmp.int hf) (Tmp.int hg)).symm
lemma I_sub (hf : PB f) (hg : PB g) : I μ f-I μ g = I μ fun x => f x-g x := (integral_sub (Tmp.int hf) (Tmp.int hg)).symm
lemma I_cm (c : ℝ) : c*I μ f = I μ fun x => c*f x := (integral_const_mul _ _).symm
lemma I_mc (c : ℝ) : I μ f*c = I μ fun x => f x*c := (integral_mul_const _ _).symm
lemma I_div (c : ℝ) : I μ f/c = I μ fun x => f x/c := (integral_div _ _).symm
lemma I_sum {ι : Type} (s : Finset ι) {f : ι → E → ℝ} (h : ∀ i, PB (f i)) : ∑ i ∈ s, I μ (fun x => f i x) = I μ fun x => ∑ i ∈ s, f i x := (integral_finset_sum _ fun i _ => Tmp.int (h i)).symm
@[simp] lemma I_zero : I μ (fun _ => 0) = 0 := by simp [I]
lemma I_ext (h : ∀ x, f x = g x) : I μ f = I μ g := by rw [funext h]
lemma I_ae {P : E → Prop} (a : ∀ᵐ x ∂μ, P x) (h : ∀ x, P x → f x = g x) : I μ f = I μ g := integral_congr_ae (a.mono h)
lemma I_le {P : E → Prop} (a : ∀ᵐ x ∂μ, P x) (h : ∀ x, P x → f x ≤ g x) (hf : PB f := by fun_prop) (hg : PB g := by fun_prop) : I μ f ≤ I μ g := integral_mono_ae (Tmp.int hf) (Tmp.int hg) (a.mono h)
lemma I_pos (h : ∀ x, 0 ≤ f x) : 0 ≤ I μ f := integral_nonneg h
lemma I_pos' {P : E → Prop} (a : ∀ᵐ x ∂μ, P x) (h : ∀ x, P x → 0 ≤ f x) : 0 ≤ I μ f := integral_nonneg_of_ae (a.mono h)
lemma I_prod [BorelSpace E] [BorelSpace F] [SecondCountableTopology F] {f : E × F → ℝ} (h : PB f) : I (μ.prod ν) f = I μ fun x => I ν fun y => f (x,y) := integral_prod _ (Tmp.int h)
lemma I_swap [BorelSpace E] [BorelSpace F] [SecondCountableTopology F] (f : E → F → ℝ) (h : PB fun p : E × F => f p.1 p.2 := by fun_prop) : (I μ fun x => I ν fun y => f x y) = I ν fun y => I μ fun x => f x y := integral_integral_swap (Tmp.int h)
lemma PB.l2 (h : PB f) : MemLp f 2 μ := (memLp_two_iff_integrable_sq (Tmp.int h).1).2 (Tmp.int (h.pow 2))
end
macro "fp" : tactic => `(tactic| (intros; fun_prop))
/-- collect a linear combination of integrals into one -/
macro "iin" l:(Lean.Parser.Tactic.location)? : tactic => `(tactic| simp (disch := fp) only [I_add,I_sub,I_cm,I_mc,I_div,I_sum] $[$l]?)
macro "iout" l:(Lean.Parser.Tactic.location)? : tactic => `(tactic| simp (disch := fp) only [← I_add,← I_sub,← I_cm,← I_mc,← I_div,← I_sum] $[$l]?)
macro "sx" : tactic => `(tactic| ((repeat (with_reducible_and_instances refine Finset.sum_congr rfl fun _ _ => ?_)); try ring1))
macro "sd" : tactic => `(tactic| simp only [Finset.mul_sum,Finset.sum_mul,Finset.sum_div,← Finset.sum_add_distrib,← Finset.sum_sub_distrib])
lemma sc3 {α β γ : Type} (s : Finset α) (t : Finset β) (u : Finset γ) (f : α → β → γ → ℝ) : ∑ a ∈ s, ∑ b ∈ t, ∑ c ∈ u, f a b c = ∑ b ∈ t, ∑ c ∈ u, ∑ a ∈ s, f a b c := by
  rw [sum_comm]; exact sum_congr rfl fun _ _ => sum_comm
lemma sc4 {α β γ δ : Type} (s : Finset α) (t : Finset β) (u : Finset γ) (v : Finset δ) (f : α → β → γ → δ → ℝ) : ∑ a ∈ s, ∑ b ∈ t, ∑ c ∈ u, ∑ d ∈ v, f a b c d = ∑ b ∈ t, ∑ c ∈ u, ∑ d ∈ v, ∑ a ∈ s, f a b c d := by
  rw [sum_comm]; exact sum_congr rfl fun _ _ => sc3 ..
lemma sr {n : ℕ} {f g : ℕ → ℝ} (h : ∀ i, i < n → f i = g i) : ∑ i ∈ range n, f i = ∑ i ∈ range n, g i := sum_congr rfl fun i hi => h i (mem_range.1 hi)
section
variable {V : Type} [AddCommGroup V] [Module ℝ V] (N S : V →ₗ[ℝ] V →ₗ[ℝ] ℝ)
lemma proj_ex (Ns : ∀ u v, N u v = N v u) (Np : ∀ u, 0 ≤ N u u) (p : ℕ → V) (K : ℕ) (f : V) :
    ∃ x : ℕ → ℝ, ∀ a < K, N (p a) (f-∑ b ∈ range K, x b • p b) = 0 := …  -- left out, as it's proved elsewhere
lemma tail_ge {ι : Type} (Ns : ∀ u v, N u v = N v u) (Np : ∀ u, 0 ≤ N u u) (Ss : ∀ u v, S u v = S v u) (Sp : ∀ u, 0 ≤ S u u)
    (p : ι → ℕ → V) (l : ℕ → ℝ) (hl : StrictMono l) (K : ℕ) (lK : 0 < l K) (f : V)
    (tri : ∀ i n, ∃ m c, (m < n ∨ c = 0) ∧ ∀ g, S (p i n) g = l n*N (p i n) g+c*N (p i m) g)
    (ort : ∀ i, ∀ n < K, N (p i n) f = 0)
    (den : ∀ ε > 0, ∃ (s : Finset (ι × ℕ)) (c : ι × ℕ → ℝ), N (f-∑ i ∈ s, c i • p i.1 i.2) (f-∑ i ∈ s, c i • p i.1 i.2) ≤ ε) :
    l K*N f f ≤ S f f := by
  let E (j : ℕ) : Submodule ℝ V := ⟨⟨⟨{v | (∀ g, S v g = l j*N v g) ∧ (j < K → N v f = 0)},fun a b => ⟨by simp [a.1,b.1,mul_add],fun h => by simp [a.2 h,b.2 h]⟩⟩,by simp⟩,fun c x a => ⟨by simp [a.1,mul_left_comm],fun h => by simp [a.2 h]⟩⟩
  obtain ⟨U,U0,U1⟩ : ∃ U : ℕ → Submodule ℝ V, U 0 = ⊥ ∧ ∀ n, U (n+1) = U n ⊔ E n := ⟨Nat.rec ⊥ fun n u => u ⊔ E n,rfl,fun _ => rfl⟩
  have mo : Monotone U := monotone_nat_of_le_succ (by simp [U1])
  have ad {n v e} (a : v ∈ U n) (b : e ∈ E n) : v+e ∈ U (n+1) := U1 n ▸ Submodule.add_mem_sup a b
  have ind (P : ℕ → V → Prop) (a : P 0 0) (b : ∀ n v e, v ∈ U n → e ∈ E n → P n v → P (n+1) (v+e)) : ∀ n, ∀ v ∈ U n, P n v := by
    intro n; induction n with
    --> ⊢ ∀ v ∈ U 0, P 0 v
    | zero => simpa [U0]
    --> n : ℕ;  ih : ∀ v ∈ U n, P n v  ⊢ ∀ v ∈ U (n + 1), P (n + 1) v
    | succ n ih => intro v h; rw [U1] at h; obtain ⟨v,h',e,k,rfl⟩ := Submodule.mem_sup.1 h; /-> v : V;  h' : v ∈ U n;  e : V;  k : e ∈ E n;  h : v + e ∈ U n ⊔ E n  ⊢ P (n + 1) (v + e) -/ exact b _ _ _ h' k (ih _ h')
  have h1 := ind (fun n v => n ≤ K → N v f = 0) (by simp) fun n v e _ b h k => by simp [h (by omega),b.2 k]
  --> h1 : ∀ (n : ℕ), ∀ v ∈ U n, n ≤ K → (N v) f = 0
  have h2 := ind (fun n v => ∀ j, n ≤ j → ∃ w ∈ U n, ∀ g, l j*N w g-S w g = N v g) (fun _ _ => ⟨0,by simp⟩) fun n v e _ b h j k => by
    --> n : ℕ;  v e : V;  x✝ : v ∈ U n;  b : e ∈ E n
    --> h : ∀ (j : ℕ), n ≤ j → ∃ w ∈ U n, ∀ (g : V), l j * (N w) g - (S w) g = (N v) g;  j : ℕ;  k : n + 1 ≤ j
    --> ⊢ ∃ w ∈ U (n + 1), ∀ (g : V), l j * (N w) g - (S w) g = (N (v + e)) g
    obtain ⟨w,a,h⟩ := h j (by omega)
    --> w : V;  a : w ∈ U n;  h : ∀ (g : V), l j * (N w) g - (S w) g = (N v) g
    have := (sub_pos.2 (hl (show n < j from k))).ne'
    --> this : l j - l n ≠ 0
    refine ⟨_,ad a ((E n).smul_mem (l j-l n)⁻¹ b),fun g => ?_⟩
    --> g : V  ⊢ l j * (N (w + (l j - l n)⁻¹ • e)) g - (S (w + (l j - l n)⁻¹ • e)) g = (N (v + e)) g
    simp [← h,b.1]; field_simp; /-> ⊢ l j * ((N w) g * (l j - l n) + (N e) g) - ((l j - l n) * (S w) g + l n * (N e) g) = (l j - l n) * (l j * (N w) g - (S w) g + (N e) g) -/ ring
  --> h2 : ∀ (n : ℕ), ∀ v ∈ U n, ∀ (j : ℕ), n ≤ j → ∃ w ∈ U n, ∀ (g : V), l j * (N w) g - (S w) g = (N v) g
  have h3 {n v e} (a : v ∈ U n) (b : e ∈ E n) : N v e = 0 := by
    obtain ⟨w,_,h⟩ := h2 n v a n le_rfl
    --> w : V;  left✝ : w ∈ U n;  h : ∀ (g : V), l n * (N w) g - (S w) g = (N v) g
    rw [← h,Ss,b.1,Ns]; /-> ⊢ l n * (N e) w - l n * (N e) w = 0 -/ ring
  have h4 := ind (fun n v => ∃ w ∈ U n, l K*(2*N v f-N v v) ≤ 2*S w f-S w w) ⟨0,by simp⟩ fun n v e a b ⟨w,c,h⟩ => by
    --> n : ℕ;  v e : V;  a : v ∈ U n;  b : e ∈ E n
    --> x✝ : ∃ w ∈ U n, l K * (2 * (N v) f - (N v) v) ≤ 2 * (S w) f - (S w) w;  w : V;  c : w ∈ U n
    --> h : l K * (2 * (N v) f - (N v) v) ≤ 2 * (S w) f - (S w) w
    --> ⊢ ∃ w ∈ U (n + 1), l K * (2 * (N (v + e)) f - (N (v + e)) (v + e)) ≤ 2 * (S w) f - (S w) w
    have q := mul_nonneg lK.le (Np e)
    --> q : 0 ≤ l K * (N e) e
    by_cases k : n < K
    --> k : n < K
    · refine ⟨w,mo n.le_succ c,?_⟩; simp [b.2 k,Ns e v,h3 a b]; /-> ⊢ l K * (2 * (N v) f - ((N v) v + (N e) e)) ≤ 2 * (S w) f - (S w) w -/ linarith
    --> k : ¬n < K
    have k := hl.monotone (not_lt.1 k)
    --> k : l K ≤ l n
    obtain ⟨t,t1,t2⟩ : ∃ t, t ≤ 1 ∧ l K = t*l n := ⟨l K/l n,(div_le_one (by linarith)).2 k,by simp [(lK.trans_le k).ne']⟩
    refine ⟨_,ad c ((E n).smul_mem t b),?_⟩
    --> ⊢ l K * (2 * (N (v + e)) f - (N (v + e)) (v + e)) ≤ 2 * (S (w + t • e)) f - (S (w + t • e)) (w + t • e)
    simp [Ns e v,h3 a b,Ss w e,b.1,Ns e w,h3 c b]; rw [t2] at h q ⊢; /-> q : 0 ≤ t * l n * (N e) e;  h : t * l n * (2 * (N v) f - (N v) v) ≤ 2 * (S w) f - (S w) w  ⊢ t * l n * (2 * ((N v) f + (N e) f) - ((N v) v + (N e) e)) ≤ 2 * ((S w) f + t * (l n * (N e) f)) - ((S w) w + t * (l n * (t * (N e) e))) -/ linarith [mul_le_mul_of_nonneg_right t1 q]
  --> h4 : ∀ (n : ℕ), ∀ v ∈ U n, ∃ w ∈ U n, l K * (2 * (N v) f - (N v) v) ≤ 2 * (S w) f - (S w) w
  have h5 (i n) : p i n ∈ U (n+1) := by
    induction n using Nat.strong_induction_on with | _ n ih
    --> ih : ∀ m < n, p i m ∈ U (m + 1)
    obtain ⟨m,c,a,b⟩ := tri i n
    --> m : ℕ;  c : ℝ;  a : m < n ∨ c = 0
    --> b : ∀ (g : V), (S (p i n)) g = l n * (N (p i n)) g + c * (N (p i m)) g
    obtain ⟨w,hw,h⟩ := h2 n (c • p i m) (a.elim (fun a => (U n).smul_mem _ (mo a (ih m a))) (by simp +contextual)) n le_rfl
    --> w : V;  hw : w ∈ U n;  h : ∀ (g : V), l n * (N w) g - (S w) g = (N (c • p i m)) g
    simpa using ad (e := p i n+w) (neg_mem hw) ⟨fun g => by have := h g; simp [b] at this ⊢; linarith,fun k => by simp [ort i n k,h1 n w hw k.le]⟩
  refine le_of_forall_pos_le_add fun ε he => ?_
  --> ε : ℝ;  he : 0 < ε  ⊢ l K * (N f) f ≤ (S f) f + ε
  obtain ⟨s,c,h⟩ := den (ε/l K) (by positivity)
  --> s : Finset (ι × ℕ);  c : ι × ℕ → ℝ
  --> h : (N (f - ∑ i ∈ s, c i • p i.1 i.2)) (f - ∑ i ∈ s, c i • p i.1 i.2) ≤ ε / l K
  obtain ⟨w,_,k⟩ := h4 (s.sup Prod.snd+1) (∑ i ∈ s, c i • p i.1 i.2) (sum_mem fun i hi => Submodule.smul_mem _ _ (mo (Nat.succ_le_succ (le_sup (f := Prod.snd) hi)) (h5 _ _)))
  --> w : V;  left✝ : w ∈ U (s.sup Prod.snd + 1)
  --> k : l K * (2 * (N (∑ i ∈ s, c i • p i.1 i.2)) f - (N (∑ i ∈ s, c i • p i.1 i.2)) (∑ i ∈ s, c i • p i.1 i.2)) ≤ 2 * (S w) f - (S w) w
  generalize ∑ i ∈ s, c i • p i.1 i.2 = v at h k
  --> v : V;  h : (N (f - v)) (f - v) ≤ ε / l K;  k : l K * (2 * (N v) f - (N v) v) ≤ 2 * (S w) f - (S w) w
  have := Sp (f-w); rw [le_div_iff₀ lK] at h
  --> h : (N (f - v)) (f - v) * l K ≤ ε;  this : 0 ≤ (S (f - w)) (f - w)
  simp [Ns f v,Ss f w] at h this; /-> h : ((N f) f - (N v) f - ((N v) f - (N v) v)) * l K ≤ ε;  this : (S w) f ≤ (S f) f - (S w) f + (S w) w -/ linarith
end
lemma den_of_orth {E ι : Type} [MeasurableSpace E] {μ : Measure E} {p : ι → E → ℝ} {f : E → ℝ} (hp : ∀ i, MemLp (p i) 2 μ) (hf : MemLp f 2 μ)
    (h : ∀ g, Measurable g → MemLp g 2 μ → (∀ i, ∫ x, p i x*g x ∂μ = 0) → ∫ x, f x*g x ∂μ = 0) (ε : ℝ) (he : 0 < ε) :
    ∃ (s : Finset ι) (c : ι → ℝ), ∫ x, (f x-∑ i ∈ s, c i*p i x)^2 ∂μ ≤ ε := by
  classical
  have inn {u} (hu : MemLp u 2 μ) (g : Lp ℝ 2 μ) : inner ℝ (hu.toLp u) g = ∫ x, u x*g x ∂μ :=
    integral_congr_ae (hu.coeFn_toLp.mono fun x hx => by simp [hx,mul_comm])
  have : hf.toLp f ∈ (Submodule.span ℝ (Set.range fun i => (hp i).toLp _)).topologicalClosure := by
    rw [← Submodule.orthogonal_orthogonal_eq_closure,Submodule.mem_orthogonal']
    --> ⊢ ∀ u ∈ (Submodule.span ℝ (Set.range fun i => MemLp.toLp (p i) ⋯))ᗮ, inner ℝ (MemLp.toLp f hf) u = 0
    intro g hg; rw [inn]; refine h g (Lp.stronglyMeasurable g).measurable (Lp.memLp g) fun i => ?_
    --> g : ↥(Lp ℝ 2 μ);  hg : g ∈ (Submodule.span ℝ (Set.range fun i => MemLp.toLp (p i) ⋯))ᗮ;  i : ι
    --> ⊢ ∫ (x : E), p i x * ↑↑g x ∂μ = 0
    rw [← inn (hp i)]; /-> ⊢ inner ℝ (MemLp.toLp (p i) ⋯) g = 0 -/ exact hg _ (Submodule.subset_span ⟨i,rfl⟩)
  --> this : MemLp.toLp f hf ∈ (Submodule.span ℝ (Set.range fun i => MemLp.toLp (p i) ⋯)).topologicalClosure
  obtain ⟨v,hv,d⟩ := Metric.mem_closure_iff.1 this √ε (by positivity)
  --> v : ↥(Lp ℝ 2 μ);  hv : v ∈ ↑(Submodule.span ℝ (Set.range fun i => MemLp.toLp (p i) ⋯)).toAddSubmonoid
  --> d : dist (MemLp.toLp f hf) v < √ε
  obtain ⟨c,hc⟩ := Finsupp.mem_span_range_iff_exists_finsupp.1 hv
  --> c : ι →₀ ℝ;  hc : (c.sum fun i a => a • MemLp.toLp (p i) ⋯) = v
  have k (s : Finset ι) : ∀ᵐ x ∂μ, (∑ i ∈ s, c i • (hp i).toLp _ : Lp ℝ 2 μ) x = ∑ i ∈ s, c i*p i x := by
    induction s using Finset.induction with
    --> ⊢ ∀ᵐ (x : E) ∂μ, ↑↑(∑ i ∈ ∅, c i • MemLp.toLp (p i) ⋯) x = ∑ i ∈ ∅, c i * p i x
    | empty => exact Lp.coeFn_zero ..
    | insert a s ha k =>
      --> a : ι;  ha : a ∉ s;  k : ∀ᵐ (x : E) ∂μ, ↑↑(∑ i ∈ s, c i • MemLp.toLp (p i) ⋯) x = ∑ i ∈ s, c i * p i x
      --> ⊢ ∀ᵐ (x : E) ∂μ, ↑↑(∑ i ∈ insert a s, c i • MemLp.toLp (p i) ⋯) x = ∑ i ∈ insert a s, c i * p i x
      filter_upwards [k,Lp.coeFn_add (c a • (hp a).toLp _) (∑ i ∈ s, c i • (hp i).toLp _),Lp.coeFn_smul (c a) ((hp a).toLp _),(hp a).coeFn_toLp] with x a b c d
      --> hc : (c✝.sum fun i a => a • MemLp.toLp (p i) ⋯) = v;  ha : a✝ ∉ s
      --> k : ∀ᵐ (x : E) ∂μ, ↑↑(∑ i ∈ s, c✝ i • MemLp.toLp (p i) ⋯) x = ∑ i ∈ s, c✝ i * p i x;  x : E
      --> a : ↑↑(∑ i ∈ s, c✝ i • MemLp.toLp (p i) ⋯) x = ∑ i ∈ s, c✝ i * p i x
      --> b : ↑↑(c✝ a✝ • MemLp.toLp (p a✝) ⋯ + ∑ i ∈ s, c✝ i • MemLp.toLp (p i) ⋯) x = (↑↑(c✝ a✝ • MemLp.toLp (p a✝) ⋯) + ↑↑(∑ i ∈ s, c✝ i • MemLp.toLp (p i) ⋯)) x
      --> c : ↑↑(c✝ a✝ • MemLp.toLp (p a✝) ⋯) x = (c✝ a✝ • ↑↑(MemLp.toLp (p a✝) ⋯)) x
      --> d : ↑↑(MemLp.toLp (p a✝) ⋯) x = p a✝ x
      --> ⊢ ↑↑(∑ i ∈ insert a✝ s, c✝ i • MemLp.toLp (p i) ⋯) x = ∑ i ∈ insert a✝ s, c✝ i * p i x
      simp only [sum_insert ha,b,Pi.add_apply,a,c,Pi.smul_apply,d,smul_eq_mul]
  --> k : ∀ (s : Finset ι), ∀ᵐ (x : E) ∂μ, ↑↑(∑ i ∈ s, c i • MemLp.toLp (p i) ⋯) x = ∑ i ∈ s, c i * p i x
  rw [Real.lt_sqrt dist_nonneg,dist_eq_norm,← real_inner_self_eq_norm_sq] at d
  --> d : inner ℝ (MemLp.toLp f hf - v) (MemLp.toLp f hf - v) < ε
  refine ⟨c.support,c,le_trans (integral_congr_ae ?_).le d.le⟩
  --> ⊢ (fun x => (f x - ∑ i ∈ c.support, c i * p i x) ^ 2) =ᵐ[μ] fun a => inner ℝ (↑↑(MemLp.toLp f hf - v) a) (↑↑(MemLp.toLp f hf - v) a)
  filter_upwards [k c.support,Lp.coeFn_sub (hf.toLp f) v,hf.coeFn_toLp] with x a b d
  --> x : E;  a : ↑↑(∑ i ∈ c.support, c i • MemLp.toLp (p i) ⋯) x = ∑ i ∈ c.support, c i * p i x
  --> b : ↑↑(MemLp.toLp f hf - v) x = (↑↑(MemLp.toLp f hf) - ↑↑v) x;  d : ↑↑(MemLp.toLp f hf) x = f x
  --> ⊢ (f x - ∑ i ∈ c.support, c i * p i x) ^ 2 = inner ℝ (↑↑(MemLp.toLp f hf - v) x) (↑↑(MemLp.toLp f hf - v) x)
  rw [b,Pi.sub_apply,d,← a,← hc,real_inner_self_eq_norm_sq,Real.norm_eq_abs,sq_abs]; /-> ⊢ (f x - ↑↑(∑ i ∈ c.support, c i • MemLp.toLp (p i) ⋯) x) ^ 2 = (f x - ↑↑(c.sum fun i a => a • MemLp.toLp (p i) ⋯) x) ^ 2 -/ rfl
open ProbabilityTheory in
lemma mom_zero {E : Type} [NormedAddCommGroup E] [InnerProductSpace ℝ E] [FiniteDimensional ℝ E] [MeasurableSpace E] [BorelSpace E] {μ : Measure E} {h : E → ℝ} (hm : Measurable h)
    (hi : Integrable h μ) (he : ∀ m : E, ∀ᶠ t in nhds (0:ℝ), Integrable (fun x => h x*Real.exp (t*inner ℝ x m)) μ)
    (hp : ∀ (m : E) (j : ℕ), Integrable (fun x => h x*inner ℝ x m^j) μ)
    (hz : ∀ (m : E) (j : ℕ), ∫ x, h x*inner ℝ x m^j ∂μ = 0) : ∀ᵐ x ∂μ, h x = 0 := by
  let M (s : ℝ) := μ.withDensity fun x => ENNReal.ofReal (s*h x)
  have fi (s) : IsFiniteMeasure (M s) := isFiniteMeasure_withDensity_ofReal (hi.const_mul s).2
  have i1 (s : ℝ) (g : E → ℝ) (a : Continuous g) (b : Integrable (fun x => h x*g x) μ) : Integrable (fun x => max (s*h x) 0*g x) μ :=
    (b.const_mul s).mono (by fun_prop) (.of_forall fun x => by rcases le_total (s*h x) 0 with k|k <;> simp [k,mul_assoc]; /-> s : ℝ;  g : E → ℝ;  a : Continuous g;  b : Integrable (fun x => h x * g x) μ;  x : E;  k : s * h x ≤ 0  ⊢ 0 ≤ |s| * (|h x| * |g x|) -/ positivity)
  have : M 1 = M (-1) := by
    refine Measure.ext_of_charFun (funext fun m => ?_)
    --> m : E  ⊢ charFun (M 1) m = charFun (M (-1)) m
    let X (x : E) := inner ℝ x m
    have z (s) : (0:ℂ).re ∈ interior (integrableExpSet X (M s)) := mem_interior_iff_mem_nhds.2 <| (he m).mono fun t ht =>
      (integrable_withDensity_iff_integrable_smul' (by fun_prop) (by simp)).2 (i1 s _ (by fun_prop) ht)
    have an (s) := analyticAt_complexMGF (z s)
    --> an : ∀ (s : ℝ), AnalyticAt ℂ (complexMGF X (M s)) 0
    have d (j) : iteratedDeriv j (complexMGF X (M 1)) 0 = iteratedDeriv j (complexMGF X (M (-1))) 0 := by
      simp only [iteratedDeriv_complexMGF (z _),zero_mul,Complex.exp_zero,mul_one,← Complex.ofReal_pow,integral_complex_ofReal,Complex.ofReal_inj,M]
      --> ⊢ (∫ (x : E), X x ^ j ∂μ.withDensity fun x => ENNReal.ofReal (1 * h x)) = ∫ (x : E), X x ^ j ∂μ.withDensity fun x => ENNReal.ofReal (-1 * h x)
      rw [integral_withDensity_eq_integral_toReal_smul (by fun_prop) (by simp),integral_withDensity_eq_integral_toReal_smul (by fun_prop) (by simp),← sub_eq_zero]
      --> ⊢ ∫ (x : E), (ENNReal.ofReal (1 * h x)).toReal • X x ^ j ∂μ - ∫ (x : E), (ENNReal.ofReal (-1 * h x)).toReal • X x ^ j ∂μ = 0
      refine (integral_sub (i1 _ _ (by fun_prop) (hp m j)) (i1 _ _ (by fun_prop) (hp m j))).symm.trans ?_
      --> ⊢ ∫ (a : E), max (1 * h a) 0 * inner ℝ a m ^ j - max (-1 * h a) 0 * inner ℝ a m ^ j ∂μ = 0
      simpa [← sub_mul] using hz m j
    have ev : complexMGF X (M 1) =ᶠ[nhds 0] complexMGF X (M (-1)) := by
      filter_upwards [(an 1).hasFPowerSeriesAt.eventually_hasSum,(an (-1)).hasFPowerSeriesAt.eventually_hasSum] with y a b
      --> y : ℂ
      --> a : HasSum (fun n => (FormalMultilinearSeries.ofScalars ℂ (fun n => iteratedDeriv n (complexMGF X (M 1)) 0 / ↑n.factorial) n) fun x => y) (complexMGF X (M 1) (0 + y))
      --> b : HasSum (fun n => (FormalMultilinearSeries.ofScalars ℂ (fun n => iteratedDeriv n (complexMGF X (M (-1))) 0 / ↑n.factorial) n) fun x => y) (complexMGF X (M (-1)) (0 + y))
      --> ⊢ complexMGF X (M 1) y = complexMGF X (M (-1)) y
      simp only [d,zero_add] at a b; /-> a : HasSum (fun n => (FormalMultilinearSeries.ofScalars ℂ (fun n => iteratedDeriv n (complexMGF X (M (-1))) 0 / ↑n.factorial) n) fun x => y) (complexMGF X (M 1) y);  b : HasSum … (complexMGF X (M (-1)) y) -/ exact a.unique b
    have := AnalyticOnNhd.eqOn_of_preconnected_of_eventuallyEq (U := {z : ℂ | z.re = 0}) (𝕜 := ℂ) (fun y hy => analyticAt_complexMGF (by rw [show y.re = 0 from hy]; exact z 1)) (fun y hy => analyticAt_complexMGF (by rw [show y.re = 0 from hy]; /-> y : ℂ;  hy : y ∈ {z | z.re = 0}  ⊢ 0 ∈ interior (integrableExpSet X (M (-1))) -/ exact z (-1)))
      (convex_hyperplane Complex.reLm.isLinear 0).isPreconnected (by simp) ev (x := Complex.I) (by simp)
    --> this : complexMGF X (M 1) Complex.I = complexMGF X (M (-1)) Complex.I
    simpa [complexMGF,charFun_apply,X,mul_comm] using this
  filter_upwards [(withDensity_eq_iff (by fun_prop) (by fun_prop) (hi.const_mul 1).lintegral_lt_top.ne).1 this] with x hx
  --> x : E;  hx : ENNReal.ofReal (1 * h x) = ENNReal.ofReal (-1 * h x)
  have := congrArg ENNReal.toReal hx
  --> this : (ENNReal.ofReal (1 * h x)).toReal = (ENNReal.ofReal (-1 * h x)).toReal
  simp only [ENNReal.toReal_ofReal'] at this; /-> this : max (1 * h x) 0 = max (-1 * h x) 0 -/ grind

end
section
def nu (G : Grid) : Measure ℝ := (volume.restrict (Set.Ioi 0)).withDensity fun r => ENNReal.ofReal (Real.exp (-(2*G.k*r)))
section
variable {G : Grid}
lemma nu_ae : ∀ᵐ r ∂nu G, 0 < r := (withDensity_absolutelyContinuous _ _).ae_le (ae_restrict_mem measurableSet_Ioi)
lemma nu_eq (f : ℝ → ℝ) : I (nu G) f = ∫ r in Set.Ioi 0, Real.exp (-(2*G.k*r))*f r := by
  rw [I,nu,integral_withDensity_eq_integral_toReal_smul (by fun_prop) (by simp)]; /-> ⊢ ∫ (x : ℝ) in Set.Ioi 0, (ENNReal.ofReal (Real.exp (-(2 * G.k * x)))).toReal • f x ∂volume = … -/ simp [Real.exp_nonneg]
lemma gam_eq {b : ℝ} (h : 0 < b) (a : ℕ) : ∫ r in Set.Ioi 0, Real.exp (-(b*r))*r^a = a.factorial/b^(a+1) := by
  have := Real.integral_rpow_mul_exp_neg_mul_Ioi (a := a+1) (by positivity) h
  --> this : ∫ (t : ℝ) in Set.Ioi 0, t ^ (↑a + 1 - 1) * Real.exp (-(b * t)) = (1 / b) ^ (↑a + 1) * Real.Gamma (↑a + 1)
  rw [Real.Gamma_nat_eq_factorial,add_sub_cancel_right,← Nat.cast_succ] at this
  --> this : ∫ (t : ℝ) in Set.Ioi 0, t ^ ↑a * Real.exp (-(b * t)) = (1 / b) ^ ↑a.succ * ↑a.factorial
  simp only [Real.rpow_natCast,mul_comm (_^a)] at this
  --> this : ∫ (t : ℝ) in Set.Ioi 0, Real.exp (-(b * t)) * t ^ a = (1 / b) ^ a.succ * ↑a.factorial
  rw [this]; simp; /-> ⊢ (b ^ (a + 1))⁻¹ * ↑a.factorial = ↑a.factorial / b ^ (a + 1) -/ ring
lemma nu_mom (a : ℕ) : I (nu G) (fun r => r^a) = G.mu a := by rw [nu_eq,gam_eq (by linarith [G.k0]),G.mu_]
lemma nu_exp {t : ℝ} (h : t < 2*G.k) (a : ℕ) : Integrable (fun r => Real.exp (t*r)*r^a) (nu G) := by
  have h := sub_pos.2 h
  --> h : 0 < 2 * G.k - t
  refine .of_integral_ne_zero ?_
  --> ⊢ ∫ (a_1 : ℝ), Real.exp (t * a_1) * a_1 ^ a ∂nu G ≠ 0
  have e (r) : -(2*G.k*r)+t*r = -((2*G.k-t)*r) := by ring
  rw [← I,nu_eq]; simp only [← mul_assoc,← Real.exp_add,e]; rw [gam_eq h]; /-> ⊢ ↑a.factorial / (2 * G.k - t) ^ (a + 1) ≠ 0 -/ positivity
instance : Tmp (nu G) where
  toSFinite := by unfold nu; /-> ⊢ SFinite ((volume.restrict (Set.Ioi 0)).withDensity fun r => ENNReal.ofReal (Real.exp (-(2 * G.k * r)))) -/ infer_instance
  int := by
    --> ⊢ ∀ {f : ℝ → ℝ}, PB f → Integrable f (nu G)
    rintro f ⟨c,C,n,_,h⟩
    --> f : ℝ → ℝ;  c : Continuous f;  C : ℝ;  n : ℕ;  left✝ : 0 ≤ C
    --> h : ∀ (x : ℝ), ‖f x‖ ≤ C * (1 + ‖x‖) ^ n
    have i (a : ℕ) : Integrable (fun r => r^a) (nu G) := by simpa using nu_exp (G := G) (t := 0) (by linarith [G.k0]) a
    refine Integrable.mono' (g := fun r => C*(1+r)^n) ?_ c.aestronglyMeasurable (nu_ae.mono fun r hr => by simpa [abs_of_pos hr] using h r)
    --> ⊢ Integrable (fun r => C * (1 + r) ^ n) (nu G)
    simp only [add_pow]; /-> ⊢ Integrable (fun r => C * ∑ m ∈ range (n + 1), 1 ^ m * r ^ (n - m) * ↑(n.choose m)) (nu G) -/ exact (integrable_finset_sum _ fun a _ => ((i _).const_mul _).mul_const _).const_mul _
lemma mu_succ (a : ℕ) : 2*G.k*G.mu (a+1) = (a+1)*G.mu a := by
  have := G.k0; simp [G.mu_,Nat.factorial_succ,pow_succ]; /-> this : 0 < G.k  ⊢ 2 * G.k * ((↑a + 1) * ↑a.factorial / ((2 * G.k) ^ a * (2 * G.k) * (2 * G.k))) = (↑a + 1) * (↑a.factorial / ((2 * G.k) ^ a * (2 * G.k))) -/ field_simp
def Wk (G : Grid) : Submodule ℝ ((ℝ → ℝ) × (ℝ → ℝ)) where
  carrier := {u | PB u.1 ∧ PB u.2 ∧ ∀ a : ℕ, I (nu G) (fun r => r^a*(u.2 r+(a+1-G.k*r)*u.1 r)) = 0}
  zero_mem' := ⟨.const _,.const _,by simp⟩
  add_mem' := by
    --> ⊢ ∀ {a b : (ℝ → ℝ) × (ℝ → ℝ)}, a ∈ {u | PB u.1 ∧ PB u.2 ∧ ∀ (a : ℕ), (I (nu G) fun r => r ^ a * (u.2 r + (↑a + 1 - G.k * r) * u.1 r)) = 0} → b ∈ {u | PB u.1 ∧ PB u.2 ∧ ∀ (a : ℕ), (I (nu G) fun r => r ^ a * (u.2 r + (↑a + 1 - G.k * r) * u.1 r)) = 0} → a + b ∈ {u | PB u.1 ∧ PB u.2 ∧ ∀ (a : ℕ), (I (nu G) fun r => r ^ a * (u.2 r + (↑a + 1 - G.k * r) * u.1 r)) = 0}
    rintro ⟨f,g⟩ ⟨f',g'⟩ ⟨a,b,c⟩ ⟨d,e,h⟩; refine ⟨a.add d,b.add e,fun n => ?_⟩
    --> f g f' g' : ℝ → ℝ;  a : PB (f, g).1;  b : PB (f, g).2
    --> c : ∀ (a : ℕ), (I (nu G) fun r => r ^ a * ((f, g).2 r + (↑a + 1 - G.k * r) * (f, g).1 r)) = 0
    --> d : PB (f', g').1;  e : PB (f', g').2
    --> h : ∀ (a : ℕ), (I (nu G) fun r => r ^ a * ((f', g').2 r + (↑a + 1 - G.k * r) * (f', g').1 r)) = 0
    --> n : ℕ
    --> ⊢ (I (nu G) fun r => r ^ n * (((f, g) + (f', g')).2 r + (↑n + 1 - G.k * r) * ((f, g) + (f', g')).1 r)) = 0
    have := congr($(c n)+$(h n)); dsimp only at *; iin at this; rw [add_zero] at this; rw [← this]; exact I_ext fun r => by simp; ring
  smul_mem' := by
    --> ⊢ ∀ (c : ℝ) {x : (ℝ → ℝ) × (ℝ → ℝ)}, x ∈ {u | PB u.1 ∧ PB u.2 ∧ ∀ (a : ℕ), (I (nu G) fun r => r ^ a * (u.2 r + (↑a + 1 - G.k * r) * u.1 r)) = 0} → c • x ∈ {u | PB u.1 ∧ PB u.2 ∧ ∀ (a : ℕ), (I (nu G) fun r => r ^ a * (u.2 r + (↑a + 1 - G.k * r) * u.1 r)) = 0}
    rintro t ⟨f,g⟩ ⟨a,b,c⟩; refine ⟨(PB.const t).mul a,(PB.const t).mul b,fun n => ?_⟩
    --> t : ℝ;  f g : ℝ → ℝ;  a : PB (f, g).1;  b : PB (f, g).2
    --> c : ∀ (a : ℕ), (I (nu G) fun r => r ^ a * ((f, g).2 r + (↑a + 1 - G.k * r) * (f, g).1 r)) = 0;  n : ℕ
    --> ⊢ (I (nu G) fun r => r ^ n * ((t • (f, g)).2 r + (↑n + 1 - G.k * r) * (t • (f, g)).1 r)) = 0
    rw [← mul_zero t,← c n,I_cm]; /-> ⊢ … = I (nu G) fun x => t * (x ^ n * ((f, g).2 x + (↑n + 1 - G.k * x) * (f, g).1 x)) -/ exact I_ext fun r => by simp; /-> r : ℝ  ⊢ r ^ n * (t * g r + (↑n + 1 - G.k * r) * (t * f r)) = t * (r ^ n * (g r + (↑n + 1 - G.k * r) * f r)) -/ ring
def wf (u : Wk G) (r : ℝ) := u.1.1 r
def wg (u : Wk G) (r : ℝ) := u.1.2 r
@[fun_prop] lemma wf_pb (u : Wk G) : PB (wf u) := u.2.1
@[fun_prop] lemma wg_pb (u : Wk G) : PB (wg u) := u.2.2.1
lemma wk (u : Wk G) (a : ℕ) : I (nu G) (fun r => r^a*(wg u r+(a+1-G.k*r)*wf u r)) = 0 := u.2.2.2 a
def mon (G : Grid) (b : ℕ) : Wk G := ⟨(fun r => r^b,fun r => (b-G.k*r)*r^b),by dsimp; fp,by dsimp; fp,fun a => by
  --> ⊢ (I (nu G) fun r => r ^ a * ((fun r => r ^ b, fun r => (↑b - G.k * r) * r ^ b).2 r + (↑a + 1 - G.k * r) * (fun r => r ^ b, fun r => (↑b - G.k * r) * r ^ b).1 r)) = 0
  have := sub_eq_zero.2 (mu_succ (G := G) (a+b)).symm
  --> this : (↑(a + b) + 1) * G.mu (a + b) - 2 * G.k * G.mu (a + b + 1) = 0
  simp only [← nu_mom] at this; iin at this; rw [← this]; /-> this : (I (nu G) fun x => (↑(a + b) + 1) * x ^ (a + b) - 2 * G.k * x ^ (a + b + 1)) = 0  ⊢ … = I (nu G) fun x => (↑(a + b) + 1) * x ^ (a + b) - 2 * G.k * x ^ (a + b + 1) -/ exact I_ext fun r => by simp; /-> r : ℝ  ⊢ r ^ a * ((↑b - G.k * r) * r ^ b + (↑a + 1 - G.k * r) * r ^ b) = (↑a + ↑b + 1) * r ^ (a + b) - 2 * G.k * r ^ (a + b + 1) -/ ring⟩
lemma wf_mon (b r) : wf (mon G b) r = r^b := rfl
lemma wg_mon (b r) : wg (mon G b) r = (b-G.k*r)*r^b := rfl
def fm (G : Grid) (a b c : ℝ → ℝ) (ha : PB a := by fun_prop) (hb : PB b := by fun_prop) (hc : PB c := by fun_prop) : Wk G →ₗ[ℝ] Wk G →ₗ[ℝ] ℝ := by
  refine LinearMap.mk₂ ℝ (fun u v => I (nu G) fun r => a r*(wg u r*wg v r)+b r*(wf u r*wg v r+wg u r*wf v r)+c r*(wf u r*wf v r)) ?_ ?_ ?_ ?_ <;>
  intros <;> (try rw [smul_eq_mul]) <;> iin <;> exact I_ext fun r => by simp [wf,wg]; ring
lemma fm_ap {a b c ha hb hc} (u v : Wk G) : fm G a b c ha hb hc u v = I (nu G) fun r => a r*(wg u r*wg v r)+b r*(wf u r*wg v r+wg u r*wf v r)+c r*(wf u r*wf v r) := rfl
lemma fm_s {a b c ha hb hc} (u v : Wk G) : fm G a b c ha hb hc u v = fm G a b c ha hb hc v u := I_ext fun r => by ring
def fN (G : Grid) := fm G (fun _ => 0) (fun _ => 0) (fun r => r)
def fS (G : Grid) := fm G (fun _ => 1) (fun _ => 0) (fun r => G.k^2*r^2)
def wm (u : Wk G) (a : ℕ) := I (nu G) fun r => r^a*wf u r
lemma wm_mon (a b) : wm (mon G b) a = G.mu (a+b) := by simp [wm,wf_mon,← pow_add,nu_mom]
lemma fN_mon (a) (u : Wk G) : fN G (mon G a) u = wm u (a+1) := I_ext fun r => by simp [wf_mon]; /-> ⊢ r * (r ^ a * wf u r) = r ^ (a + 1) * wf u r -/ ring
lemma fN_p (u : Wk G) : 0 ≤ fN G u u := I_pos' nu_ae fun r h => by nlinarith [mul_self_nonneg (wf u r)]
lemma fS_mon (a : ℕ) (u : Wk G) : fS G (mon G a) u = 2*G.k*(a+1)*fN G (mon G a) u+(-(a*(a+1)))*fN G (mon G (a-1)) u := by
  have : fS G (mon G a) u = 2*G.k*(a+1)*wm u (a+1)+(-(a*(a+1)))*wm u a+(a*0-G.k*0) := by
    nth_rw 1 [← wk u a]; rw [← wk u (a+1)]; unfold wm; iin; /-> ⊢ ((fS G) (mon G a)) u = I (nu G) fun x => 2 * G.k * (↑a + 1) * (x ^ (a + 1) * wf u x) + -(↑a * (↑a + 1)) * (x ^ a * wf u x) + (↑a * (x ^ a * (wg u x + (↑a + 1 - G.k * x) * wf u x)) - G.k * (x ^ (a + 1) * (wg u x + (↑(a + 1) + 1 - G.k * x) * wf u x))) -/ exact I_ext fun r => by simp [wf_mon,wg_mon]; /-> r : ℝ  ⊢ (↑a - G.k * r) * r ^ a * wg u r + G.k ^ 2 * r ^ 2 * (r ^ a * wf u r) = 2 * G.k * (↑a + 1) * (r ^ (a + 1) * wf u r) + -(↑a * (↑a + 1) * (r ^ a * wf u r)) + (↑a * (r ^ a * (wg u r + (↑a + 1 - G.k * r) * wf u r)) - G.k * (r ^ (a + 1) * (wg u r + (↑a + 1 + 1 - G.k * r) * wf u r))) -/ ring
  rw [this]; /-> ⊢ 2 * G.k * (↑a + 1) * wm u (a + 1) + -(↑a * (↑a + 1)) * wm u a + (↑a * 0 - G.k * 0) = … -/ cases a <;> simp [fN_mon]
lemma sturm (K : ℕ) (u : Wk G) (h : ∀ a < K, fN G (mon G a) u = 0) : 2*G.k*(K+1)*fN G u u ≤ fS G u u := by
  have k0 := G.k0
  --> k0 : 0 < G.k
  refine tail_ge (fN G) (fS G) fm_s fN_p fm_s (fun u => I_pos fun r => by simp [← sq]; positivity) (fun _ : Unit => mon G) (fun n => 2*G.k*(n+1)) (fun a b h => by dsimp; gcongr) K (by positivity) u
    (fun _ n => ⟨_,_,by cases n <;> simp,fS_mon n⟩) (fun _ => h) fun ε he => ?_
  --> ε : ℝ;  he : ε > 0
  --> ⊢ ∃ s c, ((fN G) (u - ∑ i ∈ s, c i • mon G i.2)) (u - ∑ i ∈ s, c i • mon G i.2) ≤ ε
  obtain ⟨s,c,h⟩ := den_of_orth (μ := nu G) (p := fun (i : Unit × ℕ) r => √r*r^i.2) (f := fun r => √r*wf u r) (fun _ => PB.l2 (by fp)) (PB.l2 (by fp)) (fun g gm g2 o => by
    --> g : ℝ → ℝ;  gm : Measurable g;  g2 : MemLp g 2 (nu G)
    --> o : ∀ (i : Unit × ℕ), ∫ (x : ℝ), √x * x ^ i.2 * g x ∂nu G = 0
    --> ⊢ ∫ (x : ℝ), √x * wf u x * g x ∂nu G = 0
    have i {f : ℝ → ℝ} (a : MemLp (fun r => √r*f r) 2 (nu G)) : Integrable (fun r => g r*√r*f r) (nu G) := by simp only [mul_assoc]; /-> ⊢ Integrable (fun r => g r * (√r * f r)) (nu G) -/ exact g2.integrable_mul a
    have e (x m : ℝ) : inner ℝ x m = m*x := rfl
    refine integral_eq_zero_of_ae ((mom_zero (h := fun r => g r*√r) (by fp) (g2.integrable_mul (PB.l2 (by fp))) (fun m => ?_) (fun m j => i (PB.l2 (by simp only [e]; fp))) fun m j => ?_).mono fun r h => by simp only [Pi.zero_apply]; /-> r : ℝ;  h : g r * √r = 0  ⊢ √r * wf u r * g r = 0 -/ linear_combination wf u r*h)
    --> m : ℝ  ⊢ ∀ᶠ (t : ℝ) in nhds 0, Integrable (fun x => g x * √x * Real.exp (t * inner ℝ x m)) (nu G)
    · filter_upwards [((by fp : Continuous fun t : ℝ => 2*t*m).tendsto 0).eventually_lt_const (u := 2*G.k) (by simpa)] with t ht
      --> t : ℝ;  ht : 2 * t * m < 2 * G.k
      refine i ((memLp_two_iff_integrable_sq (by fp)).2 ((nu_exp ht 1).congr (nu_ae.mono fun r hr => ?_)))
      --> r : ℝ;  hr : 0 < r
      --> ⊢ (fun r => Real.exp (2 * t * m * r) * r ^ 1) r = (fun x => (√x * Real.exp (t * inner ℝ x m)) ^ 2) r
      simp only [mul_pow,Real.sq_sqrt hr.le,e,← Real.exp_nat_mul]; /-> ⊢ Real.exp (2 * t * m * r) * r ^ 1 = r * Real.exp (↑2 * (t * (m * r))) -/ ring_nf
    --> m : ℝ;  j : ℕ  ⊢ ∫ (x : ℝ), g x * √x * inner ℝ x m ^ j ∂nu G = 0
    · rw [← mul_zero (m^j),← o ((),j),← integral_const_mul]; congr 1; ext r; rw [e]; ring) ε he
  --> s : Finset (Unit × ℕ);  c : Unit × ℕ → ℝ
  --> h : ∫ (x : ℝ), (√x * wf u x - ∑ i ∈ s, c i * (√x * x ^ i.2)) ^ 2 ∂nu G ≤ ε
  refine ⟨s,c,le_trans (I_ae nu_ae fun r hr => ?_).le h⟩
  --> r : ℝ;  hr : 0 < r
  --> ⊢ (fun x => 0) r * (wg (u - ∑ i ∈ s, c i • mon G i.2) r * wg (u - ∑ i ∈ s, c i • mon G i.2) r) + (fun x => 0) r * (wf (u - ∑ i ∈ s, c i • mon G i.2) r * wg (u - ∑ i ∈ s, c i • mon G i.2) r + wg (u - ∑ i ∈ s, c i • mon G i.2) r * wf (u - ∑ i ∈ s, c i • mon G i.2) r) + (fun r => r) r * (wf (u - ∑ i ∈ s, c i • mon G i.2) r * wf (u - ∑ i ∈ s, c i • mon G i.2) r) = (√r * wf u r - ∑ i ∈ s, c i * (√r * r ^ i.2)) ^ 2
  simp only [mul_left_comm (c _),← mul_sum,← mul_sub,mul_pow,Real.sq_sqrt hr.le]
  --> ⊢ 0 * … + 0 * … + r * … = r * (wf u r - ∑ i ∈ s, c i * r ^ i.2) ^ 2
  simp [wf,mon,Prod.fst_sum,sq]
variable (C : Cert G)
def Cert.pot (x r : ℝ) := x*(1+C.cw*r^4)/2-r-C.e0*r^2+C.cw*(C.q1*r^5-C.Bw*r^3)
@[fun_prop] lemma pot_pb (x) : PB (C.pot x) := by unfold Cert.pot; /-> ⊢ PB fun r => x * (1 + C.cw * r ^ 4) / 2 - r - C.e0 * r ^ 2 + C.cw * (C.q1 * r ^ 5 - C.Bw * r ^ 3) -/ fp
def Cert.fQ (x y z : ℝ) := fm G (fun r => (1+C.cw*r^4)/2-y) (fun r => C.cw*r^4) (fun r => C.pot x r-y*G.k^2*r^2+z*r)
lemma fQ_mon (x y z) (a : ℕ) (u : Wk G) : C.fQ x y z (mon G a) u = ∑ d ∈ range 7, C.co x y z a d*wm u (a+d) := by
  have := congr((1/2-y)*a*$(wk u a)-(1/2-y)*G.k*$(wk u (a+1))+C.cw*(a/2+1)*$(wk u (a+4))-C.cw*G.k/2*$(wk u (a+5)))
  simp only [mul_zero,sub_zero,add_zero] at this
  --> this : (((((1 / 2 - y) * ↑a * I (nu G) fun r => r ^ a * (wg u r + (↑a + 1 - G.k * r) * wf u r)) - (1 / 2 - y) * G.k * I (nu G) fun r => r ^ (a + 1) * (wg u r + (↑(a + 1) + 1 - G.k * r) * wf u r)) + C.cw * (↑a / 2 + 1) * I (nu G) fun r => r ^ (a + 4) * (wg u r + (↑(a + 4) + 1 - G.k * r) * wf u r)) - C.cw * G.k / 2 * I (nu G) fun r => r ^ (a + 5) * (wg u r + (↑(a + 5) + 1 - G.k * r) * wf u r)) = 0
  rw [← sub_eq_zero,← this,Cert.fQ,fm_ap]; unfold wm; iin
  exact I_ext fun r => by simp [wf_mon,wg_mon,sum_range_succ,C.co_,Cert.pot]; /-> r : ℝ  ⊢ (long) -/ ring
lemma fQ_mm (x y z a b) : C.fQ x y z (mon G a) (mon G b) = C.mq x y z a b := by simp [fQ_mon,wm_mon,C.mq_]
lemma fQ_p {x} (hx : 0 ≤ x) (u : Wk G) : 0 ≤ C.fQ x C.th C.Cg u u := I_pos' nu_ae fun r hr => by
  --> ⊢ 0 ≤ (fun r => (1 + C.cw * r ^ 4) / 2 - C.th) r * (wg u r * wg u r) + (fun r => C.cw * r ^ 4) r * (wf u r * wg u r + wg u r * wf u r) + (fun r => C.pot x r - C.th * G.k ^ 2 * r ^ 2 + C.Cg * r) r * (wf u r * wf u r)
  obtain ⟨_,_,a,b,c,d,e,f⟩ := C.pos; obtain ⟨g,h,_⟩ := C.gard
  --> left✝¹ : 0 < C.lam;  left✝ : 1 < C.N;  a : 0 ≤ C.cw;  b : 0 ≤ C.q1;  c : 0 ≤ C.th;  d : C.th ≤ 1 / 2
  --> e : 0 ≤ C.ga;  f : 0 ≤ C.gb
  --> g : C.cw * (C.rho ^ 2 * C.ga - 2 * C.rho * C.gb) + C.e0 + C.th * G.k ^ 2 ≤ 0
  --> h : C.cw * C.rho ^ 2 * C.gb + 1 ≤ C.Cg;  right✝ : C.Cg ≤ C.th * (2 * G.k * (↑G.K + 1))
  rw [← sub_nonneg] at d g h
  --> d : 0 ≤ 1 / 2 - C.th
  --> g : 0 ≤ 0 - (C.cw * (C.rho ^ 2 * C.ga - 2 * C.rho * C.gb) + C.e0 + C.th * G.k ^ 2)
  --> h : 0 ≤ C.Cg - (C.cw * C.rho ^ 2 * C.gb + 1)
  have : 0 ≤ (1/2-C.th)*wg u r^2+C.cw*r^4/2*(wg u r+2*wf u r)^2+wf u r^2*(x*(1+C.cw*r^4)/2+r*C.cw*(r-C.rho)^2*(C.q1*r^2+C.ga*r+C.gb)) := by positivity
  have g := mul_nonneg g (sq_nonneg (r*wf u r)); have h := mul_nonneg h (mul_nonneg hr.le (sq_nonneg (wf u r)))
  --> g : 0 ≤ (0 - (C.cw * (C.rho ^ 2 * C.ga - 2 * C.rho * C.gb) + C.e0 + C.th * G.k ^ 2)) * (r * wf u r) ^ 2
  --> h : 0 ≤ (C.Cg - (C.cw * C.rho ^ 2 * C.gb + 1)) * (r * wf u r ^ 2)
  simp only [Cert.pot,C.gb_,C.ga_] at this g h ⊢; linarith
def Cert.cm (u : Wk G) (i : ℕ) := ∑ a ∈ range G.K, C.o i a*wm u (a+1)
lemma radial (l : ℕ) (hl : l < 6) (u : Wk G) : ∑ i ∈ range (C.nl l), ∑ j ∈ range (C.nl l), C.As (C.ro l+i) (C.ro l+j)*C.cm u (C.ro l+i)*C.cm u (C.ro l+j) ≤ C.fQ (l*(l+1)) 0 0 u u := by
  obtain ⟨x,hx⟩ := proj_ex (fN G) fm_s fN_p (mon G) G.K u
  --> x : ℕ → ℝ;  hx : ∀ a < G.K, ((fN G) (mon G a)) (u - ∑ b ∈ range G.K, x b • mon G b) = 0
  obtain ⟨p,hp⟩ : ∃ p, p = ∑ b ∈ range G.K, x b • mon G b := ⟨_,rfl⟩
  obtain ⟨y,hy⟩ : ∃ y : ℕ → ℝ, ∀ m, y m = ∑ b ∈ range G.K, C.X l m b*x b := ⟨_,fun _ => rfl⟩
  obtain ⟨c,hc⟩ : ∃ c, c = ∑ m ∈ range (G.K-5), y m • mon G m := ⟨_,rfl⟩
  rw [← hp] at hx
  --> hx : ∀ a < G.K, ((fN G) (mon G a)) (u - p) = 0
  have st := sturm _ _ hx
  --> st : 2 * G.k * (↑G.K + 1) * ((fN G) (u - p)) (u - p) ≤ ((fS G) (u - p)) (u - p)
  have z (B : Wk G →ₗ[ℝ] Wk G →ₗ[ℝ] ℝ) (K) (x : ℕ → ℝ) (h : ∀ a < K, x a*B (mon G a) (u-p) = 0) : B (∑ b ∈ range K, x b • mon G b) (u-p) = 0 := by
    rw [map_sum,LinearMap.sum_apply]; /-> ⊢ ∑ d ∈ range K, (B (x d • mon G d)) (u - p) = 0 -/ exact sum_eq_zero fun a ha => by rw [map_smul]; /-> a : ℕ;  ha : a ∈ range K  ⊢ (x a • B (mon G a)) (u - p) = 0 -/ exact h a (mem_range.1 ha)
  have z1 := z (fN G) G.K x fun a h => by rw [hx a h,mul_zero]
  --> z1 : ((fN G) (∑ b ∈ range G.K, x b • mon G b)) (u - p) = 0
  have z2 := z (fS G) G.K x fun a h => by rw [fS_mon,hx a h,hx (a-1) (by omega)]; /-> a : ℕ;  h : a < G.K  ⊢ x a * (2 * G.k * (↑a + 1) * 0 + -(↑a * (↑a + 1)) * 0) = 0 -/ ring
  --> z2 : ((fS G) (∑ b ∈ range G.K, x b • mon G b)) (u - p) = 0
  set F := C.fQ (l*(l+1)) C.th C.Cg with hF
  have z3 := z F (G.K-5) y fun a h => by
    --> a : ℕ;  h : a < G.K - 5  ⊢ y a * (F (mon G a)) (u - p) = 0
    rw [hF,fQ_mon,mul_sum]; refine sum_eq_zero fun d hd => ?_
    --> d : ℕ;  hd : d ∈ range 7  ⊢ y a * (C.co (↑l * (↑l + 1)) C.th C.Cg a d * wm (u - p) (a + d)) = 0
    rw [mem_range] at hd
    --> hd : d < 7
    rcases e : a+d with _|n
    --> e : a + d = 0  ⊢ y a * (C.co (↑l * (↑l + 1)) C.th C.Cg a d * wm (u - p) 0) = 0
    · obtain ⟨rfl,rfl⟩ : a = 0 ∧ d = 0 := by omega
      --> ⊢ y 0 * (C.co (↑l * (↑l + 1)) C.th C.Cg 0 0 * wm (u - p) 0) = 0
      by_cases k : l = 0 <;> simp [hy,C.X_,C.co_,k]
    --> n : ℕ;  e : a + d = n + 1  ⊢ y a * (C.co (↑l * (↑l + 1)) C.th C.Cg a d * wm (u - p) (n + 1)) = 0
    · rw [← fN_mon,hx n (by omega)]; /-> ⊢ y a * (C.co (↑l * (↑l + 1)) C.th C.Cg a d * 0) = 0 -/ ring
  --> z3 : (F (∑ b ∈ range (G.K - 5), y b • mon G b)) (u - p) = 0
  rw [← hp] at z1 z2; rw [← hc] at z3
  --> z1 : ((fN G) p) (u - p) = 0;  z2 : ((fS G) p) (u - p) = 0;  z3 : (F c) (u - p) = 0
  have sp (v) : C.fQ (l*(l+1)) 0 0 v v = F v v+C.th*fS G v v-C.Cg*fN G v v := by
    simp only [hF,Cert.fQ,fS,fN,fm_ap]; iin; exact I_ext fun r => by ring
  have k : C.fQ (l*(l+1)) 0 0 p p-F p p+(2*F c p-F c c) ≤ C.fQ (l*(l+1)) 0 0 u u := by
    have a : 0 ≤ F (u-c) (u-c) := fQ_p C (by positivity) _
    have b := mul_le_mul_of_nonneg_left st C.pos.2.2.2.2.1
    --> b : C.th * (2 * G.k * (↑G.K + 1) * ((fN G) (u - p)) (u - p)) ≤ C.th * ((fS G) (u - p)) (u - p)
    have d := mul_le_mul_of_nonneg_right C.gard.2.2 (fN_p (u-p))
    --> d : C.Cg * ((fN G) (u - p)) (u - p) ≤ C.th * (2 * G.k * (↑G.K + 1)) * ((fN G) (u - p)) (u - p)
    have s1 : F u c = F c u := fm_s _ _
    have s2 : fN G u p = fN G p u := fm_s _ _
    have s3 : fS G u p = fS G p u := fm_s _ _
    rw [map_sub,sub_eq_zero] at z1 z2 z3
    --> z1 : ((fN G) p) u = ((fN G) p) p;  z2 : ((fS G) p) u = ((fS G) p) p;  z3 : (F c) u = (F c) p
    simp only [map_sub,LinearMap.sub_apply,s1,s2,s3,z1,z2,z3] at a b d; rw [sp,sp]; linarith
  have cm (i) : C.cm u i = ∑ b ∈ range G.K, x b*C.om i (b+1) := by
    simp only [Cert.cm,C.om_,mul_sum]; rw [sum_comm]; refine sr fun a ha => ?_
    --> a : ℕ;  ha : a < G.K
    --> ⊢ C.o i a * wm u (a + 1) = ∑ x_1 ∈ range G.K, x x_1 * (C.o i a * G.mu (a + (x_1 + 1)))
    have := hx a ha; rw [map_sub,sub_eq_zero] at this
    --> this : ((fN G) (mon G a)) u = ((fN G) (mon G a)) p
    rw [← fN_mon,this,hp]; simp only [map_sum,map_smul,fN_mon,wm_mon,smul_eq_mul,mul_sum]; sx; /-> x✝ : x✝¹ ∈ range G.K  ⊢ C.o i a * (x x✝¹ * G.mu (a + 1 + x✝¹)) = x x✝¹ * (C.o i a * G.mu (a + (x✝¹ + 1))) -/ ring_nf
  have ex (s t K K') (x y : ℕ → ℝ) : C.fQ (l*(l+1)) s t (∑ b ∈ range K, x b • mon G b) (∑ b ∈ range K', y b • mon G b) = ∑ a ∈ range K, ∑ b ∈ range K', x a*C.mq (l*(l+1)) s t a b*y b := by
    simp only [map_sum,map_smul,LinearMap.sum_apply,LinearMap.smul_apply,fQ_mm,smul_eq_mul,mul_sum]; rw [sum_comm]; /-> ⊢ ∑ y_1 ∈ range K, ∑ x_1 ∈ range K', y x_1 * (x y_1 * C.mq (↑l * (↑l + 1)) s t y_1 x_1) = … -/ sx
  have e1 : 2*F c p-F c c = ∑ a ∈ range G.K, ∑ b ∈ range G.K, x a*(∑ m ∈ range (G.K-5), C.X l m a*C.FX l m b)*x b := by
    trans ∑ m ∈ range (G.K-5), y m*∑ b ∈ range G.K, C.FX l m b*x b
    --> ⊢ 2 * (F c) p - (F c) c = ∑ m ∈ range (G.K - 5), y m * ∑ b ∈ range G.K, C.FX l m b * x b
    · rw [hF,hc,hp,ex,ex,mul_sum,← sum_sub_distrib]; refine sr fun m _ => ?_
      --> m : ℕ;  x✝ : m < G.K - 5
      --> ⊢ 2 * ∑ b ∈ range G.K, y m * C.mq (↑l * (↑l + 1)) C.th C.Cg m b * x b - ∑ b ∈ range (G.K - 5), y m * C.mq (↑l * (↑l + 1)) C.th C.Cg m b * y b = …
      generalize y m = t
      --> t : ℝ
      --> ⊢ 2 * ∑ b ∈ range G.K, t * C.mq (↑l * (↑l + 1)) C.th C.Cg m b * x b - ∑ b ∈ range (G.K - 5), t * C.mq (↑l * (↑l + 1)) C.th C.Cg m b * y b = t * ∑ b ∈ range G.K, C.FX l m b * x b
      simp only [C.FX_,C.mF_,hy,sub_mul,mul_sub,sum_sub_distrib,mul_sum,sum_mul]; congr 1; (· sx); rw [sum_comm]; /-> ⊢ ∑ y ∈ range G.K, ∑ x_1 ∈ range (G.K - 5), t * C.mq (↑l * (↑l + 1)) C.th C.Cg m x_1 * (C.X l x_1 y * x y) = ∑ x_1 ∈ range G.K, ∑ i ∈ range (G.K - 5), t * (C.mq (↑l * (↑l + 1)) C.th C.Cg m i * C.X l i x_1 * x x_1) -/ sx
    --> ⊢ ∑ m ∈ range (G.K - 5), y m * ∑ b ∈ range G.K, C.FX l m b * x b = …
    · simp only [hy,sum_mul_sum]; rw [sc3]; sd; /-> ⊢ ∑ b ∈ range G.K, ∑ c ∈ range G.K, ∑ a ∈ range (G.K - 5), C.X l a b * x b * (C.FX l a c * x c) = ∑ x_1 ∈ range G.K, ∑ x_2 ∈ range G.K, ∑ i ∈ range (G.K - 5), x x_1 * (C.X l i x_1 * C.FX l i x_2) * x x_2 -/ sx
  have e2 : ∑ i ∈ range (C.nl l), ∑ j ∈ range (C.nl l), C.As (C.ro l+i) (C.ro l+j)*C.cm u (C.ro l+i)*C.cm u (C.ro l+j) = ∑ a ∈ range G.K, ∑ b ∈ range G.K, x a*(∑ i ∈ range (C.nl l), C.om (C.ro l+i) (a+1)*C.Ao l i b)*x b := by
    sd; rw [← sc3 (range (C.nl l))]; refine sr fun i hi => ?_
    --> i : ℕ;  hi : i < C.nl l
    --> ⊢ … = ∑ b ∈ range G.K, ∑ c ∈ range G.K, x b * (C.om (C.ro l + i) (b + 1) * C.Ao l i c) * x c
    simp only [C.Ao_,if_pos hi,cm,mul_assoc,sum_mul_sum]; sd; rw [sc3]; /-> ⊢ ∑ b ∈ range G.K, ∑ c ∈ range G.K, ∑ a ∈ range (C.nl l), C.As (C.ro l + i) (C.ro l + a) * (x b * (C.om (C.ro l + i) (b + 1) * (x c * C.om (C.ro l + a) (c + 1)))) = ∑ x_1 ∈ range G.K, ∑ x_2 ∈ range G.K, ∑ i_1 ∈ range (C.nl l), x x_1 * (C.om (C.ro l + i) (x_1 + 1) * (C.As (C.ro l + i) (C.ro l + i_1) * C.om (C.ro l + i_1) (x_2 + 1) * x x_2)) -/ sx
  have := C.rad l hl x
  rw [e1,hF,hp,ex,ex] at k; rw [e2]
  --> k : ∑ a ∈ range G.K, ∑ b ∈ range G.K, x a * C.mq (↑l * (↑l + 1)) 0 0 a b * x b - ∑ a ∈ range G.K, ∑ b ∈ range G.K, x a * C.mq (↑l * (↑l + 1)) C.th C.Cg a b * x b + ∑ a ∈ range G.K, ∑ b ∈ range G.K, (x a * ∑ m ∈ range (G.K - 5), C.X l m a * C.FX l m b) * x b ≤ ((C.fQ (↑l * (↑l + 1)) 0 0) u) u
  --> ⊢ ∑ a ∈ range G.K, ∑ b ∈ range G.K, (x a * ∑ i ∈ range (C.nl l), C.om (C.ro l + i) (a + 1) * C.Ao l i b) * x b ≤ ((C.fQ (↑l * (↑l + 1)) 0 0) u) u
  simp only [mul_sub,sub_mul,mul_add (x _),add_mul,sum_add_distrib,sum_sub_distrib,C.mF_] at this; linarith
end

end
section
section
variable {E : Type} [NormedAddCommGroup E] [NormedSpace ℝ E] {f g : E → ℝ} {v x : E}
def Dv (v : E) (f : E → ℝ) (x : E) : ℝ := fderiv ℝ f x v
lemma hd (h : ContDiff ℝ ∞ f) : HasFDerivAt f (fderiv ℝ f x) x := (h.differentiable (by simp) x).hasFDerivAt
@[fun_prop] lemma Dv_sm (h : ContDiff ℝ ∞ f) : ContDiff ℝ ∞ fun x => Dv v f x := (h.fderiv_right (m := ∞) le_rfl).clm_apply contDiff_const
@[fun_prop] lemma Dv_c (h : ContDiff ℝ ∞ f) : Continuous fun x => Dv v f x := (Dv_sm h).continuous
lemma Dv_const (c : ℝ) : Dv v (fun _ => c) x = 0 := by simp [Dv]
lemma Dv_add (a : ContDiff ℝ ∞ f) (b : ContDiff ℝ ∞ g) : Dv v (fun x => f x+g x) x = Dv v f x+Dv v g x := congr($(((hd a).add (hd b)).fderiv) v)
lemma Dv_sub (a : ContDiff ℝ ∞ f) (b : ContDiff ℝ ∞ g) : Dv v (fun x => f x-g x) x = Dv v f x-Dv v g x := congr($(((hd a).sub (hd b)).fderiv) v)
lemma Dv_mul (a : ContDiff ℝ ∞ f) (b : ContDiff ℝ ∞ g) : Dv v (fun x => f x*g x) x = f x*Dv v g x+g x*Dv v f x := congr($(((hd a).mul (hd b)).fderiv) v)
lemma Dv_comp {h : ℝ → ℝ} {d} (a : ContDiff ℝ ∞ f) (b : HasDerivAt h d (f x)) : Dv v (fun x => h (f x)) x = d*Dv v f x := congr($((b.comp_hasFDerivAt x (hd a)).fderiv) v)
lemma Dv_pow (n : ℕ) (a : ContDiff ℝ ∞ f) : Dv v (fun x => f x^n) x = n*f x^(n-1)*Dv v f x := Dv_comp a (hasDerivAt_pow _ _)
lemma Dv_sum {ι : Type} (s : Finset ι) {f : ι → E → ℝ} (a : ∀ i, ContDiff ℝ ∞ (f i)) : Dv v (fun x => ∑ i ∈ s, f i x) x = ∑ i ∈ s, Dv v (fun x => f i x) x := by
  rw [Dv,(HasFDerivAt.fun_sum fun i _ => hd (a i)).fderiv]; /-> ⊢ (∑ i ∈ s, fderiv ℝ (f i) x) v = ∑ i ∈ s, Dv v (fun x => f i x) x -/ simp [Dv]
lemma Dv_line (a : ContDiff ℝ ∞ f) : HasDerivAt (fun t : ℝ => f (x+t • v)) (Dv v f x) 0 := (hd a).hasLineDerivAt v
lemma Dv_eq {F : Type} [NormedAddCommGroup F] [NormedSpace ℝ F] {g : F → ℝ} {w y : F} (a : ContDiff ℝ ∞ f) (b : ContDiff ℝ ∞ g) (h : ∀ t : ℝ, f (x+t • v) = g (y+t • w)) : Dv v f x = Dv w g y :=
  (Dv_line a).unique (by simpa only [h] using Dv_line b)
lemma Dv_scale (a : ContDiff ℝ ∞ f) (r : ℝ) : Dv v (fun x => f (r • x)) x = r*Dv v f (r • x) := by
  rw [Dv_eq (w := r • v) (y := r • x) (by fp) a fun t => by congr 1; module]; /-> ⊢ Dv (r • v) f (r • x) = r * Dv v f (r • x) -/ simp [Dv]
lemma Dv_out (h : x ∉ tsupport f) : Dv v f x = 0 := by simp [Dv,fderiv_of_notMem_tsupport ℝ h]
lemma Dv_cs (h : HasCompactSupport f) : HasCompactSupport (Dv v f) := h.fderiv_apply ℝ v
/-- compact support, for anything that vanishes with `f` and its derivatives -/
lemma cs_of (h : HasCompactSupport f) (k : ∀ x, f x = 0 → (∀ v, Dv v f x = 0) → g x = 0) : HasCompactSupport g :=
  .intro h fun x hx => k x (image_eq_zero_of_notMem_tsupport hx) fun _ => Dv_out hx
end
def ee (i : Fin 3) : Space := EuclideanSpace.single i 1
lemma cd_ee (i j) : cd i (ee j) = if i = j then 1 else 0 := by simp [cd,ee]
lemma cd_smul (i) (r : ℝ) (x) : cd i (r • x) = r*cd i x := rfl
lemma Dv_cd (i v x) : Dv v (fun x => cd i x) x = cd i v := congr($((EuclideanSpace.proj (𝕜 := ℝ) i).fderiv (x := x)) v)
macro "dv" l:(Lean.Parser.Tactic.location)? : tactic => `(tactic| simp (disch := fp) only [Dv_const,Dv_add,Dv_sub,Dv_mul,Dv_pow,Dv_sum,Dv_cd] $[$l]?)
lemma Dv_dot (v x m) : Dv v (fun x => dot x m) x = dot v m := by unfold dot; dv; /-> ⊢ cd 0 x * 0 + cd 0 m * cd 0 v + (cd 1 x * 0 + cd 1 m * cd 1 v) + (cd 2 x * 0 + cd 2 m * cd 2 v) = cd 0 v * cd 0 m + cd 1 v * cd 1 m + cd 2 v * cd 2 m -/ ring
lemma Dv_dd (v x) : Dv v (fun x => dot x x) x = 2*dot v x := by unfold dot; dv; /-> ⊢ cd 0 x * cd 0 v + cd 0 x * cd 0 v + (cd 1 x * cd 1 v + cd 1 x * cd 1 v) + (cd 2 x * cd 2 v + cd 2 x * cd 2 v) = 2 * (cd 0 v * cd 0 x + cd 1 v * cd 1 x + cd 2 v * cd 2 x) -/ ring
lemma dot_ee (i x) : dot (ee i) x = cd i x := by fin_cases i <;> simp [dot,cd_ee]
lemma Dv_int {f : Space → ℝ} (a : ContDiff ℝ ∞ f) (b : HasCompactSupport f) (v) : Integrable (fun x => Dv v f x) ∧ ∫ x, Dv v f x = 0 := by
  have i : Integrable (fun x => fderiv ℝ f x v) := (Dv_c a).integrable_of_hasCompactSupport (Dv_cs b)
  refine ⟨i,?_⟩
  --> ⊢ ∫ (x : Space), Dv v f x = 0
  simpa [Dv] using integral_mul_fderiv_eq_neg_fderiv_mul_of_integrable (μ := volume) (f := fun _ => (1:ℝ)) (g := f) (v := v) (by simp) (by simpa) (by simpa using a.continuous.integrable_of_hasCompactSupport b) (by simp) (fun x _ => (hd a).differentiableAt)
def gr2 (u : Space → ℝ) (x : Space) := ∑ i, Dv (ee i) u x^2
def eul (u : Space → ℝ) (x : Space) := ∑ i, cd i x*Dv (ee i) u x
lemma Tmp.of_bd {E : Type} [NormedAddCommGroup E] [MeasurableSpace E] [BorelSpace E] {μ : Measure E} [IsFiniteMeasure μ] (h : ∀ᵐ x ∂μ, ‖x‖ ≤ 1) : Tmp μ where
  int := fun ⟨c,C,n,_,k⟩ => (integrable_const (C*(1+1)^n)).mono' c.aestronglyMeasurable (h.mono fun x hx => (k x).trans (by gcongr))
def kap : ℝ := (volume : Measure Space).toSphere.real Set.univ
instance : NeZero (volume : Measure Space).toSphere := ⟨by simp [Measure.toSphere_eq_zero_iff_finrank]⟩
lemma kap_pos : 0 < kap := measureReal_univ_pos
def sg : Measure Space := (((volume : Measure Space).toSphere Set.univ)⁻¹ • (volume : Measure Space).toSphere).map Subtype.val
instance : IsProbabilityMeasure sg := Measure.isProbabilityMeasure_map (by fp)
lemma sg_n : ∀ᵐ n ∂sg, ‖n‖ = 1 := (ae_map_iff (by fp) (by measurability)).2 (.of_forall fun x => by simp)
lemma sg_ae : ∀ᵐ n ∂sg, dot n n = 1 := sg_n.mono fun n h => by simp [dot_self,h]
instance : Tmp sg := .of_bd (sg_n.mono fun _ h => h.le)
lemma sg_const (c : ℝ) : I sg (fun _ => c) = c := by simp [I]
lemma sg_int {f : Space → ℝ} (h : Continuous f) : Integrable f sg := by
  have := h.continuousOn.integrableOn_compact (μ := sg) (isCompact_sphere 0 1)
  --> this : IntegrableOn f (Metric.sphere 0 1) sg
  rwa [IntegrableOn,Measure.restrict_eq_self_of_ae_mem (by simpa using sg_n)] at this
lemma polar_l {f : Space → ENNReal} (h : Measurable f) : ∫⁻ x, f x = ∫⁻ r in Set.Ioi (0:ℝ), .ofReal (kap*r^2)*∫⁻ n, f (r • n) ∂sg := by
  have := ((volume : Measure Space).measurePreserving_homeomorphUnitSphereProd.lintegral_comp (f := fun p => f (p.2.1 • p.1.1)) (by fp))
  --> this : ∫⁻ (a : ↑{0}ᶜ), f (↑((homeomorphUnitSphereProd Space) a).2 • ↑((homeomorphUnitSphereProd Space) a).1) ∂Measure.comap Subtype.val volume = ∫⁻ (b : ↑(Metric.sphere 0 1) × ↑(Set.Ioi 0)), f (↑b.2 • ↑b.1) ∂volume.toSphere.prod (Measure.volumeIoiPow (Module.finrank ℝ Space - 1))
  have e (x : ({0}ᶜ : Set Space)) : (homeomorphUnitSphereProd Space x).2.1 • (homeomorphUnitSphereProd Space x).1.1 = x.1 := by
    have : x.1 ≠ 0 := x.2
    simp [this]
  simp only [e] at this
  --> this : ∫⁻ (a : ↑{0}ᶜ), f ↑a ∂Measure.comap Subtype.val volume = …
  rw [lintegral_subtype_comap (by simp),restrict_compl_singleton] at this
  --> this : ∫⁻ (x : Space), f x = …
  rw [this,lintegral_prod_symm _ (by fp),Measure.volumeIoiPow,lintegral_withDensity_eq_lintegral_mul_non_measurable _ (by fp) (by simp),← lintegral_subtype_comap measurableSet_Ioi]
  --> ⊢ ∫⁻ (a : ↑(Set.Ioi 0)), ((fun r => ENNReal.ofReal (↑r ^ (Module.finrank ℝ Space - 1))) * fun y => ∫⁻ (x : ↑(Metric.sphere 0 1)), f (↑(x, y).2 • ↑(x, y).1) ∂volume.toSphere) a ∂Measure.comap Subtype.val volume = ∫⁻ (x : ↑(Set.Ioi 0)), ENNReal.ofReal (kap * ↑x ^ 2) * ∫⁻ (n : Space), f (↑x • n) ∂sg ∂Measure.comap Subtype.val volume
  refine lintegral_congr fun r => ?_
  --> r : ↑(Set.Ioi 0)  ⊢ … r = ENNReal.ofReal (kap * ↑r ^ 2) * ∫⁻ (n : Space), f (↑r • n) ∂sg
  rw [sg,lintegral_map (by fp) (by fp),lintegral_smul_measure,mul_comm kap,ENNReal.ofReal_mul (sq_nonneg _),kap,ofReal_measureReal,smul_eq_mul,mul_assoc,ENNReal.mul_inv_cancel_left (NeZero.ne _) (measure_ne_top _ _)]
  --> ⊢ … = ENNReal.ofReal (↑r ^ 2) * ∫⁻ (a : { x // x ∈ Metric.sphere 0 1 }), f (↑r • ↑a) ∂volume.toSphere
  simp
lemma polar_w {a b : ℝ → ℝ} (ha : Measurable a) (hb : Measurable b) (b0 : ∀ r, 0 ≤ b r) (ab : ∀ r, a r*b r = kap*r^2) {ν : Measure ℝ} (hν : ν = (volume.restrict (Set.Ioi 0)).withDensity fun r => .ofReal (a r)) {f : Space → ℝ} (h : AEStronglyMeasurable f) :
    (Integrable f ↔ Integrable (fun z => b z.1*f (z.1 • z.2)) (ν.prod sg)) ∧ ∫ x, f x = ∫ z, b z.1*f (z.1 • z.2) ∂ν.prod sg := by
  have : volume = ((ν.prod sg).withDensity fun z => .ofReal (b z.1)).map fun z => z.1 • z.2 := by
    refine Measure.ext_of_lintegral _ fun f h => ?_
    --> h✝ : AEStronglyMeasurable f✝ volume;  f : Space → ENNReal;  h : Measurable f
    --> ⊢ ∫⁻ (a : Space), f a = ∫⁻ (a : Space), f a ∂…
    rw [polar_l h,lintegral_map h (by fp),lintegral_withDensity_eq_lintegral_mul _ (by fp) (by fp),lintegral_prod _ (by fp),hν,lintegral_withDensity_eq_lintegral_mul_non_measurable _ (by fp) (by simp)]
    --> ⊢ ∫⁻ (r : ℝ) in Set.Ioi 0, ENNReal.ofReal (kap * r ^ 2) * ∫⁻ (n : Space), f (r • n) ∂sg = ∫⁻ (a_1 : ℝ) in Set.Ioi 0, ((fun r => ENNReal.ofReal (a r)) * fun x => ∫⁻ (y : Space), ((fun z => ENNReal.ofReal (b z.1)) * fun a => f (a.1 • a.2)) (x, y) ∂sg) a_1 ∂volume
    refine lintegral_congr fun r => ?_
    --> r : ℝ
    --> ⊢ ENNReal.ofReal (kap * r ^ 2) * ∫⁻ (n : Space), f (r • n) ∂sg = ((fun r => ENNReal.ofReal (a r)) * fun x => ∫⁻ (y : Space), ((fun z => ENNReal.ofReal (b z.1)) * fun a => f (a.1 • a.2)) (x, y) ∂sg) r
    simp only [Pi.mul_apply]; /-> ⊢ … = ENNReal.ofReal (a r) * ∫⁻ (y : Space), ENNReal.ofReal (b r) * f (r • y) ∂sg -/ rw [lintegral_const_mul _ (by fp),← ab,ENNReal.ofReal_mul' (b0 r),mul_assoc]
  rw [this] at h ⊢
  --> h : AEStronglyMeasurable f (Measure.map (fun z => z.1 • z.2) ((ν.prod sg).withDensity fun z => ENNReal.ofReal (b z.1)))
  --> ⊢ (Integrable f (Measure.map (fun z => z.1 • z.2) ((ν.prod sg).withDensity fun z => ENNReal.ofReal (b z.1))) ↔ …) ∧ ∫ (x : Space), f x ∂Measure.map (fun z => z.1 • z.2) ((ν.prod sg).withDensity fun z => ENNReal.ofReal (b z.1)) = …
  rw [integrable_map_measure h (by fp),integral_map (by fp) h,integrable_withDensity_iff_integrable_smul' (by fp) (by simp),integral_withDensity_eq_integral_toReal_smul (by fp) (by simp)]
  --> ⊢ (Integrable (fun x => (ENNReal.ofReal (b x.1)).toReal • (f ∘ fun z => z.1 • z.2) x) (ν.prod sg) ↔ …) ∧ ∫ (x : ℝ × Space), (ENNReal.ofReal (b x.1)).toReal • f (x.1 • x.2) ∂ν.prod sg = …
  simp [b0]
lemma polar_0 {f : Space → ℝ} (h : Integrable f) : ∫ x, f x = ∫ r in Set.Ioi (0:ℝ), kap*r^2*I sg fun n => f (r • n) := by
  obtain ⟨a,b⟩ := polar_w (a := fun _ => 1) (b := fun r => kap*r^2) (ν := volume.restrict (Set.Ioi 0)) (by fp) (by fp) (fun r => mul_nonneg kap_pos.le (sq_nonneg r)) (by simp) (by simp) h.1
  --> a : Integrable f volume ↔ Integrable (fun z => kap * z.1 ^ 2 * f (z.1 • z.2)) ((volume.restrict (Set.Ioi 0)).prod sg)
  --> b : ∫ (x : Space), f x = ∫ (z : ℝ × Space), kap * z.1 ^ 2 * f (z.1 • z.2) ∂(volume.restrict (Set.Ioi 0)).prod sg
  rw [b,integral_prod _ (a.1 h)]; /-> ⊢ ∫ (x : ℝ) in Set.Ioi 0, ∫ (y : Space), kap * (x, y).1 ^ 2 * f ((x, y).1 • (x, y).2) ∂sg ∂volume = … -/ simp only [integral_const_mul,I]
def Lr (i : Fin 3) (f : Space → ℝ) (x : Space) := cd i x*Dv (ee (i+1)) f x-cd (i+1) x*Dv (ee i) f x
def Lap (f : Space → ℝ) (x : Space) := -∑ i, Lr i (fun y => Lr i f y) x
section
variable {f g : Space → ℝ}
@[fun_prop] lemma Lr_sm (i) (h : ContDiff ℝ ∞ f) : ContDiff ℝ ∞ fun x => Lr i f x := by unfold Lr; /-> ⊢ ContDiff ℝ ∞ fun x => cd i x * Dv (ee (i + 1)) f x - cd (i + 1) x * Dv (ee i) f x -/ fp
@[fun_prop] lemma Lap_sm (h : ContDiff ℝ ∞ f) : ContDiff ℝ ∞ fun x => Lap f x := by unfold Lap; /-> ⊢ ContDiff ℝ ∞ fun x => -∑ i, Lr i (fun y => Lr i f y) x -/ fp
@[fun_prop] lemma Lr_c (i) (h : ContDiff ℝ ∞ f) : Continuous fun x => Lr i f x := (Lr_sm i h).continuous
@[fun_prop] lemma Lap_c (h : ContDiff ℝ ∞ f) : Continuous fun x => Lap f x := (Lap_sm h).continuous
lemma Lr_int (i) (h : ContDiff ℝ ∞ f) : I sg (fun n => Lr i f n) = 0 := by
  let g (r : ℝ) := I sg fun n => Lr i f (r • n)
  have gc : Continuous g := by
    have := continuous_parametric_integral_of_continuous (μ := sg) (f := fun (r : ℝ) n => Lr i f (r • n)) ((Lr_c i h).comp continuous_smul) (isCompact_sphere 0 1)
    --> this : Continuous fun x => ∫ (y : Space) in Metric.sphere 0 1, Lr i f (x • y) ∂sg
    rwa [Measure.restrict_eq_self_of_ae_mem (by simpa using sg_n)] at this
  suffices g 1 = 0 by simpa [g] using this
  by_contra g1
  --> g1 : ¬g 1 = 0  ⊢ False
  obtain ⟨d,d0,hd⟩ := Metric.eventually_nhds_iff.1 (((by fp : Continuous fun s => g √s*g 1).tendsto 1).eventually_const_lt (u := 0) (by simpa))
  --> d : ℝ;  d0 : d > 0;  hd : ∀ ⦃y : ℝ⦄, dist y 1 < d → 0 < g √y * g 1
  let b : ContDiffBump (1:ℝ) := ⟨d/2,d,by linarith,by linarith⟩
  let w (x : Space) := b (dot x x)
  have ws : ContDiff ℝ ∞ w := b.contDiff.comp (by fp)
  have wc : HasCompactSupport w := .intro (isCompact_closedBall 0 (1+d)) fun x hx => b.zero_of_le_dist <| by
    --> x : Space;  hx : x ∉ Metric.closedBall 0 (1 + d)  ⊢ b.rOut ≤ dist (dot x x) 1
    simp at hx; rw [dot_self]; refine le_trans ?_ (le_abs_self _); show d ≤ _; /-> hx : 1 + d < ‖x‖  ⊢ d ≤ ‖x‖ ^ 2 - 1 -/ nlinarith
  have wd (v x) : Dv v w x = _ := Dv_comp (h := b) (f := fun x => dot x x) (by fp) ((b.contDiff (n := 1)).differentiable (by simp) _).hasDerivAt
  --> wd : ∀ (v x : Space), Dv v w x = deriv (↑b) (dot x x) * Dv v (fun x => dot x x) x
  have k (j) := Dv_int (f := fun x => w x*(cd j x*f x)) (by fp) wc.mul_right
  --> k : ∀ (j : Fin 3) (v : Space), Integrable (fun x => Dv v (fun x => w x * (cd j x * f x)) x) volume ∧ ∫ (x : Space), Dv v (fun x => w x * (cd j x * f x)) x = 0
  have z := integral_sub (k i (ee (i+1))).1 (k (i+1) (ee i)).1
  --> z : ∫ (a : Space), Dv (ee (i + 1)) (fun x => w x * (cd i x * f x)) a - Dv (ee i) (fun x => w x * (cd (i + 1) x * f x)) a = (∫ (a : Space), Dv (ee (i + 1)) (fun x => w x * (cd i x * f x)) a) - ∫ (a : Space), Dv (ee i) (fun x => w x * (cd (i + 1) x * f x)) a
  rw [(k _ _).2,(k _ _).2,sub_zero] at z
  --> z : ∫ (a : Space), Dv (ee (i + 1)) (fun x => w x * (cd i x * f x)) a - Dv (ee i) (fun x => w x * (cd (i + 1) x * f x)) a = 0
  have z : ∫ x, w x*Lr i f x = 0 := by
    rw [← z]; congr 1; ext x; dv; simp [wd,Dv_dd,dot_ee,cd_ee,Lr]; /-> x : Space  ⊢ w x * (cd i x * Dv (ee (i + 1)) f x - cd (i + 1) x * Dv (ee i) f x) = w x * (cd i x * Dv (ee (i + 1)) f x) + cd i x * f x * (deriv (↑b) (dot x x) * (2 * cd (i + 1) x)) - (w x * (cd (i + 1) x * Dv (ee i) f x) + cd (i + 1) x * f x * (deriv (↑b) (dot x x) * (2 * cd i x))) -/ ring
  have p := Continuous.integral_pos_of_hasCompactSupport_nonneg_nonzero (μ := volume) (f := fun x => w x*(g ‖x‖*g 1)) (x := ee 0) (by fp) wc.mul_right (fun x => by
    --> x : Space  ⊢ 0 x ≤ (fun x => w x * (g ‖x‖ * g 1)) x
    rcases lt_or_ge (dist (dot x x) 1) d with k|k
    --> k : dist (dot x x) 1 < d
    · exact mul_nonneg b.nonneg (by simpa [dot_self] using (hd k).le)
    --> k : d ≤ dist (dot x x) 1
    · simp [w,b.zero_of_le_dist k]) (by simp [w,dot_self,ee,g1,b.one_of_mem_closedBall (Metric.mem_closedBall_self b.rIn_pos.le)])
  --> p : 0 < ∫ (x : Space), w x * (g ‖x‖ * g 1)
  have po (f : Space → ℝ) (h : Continuous f) := polar_0 (f := fun x => w x*f x) (Continuous.integrable_of_hasCompactSupport (by fp) wc.mul_right)
  --> po : ∀ (f : Space → ℝ), Continuous f → ∫ (x : Space), w x * f x = ∫ (r : ℝ) in Set.Ioi 0, kap * r ^ 2 * I sg fun n => w (r • n) * f (r • n)
  rw [po _ (by fp)] at p z
  --> z : (∫ (r : ℝ) in Set.Ioi 0, kap * r ^ 2 * I sg fun n => w (r • n) * Lr i f (r • n)) = 0
  --> p : 0 < ∫ (r : ℝ) in Set.Ioi 0, kap * r ^ 2 * I sg fun n => w (r • n) * (g ‖r • n‖ * g 1)
  refine p.ne' (Eq.trans ?_ (mul_eq_zero_of_left z (g 1)))
  --> ⊢ (∫ (r : ℝ) in Set.Ioi 0, kap * r ^ 2 * I sg fun n => w (r • n) * (g ‖r • n‖ * g 1)) = (∫ (r : ℝ) in Set.Ioi 0, kap * r ^ 2 * I sg fun n => w (r • n) * Lr i f (r • n)) * g 1
  rw [← integral_mul_const]; refine setIntegral_congr_fun measurableSet_Ioi fun r (hr : 0 < r) => ?_
  --> r : ℝ;  hr : 0 < r  ⊢ (kap * r ^ 2 * …) = (kap * r ^ 2 * …) * g 1
  rw [I_ae (g := fun _ => b (r^2)*(g r*g 1)) sg_n fun n hn => by simp [w,dot_self,norm_smul,hn,abs_of_pos hr],sg_const,
    I_ae (g := fun n => b (r^2)*Lr i f (r • n)) sg_n fun n hn => by simp [w,dot_self,norm_smul,hn],← I_cm]
  --> ⊢ kap * r ^ 2 * (↑b (r ^ 2) * (g r * g 1)) = kap * r ^ 2 * (↑b (r ^ 2) * I sg fun n => Lr i f (r • n)) * g 1
  simp only [g]; /-> ⊢ kap * r ^ 2 * (↑b (r ^ 2) * ((I sg fun n => Lr i f (r • n)) * I sg fun n => Lr i f (1 • n))) = … * I sg fun n => Lr i f (1 • n) -/ ring
lemma S_add (a : Continuous f) (b : Continuous g) : I sg f+I sg g = I sg fun x => f x+g x := (integral_add (sg_int a) (sg_int b)).symm
lemma S_sum {ι : Type} (s : Finset ι) {f : ι → Space → ℝ} (h : ∀ i, Continuous (f i)) : ∑ i ∈ s, I sg (fun x => f i x) = I sg fun x => ∑ i ∈ s, f i x := (integral_finset_sum _ fun i _ => sg_int (h i)).symm
lemma green (a : ContDiff ℝ ∞ f) (b : ContDiff ℝ ∞ g) : I sg (fun n => Lap f n*g n) = I sg fun n => ∑ i, Lr i f n*Lr i g n := by
  rw [← add_zero (I sg _),← sum_eq_zero (s := univ) fun i _ => Lr_int i (f := fun x => Lr i f x*g x) (by fp),S_sum _ (by fp),S_add (by fp) (by fp)]
  --> ⊢ (I sg fun x => Lap f x * g x + ∑ i, Lr i (fun x => Lr i f x * g x) x) = I sg fun n => ∑ i, Lr i f n * Lr i g n
  refine I_ext fun x => ?_
  --> x : Space  ⊢ Lap f x * g x + ∑ i, Lr i (fun x => Lr i f x * g x) x = ∑ i, Lr i f x * Lr i g x
  have this (i) : Lr i (fun x => Lr i f x*g x) x = Lr i (fun y => Lr i f y) x*g x+Lr i f x*Lr i g x := by
    rw [Lr,Lr.eq_1 i g,Lr.eq_1 i (fun y => Lr i f y)]; dv; /-> ⊢ cd i x * (Lr i f x * Dv (ee (i + 1)) g x + g x * Dv (ee (i + 1)) (Lr i f) x) - cd (i + 1) x * (Lr i f x * Dv (ee i) g x + g x * Dv (ee i) (Lr i f) x) = (cd i x * Dv (ee (i + 1)) (fun y => Lr i f y) x - cd (i + 1) x * Dv (ee i) (fun y => Lr i f y) x) * g x + Lr i f x * (cd i x * Dv (ee (i + 1)) g x - cd (i + 1) x * Dv (ee i) g x) -/ ring
  simp only [this,Lap,Fin.sum_univ_three]; /-> ⊢ -(Lr 0 (fun y => Lr 0 f y) x + Lr 1 (fun y => Lr 1 f y) x + Lr 2 (fun y => Lr 2 f y) x) * g x + (Lr 0 (fun y => Lr 0 f y) x * g x + Lr 0 f x * Lr 0 g x + (Lr 1 (fun y => Lr 1 f y) x * g x + Lr 1 f x * Lr 1 g x) + (Lr 2 (fun y => Lr 2 f y) x * g x + Lr 2 f x * Lr 2 g x)) = Lr 0 f x * Lr 0 g x + Lr 1 f x * Lr 1 g x + Lr 2 f x * Lr 2 g x -/ ring
lemma Lap_symm (a : ContDiff ℝ ∞ f) (b : ContDiff ℝ ∞ g) : I sg (fun n => Lap f n*g n) = I sg fun n => Lap g n*f n := by
  rw [green a b,green b a]; /-> ⊢ (I sg fun n => ∑ i, Lr i f n * Lr i g n) = I sg fun n => ∑ i, Lr i g n * Lr i f n -/ simp only [mul_comm]
lemma Lap_int (a : ContDiff ℝ ∞ f) : I sg (fun n => Lap f n) = 0 := by simpa [Lr,Dv_const] using green a (contDiff_const (c := 1))
lemma Lap_add (a : ContDiff ℝ ∞ f) (b : ContDiff ℝ ∞ g) (x) : Lap (fun x => f x+g x) x = Lap f x+Lap g x := by
  simp only [Lap,Lr,Fin.sum_univ_three]; dv; ring
lemma Lap_cm (c : ℝ) (a : ContDiff ℝ ∞ f) (x) : Lap (fun x => c*f x) x = c*Lap f x := by
  simp only [Lap,Lr,Fin.sum_univ_three]; dv; ring
lemma Lap_sum {ι : Type} (s : Finset ι) {f : ι → Space → ℝ} (a : ∀ i, ContDiff ℝ ∞ (f i)) (x) : Lap (fun x => ∑ i ∈ s, f i x) x = ∑ i ∈ s, Lap (fun x => f i x) x := by
  classical
  induction s using Finset.induction with
  --> ⊢ Lap (fun x => ∑ i ∈ ∅, f i x) x = ∑ i ∈ ∅, Lap (fun x => f i x) x
  | empty => simp [Lap,Lr,Dv_const]
  --> i : ι;  hi : i ∉ s;  k : Lap (fun x => ∑ i ∈ s, f i x) x = ∑ i ∈ s, Lap (fun x => f i x) x
  --> ⊢ Lap (fun x => ∑ i ∈ insert i s, f i x) x = ∑ i ∈ insert i s, Lap (fun x => f i x) x
  | insert i s hi k => simp only [sum_insert hi]; /-> ⊢ Lap (fun x => f i x + ∑ i ∈ s, f i x) x = Lap (fun x => f i x) x + ∑ i ∈ s, Lap (fun x => f i x) x -/ rw [Lap_add (a i) (by fp),k]
lemma Lap_pow (j : ℕ) {n m} (hn : dot n n = 1) (hm : dot m m = 1) : Lap (fun x => dot x m^j) n = j*(j+1)*dot n m^j-j*(j-1)*dot n m^(j-2) := by
  trans 2*j*dot n m^(j-1)*dot n m-j*(j-1:ℕ)*dot n m^(j-1-1)*(dot n n*dot m m-dot n m^2)
  --> ⊢ Lap (fun x => dot x m ^ j) n = 2 * ↑j * dot n m ^ (j - 1) * dot n m - ↑j * ↑(j - 1) * dot n m ^ (j - 1 - 1) * (dot n n * dot m m - dot n m ^ 2)
  · simp only [Lap,Lr,Fin.sum_univ_three]; simp (disch := fp) only [Dv_pow,Dv_dot]; dv; simp [Dv_dot,Dv_const,dot_ee,cd_ee]
    generalize dot n m^(j-1) = p; generalize dot n m^(j-1-1) = q; unfold dot; /-> p q : ℝ  ⊢ (long) -/ ring
  --> ⊢ 2 * ↑j * dot n m ^ (j - 1) * dot n m - ↑j * ↑(j - 1) * dot n m ^ (j - 1 - 1) * (dot n n * dot m m - dot n m ^ 2) = …
  rw [hn,hm]; rcases j with _|_|j <;> simp [one_add_one_eq_two]; /-> ⊢ 2 * (↑j + 1 + 1) * dot n m ^ (j + 1) * dot n m - (↑j + 1 + 1) * (↑j + 1) * dot n m ^ j * (1 - dot n m ^ 2) = (↑j + 1 + 1) * (↑j + 1 + 1 + 1) * dot n m ^ (j + 1 + 1) - (↑j + 1 + 1) * (↑j + 1) * dot n m ^ j -/ ring
def mo (a b c : ℕ) (x : Space) := cd 0 x^a*cd 1 x^b*cd 2 x^c
@[fun_prop] lemma mo_sm (a b c) : ContDiff ℝ ∞ (mo a b c) := by unfold mo; /-> ⊢ ContDiff ℝ ∞ fun x => cd 0 x ^ a * cd 1 x ^ b * cd 2 x ^ c -/ fp
@[fun_prop] lemma mo_pb (a b c) : PB (mo a b c) := by unfold mo; /-> ⊢ PB fun x => cd 0 x ^ a * cd 1 x ^ b * cd 2 x ^ c -/ fp
lemma Lap_mo (a b c : ℕ) {n} (hn : dot n n = 1) : Lap (fun x => mo a b c x) n = (a+b+c)*(a+b+c+1)*mo a b c n-(a*(a-1)*mo (a-2) b c n+b*(b-1)*mo a (b-2) c n+c*(c-1)*mo a b (c-2) n) := by
  rw [← one_mul (_+_*mo a b (c-2) n)]; nth_rw 2 [← hn]
  --> ⊢ Lap (fun x => mo a b c x) n = … - dot n n * …
  simp only [Lap,Lr,Fin.sum_univ_three,mo,dot]; dv; simp [cd_ee]
  rcases a with _|_|a <;> rcases b with _|_|b <;> rcases c with _|_|c <;> simp <;> ring
end

end
section
section
lemma mo_int (d : ℕ) : ∀ a b c, a+b+c = d → I sg (fun n => mo a b c n) = tm d a b c/(d+1).factorial := by
  induction d using Nat.strong_induction_on with | _ d ih
  --> ih : ∀ m < d, ∀ (a b c : ℕ), a + b + c = m → (I sg fun n => mo a b c n) = tm m a b c / ↑(m + 1).factorial
  intro a b c h
  --> a b c : ℕ;  h : a + b + c = d
  have k := Lap_int (mo_sm a b c)
  --> k : (I sg fun n => Lap (mo a b c) n) = 0
  rw [I_ae sg_ae fun n => Lap_mo a b c,show (a+b+c:ℝ) = d by exact_mod_cast h] at k; iout at k
  --> k : ↑d * (↑d + 1) * I sg (mo a b c) - (↑a * (↑a - 1) * I sg (mo (a - 2) b c) + ↑b * (↑b - 1) * I sg (mo a (b - 2) c) + ↑c * (↑c - 1) * I sg (mo a b (c - 2))) = 0
  rw [tm]; split_ifs with d0 d1
  --> d0 : d = 0  ⊢ (I sg fun n => mo a b c n) = 1 / ↑(d + 1).factorial
  · obtain ⟨rfl,rfl,rfl⟩ : a = 0 ∧ b = 0 ∧ c = 0 := by omega
    --> ⊢ (I sg fun n => mo 0 0 0 n) = 1 / ↑(d + 1).factorial
    simp [mo,sg_const,d0]
  --> d0 : ¬d = 0;  d1 : d = 1  ⊢ (I sg fun n => mo a b c n) = 0 / ↑(d + 1).factorial
  · obtain ⟨rfl,rfl,rfl⟩|⟨rfl,rfl,rfl⟩|⟨rfl,rfl,rfl⟩ : (a = 1 ∧ b = 0 ∧ c = 0) ∨ (a = 0 ∧ b = 1 ∧ c = 0) ∨ (a = 0 ∧ b = 0 ∧ c = 1) := by omega
    --> ⊢ (I sg fun n => mo 1 0 0 n) = 0 / ↑(d + 1).factorial
    all_goals simpa [d1] using k
  --> d0 : ¬d = 0;  d1 : ¬d = 1
  --> ⊢ (I sg fun n => mo a b c n) = (↑a * (↑a - 1) * tm (d - 2) (a - 2) b c + ↑b * (↑b - 1) * tm (d - 2) a (b - 2) c + ↑c * (↑c - 1) * tm (d - 2) a b (c - 2)) / ↑(d + 1).factorial
  obtain ⟨d,rfl⟩ : ∃ e, d = e+2 := ⟨d-2,by omega⟩
  --> ⊢ (I sg fun n => mo a b c n) = (↑a * (↑a - 1) * tm (d + 2 - 2) (a - 2) b c + ↑b * (↑b - 1) * tm (d + 2 - 2) a (b - 2) c + ↑c * (↑c - 1) * tm (d + 2 - 2) a b (c - 2)) / ↑(d + 2 + 1).factorial
  have e (u a b c : ℕ) (h : 2 ≤ u → a+b+c = d) : u*(u-1)*I sg (fun n => mo a b c n) = u*(u-1)*(tm d a b c/(d+1).factorial) := by
    rcases u with _|_|u; simp; simp; /-> h : 2 ≤ u + 1 + 1 → a + b + c = d  ⊢ (↑(u + 1 + 1) * (↑(u + 1 + 1) - 1) * I sg fun n => mo a b c n) = ↑(u + 1 + 1) * (↑(u + 1 + 1) - 1) * (tm d a b c / ↑(d + 1).factorial) -/ rw [ih d (by omega) a b c (by omega)]
  rw [e a _ _ _ (by omega),e b _ _ _ (by omega),e c _ _ _ (by omega)] at k
  --> k : … - (↑a * (↑a - 1) * (tm d (a - 2) b c / ↑(d + 1).factorial) + ↑b * (↑b - 1) * (tm d a (b - 2) c / ↑(d + 1).factorial) + ↑c * (↑c - 1) * (tm d a b (c - 2) / ↑(d + 1).factorial)) = 0
  rw [Nat.add_sub_cancel,Nat.factorial_succ,Nat.factorial_succ (d+1)]; push_cast at k ⊢; field_simp at k ⊢; /-> k : (↑d + 2) * (↑d + 2 + 1) * I sg (mo a b c) * ↑(d + 1).factorial - (↑a * (↑a - 1) * tm d (a - 2) b c + ↑b * (↑b - 1) * tm d a (b - 2) c + ↑c * (↑c - 1) * tm d a b (c - 2)) = ↑(d + 1).factorial * 0  ⊢ (↑d + 2 + 1) * I sg (mo a b c) * ↑(d + 1).factorial * (↑d + 1 + 1) = ↑a * (↑a - 1) * tm d (a - 2) b c + ↑b * (↑b - 1) * tm d a (b - 2) c + ↑c * (↑c - 1) * tm d a b (c - 2) -/ linarith
def Y0 (a : ℕ) (n : Space) := ∑ t ∈ range 6, yc a t*mo (ya a t) (yb a t) (yd a t) n
def Y (a : ℕ) (n : Space) := √(yw a)*Y0 a n
@[fun_prop] lemma Y_sm (a) : ContDiff ℝ ∞ (Y a) := by unfold Y Y0; /-> ⊢ ContDiff ℝ ∞ fun n => √(yw a) * ∑ t ∈ range 6, yc a t * mo (ya a t) (yb a t) (yd a t) n -/ fp
@[fun_prop] lemma Y_pb (a) : PB (Y a) := by unfold Y Y0; /-> ⊢ PB fun n => √(yw a) * ∑ t ∈ range 6, yc a t * mo (ya a t) (yb a t) (yd a t) n -/ fp
lemma ll_lt (a) : ll a < 5 := by unfold ll; split_ifs <;> omega
lemma Y_zero (n) : Y 0 n = 1 := by norm_num [Y,Y0,yw,yc,ya,yb,yd,mo,sum_range_succ]
lemma Lap_Y {a n} (ha : a < 25) (hn : dot n n = 1) : Lap (Y a) n = ll a*(ll a+1)*Y a n := by
  unfold Y Y0; simp (disch := fp) only [Lap_cm,Lap_sum]; simp only [Lap_mo _ _ _ hn]; generalize √(yw a) = s
  --> s : ℝ  ⊢ (long)
  interval_cases a <;> simp [sum_range_succ,yc,ya,yb,yd,ll] <;> (try simp only [mo]) <;> ring
variable (g : Glob)
include g
lemma Y_add {l n m} (hl : l < 5) (hn : dot n n = 1) (hm : dot m m = 1) : ∑ a ∈ range 25, (if ll a = l then 1 else 0)*(Y a n*Y a m) = ∑ j ∈ range 5, pk l j*dot n m^j := by
  trans ∑ a ∈ range 25, if ll a = l then yw a*(Y0 a n*Y0 a m) else 0
  --> ⊢ … = ∑ a ∈ range 25, if ll a = l then yw a * (Y0 a n * Y0 a m) else 0
  · exact sr fun a ha => by rw [Y,Y,mul_mul_mul_comm,Real.mul_self_sqrt (g.ywp a ha).le]; /-> a : ℕ;  ha : a < 25  ⊢ (if ll a = l then 1 else 0) * (yw a * (Y0 a n * Y0 a m)) = if ll a = l then yw a * (Y0 a n * Y0 a m) else 0 -/ simp
  --> ⊢ (∑ a ∈ range 25, if ll a = l then yw a * (Y0 a n * Y0 a m) else 0) = ∑ j ∈ range 5, pk l j * dot n m ^ j
  trans ∑ j ∈ range 5, pk l j*dot n m^j*(dot n n*dot m m)^((l-j)/2)
  --> ⊢ … = ∑ j ∈ range 5, pk l j * dot n m ^ j * (dot n n * dot m m) ^ ((l - j) / 2)
  · interval_cases l <;> simp [sum_range_succ,ll,pk] <;> simp [Y0,sum_range_succ,yc,ya,yb,yd,yw,mo,dot] <;> norm_num <;> ring
  --> ⊢ ∑ j ∈ range 5, pk l j * dot n m ^ j * (dot n n * dot m m) ^ ((l - j) / 2) = ∑ j ∈ range 5, pk l j * dot n m ^ j
  simp [hn,hm]
omit g in
lemma YYm (a c u v w n) : Y a n*Y c n*mo u v w n = √(yw a)*√(yw c)*∑ s ∈ range 6, ∑ t ∈ range 6, yc a s*yc c t*mo (ya a s+ya c t+u) (yb a s+yb c t+v) (yd a s+yd c t+w) n := by
  rw [Y,Y,mul_mul_mul_comm,Y0,Y0,sum_mul_sum]; unfold mo; sd; /-> ⊢ ∑ x ∈ range 6, ∑ i ∈ range 6, √(yw a) * √(yw c) * (yc a x * (cd 0 n ^ ya a x * cd 1 n ^ yb a x * cd 2 n ^ yd a x) * (yc c i * (cd 0 n ^ ya c i * cd 1 n ^ yb c i * cd 2 n ^ yd c i))) * (cd 0 n ^ u * cd 1 n ^ v * cd 2 n ^ w) = ∑ x ∈ range 6, ∑ i ∈ range 6, √(yw a) * √(yw c) * (yc a x * yc c i * (cd 0 n ^ (ya a x + ya c i + u) * cd 1 n ^ (yb a x + yb c i + v) * cd 2 n ^ (yd a x + yd c i + w))) -/ sx
lemma YYm_int {a c} (ha : a < 25) (hc : c < 25) (u v w) : I sg (fun n => Y a n*Y c n*mo u v w n) = √(yw a)*√(yw c)*gi a c u v w/(ll a+ll c+u+v+w+1).factorial := by
  simp only [YYm,gi]; iout; sd; refine sr fun s hs => sr fun t ht => ?_
  --> s : ℕ;  hs : s < 6;  t : ℕ;  ht : t < 6
  --> ⊢ √(yw a) * √(yw c) * (yc a s * yc c t * I sg (mo (ya a s + ya c t + u) (yb a s + yb c t + v) (yd a s + yd c t + w))) = √(yw a) * √(yw c) * (yc a s * yc c t * tm (ll a + ll c + u + v + w) (ya a s + ya c t + u) (yb a s + yb c t + v) (yd a s + yd c t + w)) / …
  rcases g.ydeg a ha s hs with h|h; /-> h : yc a s = 0 -/ simp [h]
  --> h : ya a s + yb a s + yd a s = ll a
  rcases g.ydeg c hc t ht with k|k; /-> k : yc c t = 0 -/ simp [k]
  --> k : ya c t + yb c t + yd c t = ll c
  rw [mo_int (ll a+ll c+u+v+w) _ _ _ (by omega)]; /-> ⊢ √(yw a) * √(yw c) * (yc a s * yc c t * (… / …)) = √(yw a) * √(yw c) * (yc a s * yc c t * tm (ll a + ll c + u + v + w) (ya a s + ya c t + u) (yb a s + yb c t + v) (yd a s + yd c t + w)) / ↑(ll a + ll c + u + v + w + 1).factorial -/ ring
lemma Y_orth {a c} (ha : a < 25) (hc : c < 25) : I sg (fun n => Y a n*Y c n) = if a = c then 1 else 0 := by
  have h := YYm_int g ha hc 0 0 0; have k := g.yorth a ha c hc; have p := g.ywp a ha
  --> h : (I sg fun n => Y a n * Y c n * mo 0 0 0 n) = √(yw a) * √(yw c) * gi a c 0 0 0 / ↑(ll a + ll c + 0 + 0 + 0 + 1).factorial
  --> k : yw a * gi a c 0 0 0 = if a = c then ↑(ll a + ll c + 1).factorial else 0;  p : 0 < yw a
  simp only [mo,pow_zero,mul_one] at h; rw [h]; split_ifs at k ⊢ with e
  --> h : (I sg fun n => Y a n * Y c n) = √(yw a) * √(yw c) * gi a c 0 0 0 / ↑(ll a + ll c + 0 + 0 + 0 + 1).factorial
  --> e : a = c;  k : yw a * gi a c 0 0 0 = ↑(ll a + ll c + 1).factorial
  --> ⊢ √(yw a) * √(yw c) * gi a c 0 0 0 / ↑(ll a + ll c + 0 + 0 + 0 + 1).factorial = 1
  · subst e; rw [Real.mul_self_sqrt p.le,k]; /-> hc : a < 25;  h : (I sg fun n => Y a n * Y a n) = √(yw a) * √(yw a) * gi a a 0 0 0 / ↑(ll a + ll a + 0 + 0 + 0 + 1).factorial;  k : yw a * gi a a 0 0 0 = ↑(ll a + ll a + 1).factorial  ⊢ ↑(ll a + ll a + 1).factorial / ↑(ll a + ll a + 0 + 0 + 0 + 1).factorial = 1 -/ exact div_self (by positivity)
  --> h : (I sg fun n => Y a n * Y c n) = √(yw a) * √(yw c) * gi a c 0 0 0 / ↑(ll a + ll c + 0 + 0 + 0 + 1).factorial
  --> e : ¬a = c;  k : yw a * gi a c 0 0 0 = 0
  --> ⊢ √(yw a) * √(yw c) * gi a c 0 0 0 / ↑(ll a + ll c + 0 + 0 + 0 + 1).factorial = 0
  · simp [p.ne'] at k; /-> k : gi a c 0 0 0 = 0 -/ simp [k]
lemma Y_co {f : Space → ℝ} {c} (hc : c < 25) (x : ℕ → ℝ) (h : ∀ n, dot n n = 1 → f n = ∑ a ∈ range 25, x a*(Y a n*Y c n)) : I sg f = x c := by
  rw [I_ae sg_ae h]; iout; rw [sr fun a ha => by rw [Y_orth g ha hc]]; /-> ⊢ (∑ i ∈ range 25, x i * if i = c then 1 else 0) = x c -/ simp [hc]
omit g
def Ls (c : ℝ) : (ℕ → ℝ) →ₗ[ℝ] ℕ → ℝ := ⟨⟨fun s j => (j*(j+1)-c)*s j-j*(j-1)*s (j-2),by intros; ext; simp; ring⟩,by intros; ext; simp; /-> x✝¹ : ℕ → ℝ;  x✝ : ℕ  ⊢ (↑x✝ * (↑x✝ + 1) - c) * (m✝ * x✝¹ x✝) - ↑x✝ * (↑x✝ - 1) * (m✝ * x✝¹ (x✝ - 2)) = m✝ * ((↑x✝ * (↑x✝ + 1) - c) * x✝¹ x✝ - ↑x✝ * (↑x✝ - 1) * x✝¹ (x✝ - 2)) -/ ring⟩
lemma Ls_ap (c s j) : Ls c s j = (j*(j+1)-c)*s j-j*(j-1)*s (j-2) := rfl
def Good : ℕ → Submodule ℝ (ℕ → ℝ)
  | 0 => ⊥
  | D+1 => (Good D).comap (Ls (D*(D+1)))
lemma Good_mono : Monotone Good := by
  have this (D) : ∀ c, ∀ s ∈ Good D, Ls c s ∈ Good D := by
    induction D with
    --> ⊢ ∀ (c : ℝ), ∀ s ∈ Good 0, (Ls c) s ∈ Good 0
    | zero => simp [Good]
    --> ih : ∀ (c : ℝ), ∀ s ∈ Good D, (Ls c) s ∈ Good D
    --> ⊢ ∀ (c : ℝ), ∀ s ∈ Good (D + 1), (Ls c) s ∈ Good (D + 1)
    | succ D ih => intro c s h; show Ls _ _ ∈ Good D; convert ih c _ h using 1; ext; simp only [Ls_ap]; /-> c : ℝ;  s : ℕ → ℝ;  h : s ∈ Good (D + 1)  ⊢ (long) -/ ring
  exact monotone_nat_of_le_succ fun D s h => this D _ s h
lemma Good_zero (D) : ∀ s ∈ Good D, (∀ j < D, s j = 0) → ∀ j, s j = 0 := by
  induction D with
  --> ⊢ ∀ s ∈ Good 0, (∀ j < 0, s j = 0) → ∀ (j : ℕ), s j = 0
  | zero => simp [Good]
  | succ D ih =>
    --> ih : ∀ s ∈ Good D, (∀ j < D, s j = 0) → ∀ (j : ℕ), s j = 0
    --> ⊢ ∀ s ∈ Good (D + 1), (∀ j < D + 1, s j = 0) → ∀ (j : ℕ), s j = 0
    intro s h z j
    --> s : ℕ → ℝ;  h : s ∈ Good (D + 1);  z : ∀ j < D + 1, s j = 0;  j : ℕ
    have k := ih _ h fun j hj => by simp [Ls_ap,z j (by omega),z (j-2) (by omega)]
    --> k : ∀ (j : ℕ), (Ls (↑D * (↑D + 1))) s j = 0
    induction j using Nat.strong_induction_on with | _ j ij
    --> ij : ∀ m < j, s m = 0
    rcases lt_or_ge j (D+1) with a|a; /-> a : j < D + 1 -/ exact z j a
    --> a : D + 1 ≤ j
    have := k j; rw [Ls_ap,ij (j-2) (by omega),mul_zero,sub_zero] at this
    --> this : (↑j * (↑j + 1) - ↑D * (↑D + 1)) * s j = 0
    refine (mul_eq_zero.1 this).resolve_left (sub_pos.2 ?_).ne'; /-> ⊢ ↑D * (↑D + 1) < ↑j * (↑j + 1) -/ gcongr <;> exact a
def zs (m : Space) (p : Space → ℝ) (j : ℕ) := I sg fun n => dot n m^j*p n
variable {m : Space} (hm : dot m m = 1)
include hm
lemma zs_lap {p} (h : ContDiff ℝ ∞ p) (k : PB p) (c j) : Ls c (zs m p) j = I sg (fun n => Lap p n*dot n m^j)-c*zs m p j := by
  rw [Lap_symm h (by fp),I_ae sg_ae fun n hn => by rw [Lap_pow j hn hm]]; simp only [Ls_ap,zs]; iin; /-> ⊢ (I sg fun x => (↑j * (↑j + 1) - c) * (dot x m ^ j * p x) - ↑j * (↑j - 1) * (dot x m ^ (j - 2) * p x)) = I sg fun x => (↑j * (↑j + 1) * dot x m ^ j - ↑j * (↑j - 1) * dot x m ^ (j - 2)) * p x - c * (dot x m ^ j * p x) -/ exact I_ext fun _ => by ring
lemma arch (j : ℕ) : I sg (fun n => dot n m^j) = ix j := by
  have k (j : ℕ) := Lap_int (f := fun n => dot n m^j) (by fp)
  --> k : ∀ (j : ℕ), (I sg fun n => Lap (fun n => dot n m ^ j) n) = 0
  simp only [fun j => I_ae sg_ae fun n hn => Lap_pow j hn hm] at k; iout at k
  --> k : ∀ (j : ℕ), ((↑j * (↑j + 1) * I sg fun x => dot x m ^ j) - ↑j * (↑j - 1) * I sg fun x => dot x m ^ (j - 2)) = 0
  induction j using Nat.twoStepInduction with
  --> ⊢ (I sg fun n => dot n m ^ 0) = ix 0
  | zero => simp [ix,sg_const]
  --> ⊢ (I sg fun n => dot n m ^ 1) = ix 1
  | one => simpa [ix] using k 1
  | more j a _ =>
    --> a : (I sg fun n => dot n m ^ j) = ix j;  a✝ : (I sg fun n => dot n m ^ (j + 1)) = ix (j + 1)
    --> ⊢ (I sg fun n => dot n m ^ (j + 2)) = ix (j + 2)
    have k := k (j+2); rw [Nat.add_sub_cancel,a,sub_eq_zero] at k
    --> k : (↑(j + 2) * (↑(j + 2) + 1) * I sg fun x => dot x m ^ (j + 2)) = ↑(j + 2) * (↑(j + 2) - 1) * ix j
    refine mul_left_cancel₀ (by positivity) (k.trans ?_); simp [ix]; split_ifs; field_simp; ring; /-> h✝ : ¬j % 2 = 0  ⊢ 0 = 0 -/ rfl
omit hm in
lemma good_low {D} (u : ℕ) {s} (h : 2 ≤ u → s ∈ Good D) : (u*(u-1):ℝ) • s ∈ Good D := by
  rcases u with _|_|u; simp; simp; /-> h : 2 ≤ u + 1 + 1 → s ∈ Good D  ⊢ (↑(u + 1 + 1) * (↑(u + 1 + 1) - 1)) • s ∈ Good D -/ exact Submodule.smul_mem _ _ (h (by omega))
lemma good_ix (i : ℕ) : (fun j => ix (j+i)) ∈ Good (i+1) := by
  have e (i) : (fun j => ix (j+i)) = zs m fun n => dot n m^i := by ext; /-> ⊢ ix (x✝ + i) = zs m (fun n => dot n m ^ i) x✝ -/ simp only [zs,← pow_add,arch hm]
  induction i using Nat.strong_induction_on with | _ i ih
  --> ih : ∀ m < i, (fun j => ix (j + m)) ∈ Good (m + 1)
  show Ls _ _ ∈ Good i
  --> ⊢ ((Ls (↑i * (↑i + 1))) fun j => ix (j + i)) ∈ Good i
  convert neg_mem (good_low (D := i) i fun h => Good_mono (by omega) (ih (i-2) (by omega))) using 1
  --> ⊢ ((Ls (↑i * (↑i + 1))) fun j => ix (j + i)) = -((↑i * (↑i - 1)) • fun j => ix (j + (i - 2)))
  rw [e,e]; ext j; rw [zs_lap hm (by fp) (by fp),I_ae sg_ae fun n hn => by rw [Lap_pow i hn hm]]
  --> j : ℕ
  --> ⊢ (I sg fun n => (↑i * (↑i + 1) * dot n m ^ i - ↑i * (↑i - 1) * dot n m ^ (i - 2)) * dot n m ^ j) - ↑i * (↑i + 1) * zs m (fun n => dot n m ^ i) j = (-((↑i * (↑i - 1)) • zs m fun n => dot n m ^ (i - 2))) j
  simp only [zs,Pi.neg_apply,Pi.smul_apply,smul_eq_mul,← neg_mul]; iin; /-> ⊢ (I sg fun x => (↑i * (↑i + 1) * dot x m ^ i - ↑i * (↑i - 1) * dot x m ^ (i - 2)) * dot x m ^ j - ↑i * (↑i + 1) * (dot x m ^ j * dot x m ^ i)) = I sg fun x => -↑i * (↑i - 1) * (dot x m ^ j * dot x m ^ (i - 2)) -/ exact I_ext fun _ => by ring
lemma good_mo (D : ℕ) : ∀ a b c, a+b+c < D → zs m (mo a b c) ∈ Good D := by
  induction D with
  --> ⊢ ∀ (a b c : ℕ), a + b + c < 0 → zs m (mo a b c) ∈ Good 0
  | zero => simp
  | succ D ih =>
    --> ih : ∀ (a b c : ℕ), a + b + c < D → zs m (mo a b c) ∈ Good D
    --> ⊢ ∀ (a b c : ℕ), a + b + c < D + 1 → zs m (mo a b c) ∈ Good (D + 1)
    intro a b c h; rcases Nat.lt_succ_iff_lt_or_eq.1 h with k|k; /-> a b c : ℕ;  h : a + b + c < D + 1;  k : a + b + c < D -/ exact Good_mono D.le_succ (ih _ _ _ k)
    --> a b c : ℕ;  h : a + b + c < D + 1;  k : a + b + c = D
    show Ls _ _ ∈ Good D
    --> ⊢ (Ls (↑D * (↑D + 1))) (zs m (mo a b c)) ∈ Good D
    convert (Good D).smul_mem (-1) (add_mem (add_mem (good_low a fun _ => ih (a-2) b c (by omega)) (good_low b fun _ => ih a (b-2) c (by omega))) (good_low c fun _ => ih a b (c-2) (by omega))) using 1
    --> ⊢ … = -1 • ((↑a * (↑a - 1)) • zs m (mo (a - 2) b c) + (↑b * (↑b - 1)) • zs m (mo a (b - 2) c) + (↑c * (↑c - 1)) • zs m (mo a b (c - 2)))
    ext j; rw [zs_lap hm (by fp) (by fp),I_ae sg_ae fun n hn => by rw [Lap_mo a b c hn],← k]
    --> j : ℕ
    --> ⊢ (I sg fun n => ((↑a + ↑b + ↑c) * (↑a + ↑b + ↑c + 1) * mo a b c n - (↑a * (↑a - 1) * mo (a - 2) b c n + ↑b * (↑b - 1) * mo a (b - 2) c n + ↑c * (↑c - 1) * mo a b (c - 2) n)) * dot n m ^ j) - ↑(a + b + c) * (↑(a + b + c) + 1) * zs m (mo a b c) j = (-1 • …) j
    simp only [zs,Pi.add_apply,Pi.smul_apply,smul_eq_mul]; iin; exact I_ext fun _ => by push_cast; /-> ⊢ ((↑a + ↑b + ↑c) * (↑a + ↑b + ↑c + 1) * mo a b c x✝ - (↑a * (↑a - 1) * mo (a - 2) b c x✝ + ↑b * (↑b - 1) * mo a (b - 2) c x✝ + ↑c * (↑c - 1) * mo a b (c - 2) x✝)) * dot x✝ m ^ j - (↑a + ↑b + ↑c) * (↑a + ↑b + ↑c + 1) * (dot x✝ m ^ j * mo a b c x✝) = -1 * (↑a * (↑a - 1) * (dot x✝ m ^ j * mo (a - 2) b c x✝) + ↑b * (↑b - 1) * (dot x✝ m ^ j * mo a (b - 2) c x✝) + ↑c * (↑c - 1) * (dot x✝ m ^ j * mo a b (c - 2) x✝)) -/ ring
lemma good_eq {D s} (h : s ∈ Good D) (x : ℕ → ℝ) (k : ∀ j < D, s j = ∑ i ∈ range D, x i*ix (j+i)) : ∀ j, s j = ∑ i ∈ range D, x i*ix (j+i) := by
  simpa [sub_eq_zero] using Good_zero D _ (sub_mem h (sum_mem fun i hi => Submodule.smul_mem _ (x i) (Good_mono (mem_range.1 hi) (good_ix hm i)))) (by simpa [sub_eq_zero] using k)
include g
lemma good_YY {a c} (ha : a < 25) (hc : c < 25) : zs m (fun n => Y a n*Y c n) ∈ Good (ll a+ll c+1) := by
  have : zs m (fun n => Y a n*Y c n) = (√(yw a)*√(yw c)) • ∑ s ∈ range 6, ∑ t ∈ range 6, (yc a s*yc c t) • zs m (mo (ya a s+ya c t) (yb a s+yb c t) (yd a s+yd c t)) := by
    ext j; simp only [zs,Finset.sum_apply,Pi.smul_apply,smul_eq_mul]; iin; refine I_ext fun n => ?_
    --> j : ℕ;  n : Space
    --> ⊢ dot n m ^ j * (Y a n * Y c n) = √(yw a) * √(yw c) * ∑ i ∈ range 6, ∑ i_1 ∈ range 6, yc a i * yc c i_1 * (dot n m ^ j * mo (ya a i + ya c i_1) (yb a i + yb c i_1) (yd a i + yd c i_1) n)
    have := YYm a c 0 0 0 n; rw [show mo 0 0 0 n = 1 by simp [mo],mul_one] at this; simp only [this,add_zero]; sd; sx
  rw [this]; refine Submodule.smul_mem _ _ (sum_mem fun s hs => sum_mem fun t ht => ?_)
  --> s : ℕ;  hs : s ∈ range 6;  t : ℕ;  ht : t ∈ range 6
  --> ⊢ (yc a s * yc c t) • zs m (mo (ya a s + ya c t) (yb a s + yb c t) (yd a s + yd c t)) ∈ Good (ll a + ll c + 1)
  rcases g.ydeg a ha s (mem_range.1 hs) with h|h; simp [h]
  --> h : ya a s + yb a s + yd a s = ll a
  rcases g.ydeg c hc t (mem_range.1 ht) with k|k; simp [k]
  --> k : ya c t + yb c t + yd c t = ll c
  exact Submodule.smul_mem _ _ (good_mo hm _ _ _ _ (by omega))
lemma zs_Y {a} (ha : a < 25) (j) : I sg (fun n => dot n m^j*Y a n) = Y a m*ph (ll a) j := by
  have h := Good_mono (show ll a+ll 0+1 ≤ 5 from ll_lt a) (good_YY g hm ha (by omega)); simp only [Y_zero,mul_one] at h
  --> h : (zs m fun n => Y a n) ∈ Good 5
  have k (l) (hl : l < 5) : ∑ j ∈ range 5, pk l j*zs m (Y a) j = (if ll a = l then 1 else 0)*Y a m := by
    unfold zs; iin; refine Y_co g ha (fun a => (if ll a = l then 1 else 0)*Y a m) fun n hn => ?_
    --> n : Space;  hn : dot n n = 1
    --> ⊢ ∑ i ∈ range 5, pk l i * (dot n m ^ i * Y a n) = ∑ a_1 ∈ range 25, (if ll a_1 = l then 1 else 0) * Y a_1 m * (Y a_1 n * Y a n)
    simp only [← mul_assoc,← sum_mul,← Y_add g hl hn hm]; congr 1; /-> ⊢ ∑ x ∈ range 25, (if ll x = l then 1 else 0) * Y x n * Y x m = ∑ i ∈ range 25, (if ll i = l then 1 else 0) * Y i m * Y i n -/ sx
  refine (good_eq hm (s := zs m (Y a)) h (fun i => Y a m*pk (ll a) i/(2*ll a+1)) (fun j hj => ?_) j).trans (by unfold ph; sd; /-> ⊢ ∑ i ∈ range 5, Y a m * pk (ll a) i / (2 * ↑(ll a) + 1) * ix (j + i) = ∑ i ∈ range 5, Y a m * (pk (ll a) i * ix (j + i) / (2 * ↑(ll a) + 1)) -/ sx)
  --> hj : j < 5  ⊢ zs m (Y a) j = ∑ i ∈ range 5, Y a m * pk (ll a) i / (2 * ↑(ll a) + 1) * ix (j + i)
  have k0 := k 0 (by omega); have k1 := k 1 (by omega); have k2 := k 2 (by omega); have k3 := k 3 (by omega); have k4 := k 4 (by omega)
  --> k0 : ∑ j ∈ range 5, pk 0 j * zs m (Y a) j = (if ll a = 0 then 1 else 0) * Y a m
  --> k1 : ∑ j ∈ range 5, pk 1 j * zs m (Y a) j = (if ll a = 1 then 1 else 0) * Y a m
  --> k2 : ∑ j ∈ range 5, pk 2 j * zs m (Y a) j = (if ll a = 2 then 1 else 0) * Y a m
  --> k3 : ∑ j ∈ range 5, pk 3 j * zs m (Y a) j = (if ll a = 3 then 1 else 0) * Y a m
  --> k4 : ∑ j ∈ range 5, pk 4 j * zs m (Y a) j = (if ll a = 4 then 1 else 0) * Y a m
  have := ll_lt a; clear k h; generalize ll a = l at *
  --> l : ℕ;  k0 : ∑ j ∈ range 5, pk 0 j * zs m (Y a) j = (if l = 0 then 1 else 0) * Y a m
  --> k1 : ∑ j ∈ range 5, pk 1 j * zs m (Y a) j = (if l = 1 then 1 else 0) * Y a m
  --> k2 : ∑ j ∈ range 5, pk 2 j * zs m (Y a) j = (if l = 2 then 1 else 0) * Y a m
  --> k3 : ∑ j ∈ range 5, pk 3 j * zs m (Y a) j = (if l = 3 then 1 else 0) * Y a m
  --> k4 : ∑ j ∈ range 5, pk 4 j * zs m (Y a) j = (if l = 4 then 1 else 0) * Y a m;  this : l < 5
  --> ⊢ zs m (Y a) j = ∑ i ∈ range 5, Y a m * pk l i / (2 * ↑l + 1) * ix (j + i)
  interval_cases l <;> norm_num [sum_range_succ,pk] at k0 k1 k2 k3 k4 <;> interval_cases j <;> norm_num [sum_range_succ,pk,ix] <;> linarith
omit hm
lemma hh_mom {a c b d} (ha : a < 25) (hc : c < 25) (hb : b < 25) (hd : d < 25) (j : ℕ) :
    I sg (fun m => zs m (fun n => Y a n*Y c n) j*(Y b m*Y d m)) = ∑ i ∈ range 9, hh a c b d i*ix (j+i) := by
  have s (j) (hj : j < 9) : sm a c b d j = I sg (fun m => zs m (fun n => Y a n*Y c n) j*(Y b m*Y d m)) := by
    trans ∑ u ∈ range (j+1), ∑ v ∈ range (u+1), I sg (fun n => Y a n*Y c n*mo v (u-v) (j-u) n)*I sg (fun n => Y b n*Y d n*mo v (u-v) (j-u) n)*mn j u v
    --> ⊢ sm a c b d j = ∑ u ∈ range (j + 1), ∑ v ∈ range (u + 1), ((I sg fun n => Y a n * Y c n * mo v (u - v) (j - u) n) * I sg fun n => Y b n * Y d n * mo v (u - v) (j - u) n) * mn j u v
    · refine sr fun u hu => sr fun v hv => ?_
      --> u : ℕ;  hu : u < j + 1;  v : ℕ;  hv : v < u + 1
      --> ⊢ gm a c v (u - v) (j - u) * gm b d v (u - v) (j - u) * mn j u v = …
      have : v+(u-v)+(j-u) < 9 := by omega
      simp only [gm,if_pos this,YYm_int g ha hc,YYm_int g hb hd]
    --> ⊢ ∑ u ∈ range (j + 1), ∑ v ∈ range (u + 1), ((I sg fun n => Y a n * Y c n * mo v (u - v) (j - u) n) * I sg fun n => Y b n * Y d n * mo v (u - v) (j - u) n) * mn j u v = …
    simp only [I_cm,zs]; iin; refine I_ext fun m => I_ext fun n => ?_
    --> m n : Space
    --> ⊢ ∑ i ∈ range (j + 1), ∑ i_1 ∈ range (i + 1), Y a n * Y c n * mo i_1 (i - i_1) (j - i) n * (Y b m * Y d m * mo i_1 (i - i_1) (j - i) m) * mn j i i_1 = dot n m ^ j * (Y a n * Y c n) * (Y b m * Y d m)
    simp only [dot,add_pow,mo,mn]; sd; sx
  have hl (i) (hi : i < 9) (j) (hj : j < 9) : ∑ u ∈ range 9, ix (i+u)*ihil u j = if i = j then 1 else 0 := by
    convert congr($(g.hil i hi j hj)/765765) using 1
    --> ⊢ … = (∑ u ∈ range 9, (if (i + u) % 2 = 0 then 765765 / (↑(i + u) + 1) else 0) * ihil u j) / 765765
    · sd; sx; unfold ix; /-> x✝ : x✝¹ ∈ range 9  ⊢ (if (i + x✝¹) % 2 = 0 then 1 / (↑(i + x✝¹) + 1) else 0) * ihil x✝¹ j = (if (i + x✝¹) % 2 = 0 then 765765 / (↑(i + x✝¹) + 1) else 0) * ihil x✝¹ j / 765765 -/ split_ifs <;> ring
    --> ⊢ (if i = j then 1 else 0) = ↑(if i = j then 765765 else 0) / 765765
    · split_ifs <;> norm_num
  have e (m) (hm : dot m m = 1) := good_eq hm (Good_mono (show _ ≤ 9 by linarith [ll_lt a,ll_lt c]) (good_YY g hm ha hc)) (fun i => ∑ u ∈ range 9, ihil i u*zs m (fun n => Y a n*Y c n) u) (fun j hj => by
    --> m : Space;  hm : dot m m = 1;  hj : j < 9
    --> ⊢ zs m (fun n => Y a n * Y c n) j = ∑ i ∈ range 9, (∑ u ∈ range 9, ihil i u * zs m (fun n => Y a n * Y c n) u) * ix (j + i)
    trans ∑ u ∈ range 9, (∑ i ∈ range 9, ix (j+i)*ihil i u)*zs m (fun n => Y a n*Y c n) u
    --> ⊢ zs m (fun n => Y a n * Y c n) j = ∑ u ∈ range 9, (∑ i ∈ range 9, ix (j + i) * ihil i u) * zs m (fun n => Y a n * Y c n) u
    · rw [sr fun u hu => by rw [hl j hj u hu]]; /-> ⊢ zs m (fun n => Y a n * Y c n) j = ∑ i ∈ range 9, (if j = i then 1 else 0) * zs m (fun n => Y a n * Y c n) i -/ simp [hj]
    --> ⊢ ∑ u ∈ range 9, (∑ i ∈ range 9, ix (j + i) * ihil i u) * zs m (fun n => Y a n * Y c n) u = …
    sd; rw [sum_comm]; sx) j
  --> e : ∀ (m : Space), dot m m = 1 → zs m (fun n => Y a n * Y c n) j = ∑ i ∈ range 9, (∑ u ∈ range 9, ihil i u * zs m (fun n => Y a n * Y c n) u) * ix (j + i)
  have p (j) : PB fun m => zs m (fun n => Y a n*Y c n) j := by unfold zs; /-> ⊢ PB fun m => I sg fun n => dot n m ^ j * (fun n => Y a n * Y c n) n -/ fp
  rw [I_ae sg_ae fun m hm => by rw [e m hm]]
  --> ⊢ (I sg fun m => (∑ i ∈ range 9, (∑ u ∈ range 9, ihil i u * zs m (fun n => Y a n * Y c n) u) * ix (j + i)) * (Y b m * Y d m)) = …
  trans ∑ i ∈ range 9, (∑ u ∈ range 9, ihil i u*I sg (fun m => zs m (fun n => Y a n*Y c n) u*(Y b m*Y d m)))*ix (j+i)
  --> ⊢ … = ∑ i ∈ range 9, (∑ u ∈ range 9, ihil i u * I sg fun m => zs m (fun n => Y a n * Y c n) u * (Y b m * Y d m)) * ix (j + i)
  · iin; /-> ⊢ … = I sg fun x => ∑ i ∈ range 9, (∑ i_1 ∈ range 9, ihil i i_1 * (zs x (fun n => Y a n * Y c n) i_1 * (Y b x * Y d x))) * ix (j + i) -/ exact I_ext fun _ => by sd; /-> x✝ : Space  ⊢ ∑ x ∈ range 9, ∑ i ∈ range 9, ihil x i * zs x✝ (fun n => Y a n * Y c n) i * ix (j + x) * (Y b x✝ * Y d x✝) = ∑ x ∈ range 9, ∑ i ∈ range 9, ihil x i * (zs x✝ (fun n => Y a n * Y c n) i * (Y b x✝ * Y d x✝)) * ix (j + x) -/ sx
  --> ⊢ ∑ i ∈ range 9, (∑ u ∈ range 9, ihil i u * I sg fun m => zs m (fun n => Y a n * Y c n) u * (Y b m * Y d m)) * ix (j + i) = …
  sx; congr 1; /-> x✝ : x✝¹ ∈ range 9  ⊢ (∑ u ∈ range 9, ihil x✝¹ u * I sg fun m => zs m (fun n => Y a n * Y c n) u * (Y b m * Y d m)) = hh a c b d x✝¹ -/ exact sr fun u hu => by rw [s u hu]
omit g in
lemma Lap_pos {f} (h : ContDiff ℝ ∞ f) : 0 ≤ I sg fun n => Lap f n*f n := by
  rw [green h h]; /-> ⊢ 0 ≤ I sg fun n => ∑ i, Lr i f n * Lr i f n -/ exact I_pos fun _ => sum_nonneg fun _ _ => mul_self_nonneg _
def SmS : Submodule ℝ (Space → ℝ) := ⟨⟨⟨{f | ContDiff ℝ ∞ f},fun a b => ContDiff.add (𝕜 := ℝ) (n := ∞) a b⟩,contDiff_const (𝕜 := ℝ) (n := ∞) (c := (0:ℝ))⟩,fun c f a => ContDiff.const_smul (𝕜 := ℝ) (n := ∞) c a⟩
lemma angular {f : Space → ℝ} (h : ContDiff ℝ ∞ f) (pb : PB f) :
    ∑ a ∈ range 25, (ll a*(ll a+1)-30)*(I sg fun n => Y a n*f n)^2+30*I sg (fun n => f n*f n) ≤ I sg fun n => Lap f n*f n := by
  have sm (u : SmS) : ContDiff ℝ ∞ u.1 := u.2
  obtain ⟨N,hN⟩ : ∃ N : SmS →ₗ[ℝ] SmS →ₗ[ℝ] ℝ, ∀ u v, N u v = I sg fun n => u.1 n*v.1 n := by
    refine ⟨LinearMap.mk₂ ℝ (fun u v => I sg fun n => u.1 n*v.1 n) ?_ ?_ ?_ ?_,fun _ _ => rfl⟩ <;> intros <;>
    (first | rw [smul_eq_mul,I_cm] | rw [S_add ((sm _).mul (sm _)).continuous ((sm _).mul (sm _)).continuous]) <;> exact I_ext fun _ => by simp; ring
  let L : SmS →ₗ[ℝ] SmS := ⟨⟨fun u => ⟨Lap u.1,Lap_sm (sm u)⟩,fun u v => Subtype.ext (funext (Lap_add (sm u) (sm v)))⟩,fun c u => Subtype.ext (funext (Lap_cm c (sm u)))⟩
  obtain ⟨S,hS⟩ : ∃ S : SmS →ₗ[ℝ] SmS →ₗ[ℝ] ℝ, ∀ u v, S u v = I sg fun n => Lap u.1 n*v.1 n := ⟨N ∘ₗ L,fun _ _ => hN _ _⟩
  have Ns (u v) : N u v = N v u := by simp only [hN,mul_comm]
  have Ss (u v) : S u v = S v u := by rw [hS,hS,Lap_symm (sm u) (sm v)]
  let y (a) : SmS := ⟨Y a,Y_sm a⟩
  let F : SmS := ⟨f,h⟩
  obtain ⟨u,hu⟩ : ∃ u, u = F-∑ a ∈ range 25, N (y a) F • y a := ⟨_,rfl⟩
  have Sy (a) (ha : a < 25) (v) : S (y a) v = ll a*(ll a+1)*N (y a) v := by rw [hS,hN,I_cm]; /-> ⊢ (I sg fun n => Lap (↑(y a)) n * ↑v n) = I sg fun x => ↑(ll a) * (↑(ll a) + 1) * (↑(y a) x * ↑v x) -/ exact I_ae sg_ae fun n hn => by simp only [y,Lap_Y ha hn]; /-> n : Space;  hn : dot n n = 1  ⊢ ↑(ll a) * (↑(ll a) + 1) * Y a n * ↑v n = ↑(ll a) * (↑(ll a) + 1) * (Y a n * ↑v n) -/ ring
  have o (a) (ha : a < 25) : N (y a) u = 0 := by
    rw [hu,map_sub,map_sum,sr fun b hb => by rw [map_smul,hN (y a),Y_orth g ha hb]]; /-> ⊢ ((N (y a)) F - ∑ i ∈ range 25, (N (y i)) F • if a = i then 1 else 0) = 0 -/ simp [ha]
  have cu := (sm u).continuous
  --> cu : Continuous ↑u
  have l2 {f : Space → ℝ} (h : Continuous f) : MemLp f 2 sg := (memLp_two_iff_integrable_sq (sg_int h).1).2 (sg_int (h.pow 2))
  let p (m : {m // dot m m = 1}) (j : ℕ) : SmS := ⟨fun n => dot n m^j,show ContDiff ℝ ∞ _ by fp⟩
  have T := tail_ge N S Ns (fun u => hN u u ▸ I_pos fun _ => mul_self_nonneg _) Ss (fun u => hS u u ▸ Lap_pos (sm u)) p (fun j => j*(j+1)) (fun a b h => by dsimp; gcongr) 5 (by norm_num) u
    (fun m j => ⟨j-2,-(j*(j-1)),by cases j <;> simp,fun v => by
      --> m : { m // dot m m = 1 };  j : ℕ;  v : ↥SmS
      --> ⊢ (S (p m j)) v = ↑j * (↑j + 1) * (N (p m j)) v + -(↑j * (↑j - 1)) * (N (p m (j - 2))) v
      have := (sm v).continuous
      --> this : Continuous ↑v
      simp only [hS,hN,I_cm,p]; rw [S_add (by fp) (by fp)]; /-> ⊢ (I sg fun n => Lap (fun n => dot n ↑m ^ j) n * ↑v n) = I sg fun x => ↑j * (↑j + 1) * (dot x ↑m ^ j * ↑v x) + -(↑j * (↑j - 1)) * (dot x ↑m ^ (j - 2) * ↑v x) -/ exact I_ae sg_ae fun n hn => by rw [Lap_pow j hn m.2]; /-> n : Space;  hn : dot n n = 1  ⊢ (↑j * (↑j + 1) * dot n ↑m ^ j - ↑j * (↑j - 1) * dot n ↑m ^ (j - 2)) * ↑v n = ↑j * (↑j + 1) * (dot n ↑m ^ j * ↑v n) + -(↑j * (↑j - 1)) * (dot n ↑m ^ (j - 2) * ↑v n) -/ ring⟩)
    (fun m j hj => by
      --> m : { m // dot m m = 1 };  j : ℕ;  hj : j < 5  ⊢ (N (p m j)) u = 0
      have k (l) (hl : l < 5) : ∑ j ∈ range 5, pk l j*N (p m j) u = 0 := by
        trans ∑ a ∈ range 25, (if ll a = l then 1 else 0)*Y a m*N (y a) u
        --> ⊢ ∑ j ∈ range 5, pk l j * (N (p m j)) u = ∑ a ∈ range 25, (if ll a = l then 1 else 0) * Y a ↑m * (N (y a)) u
        · simp only [hN,I_cm,p,y]; rw [S_sum _ (by fp),S_sum _ (by fp)]; refine I_ae sg_ae fun n hn => ?_
          --> n : Space;  hn : dot n n = 1
          --> ⊢ ∑ i ∈ range 5, pk l i * (dot n ↑m ^ i * ↑u n) = ∑ i ∈ range 25, (if ll i = l then 1 else 0) * Y i ↑m * (Y i n * ↑u n)
          simp only [← mul_assoc,← sum_mul,← Y_add g hl hn m.2]; congr 1; /-> ⊢ ∑ x ∈ range 25, (if ll x = l then 1 else 0) * Y x n * Y x ↑m = ∑ i ∈ range 25, … * Y i n -/ sx
        --> ⊢ ∑ a ∈ range 25, (if ll a = l then 1 else 0) * Y a ↑m * (N (y a)) u = 0
        exact sum_eq_zero fun a ha => by rw [o a (mem_range.1 ha),mul_zero]
      have k0 := k 0 (by omega); have k1 := k 1 (by omega); have k2 := k 2 (by omega); have k3 := k 3 (by omega); have k4 := k 4 (by omega)
      --> k0 : ∑ j ∈ range 5, pk 0 j * (N (p m j)) u = 0;  k1 : ∑ j ∈ range 5, pk 1 j * (N (p m j)) u = 0
      --> k2 : ∑ j ∈ range 5, pk 2 j * (N (p m j)) u = 0;  k3 : ∑ j ∈ range 5, pk 3 j * (N (p m j)) u = 0
      --> k4 : ∑ j ∈ range 5, pk 4 j * (N (p m j)) u = 0
      norm_num [sum_range_succ,pk] at k0 k1 k2 k3 k4; /-> k0 : (N (p m 0)) u = 0;  k1 : (N (p m 1)) u = 0;  k2 : -(5 / 2 * (N (p m 0)) u) + 15 / 2 * (N (p m 2)) u = 0;  k3 : -(21 / 2 * (N (p m 1)) u) + 35 / 2 * (N (p m 3)) u = 0;  k4 : 27 / 8 * (N (p m 0)) u + -(135 / 4 * (N (p m 2)) u) + 315 / 8 * (N (p m 4)) u = 0 -/ interval_cases j <;> linarith)
    (fun ε he => by
      --> ε : ℝ;  he : ε > 0  ⊢ ∃ s c, (N (u - ∑ i ∈ s, c i • p i.1 i.2)) (u - ∑ i ∈ s, c i • p i.1 i.2) ≤ ε
      obtain ⟨s,c,h⟩ := den_of_orth (μ := sg) (p := fun i : _ × ℕ => (p i.1 i.2).1) (fun _ => l2 (sm _).continuous) (l2 cu) (fun w wm w2 o => by
        --> w : Space → ℝ;  wm : Measurable w;  w2 : MemLp w 2 sg
        --> o : ∀ (i : { m // dot m m = 1 } × ℕ), ∫ (x : Space), ↑(p i.1 i.2) x * w x ∂sg = 0
        --> ⊢ ∫ (x : Space), ↑u x * w x ∂sg = 0
        refine integral_eq_zero_of_ae ((mom_zero wm (w2.integrable one_le_two) (fun m => .of_forall fun t => w2.integrable_mul (l2 (by fp))) (fun m j => w2.integrable_mul (l2 (by fp))) fun m j => ?_).mono fun r h => by simp [h])
        --> m : Space;  j : ℕ  ⊢ ∫ (x : Space), w x * inner ℝ x m ^ j ∂sg = 0
        obtain ⟨r,e,he,rfl⟩ : ∃ (r : ℝ) (e : Space), dot e e = 1 ∧ m = r • e := by
          by_cases z : m = 0
          --> z : m = 0
          · exact ⟨0,ee 0,by simp [dot_ee,cd_ee,z]⟩
          --> z : ¬m = 0
          exact ⟨‖m‖,‖m‖⁻¹ • m,by simp [dot_self,norm_smul,z]⟩
        --> ⊢ ∫ (x : Space), w x * inner ℝ x (r • e) ^ j ∂sg = 0
        rw [← mul_zero (r^j),← o (⟨e,he⟩,j),← integral_const_mul]; congr 1; ext n; simp only [p,dot_eq,real_inner_smul_right]; ring) ε he
      --> s : Finset ({ m // dot m m = 1 } × ℕ);  c : { m // dot m m = 1 } × ℕ → ℝ
      --> h : ∫ (x : Space), (↑u x - ∑ i ∈ s, c i * ↑(p i.1 i.2) x) ^ 2 ∂sg ≤ ε
      exact ⟨s,c,by rw [hN]; /-> ⊢ (I sg fun n => ↑(u - ∑ i ∈ s, c i • p i.1 i.2) n * ↑(u - ∑ i ∈ s, c i • p i.1 i.2) n) ≤ ε -/ simpa [I,sq] using h⟩)
  --> T : ↑5 * (↑5 + 1) * (N u) u ≤ (S u) u
  have e (B : SmS →ₗ[ℝ] SmS →ₗ[ℝ] ℝ) (l : ℕ → ℝ) (s : ∀ u v, B u v = B v u) (k : ∀ a < 25, ∀ v, B (y a) v = l a*N (y a) v) : B u u = B F F-∑ a ∈ range 25, l a*N (y a) F^2 := by
    have e (v) : B u v = B F v-∑ a ∈ range 25, N (y a) F*(l a*N (y a) v) := by
      rw [s,hu,map_sub,map_sum,s,sr fun a ha => by rw [map_smul,s,k a ha]]; /-> ⊢ (B F) v - ∑ i ∈ range 25, (N (y i)) F • (l i * (N (y i)) v) = … -/ rfl
    rw [e,sum_eq_zero fun a ha => by rw [o a (mem_range.1 ha)]; ring,s,e,sub_zero]; congr 1; /-> ⊢ ∑ a ∈ range 25, (N (y a)) F * (l a * (N (y a)) F) = ∑ a ∈ range 25, l a * (N (y a)) F ^ 2 -/ sx
  rw [e S _ Ss Sy,e N (fun _ => 1) Ns (by simp)] at T
  --> T : ↑5 * (↑5 + 1) * ((N F) F - ∑ a ∈ range 25, 1 * (N (y a)) F ^ 2) ≤ (S F) F - ∑ a ∈ range 25, ↑(ll a) * (↑(ll a) + 1) * (N (y a)) F ^ 2
  simp only [hN,hS,F,y,one_mul] at T; simp only [sub_mul,sum_sub_distrib,← mul_sum]; push_cast at T; /-> T : 5 * (5 + 1) * ((I sg fun n => f n * f n) - ∑ x ∈ range 25, (I sg fun n => Y x n * f n) ^ 2) ≤ (I sg fun n => Lap f n * f n) - ∑ x ∈ range 25, ↑(ll x) * (↑(ll x) + 1) * (I sg fun n => Y x n * f n) ^ 2  ⊢ (∑ x ∈ range 25, ↑(ll x) * (↑(ll x) + 1) * (I sg fun n => Y x n * f n) ^ 2 - 30 * ∑ i ∈ range 25, (I sg fun n => Y i n * f n) ^ 2 + 30 * I sg fun n => f n * f n) ≤ I sg fun n => Lap f n * f n -/ linarith
end

end
section
section
variable {G : Grid}
def Pol (n : ℕ) (f : ℝ → ℝ) := ∃ p : Polynomial ℝ, p.natDegree < n ∧ ∀ x, f x = p.eval x
lemma Pol.mul {n f g} (a : Pol n f) (b : Pol n g) : Pol (2*n) fun x => f x*g x := by
  obtain ⟨p,a,h⟩ := a; obtain ⟨q,b,k⟩ := b
  --> p : Polynomial ℝ;  a : p.natDegree < n;  h : ∀ (x : ℝ), f x = Polynomial.eval x p;  q : Polynomial ℝ
  --> b : q.natDegree < n;  k : ∀ (x : ℝ), g x = Polynomial.eval x q
  exact ⟨p*q,Polynomial.natDegree_mul_le.trans_lt (by omega),by simp [h,k]⟩
lemma Pol.cm {n f} (c : ℝ) (a : Pol n f) : Pol n fun x => c*f x := by
  obtain ⟨p,a,h⟩ := a; /-> p : Polynomial ℝ;  a : p.natDegree < n;  h : ∀ (x : ℝ), f x = Polynomial.eval x p -/ exact ⟨Polynomial.C c*p,lt_of_le_of_lt (Polynomial.natDegree_C_mul_le c p) a,by simp [h]⟩
def pl (G : Grid) (c : ℕ → ℝ) (r : ℝ) := ∑ a ∈ range G.K, c a*r^a
lemma pl_pol (c) : Pol G.K (pl G c) := ⟨∑ a ∈ range G.K, .C (c a)*.X^a,(Polynomial.natDegree_sum_le_of_forall_le (n := G.K-1) _ _ fun a h => (Polynomial.natDegree_C_mul_X_pow_le _ _).trans (by grind)).trans_lt (by have := G.K6; omega),by simp [pl,Polynomial.eval_finset_sum]⟩
open Polynomial in
lemma Pol.interp {f} (h : Pol G.n f) (r) : f r = ∑ i ∈ range G.n, f (G.nd i)*∑ a ∈ range G.n, G.lc i a*r^a := by
  obtain ⟨p,d,h⟩ := h
  --> p : ℝ[X];  d : p.natDegree < G.n;  h : ∀ (x : ℝ), f x = eval x p
  have inj : Set.InjOn G.nd (range G.n) := fun i hi j hj e => (G.ndinj i (by simpa using hi) j (by simpa using hj)).resolve_right (not_not.2 e)
  have pc (m) : ∀ a, G.pc m a = (Lagrange.nodal (range m) G.nd).coeff a := by
    induction m with
    --> ⊢ ∀ (a : ℕ), G.pc 0 a = (Lagrange.nodal (range 0) G.nd).coeff a
    | zero => intro a; rw [G.pc_]; /-> a : ℕ  ⊢ (if 0 = 0 then ↑(if a = 0 then 1 else 0) else (if a = 0 then 0 else G.pc (0 - 1) (a - 1)) - G.nd (0 - 1) * G.pc (0 - 1) a) = … -/ simp [coeff_one]
    --> ih : ∀ (a : ℕ), G.pc m a = (Lagrange.nodal (range m) G.nd).coeff a
    --> ⊢ ∀ (a : ℕ), G.pc (m + 1) a = (Lagrange.nodal (range (m + 1)) G.nd).coeff a
    | succ m ih => intro a; rw [G.pc_,Lagrange.nodal,prod_range_succ,← Lagrange.nodal]; /-> a : ℕ  ⊢ (if m + 1 = 0 then ↑(if a = 0 then 1 else 0) else (if a = 0 then 0 else G.pc (m + 1 - 1) (a - 1)) - G.nd (m + 1 - 1) * G.pc (m + 1 - 1) a) = (Lagrange.nodal (range m) G.nd * (X - C (G.nd m))).coeff a -/ cases a <;> simp [ih,mul_sub] <;> ring
  simp only [h]; conv_lhs => rw [Lagrange.eq_interpolate (f := p) inj (degree_le_natDegree.trans_lt (by simpa))]
  --> ⊢ eval r ((Lagrange.interpolate (range G.n) G.nd) fun i => eval (G.nd i) p) = ∑ x ∈ range G.n, eval (G.nd x) p * ∑ a ∈ range G.n, G.lc x a * r ^ a
  rw [Lagrange.interpolate_apply,eval_finset_sum]; refine sum_congr rfl fun i hi => ?_
  --> i : ℕ;  hi : i ∈ range G.n
  --> ⊢ eval r (C (eval (G.nd i) p) * Lagrange.basis (range G.n) G.nd i) = eval (G.nd i) p * ∑ a ∈ range G.n, G.lc i a * r ^ a
  rw [eval_mul,eval_C]; congr 1
  --> ⊢ eval r (Lagrange.basis (range G.n) G.nd i) = ∑ a ∈ range G.n, G.lc i a * r ^ a
  rw [eval_eq_sum_range' (n := G.n) (by rw [Lagrange.natDegree_basis inj hi,card_range]; /-> ⊢ G.n - 1 < G.n -/ omega)]
  --> ⊢ ∑ i_1 ∈ range G.n, (Lagrange.basis (range G.n) G.nd i).coeff i_1 * r ^ i_1 = ∑ a ∈ range G.n, G.lc i a * r ^ a
  refine sr fun a ha => ?_; congr 1
  --> a : ℕ;  ha : a < G.n  ⊢ (Lagrange.basis (range G.n) G.nd i).coeff a = G.lc i a
  rw [Lagrange.basis_eq_prod_sub_inv_mul_nodal_div hi,coeff_C_mul,← divByMonic_eq_div _ (monic_X_sub_C _),coeff_divByMonic_X_sub_C,Lagrange.natDegree_nodal,card_range,G.lc_,div_eq_inv_mul]; congr 1
  --> ⊢ Lagrange.nodalWeight (range G.n) G.nd i = (G.dn i)⁻¹
  · rw [Lagrange.nodalWeight,prod_inv_distrib,G.dn_,prod_ite]; /-> ⊢ (∏ x ∈ (range G.n).erase i, (G.nd i - G.nd x))⁻¹ = ((∏ x ∈ range G.n with x = i, 1) * ∏ x ∈ range G.n with ¬x = i, (G.nd i - G.nd x))⁻¹ -/ simp [filter_ne']
  --> ⊢ ∑ i_1 ∈ Icc (a + 1) G.n, G.nd i ^ (i_1 - (a + 1)) * (Lagrange.nodal (range G.n) G.nd).coeff i_1 = ∑ b ∈ range (G.n - a), G.pw i b * G.pc G.n (a + 1 + b)
  rw [← Finset.Ico_add_one_right_eq_Icc,sum_Ico_eq_sum_range]; /-> ⊢ ∑ k ∈ range (G.n + 1 - (a + 1)), G.nd i ^ (a + 1 + k - (a + 1)) * … (a + 1 + k) = … -/ simp [pc,G.pw_]
def ta : Measure ℝ := volume.restrict (Set.Ioc (-1) 1)
def tb : Measure ℝ := volume.restrict (Set.Ioc 0 1)
lemma ta_ae : ∀ᵐ x ∂ta, x ∈ Set.Icc (-1) 1 := (ae_restrict_mem measurableSet_Ioc).mono fun _ h => ⟨h.1.le,h.2⟩
lemma tb_ae : ∀ᵐ x ∂tb, 0 < x ∧ x ≤ 1 := ae_restrict_mem measurableSet_Ioc
instance : Tmp ta := @Tmp.of_bd _ _ _ _ _ (by unfold ta; infer_instance) (ta_ae.mono fun _ h => abs_le.2 h)
instance : Tmp tb := @Tmp.of_bd _ _ _ _ _ (by unfold tb; infer_instance) (tb_ae.mono fun _ h => abs_le.2 ⟨by linarith,h.2⟩)
lemma ta_eq (f) : I ta f = ∫ x in (-1)..1, f x := (intervalIntegral.integral_of_le (by simp)).symm
lemma tb_eq (f) : I tb f = ∫ x in 0..1, f x := (intervalIntegral.integral_of_le (by simp)).symm
lemma ix_eq (j : ℕ) : ix j = I ta (fun x => x^j)/2 := by
  rw [ta_eq,integral_pow,ix,pow_succ (-1),neg_one_pow_eq_pow_mod_two]; rcases Nat.mod_two_eq_zero_or_one j with h|h <;> simp [h]; /-> h : j % 2 = 0  ⊢ (↑j + 1)⁻¹ = (1 + 1) / (↑j + 1) / 2 -/ ring
def kr (j : ℕ) (r s : ℝ) := I ta (fun x => √(r^2+s^2-2*r*s*x)*x^j)/2
@[fun_prop] lemma kr_pb {E : Type} [NormedAddCommGroup E] {f g : E → ℝ} (j) (a : PB f) (b : PB g) : PB fun x => kr j (f x) (g x) := by unfold kr; /-> ⊢ PB fun x => (I ta fun x_1 => √(f x ^ 2 + g x ^ 2 - 2 * f x * g x * x_1) * x_1 ^ j) / 2 -/ fp
lemma kr_s (j r s) : kr j r s = kr j s r := by unfold kr; /-> ⊢ (I ta fun x => √(r ^ 2 + s ^ 2 - 2 * r * s * x) * x ^ j) / 2 = (I ta fun x => √(s ^ 2 + r ^ 2 - 2 * s * r * x) * x ^ j) / 2 -/ ring_nf
lemma kr_eq (j) {t r : ℝ} (t0 : 0 < t) (t1 : t ≤ 1) (r0 : 0 < r) : kr j (r*t) r = r*∑ i ∈ range (j+1), ∑ s ∈ range 3, cf j i s*t^(i+s) := by
  have := intervalIntegral.integral_comp_mul_deriv (a := -1) (b := 1) (f := fun y => t/2*(-y^2+1)+-y) (f' := fun y => -(t*y+1)) (g := fun x => √((r*t)^2+r^2-2*(r*t)*r*x)*x^j)
    (fun y _ => ((((hasDerivAt_pow 2 y).neg.add_const 1).const_mul (t/2)).add (hasDerivAt_neg y)).congr_deriv (by simp; ring)) (by fp) (by fp)
  --> this : ∫ (x : ℝ) in -1..1, ((fun x => √((r * t) ^ 2 + r ^ 2 - 2 * (r * t) * r * x) * x ^ j) ∘ fun y => t / 2 * (-y ^ 2 + 1) + -y) x * -(t * x + 1) = ∫ (x : ℝ) in t / 2 * (-(-1) ^ 2 + 1) + - -1..t / 2 * (-1 ^ 2 + 1) + -1, √((r * t) ^ 2 + r ^ 2 - 2 * (r * t) * r * x) * x ^ j
  rw [show t/2*(-(-1)^2+1)+- -1 = 1 by ring,show t/2*(-1^2+1)+-1 = -1 by ring] at this
  --> this : … = ∫ (x : ℝ) in 1..-1, …
  rw [kr,ta_eq,intervalIntegral.integral_symm,← this,← intervalIntegral.integral_neg,← ta_eq]
  --> ⊢ (I ta fun x => -(((fun x => √((r * t) ^ 2 + r ^ 2 - 2 * (r * t) * r * x) * x ^ j) ∘ fun y => t / 2 * (-y ^ 2 + 1) + -y) x * -(t * x + 1))) / 2 = …
  simp only [cf,ix_eq]; iin; refine I_ae ta_ae fun y hy => ?_
  --> y : ℝ;  hy : y ∈ Set.Icc (-1) 1
  --> ⊢ -(… y * -(t * y + 1)) / 2 = r * ∑ i ∈ range (j + 1), ∑ i_1 ∈ range 3, (↑(j.choose i) * ↑(Nat.choose 2 i_1) / 2 ^ i * (-1) ^ (j - i) * ∑ i_2 ∈ range (i + 1), ↑(i.choose i_2) * (-1) ^ i_2 * (y ^ (2 * i_2 + (j - i) + i_1) / 2)) * t ^ (i + i_1)
  have e : (r*t)^2+r^2-2*(r*t)*r*(t/2*(-y^2+1)+-y) = (r*(t*y+1))^2 := by ring
  simp only [Function.comp]; rw [e,Real.sqrt_sq (mul_nonneg r0.le (by nlinarith [hy.1]))]
  --> ⊢ -(r * (t * y + 1) * (t / 2 * (-y ^ 2 + 1) + -y) ^ j * -(t * y + 1)) / 2 = …
  trans r/2*((t/2*(-y^2+1)+-y)^j*(t*y+1)^2); /-> ⊢ … = r / 2 * ((t / 2 * (-y ^ 2 + 1) + -y) ^ j * (t * y + 1) ^ 2) -/ ring
  --> ⊢ r / 2 * ((t / 2 * (-y ^ 2 + 1) + -y) ^ j * (t * y + 1) ^ 2) = …
  rw [add_pow,add_pow (t*y),sum_mul_sum]; simp only [mul_pow,add_pow,div_pow,neg_pow (y^2),neg_pow y,one_pow]; sd; sx
lemma jt_eq (d m : ℕ) : IntervalIntegrable (fun t : ℝ => t^m/(1+t)^(d+1)) volume 0 1 ∧ jt d m = ∫ t in (0:ℝ)..1, t^m/(1+t)^(d+1) := by
  have p {t : ℝ} (h : t ∈ Set.uIcc 0 1) : 0 < 1+t := by simp at h; /-> h : 0 ≤ t ∧ t ≤ 1 -/ linarith
  have i (d m : ℕ) : IntervalIntegrable (fun t : ℝ => t^m/(1+t)^(d+1)) volume 0 1 := (ContinuousOn.div (by fp) (by fp) fun t h => (pow_pos (p h) _).ne').intervalIntegrable
  use i _ _
  --> ⊢ jt d m = ∫ (t : ℝ) in 0..1, t ^ m / (1 + t) ^ (d + 1)
  induction d with
  | zero =>
    --> ⊢ jt 0 m = ∫ (t : ℝ) in 0..1, t ^ m / (1 + t) ^ (0 + 1)
    rw [jt,if_pos rfl]
    --> ⊢ jo m = ∫ (t : ℝ) in 0..1, t ^ m / (1 + t) ^ (0 + 1)
    induction m with
    --> ⊢ jo 0 = ∫ (t : ℝ) in 0..1, t ^ 0 / (1 + t) ^ (0 + 1)
    | zero => rw [jo]; simp; /-> ⊢ Real.log 2 = Real.log (1 + 1) -/ norm_num [intervalIntegral.integral_comp_add_left (fun x : ℝ => x⁻¹)]
    | succ m ih =>
      --> ih : jo m = ∫ (t : ℝ) in 0..1, t ^ m / (1 + t) ^ (0 + 1)
      --> ⊢ jo (m + 1) = ∫ (t : ℝ) in 0..1, t ^ (m + 1) / (1 + t) ^ (0 + 1)
      rw [jo,if_neg (by simp),Nat.add_sub_cancel,ih,sub_eq_iff_eq_add,← intervalIntegral.integral_add (i _ _) (i _ _),intervalIntegral.integral_congr (g := fun t => t^m) fun t h => by have := p h; dsimp only; field_simp; ring]; /-> ⊢ 1 / ↑(m + 1) = ∫ (x : ℝ) in 0..1, x ^ m -/ simp
  | succ d ih =>
    --> ih : jt d m = ∫ (t : ℝ) in 0..1, t ^ m / (1 + t) ^ (d + 1)
    --> ⊢ jt (d + 1) m = ∫ (t : ℝ) in 0..1, t ^ m / (1 + t) ^ (d + 1 + 1)
    have := intervalIntegral.integral_eq_sub_of_hasDerivAt (f := fun t => t^(m+1)/(1+t)^(d+1)) (fun t h => ((hasDerivAt_pow _ t).div (((hasDerivAt_id' t).const_add 1).fun_pow _) (pow_pos (p h) _).ne').congr_deriv (by
      --> t : ℝ;  h : t ∈ Set.uIcc 0 1
      --> ⊢ (↑(m + 1) * t ^ (m + 1 - 1) * (1 + t) ^ (d + 1) - t ^ (m + 1) * (↑(d + 1) * (1 + t) ^ (d + 1 - 1) * 1)) / ((1 + t) ^ (d + 1)) ^ 2 = (↑d + 1) * (t ^ m / (1 + t) ^ (d + 1 + 1)) - (↑d - ↑m) * (t ^ m / (1 + t) ^ (d + 1))
      have := p h; simp only [Nat.add_sub_cancel,pow_succ]; push_cast; field_simp; ring)) (((i (d+1) m).const_mul (d+1)).sub ((i d m).const_mul (d-m)))
    --> this : ∫ (y : ℝ) in 0..1, (↑d + 1) * (y ^ m / (1 + y) ^ (d + 1 + 1)) - (↑d - ↑m) * (y ^ m / (1 + y) ^ (d + 1)) = 1 ^ (m + 1) / (1 + 1) ^ (d + 1) - 0 ^ (m + 1) / (1 + 0) ^ (d + 1)
    rw [intervalIntegral.integral_sub ((i _ _).const_mul _) ((i _ _).const_mul _),intervalIntegral.integral_const_mul,intervalIntegral.integral_const_mul,← ih] at this
    --> this : ((↑d + 1) * ∫ (x : ℝ) in 0..1, x ^ m / (1 + x) ^ (d + 1 + 1)) - (↑d - ↑m) * jt d m = …
    rw [jt,if_neg (by simp),div_eq_iff (by positivity)]; norm_num at this ⊢; /-> this : ((↑d + 1) * ∫ (x : ℝ) in 0..1, x ^ m / (1 + x) ^ (d + 1 + 1)) - (↑d - ↑m) * jt d m = (2 ^ (d + 1))⁻¹  ⊢ (↑d + 1 - ↑m - 1) * jt d m + (2 ^ (d + 1))⁻¹ = (∫ (t : ℝ) in 0..1, t ^ m / (1 + t) ^ (d + 1 + 1)) * (↑d + 1) -/ linarith
lemma half_eq (a b j : ℕ) : ∫ s, ∫ r in Set.Iic s, r^a*s^b*kr j r s ∂nu G ∂nu G = G.hm j b a := by
  have k0 := G.k0
  --> k0 : 0 < G.k
  obtain ⟨e,pe,he⟩ : ∃ e : ℝ → ℝ, PB e ∧ ∀ r > 0, e r = Real.exp (-(2*G.k*r)) := ⟨fun r => Real.exp (-(2*G.k*|r|)),⟨by fp,1,0,by simp,fun x => by simp; positivity⟩,fun r h => by simp [abs_of_pos h]⟩
  trans I (nu G) fun s => I tb fun t => e (s*t)*s^(a+b+2)*∑ i ∈ range (j+1), ∑ u ∈ range 3, cf j i u*t^(a+i+u)
  --> ⊢ … = I (nu G) fun s => I tb fun t => e (s * t) * s ^ (a + b + 2) * ∑ i ∈ range (j + 1), ∑ u ∈ range 3, cf j i u * t ^ (a + i + u)
  · refine I_ae nu_ae fun s hs => ?_
    --> s : ℝ;  hs : 0 < s
    --> ⊢ ∫ (r : ℝ) in Set.Iic s, r ^ a * s ^ b * kr j r s ∂nu G = I tb fun t => e (s * t) * s ^ (a + b + 2) * ∑ i ∈ range (j + 1), ∑ u ∈ range 3, cf j i u * t ^ (a + i + u)
    trans ∫ r in 0..s, Real.exp (-(2*G.k*r))*(r^a*s^b*kr j r s)
    --> ⊢ … = ∫ (r : ℝ) in 0..s, Real.exp (-(2 * G.k * r)) * (r ^ a * s ^ b * kr j r s)
    · rw [intervalIntegral.integral_of_le hs.le,nu,restrict_withDensity measurableSet_Iic,integral_withDensity_eq_integral_toReal_smul (by fp) (by simp)]; /-> ⊢ ∫ (x : ℝ) in Set.Iic s, (ENNReal.ofReal (Real.exp (-(2 * G.k * x)))).toReal • (x ^ a * s ^ b * kr j x s) ∂volume.restrict (Set.Ioi 0) = ∫ (x : ℝ) in Set.Ioc 0 s, Real.exp (-(2 * G.k * x)) * (x ^ a * s ^ b * kr j x s) ∂volume -/ simp [Real.exp_nonneg,Set.Iic_inter_Ioi]
    --> ⊢ ∫ (r : ℝ) in 0..s, Real.exp (-(2 * G.k * r)) * (r ^ a * s ^ b * kr j r s) = …
    have := intervalIntegral.mul_integral_comp_mul_left (a := 0) (b := 1) (c := s) (f := fun r => Real.exp (-(2*G.k*r))*(r^a*s^b*kr j r s))
    --> this : s * ∫ (x : ℝ) in 0..1, Real.exp (-(2 * G.k * (s * x))) * ((s * x) ^ a * s ^ b * kr j (s * x) s) = ∫ (x : ℝ) in s * 0..s * 1, Real.exp (-(2 * G.k * x)) * (x ^ a * s ^ b * kr j x s)
    rw [mul_zero,mul_one] at this; rw [← this,← tb_eq,I_cm]
    --> this : … = ∫ (x : ℝ) in 0..s, …
    --> ⊢ (I tb fun x => s * (Real.exp (-(2 * G.k * (s * x))) * ((s * x) ^ a * s ^ b * kr j (s * x) s))) = …
    refine I_ae tb_ae fun t h => ?_
    --> t : ℝ;  h : 0 < t ∧ t ≤ 1
    --> ⊢ s * (Real.exp (-(2 * G.k * (s * t))) * ((s * t) ^ a * s ^ b * kr j (s * t) s)) = …
    rw [kr_eq j h.1 h.2 hs,he _ (mul_pos hs h.1)]; sd; /-> ⊢ ∑ x ∈ range (j + 1), ∑ i ∈ range 3, s * (Real.exp (-(2 * G.k * (s * t))) * ((s * t) ^ a * s ^ b * (s * (cf j x i * t ^ (x + i))))) = ∑ x ∈ range (j + 1), ∑ i ∈ range 3, Real.exp (-(2 * G.k * (s * t))) * s ^ (a + b + 2) * (cf j x i * t ^ (a + x + i)) -/ sx
  --> ⊢ (I (nu G) fun s => I tb fun t => e (s * t) * s ^ (a + b + 2) * ∑ i ∈ range (j + 1), ∑ u ∈ range 3, cf j i u * t ^ (a + i + u)) = G.hm j b a
  have i (m) : Integrable (fun t : ℝ => t^m/(1+t)^(a+b+2+1)) tb := (jt_eq _ _).1.1
  rw [I_swap _ (by fp),G.hm_]; simp only [fun d m => (jt_eq d m).2,← tb_eq]
  --> ⊢ (I tb fun y => I (nu G) fun x => e (x * y) * x ^ (a + b + 2) * ∑ i ∈ range (j + 1), ∑ u ∈ range 3, cf j i u * y ^ (a + i + u)) = ↑(a + b + 2).factorial / (2 * G.k) ^ (a + b + 3) * ∑ x ∈ range (j + 1), ∑ x_1 ∈ range 3, cf j x x_1 * I tb fun t => t ^ (a + x + x_1) / (1 + t) ^ (a + b + 2 + 1)
  rw [I_ae (g := fun t => (a+b+2).factorial/(2*G.k)^(a+b+3)*∑ i ∈ range (j+1), ∑ u ∈ range 3, cf j i u*(t^(a+i+u)/(1+t)^(a+b+2+1))) tb_ae,← I_cm]
  --> ⊢ (… * I tb fun t => ∑ i ∈ range (j + 1), ∑ u ∈ range 3, cf j i u * (t ^ (a + i + u) / (1 + t) ^ (a + b + 2 + 1))) = ↑(a + b + 2).factorial / (2 * G.k) ^ (a + b + 3) * …
  · congr 1; rw [I,integral_finset_sum _ fun _ _ => integrable_finset_sum _ fun _ _ => (i _).const_mul _]; sx
    --> x✝ : x✝¹ ∈ range (j + 1)
    --> ⊢ ∫ (a_1 : ℝ), ∑ i ∈ range 3, cf j x✝¹ i * (a_1 ^ (a + x✝¹ + i) / (1 + a_1) ^ (a + b + 2 + 1)) ∂tb = ∑ x ∈ range 3, cf j x✝¹ x * I tb fun t => t ^ (a + x✝¹ + x) / (1 + t) ^ (a + b + 2 + 1)
    rw [integral_finset_sum _ fun _ _ => (i _).const_mul _]; /-> ⊢ ∑ i ∈ range 3, ∫ (a_1 : ℝ), … ∂tb = … -/ simp only [integral_const_mul,I]
  --> ⊢ ∀ (x : ℝ), 0 < x ∧ x ≤ 1 → (I (nu G) fun x_1 => e (x_1 * x) * x_1 ^ (a + b + 2) * ∑ i ∈ range (j + 1), ∑ u ∈ range 3, cf j i u * x ^ (a + i + u)) = … * ∑ i ∈ range (j + 1), ∑ u ∈ range 3, cf j i u * (x ^ (a + i + u) / (1 + x) ^ (a + b + 2 + 1))
  intro t ⟨h,_⟩
  --> t : ℝ;  h : 0 < t;  right✝ : t ≤ 1
  --> ⊢ (I (nu G) fun x => e (x * t) * x ^ (a + b + 2) * ∑ i ∈ range (j + 1), ∑ u ∈ range 3, cf j i u * t ^ (a + i + u)) = … * ∑ i ∈ range (j + 1), ∑ u ∈ range 3, cf j i u * (t ^ (a + i + u) / (1 + t) ^ (a + b + 2 + 1))
  rw [← I_mc,nu_eq,setIntegral_congr_fun (g := fun r => Real.exp (-(2*G.k*(1+t)*r))*r^(a+b+2)) measurableSet_Ioi fun r hr => by dsimp only; rw [he _ (mul_pos hr h),← mul_assoc,← Real.exp_add]; ring_nf,gam_eq (by positivity),mul_pow _ (1+t)]
  --> ⊢ ↑(a + b + 2).factorial / ((2 * G.k) ^ (a + b + 2 + 1) * (1 + t) ^ (a + b + 2 + 1)) * … = …
  generalize 1+t = w; sd; /-> w : ℝ  ⊢ ∑ x ∈ range (j + 1), ∑ i ∈ range 3, ↑(a + b + 2).factorial / ((2 * G.k) ^ (a + b + 2 + 1) * w ^ (a + b + 2 + 1)) * (cf j x i * t ^ (a + x + i)) = ∑ x ∈ range (j + 1), ∑ i ∈ range 3, … * (cf j x i * (t ^ (a + x + i) / w ^ (a + b + 2 + 1))) -/ sx
lemma kr_mom (a b j : ℕ) : (I (nu G) fun r => I (nu G) fun s => r^a*s^b*kr j r s) = G.hm j b a+G.hm j a b := by
  have i : Integrable (fun p : ℝ × ℝ => p.1^a*p.2^b*kr j p.1 p.2) ((nu G).prod (nu G)) := Tmp.int (by fp)
  have m : MeasurableSet {p : ℝ × ℝ | p.1 ≤ p.2} := measurableSet_le measurable_fst measurable_snd
  refine (integral_prod _ i).symm.trans ?_
  --> ⊢ ∫ (z : ℝ × ℝ), z.1 ^ a * z.2 ^ b * kr j z.1 z.2 ∂(nu G).prod (nu G) = G.hm j b a + G.hm j a b
  rw [← integral_add_compl m i,← integral_indicator m,← integral_indicator m.compl,integral_prod_symm _ (i.indicator m),integral_prod _ (i.indicator m.compl),← half_eq,← half_eq]
  --> ⊢ ∫ (y : ℝ), ∫ (x : ℝ), {p | p.1 ≤ p.2}.indicator (fun p => p.1 ^ a * p.2 ^ b * kr j p.1 p.2) (x, y) ∂nu G ∂nu G + ∫ (x : ℝ), ∫ (y : ℝ), {p | p.1 ≤ p.2}ᶜ.indicator (fun p => p.1 ^ a * p.2 ^ b * kr j p.1 p.2) (x, y) ∂nu G ∂nu G = ∫ (s : ℝ), ∫ (r : ℝ) in Set.Iic s, r ^ a * s ^ b * kr j r s ∂nu G ∂nu G + ∫ (s : ℝ), ∫ (r : ℝ) in Set.Iic s, r ^ b * s ^ a * kr j r s ∂nu G ∂nu G
  congr 2 <;> ext s
  --> s : ℝ  ⊢ ∫ (x : ℝ), {p | p.1 ≤ p.2}.indicator … (x, s) ∂nu G = …
  · rw [← integral_indicator measurableSet_Iic]; /-> ⊢ … = ∫ (x : ℝ), (Set.Iic s).indicator (fun r => r ^ a * s ^ b * kr j r s) x ∂nu G -/ rfl
  --> s : ℝ  ⊢ ∫ (y : ℝ), {p | p.1 ≤ p.2}ᶜ.indicator … (s, y) ∂nu G = …
  · rw [integral_Iic_eq_integral_Iio' (by unfold nu; simp),← integral_indicator measurableSet_Iio]; congr 1; ext r; /-> r : ℝ  ⊢ {p | p.1 ≤ p.2}ᶜ.indicator … (s, r) = (Set.Iio s).indicator (fun t => t ^ b * s ^ a * kr j t s) r -/ simp [Set.indicator,kr_s j s r,mul_comm]
def Om (G : Grid) (F : ℝ → ℝ → ℝ) (j : ℕ) := ∑ i ∈ range G.n, ∑ e ∈ range G.n, G.W i e j*F (G.nd i) (G.nd e)
structure BP (n : ℕ) (F : ℝ → ℝ → ℝ) : Prop where
  l : ∀ s, Pol n fun r => F r s
  r : ∀ r, Pol n (F r)
  pb : PB fun p : ℝ × ℝ => F p.1 p.2
lemma BP.mul {F H} (a : BP G.K F) (b : BP G.K H) : BP G.n fun r s => F r s*H r s := G.n_ ▸ ⟨fun _ => (a.l _).mul (b.l _),fun _ => (a.r _).mul (b.r _),a.pb.mul b.pb⟩
lemma Om_eq {F} (h : BP G.n F) (j) : Om G F j = I (nu G) fun r => I (nu G) fun s => F r s*kr j r s := by
  have w (i e) : G.W i e j = ∑ b ∈ range G.n, ∑ a ∈ range G.n, G.lc i a*G.lc e b*(G.hm j b a+G.hm j a b) := by
    simp only [G.W_,G.w2_,G.w1_,mul_sum,mul_add,sum_add_distrib]; congr 1; (· sx); rw [sum_comm]; /-> ⊢ ∑ y ∈ range G.n, ∑ x ∈ range G.n, G.lc i x * (G.lc e y * G.hm j x y) = ∑ x ∈ range G.n, ∑ x_1 ∈ range G.n, G.lc i x_1 * G.lc e x * G.hm j x_1 x -/ sx
  simp only [Om,w,← kr_mom]; iin; refine I_ext fun r => I_ext fun s => ?_
  --> r s : ℝ
  --> ⊢ ∑ i ∈ range G.n, ∑ i_1 ∈ range G.n, (∑ i_2 ∈ range G.n, ∑ i_3 ∈ range G.n, G.lc i i_3 * G.lc i_1 i_2 * (r ^ i_3 * s ^ i_2 * kr j r s)) * F (G.nd i) (G.nd i_1) = F r s * kr j r s
  rw [(h.l s).interp r,sum_mul]; refine sr fun i _ => ?_
  --> i : ℕ;  x✝ : i < G.n  ⊢ … = (F (G.nd i) s * ∑ a ∈ range G.n, G.lc i a * r ^ a) * kr j r s
  rw [(h.r _).interp s]; simp only [sum_mul]; refine sr fun e _ => ?_; simp only [mul_sum,sum_mul]; rw [sum_comm]; /-> e : ℕ;  x✝ : e < G.n  ⊢ ∑ y ∈ range G.n, ∑ x ∈ range G.n, G.lc i y * G.lc e x * (r ^ y * s ^ x * kr j r s) * F (G.nd i) (G.nd e) = ∑ x ∈ range G.n, ∑ i_1 ∈ range G.n, F (G.nd i) (G.nd e) * (G.lc e i_1 * s ^ i_1) * (G.lc i x * r ^ x) * kr j r s -/ sx
lemma wz {E : Type} [NormedAddCommGroup E] [MeasurableSpace E] {μ : Measure E} [Tmp μ] {X H : E → ℝ} (a : PB X) (b : PB H) (c : ∀ᵐ x ∂μ, X x ∈ Set.Icc (-1) 1) {F P : ℝ → ℝ} (d : PB F) (e : PB P) {ε} (h : ∀ x ∈ Set.Icc (-1) 1, |P x-F x| < ε) :
    |I μ (fun x => P (X x)*H x)-I μ (fun x => F (X x)*H x)| ≤ ε*I μ fun x => ‖H x‖ := by
  iin; rw [← Real.norm_eq_abs]; /-> ⊢ ‖I μ fun x => P (X x) * H x - F (X x) * H x‖ ≤ I μ fun x => ε * ‖H x‖ -/ exact norm_integral_le_of_norm_le (Tmp.int (by fp)) (c.mono fun x hx => by rw [← sub_mul,norm_mul]; gcongr; /-> x : E;  hx : X x ∈ Set.Icc (-1) 1  ⊢ ‖P (X x) - F (X x)‖ ≤ ε -/ exact (h _ hx).le)
lemma ae2 {α β : Type} [MeasurableSpace α] [MeasurableSpace β] {μ : Measure α} {ν : Measure β} [SFinite ν] {P : α → Prop} {Q : β → Prop} (a : ∀ᵐ x ∂μ, P x) (b : ∀ᵐ x ∂ν, Q x) : ∀ᵐ p ∂μ.prod ν, P p.1 ∧ Q p.2 :=
  (Measure.quasiMeasurePreserving_fst.ae a).and (Measure.quasiMeasurePreserving_snd.ae b)
abbrev XX := ℝ × Space
abbrev mX (G : Grid) : Measure XX := (nu G).prod sg
abbrev m2 (G : Grid) := (mX G).prod (mX G)
def r12 (w : XX × XX) := ‖w.1.1 • w.1.2-w.2.1 • w.2.2‖
@[fun_prop] lemma r12_pb : PB r12 := by unfold r12; /-> ⊢ PB fun w => ‖w.1.1 • w.1.2 - w.2.1 • w.2.2‖ -/ fp
lemma m2_eq {f} (h : PB f) : I (m2 G) f = I (nu G) fun r => I (nu G) fun s => I (sg.prod sg) fun p => f ((r,p.1),(s,p.2)) := by
  simp (disch := fp) only [I_prod]; /-> ⊢ (I (nu G) fun x => I sg fun y => I (nu G) fun x_1 => I sg fun y_1 => f ((x, y), x_1, y_1)) = I (nu G) fun r => I (nu G) fun s => I sg fun x => I sg fun y => f ((r, x), s, y) -/ exact I_ext fun r => I_swap _ (by fp)
lemma master {F} (hF : BP G.n F) {H : Space × Space → ℝ} (pH : PB H) (D) (h : ℕ → ℝ) (k : ∀ j, I (sg.prod sg) (fun p => dot p.1 p.2^j*H p) = ∑ i ∈ range D, h i*ix (j+i)) (j : ℕ) :
    I (m2 G) (fun w => r12 w*F w.1.1 w.2.1*dot w.1.2 w.2.2^j*H (w.1.2,w.2.2)) = ∑ i ∈ range D, h i*Om G F (j+i) := by
  have we {f : ℝ → ℝ} (pf : PB f) : I (sg.prod sg) (fun p => f (dot p.1 p.2)*H p) = I ta fun x => f x*∑ i ∈ range D, h i*x^i/2 := by
    refine eq_of_forall_dist_le fun ε he => ?_
    --> ε : ℝ;  he : ε > 0
    --> ⊢ dist (I (sg.prod sg) fun p => f (dot p.1 p.2) * H p) (I ta fun x => f x * ∑ i ∈ range D, h i * x ^ i / 2) ≤ ε
    obtain ⟨d,d0,hd⟩ := exists_pos_mul_lt he (I (sg.prod sg) (fun p => ‖H p‖)+I ta fun x => ‖∑ i ∈ range D, h i*x^i/2‖)
    --> d : ℝ;  d0 : 0 < d
    --> hd : ((I (sg.prod sg) fun p => ‖H p‖) + I ta fun x => ‖∑ i ∈ range D, h i * x ^ i / 2‖) * d < ε
    obtain ⟨p,hp⟩ := exists_polynomial_near_of_continuousOn (-1) 1 f pf.1.continuousOn d d0
    --> p : Polynomial ℝ;  hp : ∀ x ∈ Set.Icc (-1) 1, |Polynomial.eval x p - f x| < d
    simp only [Polynomial.eval_eq_sum_range] at hp
    --> hp : ∀ x ∈ Set.Icc (-1) 1, |∑ i ∈ range (p.natDegree + 1), p.coeff i * x ^ i - f x| < d
    have a := wz (X := fun p : Space × Space => dot p.1 p.2) (by fp) pH ((ae2 sg_n sg_n).mono fun p h => abs_le.1 (by simpa [dot_eq,h] using abs_real_inner_le_norm p.1 p.2)) pf (by fp) hp
    --> a : |(I (sg.prod sg) fun x => (∑ i ∈ range (p.natDegree + 1), p.coeff i * dot x.1 x.2 ^ i) * H x) - I (sg.prod sg) fun x => f (dot x.1 x.2) * H x| ≤ d * I (sg.prod sg) fun x => ‖H x‖
    have b := wz (H := fun x => ∑ i ∈ range D, h i*x^i/2) PB.id' (by fp) ta_ae pf (by fp) hp
    --> b : |(I ta fun x => (∑ i ∈ range (p.natDegree + 1), p.coeff i * x ^ i) * ∑ i ∈ range D, h i * x ^ i / 2) - I ta fun x => f x * ∑ i ∈ range D, h i * x ^ i / 2| ≤ d * I ta fun x => ‖∑ i ∈ range D, h i * x ^ i / 2‖
    have c : I (sg.prod sg) (fun x => (∑ i ∈ range (p.natDegree+1), p.coeff i*dot x.1 x.2^i)*H x) = I ta fun x => (∑ i ∈ range (p.natDegree+1), p.coeff i*x^i)*∑ i ∈ range D, h i*x^i/2 := by
      simp only [sum_mul,mul_assoc]; iout; sx; rw [k]; congr 1; simp only [ix_eq]; iin; /-> x✝ : x✝¹ ∈ range (p.natDegree + 1)  ⊢ (I ta fun x => ∑ i ∈ range D, h i * (x ^ (x✝¹ + i) / 2)) = I ta fun x => x ^ x✝¹ * ∑ i ∈ range D, h i * x ^ i / 2 -/ exact I_ext fun _ => by sd; /-> x✝¹ : x✝² ∈ range (p.natDegree + 1)  ⊢ ∑ i ∈ range D, h i * (x✝ ^ (x✝² + i) / 2) = ∑ i ∈ range D, x✝ ^ x✝² * (h i * x✝ ^ i / 2) -/ sx
    rw [c] at a; rw [abs_le] at a b; rw [Real.dist_eq,abs_le]; constructor <;> linarith
  have pF := hF.pb
  --> pF : PB fun p => F p.1 p.2
  simp only [Om_eq hF]; rw [m2_eq (by fp)]; iin; refine I_ext fun r => I_ext fun s => ?_
  --> r s : ℝ
  --> ⊢ (I (sg.prod sg) fun p => r12 ((r, p.1), s, p.2) * F r s * dot p.1 p.2 ^ j * H (p.1, p.2)) = ∑ i ∈ range D, h i * (F r s * kr (j + i) r s)
  refine (I_ae (ae2 sg_ae sg_ae) fun p hp => ?_).trans ((we (f := fun x => √(r^2+s^2-2*r*s*x)*F r s*x^j) (by fp)).trans ?_)
  --> p : Space × Space;  hp : dot p.1 p.1 = 1 ∧ dot p.2 p.2 = 1
  --> ⊢ … = √(r ^ 2 + s ^ 2 - 2 * r * s * dot p.1 p.2) * F r s * dot p.1 p.2 ^ j * H p
  · congr 3; rw [r12,← Real.sqrt_sq (norm_nonneg _),norm_sub_sq_real]; simp only [norm_smul,mul_pow,← dot_self,hp,real_inner_smul_left,real_inner_smul_right,← dot_eq p.1 p.2,Real.norm_eq_abs,sq_abs]; /-> ⊢ √(r ^ 2 * 1 - 2 * (s * (r * dot p.1 p.2)) + s ^ 2 * 1) = √(r ^ 2 + s ^ 2 - 2 * r * s * dot p.1 p.2) -/ ring_nf
  --> ⊢ (I ta fun x => √(r ^ 2 + s ^ 2 - 2 * r * s * x) * F r s * x ^ j * ∑ i ∈ range D, h i * x ^ i / 2) = …
  unfold kr; iin; /-> ⊢ … = I ta fun x => ∑ i ∈ range D, h i * (F r s * (√(r ^ 2 + s ^ 2 - 2 * r * s * x) * x ^ (j + i) / 2)) -/ exact I_ext fun _ => by sd; /-> ⊢ ∑ i ∈ range D, √(r ^ 2 + s ^ 2 - 2 * r * s * x✝) * F r s * x✝ ^ j * (h i * x✝ ^ i / 2) = ∑ i ∈ range D, h i * (F r s * (√(r ^ 2 + s ^ 2 - 2 * r * s * x✝) * x✝ ^ (j + i) / 2)) -/ sx
lemma arch2 (j) : I (sg.prod sg) (fun p => dot p.1 p.2^j) = ix j := by
  rw [I_prod (by fp),I_ae (g := fun _ => ix j) sg_ae fun n h => by simpa only [dot_comm n] using arch h j,sg_const]
lemma master1 {F} (hF : BP G.n F) (j : ℕ) : Om G F j = I (m2 G) (fun w => r12 w*F w.1.1 w.2.1*dot w.1.2 w.2.2^j) := by
  simpa using (master hF (.const 1) 1 (fun _ => 1) (by simp [arch2]) j).symm
lemma master4 (g : Glob) {F} (hF : BP G.n F) {a c b d} (ha : a < 25) (hc : c < 25) (hb : b < 25) (hd : d < 25) (j : ℕ) : ∑ i ∈ range 9, hh a c b d i*Om G F (j+i) =
    I (m2 G) (fun w => r12 w*F w.1.1 w.2.1*dot w.1.2 w.2.2^j*(Y a w.1.2*Y c w.1.2*(Y b w.2.2*Y d w.2.2))) :=
  (master hF (H := fun p => Y a p.1*Y c p.1*(Y b p.2*Y d p.2)) (by fp) 9 _ (fun j => by
    --> ⊢ (I (sg.prod sg) fun p => dot p.1 p.2 ^ j * (Y a p.1 * Y c p.1 * (Y b p.2 * Y d p.2))) = ∑ i ∈ range 9, hh a c b d i * ix (j + i)
    rw [← hh_mom g ha hc hb hd,I_prod (by fp),I_swap _ (by fp)]; simp only [zs,I_mc,mul_assoc]) j).symm
end
namespace Cert
variable {G : Grid} (C : Cert G)
def of (u : ℕ) (r : ℝ) := pl G (C.o u) r
@[fun_prop] lemma of_pb (u) : PB (C.of u) := by unfold of pl; /-> ⊢ PB fun r => ∑ a ∈ range G.K, C.o u a * r ^ a -/ fp
def Ph (p : ℕ) (z : XX) := C.of (C.ri p) z.1*Y (C.an p) z.2
@[fun_prop] lemma Ph_pb (u) : PB (C.Ph u) := by unfold Ph; /-> ⊢ PB fun z => C.of (C.ri u) z.1 * Y (C.an u) z.2 -/ fp
def er (t j : ℕ) (r s : ℝ) := pl G (fun b => pl G (C.ec t j b) r) s
def es (t j : ℕ) (r s : ℝ) := (C.er t j r s+C.er t j s r)/2
def ef (t : ℕ) (w : XX × XX) := ∑ j ∈ range G.L, C.er t j w.1.1 w.2.1*dot w.1.2 w.2.2^j
def eS (t : ℕ) (w : XX × XX) := ∑ j ∈ range G.L, C.es t j w.1.1 w.2.1*dot w.1.2 w.2.2^j
@[fun_prop] lemma er_pb {E : Type} [NormedAddCommGroup E] {f g : E → ℝ} (t j) (a : PB f) (b : PB g) : PB fun x => C.er t j (f x) (g x) := by unfold er pl; /-> ⊢ PB fun x => ∑ a ∈ range G.K, (fun b => ∑ a ∈ range G.K, C.ec t j b a * f x ^ a) a * g x ^ a -/ fp
@[fun_prop] lemma es_pb {E : Type} [NormedAddCommGroup E] {f g : E → ℝ} (t j) (a : PB f) (b : PB g) : PB fun x => C.es t j (f x) (g x) := by unfold es; /-> ⊢ PB fun x => (C.er t j (f x) (g x) + C.er t j (g x) (f x)) / 2 -/ fp
@[fun_prop] lemma ef_pb (t) : PB (C.ef t) := by unfold ef; /-> ⊢ PB fun w => ∑ j ∈ range G.L, C.er t j w.1.1 w.2.1 * dot w.1.2 w.2.2 ^ j -/ fp
@[fun_prop] lemma eS_pb (t) : PB (C.eS t) := by unfold eS; /-> ⊢ PB fun w => ∑ j ∈ range G.L, C.es t j w.1.1 w.2.1 * dot w.1.2 w.2.2 ^ j -/ fp
lemma es_s (t j r s) : C.es t j r s = C.es t j s r := by unfold es; /-> ⊢ (C.er t j r s + C.er t j s r) / 2 = (C.er t j s r + C.er t j r s) / 2 -/ ring
lemma es_eq (t j r) : C.es t j r = pl G (fun b => pl G (fun a => (C.ec t j b a+C.ec t j a b)/2) r) := by
  ext s; simp only [es,er,pl,sum_mul]; rw [sum_comm (f := fun b a => C.ec t j b a*s^a*r^b)]; sd; /-> s : ℝ  ⊢ ∑ x ∈ range G.K, ∑ i ∈ range G.K, (C.ec t j x i * r ^ i * s ^ x + C.ec t j i x * s ^ x * r ^ i) / 2 = ∑ x ∈ range G.K, ∑ i ∈ range G.K, (C.ec t j x i + C.ec t j i x) / 2 * r ^ i * s ^ x -/ sx
lemma es_bp (t j) : BP G.K (C.es t j) := ⟨fun s => by simp only [C.es_s t j _ s]; rw [es_eq]; exact pl_pol _,fun r => by rw [es_eq]; exact pl_pol _,by fp⟩
lemma of_bp (u v) : BP G.K fun r s => C.of u r*C.of v s := ⟨fun s => by simp only [mul_comm _ (C.of v s)]; exact (pl_pol _).cm _,fun r => (pl_pol _).cm _,by fp⟩
lemma ov_eq (u i) : C.ov u i = C.of u (G.nd i) := by simp [C.ov_,of,pl,G.pw_]
lemma ev_eq (t i e j) : C.ev t i e j = C.es t j (G.nd i) (G.nd e) := by
  have k (i e) (h : e ≤ i) : C.ev2 t i e j = C.es t j (G.nd i) (G.nd e) := by simp only [C.ev2_,if_pos h,es_eq,pl,C.ev1_,G.pw_]
  rw [C.ev_]; split_ifs with h; exact k _ _ h; /-> h : ¬e ≤ i  ⊢ C.ev2 t e i j = C.es t j (G.nd i) (G.nd e) -/ rw [es_s,k _ _ (by omega)]
lemma V_eq (t i e j) : C.V t i e j = ∑ m ∈ range G.L, G.W i e (m+j)*C.es t m (G.nd i) (G.nd e) := by
  simp only [C.V_,C.V2_,ev_eq]; split_ifs; rfl; (· sx; rw [es_s,G.W_,G.W_]; ring); /-> h✝¹ : ¬e ≤ i;  h✝ : ¬i ≤ e  ⊢ 0 = ∑ x ∈ range G.L, G.W i e (x + j) * C.es t x (G.nd i) (G.nd e) -/ omega
lemma _root_.rn_eq (x s) : rn x s = x := by simp [rn]
lemma r4_eq (g : Glob) {a b c d} (ha : a < C.M) (hb : b < C.M) (hc : c < C.M) (hd : d < C.M) : C.r4 a b c d = I (m2 G) fun w => r12 w*(C.Ph a w.1*C.Ph b w.2)*(C.Ph c w.1*C.Ph d w.2) := by
  have ha := C.lay2 _ ha; have hb := C.lay2 _ hb; have hc := C.lay2 _ hc; have hd := C.lay2 _ hd
  --> ha : C.an a < 25;  hb : C.an b < 25;  hc : C.an c < 25;  hd : C.an d < 25
  refine Eq.trans ?_ ((master4 g ((C.of_bp (C.ri a) (C.ri b)).mul (C.of_bp (C.ri c) (C.ri d))) ha hc hb hd 0).trans (I_ext fun w => by unfold Ph; /-> w : XX × XX  ⊢ r12 w * (C.of (C.ri a) w.1.1 * C.of (C.ri b) w.2.1 * (C.of (C.ri c) w.1.1 * C.of (C.ri d) w.2.1)) * dot w.1.2 w.2.2 ^ 0 * (Y (C.an a) w.1.2 * Y (C.an c) w.1.2 * (Y (C.an b) w.2.2 * Y (C.an d) w.2.2)) = r12 w * (C.of (C.ri a) w.1.1 * Y (C.an a) w.1.2 * (C.of (C.ri b) w.2.1 * Y (C.an b) w.2.2)) * (C.of (C.ri c) w.1.1 * Y (C.an c) w.1.2 * (C.of (C.ri d) w.2.1 * Y (C.an d) w.2.2)) -/ ring))
  --> ⊢ C.r4 a b c d = ∑ i ∈ range 9, hh (C.an a) (C.an c) (C.an b) (C.an d) i * Om G (fun r s => C.of (C.ri a) r * C.of (C.ri b) s * (C.of (C.ri c) r * C.of (C.ri d) s)) (0 + i)
  rw [C.r4_,C.r3_]; split_ifs with h
  --> h : hz (C.an a) (C.an c) (C.an b) (C.an d) = 0
  --> ⊢ 0 = ∑ i ∈ range 9, hh (C.an a) (C.an c) (C.an b) (C.an d) i * Om G (fun r s => C.of (C.ri a) r * C.of (C.ri b) s * (C.of (C.ri c) r * C.of (C.ri d) s)) (0 + i)
  · exact (sum_eq_zero fun j hj => by rw [(g.hzz _ ha _ hc _ hb _ hd).resolve_left (not_not.2 h) j (mem_range.1 hj),zero_mul]).symm
  --> h : ¬hz (C.an a) (C.an c) (C.an b) (C.an d) = 0
  --> ⊢ ∑ j ∈ range 9, hh (C.an a) (C.an c) (C.an b) (C.an d) j * C.r2 (min (C.ri a) (C.ri c)) (max (C.ri a) (C.ri c)) (min (C.ri b) (C.ri d)) (max (C.ri b) (C.ri d)) j = …
  have e (u v i) : C.oo (min u v) (max u v) i = C.of u (G.nd i)*C.of v (G.nd i) := by rcases le_total u v with h|h <;> simp [h,C.oo_,rn_eq,ov_eq,mul_comm]
  simp only [C.r2_,C.r1_,min_le_max,and_self,if_true,rn_eq,e,Om,zero_add]; sd; sx
lemma b3_eq (g : Glob) (t) {a b} (ha : a < C.M) (hb : b < C.M) : C.b3 t a b = I (m2 G) fun w => r12 w*C.eS t w*(C.Ph a w.1*C.Ph b w.2) := by
  have := sr (n := G.L) fun j _ => master4 g ((C.es_bp t j).mul (C.of_bp (C.ri a) (C.ri b))) (c := 0) (d := 0) (C.lay2 _ ha) (by omega) (C.lay2 _ hb) (by omega) j
  --> this : ∑ i ∈ range G.L, ∑ i_1 ∈ range 9, hh (C.an a) 0 (C.an b) 0 i_1 * Om G (fun r s => C.es t i r s * (C.of (C.ri a) r * C.of (C.ri b) s)) (i + i_1) = ∑ i ∈ range G.L, I (m2 G) fun w => r12 w * (C.es t i w.1.1 w.2.1 * (C.of (C.ri a) w.1.1 * C.of (C.ri b) w.2.1)) * dot w.1.2 w.2.2 ^ i * (Y (C.an a) w.1.2 * Y 0 w.1.2 * (Y (C.an b) w.2.2 * Y 0 w.2.2))
  refine Eq.trans ?_ (this.trans ?_)
  --> ⊢ C.b3 t a b = ∑ i ∈ range G.L, ∑ i_1 ∈ range 9, hh (C.an a) 0 (C.an b) 0 i_1 * Om G (fun r s => C.es t i r s * (C.of (C.ri a) r * C.of (C.ri b) s)) (i + i_1)
  · simp only [C.b3_,C.b2_,C.b1_,V_eq,ov_eq,Om]; sd; rw [sc4 (range G.L)]; sx
  --> ⊢ (∑ i ∈ range G.L, I (m2 G) fun w => r12 w * (C.es t i w.1.1 w.2.1 * (C.of (C.ri a) w.1.1 * C.of (C.ri b) w.2.1)) * dot w.1.2 w.2.2 ^ i * (Y (C.an a) w.1.2 * Y 0 w.1.2 * (Y (C.an b) w.2.2 * Y 0 w.2.2))) = …
  iin; /-> ⊢ (I (m2 G) fun x => ∑ i ∈ range G.L, r12 x * (C.es t i x.1.1 x.2.1 * (C.of (C.ri a) x.1.1 * C.of (C.ri b) x.2.1)) * dot x.1.2 x.2.2 ^ i * (Y (C.an a) x.1.2 * Y 0 x.1.2 * (Y (C.an b) x.2.2 * Y 0 x.2.2))) = … -/ exact I_ext fun w => by simp only [eS,Ph,Y_zero]; sd; /-> w : XX × XX  ⊢ ∑ x ∈ range G.L, r12 w * (C.es t x w.1.1 w.2.1 * (C.of (C.ri a) w.1.1 * C.of (C.ri b) w.2.1)) * dot w.1.2 w.2.2 ^ x * (Y (C.an a) w.1.2 * 1 * (Y (C.an b) w.2.2 * 1)) = ∑ i ∈ range G.L, r12 w * (C.es t i w.1.1 w.2.1 * dot w.1.2 w.2.2 ^ i) * (C.of (C.ri a) w.1.1 * Y (C.an a) w.1.2 * (C.of (C.ri b) w.2.1 * Y (C.an b) w.2.2)) -/ sx
lemma tt_eq (t u) : ∑ j ∈ range G.L, ∑ i ∈ range G.n, ∑ e ∈ range G.n, C.V t i e j*C.ev u i e j = I (m2 G) fun w => r12 w*C.eS t w*C.eS u w := by
  have := sr (n := G.L) fun j _ => sr (n := G.L) fun m _ => master1 ((C.es_bp t m).mul (C.es_bp u j)) (m+j)
  --> this : ∑ i ∈ range G.L, ∑ i_1 ∈ range G.L, Om G (fun r s => C.es t i_1 r s * C.es u i r s) (i_1 + i) = ∑ i ∈ range G.L, ∑ i_1 ∈ range G.L, I (m2 G) fun w => r12 w * (C.es t i_1 w.1.1 w.2.1 * C.es u i w.1.1 w.2.1) * dot w.1.2 w.2.2 ^ (i_1 + i)
  refine Eq.trans ?_ (this.trans ?_)
  --> ⊢ … = ∑ i ∈ range G.L, ∑ i_1 ∈ range G.L, Om G (fun r s => C.es t i_1 r s * C.es u i r s) (i_1 + i)
  · refine sr fun j _ => ?_; simp only [V_eq,ev_eq,Om]; sd; rw [sc3 (range G.L)]; /-> j : ℕ;  x✝ : j < G.L  ⊢ ∑ x ∈ range G.n, ∑ x_1 ∈ range G.n, ∑ i ∈ range G.L, G.W x x_1 (i + j) * C.es t i (G.nd x) (G.nd x_1) * C.es u j (G.nd x) (G.nd x_1) = ∑ b ∈ range G.n, ∑ c ∈ range G.n, ∑ a ∈ range G.L, G.W b c (a + j) * (C.es t a (G.nd b) (G.nd c) * C.es u j (G.nd b) (G.nd c)) -/ sx
  --> ⊢ (∑ i ∈ range G.L, ∑ i_1 ∈ range G.L, I (m2 G) fun w => r12 w * (C.es t i_1 w.1.1 w.2.1 * C.es u i w.1.1 w.2.1) * dot w.1.2 w.2.2 ^ (i_1 + i)) = …
  iin; /-> ⊢ (I (m2 G) fun x => ∑ i ∈ range G.L, ∑ i_1 ∈ range G.L, r12 x * (C.es t i_1 x.1.1 x.2.1 * C.es u i x.1.1 x.2.1) * dot x.1.2 x.2.2 ^ (i_1 + i)) = … -/ exact I_ext fun w => by simp only [eS]; sd; /-> w : XX × XX  ⊢ ∑ i ∈ range G.L, ∑ i_1 ∈ range G.L, r12 w * (C.es t i_1 w.1.1 w.2.1 * C.es u i w.1.1 w.2.1) * dot w.1.2 w.2.2 ^ (i_1 + i) = ∑ x ∈ range G.L, ∑ i ∈ range G.L, r12 w * (C.es t i w.1.1 w.2.1 * dot w.1.2 w.2.2 ^ i) * (C.es u x w.1.1 w.2.1 * dot w.1.2 w.2.2 ^ x) -/ sx
def Xi (s i : ℕ) (w : XX × XX) := (C.Ph (C.pa s i) w.1*C.Ph (C.pb s i) w.2+C.Ph (C.pb s i) w.1*C.Ph (C.pa s i) w.2)/2
@[fun_prop] lemma Xi_pb (s i) : PB (C.Xi s i) := by unfold Xi; /-> ⊢ PB fun w => (C.Ph (C.pa s i) w.1 * C.Ph (C.pb s i) w.2 + C.Ph (C.pb s i) w.1 * C.Ph (C.pa s i) w.2) / 2 -/ fp
lemma r5_eq (g : Glob) {s i u j} (hs : s < 8) (hi : i < C.nb s) (hu : u < 8) (hj : j < C.nb u) : C.r5 (C.pa s i) (C.pb s i) (C.pa u j) (C.pb u j) = I (m2 G) fun w => r12 w*C.Xi s i w*C.Xi u j w := by
  obtain ⟨a,b⟩ := C.prs s hs i hi; obtain ⟨c,d⟩ := C.prs u hu j hj
  --> a : C.pa s i < C.M;  b : C.pb s i < C.M;  c : C.pa u j < C.M;  d : C.pb u j < C.M
  simp (disch := assumption) only [C.r5_,C.r4_eq g]; iin; exact I_ext fun w => by unfold Xi; /-> w : XX × XX  ⊢ (long) -/ ring
lemma bb_eq (g : Glob) (t) {s i} (hs : s < 8) (hi : i < C.nb s) : C.bb s i t = I (m2 G) fun w => r12 w*C.eS t w*C.Xi s i w := by
  obtain ⟨a,b⟩ := C.prs s hs i hi
  --> a : C.pa s i < C.M;  b : C.pb s i < C.M
  simp (disch := assumption) only [C.bb_,C.b3_eq g]; iin; /-> ⊢ (I (m2 G) fun x => (r12 x * C.eS t x * (C.Ph (C.pa s i) x.1 * C.Ph (C.pb s i) x.2) + r12 x * C.eS t x * (C.Ph (C.pb s i) x.1 * C.Ph (C.pa s i) x.2)) / 2) = … -/ exact I_ext fun w => by unfold Xi; /-> w : XX × XX  ⊢ (r12 w * C.eS t w * (C.Ph (C.pa s i) w.1 * C.Ph (C.pb s i) w.2) + r12 w * C.eS t w * (C.Ph (C.pb s i) w.1 * C.Ph (C.pa s i) w.2)) / 2 = r12 w * C.eS t w * ((C.Ph (C.pa s i) w.1 * C.Ph (C.pb s i) w.2 + C.Ph (C.pb s i) w.1 * C.Ph (C.pa s i) w.2) / 2) -/ ring
lemma om_eq (u b) : C.om u b = I (nu G) fun r => C.of u r*r^b := by
  simp only [C.om_,← nu_mom]; iin; /-> ⊢ (I (nu G) fun x => ∑ i ∈ range G.K, C.o u i * x ^ (i + b)) = I (nu G) fun r => C.of u r * r ^ b -/ exact I_ext fun r => by unfold of pl; sd; /-> r : ℝ  ⊢ ∑ i ∈ range G.K, C.o u i * r ^ (i + b) = ∑ i ∈ range G.K, C.o u i * r ^ i * r ^ b -/ sx
lemma Sm_eq (g : Glob) {p q} (a : p < C.M) (b : q < C.M) : C.Sm p q = I (mX G) fun z => C.Ph p z*C.Ph q z := by
  rw [I_prod (by fp)]; simp only [Ph,mul_mul_mul_comm _ (Y _ _),← I_cm,Y_orth g (C.lay2 _ a) (C.lay2 _ b),C.Sm_]
  --> ⊢ (if C.an p = C.an q then ∑ b ∈ range G.K, C.o (C.ri q) b * C.om (C.ri p) b else 0) = I (nu G) fun x => C.of (C.ri p) x * C.of (C.ri q) x * if C.an p = C.an q then 1 else 0
  split_ifs
  --> h✝ : C.an p = C.an q
  --> ⊢ ∑ b ∈ range G.K, C.o (C.ri q) b * C.om (C.ri p) b = I (nu G) fun x => C.of (C.ri p) x * C.of (C.ri q) x * 1
  · simp only [om_eq]; iin; /-> ⊢ (I (nu G) fun x => ∑ i ∈ range G.K, C.o (C.ri q) i * (C.of (C.ri p) x * x ^ i)) = … -/ exact I_ext fun r => by rw [of.eq_1 C (C.ri q),pl]; sd; /-> r : ℝ  ⊢ ∑ i ∈ range G.K, C.o (C.ri q) i * (C.of (C.ri p) r * r ^ i) = ∑ i ∈ range G.K, C.of (C.ri p) r * (C.o (C.ri q) i * r ^ i) * 1 -/ sx
  --> h✝ : ¬C.an p = C.an q  ⊢ 0 = I (nu G) fun x => C.of (C.ri p) x * C.of (C.ri q) x * 0
  simp
end Cert

end
section
section
variable {G : Grid}
structure IsCl (G : Grid) (f g h : XX → ℝ) : Prop where
  pf : PB f
  pg : PB g
  ph : PB h
  wk : ∀ n, dot n n = 1 → ((fun r => f (r,n),fun r => g (r,n)) ∈ Wk G)
  sm : ∀ r, ContDiff ℝ ∞ fun n => f (r,n)
  lap : ∀ r n, dot n n = 1 → h (r,n) = Lap (fun n => f (r,n)) n
def CL (G : Grid) : Submodule ℝ ((XX → ℝ) × (XX → ℝ) × (XX → ℝ)) where
  carrier := {u | IsCl G u.1 u.2.1 u.2.2}
  zero_mem' := ⟨.const _,.const _,.const _,fun _ _ => (Wk G).zero_mem,fun _ => contDiff_const,by simp [Lap,Lr,Dv_const]⟩
  add_mem' a b := ⟨a.1.add b.1,a.2.add b.2,a.3.add b.3,fun n h => (Wk G).add_mem (a.4 n h) (b.4 n h),fun r => (a.5 r).add (b.5 r),fun r n h => by simp [Lap_add (a.5 r) (b.5 r),a.6 r n h,b.6 r n h]⟩
  smul_mem' c u a := ⟨(PB.const c).mul a.1,(PB.const c).mul a.2,(PB.const c).mul a.3,fun n h => (Wk G).smul_mem c (a.4 n h),fun r => (a.5 r).const_smul c,fun r n h => by simp [Lap_cm c (a.5 r),a.6 r n h]⟩
def uf (u : CL G) (z : XX) := u.1.1 z
def ug (u : CL G) (z : XX) := u.1.2.1 z
def uh (u : CL G) (z : XX) := u.1.2.2 z
lemma cl (u : CL G) : IsCl G (uf u) (ug u) (uh u) := u.2
@[fun_prop] lemma uf_pb (u : CL G) : PB (uf u) := u.2.1
@[fun_prop] lemma ug_pb (u : CL G) : PB (ug u) := u.2.2
@[fun_prop] lemma uh_pb (u : CL G) : PB (uh u) := u.2.3
def ray (u : CL G) {n} (h : dot n n = 1) : Wk G := ⟨_,(cl u).wk n h⟩
def pwv (u : CL G) (a : ℕ) : Wk G := ⟨(fun r => I sg fun n => Y a n*uf u (r,n),fun r => I sg fun n => Y a n*ug u (r,n)),by dsimp; fp,by dsimp; fp,fun b => by
  --> ⊢ (I (nu G) fun r => r ^ b * ((fun r => I sg fun n => Y a n * uf u (r, n), fun r => I sg fun n => Y a n * ug u (r, n)).2 r + (↑b + 1 - G.k * r) * (fun r => I sg fun n => Y a n * uf u (r, n), fun r => I sg fun n => Y a n * ug u (r, n)).1 r)) = 0
  dsimp only; iin; rw [I_swap _ (by fp),I_ae (g := fun _ => 0) sg_ae,I_zero]
  --> ⊢ ∀ (x : Space), dot x x = 1 → (I (nu G) fun x_1 => x_1 ^ b * (Y a x * ug u (x_1, x) + (↑b + 1 - G.k * x_1) * (Y a x * uf u (x_1, x)))) = 0
  intro n h; rw [← mul_zero (Y a n),← wk (ray u h) b,I_cm]; /-> n : Space;  h : dot n n = 1  ⊢ (I (nu G) fun x => x ^ b * (Y a n * ug u (x, n) + (↑b + 1 - G.k * x) * (Y a n * uf u (x, n)))) = I (nu G) fun x => Y a n * (x ^ b * (wg (ray u h) x + (↑b + 1 - G.k * x) * wf (ray u h) x)) -/ exact I_ext fun r => by simp only [wf,wg,ray]; /-> r : ℝ  ⊢ r ^ b * (Y a n * ug u (r, n) + (↑b + 1 - G.k * r) * (Y a n * uf u (r, n))) = Y a n * (r ^ b * (ug u (r, n) + (↑b + 1 - G.k * r) * uf u (r, n))) -/ ring⟩
lemma parse (g : Glob) {f h : Space → ℝ} (a : PB f) (b : PB h) (x y : ℕ → ℝ) (hx : ∀ a, I sg (fun n => Y a n*f n) = x a) (hy : ∀ a, I sg (fun n => Y a n*h n) = y a) :
    I sg (fun n => (f n-∑ a ∈ range 25, Y a n*x a)*(h n-∑ a ∈ range 25, Y a n*y a)) = I sg (fun n => f n*h n)-∑ a ∈ range 25, x a*y a := by
  trans I sg (fun n => f n*h n)-∑ a ∈ range 25, y a*I sg (fun n => Y a n*f n)-∑ a ∈ range 25, x a*(I sg (fun n => Y a n*h n)-I sg fun n => Y a n*∑ a ∈ range 25, Y a n*y a)
  --> ⊢ … = ((I sg fun n => f n * h n) - ∑ a ∈ range 25, y a * I sg fun n => Y a n * f n) - ∑ a ∈ range 25, x a * ((I sg fun n => Y a n * h n) - I sg fun n => Y a n * ∑ a ∈ range 25, Y a n * y a)
  · iin; refine I_ext fun n => ?_; rw [sub_mul,mul_sub (f n)]; congr 1; (· congr 1; sd; sx); rw [sum_mul]; /-> n : Space  ⊢ ∑ i ∈ range 25, Y i n * x i * (h n - ∑ a ∈ range 25, Y a n * y a) = ∑ i ∈ range 25, x i * (Y i n * h n - Y i n * ∑ a ∈ range 25, Y a n * y a) -/ sx
  --> ⊢ ((I sg fun n => f n * h n) - ∑ a ∈ range 25, y a * I sg fun n => Y a n * f n) - ∑ a ∈ range 25, x a * ((I sg fun n => Y a n * h n) - I sg fun n => Y a n * ∑ a ∈ range 25, Y a n * y a) = …
  have k (a) (ha : a < 25) : (I sg fun n => Y a n*∑ a ∈ range 25, Y a n*y a) = y a := Y_co g ha y fun n _ => by sd; /-> a : ℕ;  ha : a < 25;  n : Space;  x✝ : dot n n = 1  ⊢ ∑ i ∈ range 25, Y a n * (Y i n * y i) = ∑ a_1 ∈ range 25, y a_1 * (Y a_1 n * Y a n) -/ sx
  rw [sub_sub,← sum_add_distrib]; congr 1; /-> ⊢ ∑ x_1 ∈ range 25, ((y x_1 * I sg fun n => Y x_1 n * f n) + x x_1 * ((I sg fun n => Y x_1 n * h n) - I sg fun n => Y x_1 n * ∑ a ∈ range 25, Y a n * y a)) = ∑ a ∈ range 25, x a * y a -/ exact sr fun a ha => by rw [k a ha,hx,hy]; /-> a : ℕ;  ha : a < 25  ⊢ y a * x a + x a * (y a - y a) = x a * y a -/ ring
variable (C : Cert G)
def Cert.q3 : CL G →ₗ[ℝ] CL G →ₗ[ℝ] ℝ := by
  refine LinearMap.mk₂ ℝ (fun u v => I (mX G) fun z => (1+C.cw*z.1^4)/2*(ug u z*ug v z+uh u z*uf v z)+C.cw*z.1^4*(uf u z*ug v z+ug u z*uf v z)+C.pot 0 z.1*(uf u z*uf v z)) ?_ ?_ ?_ ?_ <;>
  intros <;> (try rw [smul_eq_mul]) <;> iin <;> exact I_ext fun r => by simp [uf,ug,uh]; ring
lemma q3_ap (u v) : C.q3 u v = I (mX G) fun z => (1+C.cw*z.1^4)/2*(ug u z*ug v z+uh u z*uf v z)+C.cw*z.1^4*(uf u z*ug v z+ug u z*uf v z)+C.pot 0 z.1*(uf u z*uf v z) := rfl
lemma uh_lap (u : CL G) (r) (f : Space → ℝ) : I sg (fun n => uh u (r,n)*f n) = I sg fun n => Lap (fun n => uf u (r,n)) n*f n := I_ae sg_ae fun n h => by rw [(cl u).lap r n h]
lemma q3_s (u v) : C.q3 u v = C.q3 v u := by
  simp (disch := fp) only [q3_ap,I_prod]; refine I_ext fun r => ?_; iout
  --> r : ℝ  ⊢ (long)
  rw [uh_lap,uh_lap,Lap_symm ((cl u).sm r) ((cl v).sm r)]; simp only [mul_comm,add_comm]
def Cert.cc (a i : ℕ) : CL G →ₗ[ℝ] ℝ := by
  refine ⟨⟨fun u => I (mX G) fun z => C.of (C.ro (ll a)+i) z.1*Y a z.2*(z.1*uf u z),?_⟩,?_⟩ <;>
  intros <;> (try dsimp) <;> iin <;> exact I_ext fun r => by simp [uf]; ring
lemma cc_ap (a i u) : C.cc a i u = I (mX G) fun z => C.of (C.ro (ll a)+i) z.1*Y a z.2*(z.1*uf u z) := rfl
def Cert.qq : CL G →ₗ[ℝ] CL G →ₗ[ℝ] ℝ := C.q3-∑ a ∈ range 25, ∑ i ∈ range (C.nl (ll a)), ∑ j ∈ range (C.nl (ll a)), C.As (C.ro (ll a)+i) (C.ro (ll a)+j) • (C.cc a j).smulRight (C.cc a i)
lemma qq_ap (u v) : C.qq u v = C.q3 u v-∑ a ∈ range 25, ∑ i ∈ range (C.nl (ll a)), ∑ j ∈ range (C.nl (ll a)), C.As (C.ro (ll a)+i) (C.ro (ll a)+j)*(C.cc a j u*C.cc a i v) := by simp [Cert.qq]
lemma qq_s (u v) : C.qq u v = C.qq v u := by
  rw [qq_ap,qq_ap,q3_s]; congr 1; refine sr fun a _ => ?_; rw [sum_comm]; simp only [C.As_]; /-> a : ℕ;  x✝ : a < 25  ⊢ ∑ x ∈ range (C.nl (ll a)), ∑ x_1 ∈ range (C.nl (ll a)), (C.Am (C.ro (ll a) + x_1) (C.ro (ll a) + x) + C.Am (C.ro (ll a) + x) (C.ro (ll a) + x_1)) / 2 * ((C.cc a x) u * (C.cc a x_1) v) = ∑ x ∈ range (C.nl (ll a)), ∑ x_1 ∈ range (C.nl (ll a)), (C.Am (C.ro (ll a) + x) (C.ro (ll a) + x_1) + C.Am (C.ro (ll a) + x_1) (C.ro (ll a) + x)) / 2 * ((C.cc a x_1) v * (C.cc a x) u) -/ sx
lemma qq_p (g : Glob) (u) : 0 ≤ C.qq u u := by
  have c (a i) : C.cc a i u = C.cm (pwv u a) (C.ro (ll a)+i) := by
    rw [cc_ap,I_prod (by fp)]; simp only [Cert.cm,wm,wf,pwv]; iin; /-> ⊢ (I (nu G) fun x => I sg fun y => C.of (C.ro (ll a) + i) x * Y a y * (x * uf u (x, y))) = I (nu G) fun x => I sg fun x_1 => ∑ i_1 ∈ range G.K, C.o (C.ro (ll a) + i) i_1 * (x ^ (i_1 + 1) * (Y a x_1 * uf u (x, x_1))) -/ exact I_ext fun r => I_ext fun n => by unfold Cert.of pl; sd; /-> r : ℝ;  n : Space  ⊢ ∑ i_1 ∈ range G.K, C.o (C.ro (ll a) + i) i_1 * r ^ i_1 * Y a n * (r * uf u (r, n)) = ∑ i_1 ∈ range G.K, C.o (C.ro (ll a) + i) i_1 * (r ^ (i_1 + 1) * (Y a n * uf u (r, n))) -/ sx
  rw [qq_ap,sub_nonneg]
  --> ⊢ ∑ a ∈ range 25, ∑ i ∈ range (C.nl (ll a)), ∑ j ∈ range (C.nl (ll a)), C.As (C.ro (ll a) + i) (C.ro (ll a) + j) * ((C.cc a j) u * (C.cc a i) u) ≤ (C.q3 u) u
  refine (sum_le_sum fun a _ => (Eq.le (by simp only [c]; sx)).trans (radial C (ll a) (by linarith [ll_lt a]) (pwv u a))).trans ?_
  --> ⊢ ∑ i ∈ range 25, ((C.fQ (↑(ll i) * (↑(ll i) + 1)) 0 0) (pwv u i)) (pwv u i) ≤ (C.q3 u) u
  let F (r n) := uf u (r,n)-∑ a ∈ range 25, Y a n*wf (pwv u a) r
  let H (r n) := ug u (r,n)-∑ a ∈ range 25, Y a n*wg (pwv u a) r
  have k : 0 ≤ I sg fun n => I (nu G) fun r => (1+C.cw*r^4)/2*(H r n*H r n)+2*C.cw*r^4*(F r n*H r n)+C.pot 30 r*(F r n*F r n) := I_pos' sg_ae fun n h => by
    --> n : Space;  h : dot n n = 1
    --> ⊢ 0 ≤ I (nu G) fun r => (1 + C.cw * r ^ 4) / 2 * (H r n * H r n) + 2 * C.cw * r ^ 4 * (F r n * H r n) + C.pot 30 r * (F r n * F r n)
    have := radial C 5 (by omega) (ray u h-∑ a ∈ range 25, Y a n • pwv u a)
    --> this : ∑ i ∈ range (C.nl 5), ∑ j ∈ range (C.nl 5), C.As (C.ro 5 + i) (C.ro 5 + j) * C.cm (ray u h - ∑ a ∈ range 25, Y a n • pwv u a) (C.ro 5 + i) * C.cm (ray u h - ∑ a ∈ range 25, Y a n • pwv u a) (C.ro 5 + j) ≤ ((C.fQ (↑5 * (↑5 + 1)) 0 0) (ray u h - ∑ a ∈ range 25, Y a n • pwv u a)) (ray u h - ∑ a ∈ range 25, Y a n • pwv u a)
    rw [C.lay0.2.2.1,sum_range_zero] at this
    --> this : 0 ≤ ((C.fQ (↑5 * (↑5 + 1)) 0 0) (ray u h - ∑ a ∈ range 25, Y a n • pwv u a)) (ray u h - ∑ a ∈ range 25, Y a n • pwv u a)
    refine this.trans (I_ext fun r => ?_).le
    --> r : ℝ  ⊢ (long)
    have a : wf (ray u h-∑ a ∈ range 25, Y a n • pwv u a) r = F r n := by simp [F,wf,ray,Prod.fst_sum]
    have b : wg (ray u h-∑ a ∈ range 25, Y a n • pwv u a) r = H r n := by simp [H,wg,ray,Prod.snd_sum]
    rw [a,b]; simp only [Cert.pot]; push_cast; /-> ⊢ ((1 + C.cw * r ^ 4) / 2 - 0) * (H r n * H r n) + C.cw * r ^ 4 * (F r n * H r n + H r n * F r n) + (5 * (5 + 1) * (1 + C.cw * r ^ 4) / 2 - r - C.e0 * r ^ 2 + C.cw * (C.q1 * r ^ 5 - C.Bw * r ^ 3) - 0 * G.k ^ 2 * r ^ 2 + 0 * r) * (F r n * F r n) = … + (30 * (1 + C.cw * r ^ 4) / 2 - r - C.e0 * r ^ 2 + C.cw * (C.q1 * r ^ 5 - C.Bw * r ^ 3)) * (F r n * F r n) -/ ring
  simp only [F,H] at k
  rw [I_swap _ (by fp)] at k
  refine (le_add_of_nonneg_right k).trans ?_
  simp only [Cert.fQ,fm_ap]; rw [q3_ap,I_prod (by fp),I_sum _ (by fp),I_add (by fp) (by fp)]
  refine I_le nu_ae fun r _ => ?_
  --> r : ℝ;  x✝ : 0 < r  ⊢ (long)
  have an := mul_le_mul_of_nonneg_left (angular g ((cl u).sm r) (by fp)) (show 0 ≤ (1+C.cw*r^4)/2 by have := C.pos.2.2.1; /-> this : 0 ≤ C.cw -/ positivity)
  --> an : (1 + C.cw * r ^ 4) / 2 * (∑ a ∈ range 25, (↑(ll a) * (↑(ll a) + 1) - 30) * (I sg fun n => Y a n * uf u (r, n)) ^ 2 + 30 * I sg fun n => uf u (r, n) * uf u (r, n)) ≤ (1 + C.cw * r ^ 4) / 2 * I sg fun n => Lap (fun n => uf u (r, n)) n * uf u (r, n)
  --> ⊢ (long)
  have ef (a) : I sg (fun n => Y a n*uf u (r,n)) = wf (pwv u a) r := rfl
  have eg (a) : I sg (fun n => Y a n*ug u (r,n)) = wg (pwv u a) r := rfl
  dsimp only; iout
  rw [parse g (by fp) (by fp) _ _ eg eg,parse g (by fp) (by fp) _ _ ef eg,parse g (by fp) (by fp) _ _ ef ef,uh_lap]
  simp only [ef,sum_range_succ,sum_range_zero,Cert.pot,mul_comm (ug u _) (uf u _)] at an ⊢; linarith
def el (G : Grid) {m} (hm : dot m m = 1) (a j : ℕ) : CL G := ⟨(fun z => dot z.2 m^j*z.1^a,fun z => dot z.2 m^j*((a-G.k*z.1)*z.1^a),fun z => z.1^a*(j*(j+1)*dot z.2 m^j-j*(j-1)*dot z.2 m^(j-2))),
  by dsimp; fp,by dsimp; fp,by dsimp; fp,fun n _ => (dot n m^j • mon G a).2,by dsimp; fp,fun r n h => by simp only [mul_comm _ (r^a)]; /-> ⊢ r ^ a * (↑j * (↑j + 1) * dot n m ^ j - ↑j * (↑j - 1) * dot n m ^ (j - 2)) = Lap (fun n => r ^ a * dot n m ^ j) n -/ rw [Lap_cm _ (by fp),Lap_pow j h hm]⟩
lemma pk_z (l) {j} (h : 5 ≤ j) : pk l j = 0 := by obtain ⟨j,rfl⟩ := Nat.exists_eq_add_of_le' h; /-> h : 5 ≤ j + 5  ⊢ pk l (j + 5) = 0 -/ simp [pk]
lemma qq_el (g : Glob) {m} (hm : dot m m = 1) {a j} (ha : a < G.K-6) (hj : j < G.L) (v) : C.qq (el G hm (a+1) j) v =
    I (mX G) fun z => (∑ s ∈ range 7, (∑ e ∈ range G.K, C.RO s e a*z.1^e)*∑ i ∈ range G.L, ao s i j*dot z.2 m^i)*(z.1*uf v z) := by
  have c (b i) (hb : b < 25) : C.cc b i (el G hm (a+1) j) = C.om (C.ro (ll b)+i) (a+1+1)*(Y b m*ph (ll b) j) := by
    rw [cc_ap,I_prod (by fp),C.om_eq,← zs_Y g hm hb,I_mc]; iin; /-> ⊢ (I (nu G) fun x => I sg fun y => C.of (C.ro (ll b) + i) x * Y b y * (x * uf (el G hm (a + 1) j) (x, y))) = I (nu G) fun x => I sg fun x_1 => C.of (C.ro (ll b) + i) x * x ^ (a + 1 + 1) * (dot x_1 m ^ j * Y b x_1) -/ exact I_ext fun r => I_ext fun n => by simp only [uf,el]; /-> r : ℝ;  n : Space  ⊢ C.of (C.ro (ll b) + i) r * Y b n * (r * (dot n m ^ j * r ^ (a + 1))) = C.of (C.ro (ll b) + i) r * r ^ (a + 1 + 1) * (dot n m ^ j * Y b n) -/ ring
  rw [qq_ap,sr fun b hb => sr fun i hi => show _ = Y b m*ph (ll b) j*C.Ao (ll b) i (a+1)*C.cc b i v by simp only [c _ _ hb,C.Ao_,if_pos hi]; sd; /-> ⊢ ∑ x ∈ range (C.nl (ll b)), C.As (C.ro (ll b) + i) (C.ro (ll b) + x) * (C.om (C.ro (ll b) + x) (a + 1 + 1) * (Y b m * ph (ll b) j) * (C.cc b i) v) = ∑ i_1 ∈ range (C.nl (ll b)), Y b m * ph (ll b) j * (C.As (C.ro (ll b) + i) (C.ro (ll b) + i_1) * C.om (C.ro (ll b) + i_1) (a + 1 + 1)) * (C.cc b i) v -/ sx]
  --> ⊢ (C.q3 (el G hm (a + 1) j)) v - ∑ i ∈ range 25, ∑ i_1 ∈ range (C.nl (ll i)), Y i m * ph (ll i) j * C.Ao (ll i) i_1 (a + 1) * (C.cc i i_1) v = …
  have q : C.q3 (el G hm (a+1) j) v = I (mX G) fun z => ((∑ d ∈ range 7, C.co 0 0 0 (a+1) d*z.1^(a+d))*dot z.2 m^j+(1+C.cw*z.1^4)/2*z.1^a*(j*(j+1)*dot z.2 m^j-j*(j-1)*dot z.2 m^(j-2)))*(z.1*uf v z) := by
    rw [← sub_eq_zero,q3_ap]; iin; rw [I_prod (by fp),I_swap _ (by fp),I_ae (g := fun _ => 0) sg_ae,I_zero]
    intro n h; refine Eq.trans ?_ (mul_eq_zero_of_right (dot n m^j) (sub_eq_zero.2 (fQ_mon C 0 0 0 (a+1) (ray v h))))
    --> n : Space;  h : dot n n = 1  ⊢ (long)
    simp only [Cert.fQ,fm_ap,wm]; iin; refine I_ext fun r => ?_
    --> r : ℝ  ⊢ (long)
    simp only [wf,wg,mon,ray,uf,ug,uh,el,sum_range_succ,sum_range_zero]; ring
  simp only [q,cc_ap]; iin; refine I_ae (ae2 nu_ae sg_ae) fun ⟨r,n⟩ ⟨_,h⟩ => ?_
  --> x✝¹ : XX;  r : ℝ;  n : Space;  x✝ : 0 < (r, n).1 ∧ dot (r, n).2 (r, n).2 = 1;  left✝ : 0 < (r, n).1
  --> h : dot (r, n).2 (r, n).2 = 1  ⊢ (long)
  dsimp only at h ⊢
  --> h : dot n n = 1
  --> ⊢ ((∑ d ∈ range 7, C.co 0 0 0 (a + 1) d * r ^ (a + d)) * dot n m ^ j + (1 + C.cw * r ^ 4) / 2 * r ^ a * (↑j * (↑j + 1) * dot n m ^ j - ↑j * (↑j - 1) * dot n m ^ (j - 2))) * (r * uf v (r, n)) - ∑ i ∈ range 25, ∑ i_1 ∈ range (C.nl (ll i)), … * (C.of (C.ro (ll i) + i_1) r * Y i n * (r * uf v (r, n))) = (∑ s ∈ range 7, (∑ e ∈ range G.K, C.RO s e a * r ^ e) * ∑ i ∈ range G.L, ao s i j * dot n m ^ i) * (r * uf v (r, n))
  have r5 (f : ℕ → ℝ) : ∑ e ∈ range G.K, (∑ d ∈ range 7, if e = a+d then f d else 0)*r^e = ∑ d ∈ range 7, f d*r^(a+d) := by
    simp only [sum_mul]; rw [sum_comm]; /-> ⊢ ∑ y ∈ range 7, ∑ x ∈ range G.K, (if x = a + y then f y else 0) * r ^ x = ∑ d ∈ range 7, f d * r ^ (a + d) -/ exact sr fun d hd => by simp [show a+d < G.K by omega]
  have lo : ∑ s ∈ range 5, (∑ e ∈ range G.K, C.RO s e a*r^e)*∑ i ∈ range G.L, ao s i j*dot n m^i = -∑ b ∈ range 25, ∑ i ∈ range (C.nl (ll b)), Y b m*ph (ll b) j*C.Ao (ll b) i (a+1)*(C.of (C.ro (ll b)+i) r*Y b n) := by
    trans ∑ s ∈ range 5, (-∑ i ∈ range (C.nl s), C.Ao s i (a+1)*C.of (C.ro s+i) r)*(ph s j*∑ a ∈ range 25, (if ll a = s then 1 else 0)*(Y a n*Y a m))
    --> ⊢ … = ∑ s ∈ range 5, (-∑ i ∈ range (C.nl s), C.Ao s i (a + 1) * C.of (C.ro s + i) r) * (ph s j * ∑ a ∈ range 25, (if ll a = s then 1 else 0) * (Y a n * Y a m))
    · refine sr fun s hs => ?_; simp only [C.RO_,ao,if_pos hs,Y_add g hs h hm]; congr 1
      --> s : ℕ;  hs : s < 5
      --> ⊢ ∑ x ∈ range G.K, (-∑ i ∈ range (C.nl s), C.o (C.ro s + i) x * C.Ao s i (a + 1)) * r ^ x = -…
      · simp only [Cert.of,pl,← sum_neg_distrib]; sd; rw [sum_comm]; simp only [← sum_neg_distrib]; /-> ⊢ ∑ y ∈ range (C.nl s), ∑ x ∈ range G.K, -(C.o (C.ro s + y) x * C.Ao s y (a + 1)) * r ^ x = ∑ x ∈ range (C.nl s), ∑ x_1 ∈ range G.K, -(C.Ao s x (a + 1) * (C.o (C.ro s + x) x_1 * r ^ x_1)) -/ sx
      --> s : ℕ;  hs : s < 5
      --> ⊢ ∑ x ∈ range G.L, pk s x * ph s j * dot n m ^ x = ph s j * ∑ j ∈ range 5, pk s j * dot n m ^ j
      rw [← sum_subset (range_mono (show 5 ≤ G.L by linarith [G.L9])) fun i _ hi => by simp [pk_z s (j := i) (by simpa using hi)]]; sd; /-> ⊢ ∑ x ∈ range 5, pk s x * ph s j * dot n m ^ x = ∑ i ∈ range 5, ph s j * (pk s i * dot n m ^ i) -/ sx
    --> ⊢ ∑ s ∈ range 5, (-∑ i ∈ range (C.nl s), C.Ao s i (a + 1) * C.of (C.ro s + i) r) * (ph s j * ∑ a ∈ range 25, (if ll a = s then 1 else 0) * (Y a n * Y a m)) = …
    simp only [mul_sum,← sum_neg_distrib]; rw [sum_comm]; refine sr fun b _ => ?_
    --> b : ℕ;  x✝ : b < 25
    --> ⊢ ∑ x ∈ range 5, (∑ x_1 ∈ range (C.nl x), -(C.Ao x x_1 (a + 1) * C.of (C.ro x + x_1) r)) * (ph x j * ((if ll b = x then 1 else 0) * (Y b n * Y b m))) = ∑ x ∈ range (C.nl (ll b)), -(Y b m * ph (ll b) j * C.Ao (ll b) x (a + 1) * (C.of (C.ro (ll b) + x) r * Y b n))
    simp [ll_lt]; sd; /-> ⊢ ∑ i ∈ range (C.nl (ll b)), C.Ao (ll b) i (a + 1) * C.of (C.ro (ll b) + i) r * (ph (ll b) j * (Y b n * Y b m)) = ∑ x ∈ range (C.nl (ll b)), … * (C.of (C.ro (ll b) + x) r * Y b n) -/ sx
  conv_rhs => rw [sum_range_succ,sum_range_succ,lo]
  --> ⊢ … = (-∑ b ∈ range 25, ∑ i ∈ range (C.nl (ll b)), Y b m * ph (ll b) j * C.Ao (ll b) i (a + 1) * (C.of (C.ro (ll b) + i) r * Y b n) + (∑ e ∈ range G.K, C.RO 5 e a * r ^ e) * ∑ i ∈ range G.L, ao 5 i j * dot n m ^ i + (∑ e ∈ range G.K, C.RO 6 e a * r ^ e) * ∑ i ∈ range G.L, ao 6 i j * dot n m ^ i) * (r * uf v (r, n))
  simp only [C.RO_,ao,Nat.reduceLT,Nat.reduceEqDiff,lt_irrefl,if_false,if_true,r5,← mul_assoc _ _ (r*uf v (r,n)),← sum_mul _ _ (r*uf v (r,n)),← sub_mul _ _ (r*uf v (r,n))]
  --> ⊢ (… + … - ∑ i ∈ range 25, ∑ i_1 ∈ range (C.nl (ll i)), … * (C.of (C.ro (ll i) + i_1) r * Y i n)) * (r * uf v (r, n)) = (… + (∑ d ∈ range 7, C.co 0 0 0 (a + 1) d * r ^ (a + d)) * ∑ x ∈ range G.L, ↑(if x = j then 1 else 0) * dot n m ^ x + (∑ d ∈ range 7, (if d = 0 then 1 / 2 else if d = 4 then C.cw / 2 else 0) * r ^ (a + d)) * ∑ x ∈ range G.L, lm x j * dot n m ^ x) * (r * uf v (r, n))
  congr 1; generalize (∑ b ∈ range 25, _ : ℝ) = w
  --> w : ℝ  ⊢ … - w = -w + … + …
  simp [lm,sub_mul,hj,show j-2 < G.L by omega,sum_range_succ]; ring
def Cert.cF (t : ℕ) (w : XX × XX) := ∑ j ∈ range G.L, ∑ b ∈ range G.K, ∑ a ∈ range (G.K-6), C.chi t a b j*(w.1.1^(a+2)*w.2.1^b*dot w.1.2 w.2.2^j)
@[fun_prop] lemma cF_pb (t) : PB (C.cF t) := by unfold Cert.cF; /-> ⊢ PB fun w => ∑ j ∈ range G.L, ∑ b ∈ range G.K, ∑ a ∈ range (G.K - 6), C.chi t a b j * (w.1.1 ^ (a + 2) * w.2.1 ^ b * dot w.1.2 w.2.2 ^ j) -/ fp
lemma chi_ex (g : Glob) (y : XX) (hm : dot y.2 y.2 = 1) (t) : ∃ c : CL G, (∀ z, z.1*uf c z = C.cF t (z,y)) ∧ ∀ v, C.qq c v = I (mX G) fun z => C.ef t (z,y)*(z.1*uf v z) := by
  refine ⟨∑ j ∈ range G.L, ∑ b ∈ range G.K, ∑ a ∈ range (G.K-6), (C.chi t a b j*y.1^b) • el G hm (a+1) j,fun z => ?_,fun v => ?_⟩
  --> z : XX
  --> ⊢ z.1 * uf (∑ j ∈ range G.L, ∑ b ∈ range G.K, ∑ a ∈ range (G.K - 6), (C.chi t a b j * y.1 ^ b) • el G hm (a + 1) j) z = C.cF t (z, y)
  · simp [uf,el,Prod.fst_sum,Cert.cF]; sd; /-> ⊢ ∑ x ∈ range G.L, ∑ x_1 ∈ range G.K, ∑ i ∈ range (G.K - 6), z.1 * (C.chi t i x_1 x * y.1 ^ x_1 * (dot z.2 y.2 ^ x * z.1 ^ (i + 1))) = ∑ x ∈ range G.L, ∑ x_1 ∈ range G.K, ∑ x_2 ∈ range (G.K - 6), C.chi t x_2 x_1 x * (z.1 ^ (x_2 + 2) * y.1 ^ x_1 * dot z.2 y.2 ^ x) -/ sx
  --> v : ↥(CL G)
  --> ⊢ (C.qq (∑ j ∈ range G.L, ∑ b ∈ range G.K, ∑ a ∈ range (G.K - 6), (C.chi t a b j * y.1 ^ b) • el G hm (a + 1) j)) v = …
  simp only [map_sum,map_smul,LinearMap.sum_apply,LinearMap.smul_apply,smul_eq_mul]
  --> ⊢ ∑ x ∈ range G.L, ∑ x_1 ∈ range G.K, ∑ x_2 ∈ range (G.K - 6), C.chi t x_2 x_1 x * y.1 ^ x_1 * (C.qq (el G hm (x_2 + 1) x)) v = …
  rw [sr fun j hj => sr fun b _ => sr fun a ha => by rw [qq_el C g hm ha hj]]; iin; refine I_ext fun z => ?_
  --> z : XX
  --> ⊢ ∑ i ∈ range G.L, ∑ i_1 ∈ range G.K, ∑ i_2 ∈ range (G.K - 6), C.chi t i_2 i_1 i * y.1 ^ i_1 * ((∑ s ∈ range 7, (∑ e ∈ range G.K, C.RO s e i_2 * z.1 ^ e) * ∑ i_3 ∈ range G.L, ao s i_3 i * dot z.2 y.2 ^ i_3) * (z.1 * uf v z)) = C.ef t (z, y) * (z.1 * uf v z)
  have ec (j b e) : C.ec t j b e = ∑ s ∈ range 7, ∑ a ∈ range (G.K-6), C.RO s e a*∑ i ∈ range G.L, ao s j i*C.chi t a b i := by
    rw [C.ec_]; refine sr fun s _ => ?_; simp only [C.ca_]; split_ifs with h; simp [ao,h.1,pk_z s h.2]; /-> s : ℕ;  x✝ : s < 7;  h : ¬(s < 5 ∧ 5 ≤ j)  ⊢ ∑ x ∈ range (G.K - 6), C.RO s e x * ∑ i ∈ range G.L, ao s j i * C.chi t x b i = ∑ x ∈ range (G.K - 6), C.RO s e x * ∑ i ∈ range G.L, ao s j i * C.chi t x b i -/ rfl
  simp only [Cert.ef,Cert.er,pl,ec,sum_mul_sum]; sd; simp only [← sum_product']
  refine sum_nbij' (fun (i,b,a,s,e,j) => (j,b,e,s,a,i)) (fun (j,b,e,s,a,i) => (i,b,a,s,e,j)) (by simp +contextual) (by simp +contextual) (by simp) (by simp) fun _ _ => by dsimp only; ring
lemma g3_eq (t u) : ∑ j ∈ range G.L, ∑ b ∈ range G.K, ∑ e ∈ range G.K, C.ec t j b e*C.g3 u j b e = I (m2 G) fun w => C.ef t w*C.cF u w := by
  have k (a b j) : G.mu a*G.mu b*ix j = I (m2 G) fun w => w.1.1^a*w.2.1^b*dot w.1.2 w.2.2^j := by
    rw [m2_eq (by fp)]; /-> ⊢ G.mu a * G.mu b * ix j = I (nu G) fun r => I (nu G) fun s => I (sg.prod sg) fun p => ((r, p.1), s, p.2).1.1 ^ a * ((r, p.1), s, p.2).2.1 ^ b * dot ((r, p.1), s, p.2).1.2 ((r, p.1), s, p.2).2.2 ^ j -/ simp only [← I_cm,← I_mc,arch2,nu_mom]
  have l (j b e) : C.g3 u j b e = I (m2 G) fun w => w.1.1^e*w.2.1^b*dot w.1.2 w.2.2^j*C.cF u w := by
    trans ∑ i ∈ range G.L, ∑ m ∈ range G.K, ∑ a ∈ range (G.K-6), C.chi u a m i*(G.mu (e+a+2)*G.mu (b+m)*ix (j+i))
    --> ⊢ C.g3 u j b e = ∑ i ∈ range G.L, ∑ m ∈ range G.K, ∑ a ∈ range (G.K - 6), C.chi u a m i * (G.mu (e + a + 2) * G.mu (b + m) * ix (j + i))
    · simp only [C.g3_,C.g2_,C.g1_]; sd; /-> ⊢ ∑ x ∈ range G.L, ∑ x_1 ∈ range G.K, ∑ i ∈ range (G.K - 6), ix (j + x) * (G.mu (b + x_1) * (G.mu (e + i + 2) * C.chi u i x_1 x)) = … -/ sx
    --> ⊢ ∑ i ∈ range G.L, ∑ m ∈ range G.K, ∑ a ∈ range (G.K - 6), C.chi u a m i * (G.mu (e + a + 2) * G.mu (b + m) * ix (j + i)) = …
    simp only [k]; iin; /-> ⊢ (I (m2 G) fun x => ∑ i ∈ range G.L, ∑ i_1 ∈ range G.K, ∑ i_2 ∈ range (G.K - 6), C.chi u i_2 i_1 i * (x.1.1 ^ (e + i_2 + 2) * x.2.1 ^ (b + i_1) * dot x.1.2 x.2.2 ^ (j + i))) = … -/ exact I_ext fun w => by unfold Cert.cF; sd; /-> w : XX × XX  ⊢ ∑ i ∈ range G.L, ∑ i_1 ∈ range G.K, ∑ i_2 ∈ range (G.K - 6), C.chi u i_2 i_1 i * (w.1.1 ^ (e + i_2 + 2) * w.2.1 ^ (b + i_1) * dot w.1.2 w.2.2 ^ (j + i)) = ∑ x ∈ range G.L, ∑ x_1 ∈ range G.K, ∑ i ∈ range (G.K - 6), … * (C.chi u i x_1 x * (w.1.1 ^ (i + 2) * w.2.1 ^ x_1 * dot w.1.2 w.2.2 ^ x)) -/ sx
  simp only [l]; iin; /-> ⊢ (I (m2 G) fun x => ∑ i ∈ range G.L, ∑ i_1 ∈ range G.K, ∑ i_2 ∈ range G.K, C.ec t i i_1 i_2 * (x.1.1 ^ i_2 * x.2.1 ^ i_1 * dot x.1.2 x.2.2 ^ i * C.cF u x)) = … -/ exact I_ext fun w => by simp only [Cert.ef,Cert.er,pl]; sd; /-> w : XX × XX  ⊢ ∑ i ∈ range G.L, ∑ i_1 ∈ range G.K, ∑ i_2 ∈ range G.K, C.ec t i i_1 i_2 * (w.1.1 ^ i_2 * w.2.1 ^ i_1 * dot w.1.2 w.2.2 ^ i * C.cF u w) = ∑ x ∈ range G.L, ∑ x_1 ∈ range G.K, ∑ i ∈ range G.K, C.ec t x x_1 i * w.1.1 ^ i * w.2.1 ^ x_1 * dot w.1.2 w.2.2 ^ x * C.cF u w -/ sx
lemma goer (g : Glob) (y : XX) (hm : dot y.2 y.2 = 1) (x : ℕ → ℝ) (c : ℝ) (u) :
    I (mX G) (fun z => (∑ t ∈ range C.NT, x t*C.ef t (z,y))*(2*c*(z.1*uf u z)-c^2*∑ t ∈ range C.NT, x t*C.cF t (z,y))) ≤ C.qq u u := by
  choose f a b using chi_ex C g y hm
  --> f : ℕ → ↥(CL G);  a : ∀ (t : ℕ) (z : XX), z.1 * uf (f t) z = C.cF t (z, y)
  --> b : ∀ (t : ℕ) (v : ↥(CL G)), (C.qq (f t)) v = I (mX G) fun z => C.ef t (z, y) * (z.1 * uf v z)
  obtain ⟨v,hv⟩ : ∃ v, v = ∑ t ∈ range C.NT, x t • f t := ⟨_,rfl⟩
  have a (z : XX) : ∑ t ∈ range C.NT, x t*C.cF t (z,y) = z.1*uf v z := by simp [← a,hv,uf,Prod.fst_sum]; sd; /-> ⊢ ∑ x_1 ∈ range C.NT, x x_1 * (z.1 * (↑(f x_1)).1 z) = ∑ i ∈ range C.NT, z.1 * (x i * (↑(f i)).1 z) -/ sx
  have b (u) : C.qq v u = I (mX G) fun z => (∑ t ∈ range C.NT, x t*C.ef t (z,y))*(z.1*uf u z) := by
    simp only [hv,map_sum,map_smul,LinearMap.sum_apply,LinearMap.smul_apply,smul_eq_mul,b]; iin; /-> ⊢ (I (mX G) fun x_1 => ∑ i ∈ range C.NT, x i * (C.ef i (x_1, y) * (x_1.1 * uf u x_1))) = … -/ exact I_ext fun _ => by sd; /-> ⊢ ∑ i ∈ range C.NT, x i * (C.ef i (x✝, y) * (x✝.1 * uf u x✝)) = ∑ i ∈ range C.NT, x i * C.ef i (x✝, y) * (x✝.1 * uf u x✝) -/ sx
  have := qq_p C g (u-c • v); simp [qq_s C u v] at this
  --> this : c * ((C.qq v) u - c * (C.qq v) v) ≤ (C.qq u) u - c * (C.qq v) u
  refine le_trans (b := 2*c*C.qq v u-c^2*C.qq v v) (Eq.le ?_) (by linarith)
  --> ⊢ … = 2 * c * (C.qq v) u - c ^ 2 * (C.qq v) v
  simp only [a,b]; iin; /-> ⊢ (I (mX G) fun z => … * (2 * c * (z.1 * uf u z) - c ^ 2 * (z.1 * uf v z))) = I (mX G) fun x_1 => 2 * c * ((∑ t ∈ range C.NT, x t * C.ef t (x_1, y)) * (x_1.1 * uf u x_1)) - c ^ 2 * ((∑ t ∈ range C.NT, x t * C.ef t (x_1, y)) * (x_1.1 * uf v x_1)) -/ exact I_ext fun _ => by ring
def Cert.AA (p q : ℕ) := if C.an p = C.an q then C.As (C.ri p) (C.ri q) else 0
lemma qq_eq (u) : C.qq u u = C.q3 u u-∑ p ∈ range C.M, ∑ q ∈ range C.M, C.AA p q*(I (mX G) (fun z => C.Ph p z*(z.1*uf u z))*I (mX G) (fun z => C.Ph q z*(z.1*uf u z))) := by
  have k (f : ℕ → ℕ → ℝ) : ∑ p ∈ range C.M, f (C.an p) (C.ri p) = ∑ a ∈ range 25, ∑ i ∈ range (C.nl (ll a)), f a (C.ro (ll a)+i) := by
    rw [← C.lay0.2.1]
    --> ⊢ ∑ p ∈ range (C.off 25), f (C.an p) (C.ri p) = ∑ a ∈ range 25, ∑ i ∈ range (C.nl (ll a)), f a (C.ro (ll a) + i)
    suffices ∀ n ≤ 25, ∑ p ∈ range (C.off n), f (C.an p) (C.ri p) = ∑ a ∈ range n, ∑ i ∈ range (C.nl (ll a)), f a (C.ro (ll a)+i) from this _ le_rfl
    --> ⊢ ∀ n ≤ 25, ∑ p ∈ range (C.off n), f (C.an p) (C.ri p) = ∑ a ∈ range n, …
    intro n h; induction n with
    --> h : 0 ≤ 25
    --> ⊢ ∑ p ∈ range (C.off 0), f (C.an p) (C.ri p) = ∑ a ∈ range 0, ∑ i ∈ range (C.nl (ll a)), f a (C.ro (ll a) + i)
    | zero => simp [C.lay0.1]
    --> n : ℕ
    --> ih : n ≤ 25 → ∑ p ∈ range (C.off n), f (C.an p) (C.ri p) = ∑ a ∈ range n, ∑ i ∈ range (C.nl (ll a)), f a (C.ro (ll a) + i)
    --> h : n + 1 ≤ 25  ⊢ ∑ p ∈ range (C.off (n + 1)), f (C.an p) (C.ri p) = ∑ a ∈ range (n + 1), …
    | succ n ih => obtain ⟨a,b⟩ := C.lay1 n h; rw [a,sum_range_add,ih (by omega),sum_range_succ]; congr 1; /-> a : C.off (n + 1) = C.off n + C.nl (ll n);  b : ∀ i < C.nl (ll n), C.an (C.off n + i) = n ∧ C.ri (C.off n + i) = C.ro (ll n) + i  ⊢ ∑ x ∈ range (C.nl (ll n)), f (C.an (C.off n + x)) (C.ri (C.off n + x)) = ∑ i ∈ range (C.nl (ll n)), f n (C.ro (ll n) + i) -/ exact sr fun i hi => by rw [(b i hi).1,(b i hi).2]
  rw [qq_ap]; congr 1; symm
  --> ⊢ … = ∑ a ∈ range 25, ∑ i ∈ range (C.nl (ll a)), ∑ j ∈ range (C.nl (ll a)), C.As (C.ro (ll a) + i) (C.ro (ll a) + j) * ((C.cc a j) u * (C.cc a i) u)
  let c (a i) := I (mX G) fun z => C.of i z.1*Y a z.2*(z.1*uf u z)
  refine (k fun a i => ∑ q ∈ range C.M, (if a = C.an q then C.As i (C.ri q) else 0)*(c a i*c (C.an q) (C.ri q))).trans (sr fun a ha => sr fun i _ => ?_)
  --> a : ℕ;  ha : a < 25;  i : ℕ;  x✝ : i < C.nl (ll a)
  --> ⊢ ∑ q ∈ range C.M, (if a = C.an q then C.As (C.ro (ll a) + i) (C.ri q) else 0) * (c a (C.ro (ll a) + i) * c (C.an q) (C.ri q)) = …
  rw [k fun b j => (if a = b then C.As (C.ro (ll a)+i) j else 0)*(c a _*c b j)]; simp [ha,cc_ap,c]; /-> ⊢ ∑ x ∈ range (C.nl (ll a)), C.As (C.ro (ll a) + i) (C.ro (ll a) + x) * ((I (mX G) fun z => C.of (C.ro (ll a) + i) z.1 * Y a z.2 * (z.1 * uf u z)) * I (mX G) fun z => C.of (C.ro (ll a) + x) z.1 * Y a z.2 * (z.1 * uf u z)) = ∑ j ∈ range (C.nl (ll a)), … * ((I (mX G) fun z => C.of (C.ro (ll a) + j) z.1 * Y a z.2 * (z.1 * uf u z)) * I (mX G) fun z => C.of (C.ro (ll a) + i) z.1 * Y a z.2 * (z.1 * uf u z)) -/ sx
end

end
section
abbrev Cf (n : ℕ) := Fin n → Space
def cns {n} (x : Space) (y : Cf n) : Cf (n+1) := Fin.cons x y
def tl {n} (x : Cf (n+1)) : Cf n := fun i => x i.succ
section
variable {n : ℕ}
@[simp] lemma cns0 (x) (y : Cf n) : cns x y 0 = x := rfl
@[simp] lemma cnsS (x) (y : Cf n) (i : Fin n) : cns x y i.succ = y i := rfl
@[simp] lemma cns1 (x) (y : Cf (n+1)) : cns x y 1 = y 0 := rfl
@[simp] lemma tl_cns (x) (y : Cf n) : tl (cns x y) = y := rfl
@[simp] lemma cns_tl (x : Cf (n+1)) : cns (x 0) (tl x) = x := Fin.cons_self_tail x
@[fun_prop] lemma cns_sm {E : Type} [NormedAddCommGroup E] [NormedSpace ℝ E] {f : E → Space} {g : E → Cf n} (a : ContDiff ℝ ∞ f) (b : ContDiff ℝ ∞ g) : ContDiff ℝ ∞ fun x => cns (f x) (g x) :=
  contDiff_pi.2 (Fin.cases a (contDiff_pi.1 b))
@[fun_prop] lemma cns_c {E : Type} [TopologicalSpace E] {f : E → Space} {g : E → Cf n} (a : Continuous f) (b : Continuous g) : Continuous fun x => cns (f x) (g x) := a.finCons b
lemma fub (f : Cf (n+1) → ℝ) : (Integrable f ↔ Integrable (fun p : Space × Cf n => f (cns p.1 p.2)) (volume.prod volume)) ∧ ∫ x, f x = ∫ p : Space × Cf n, f (cns p.1 p.2) ∂(volume.prod volume) := by
  have m := (volume_preserving_piFinSuccAbove (fun _ : Fin (n+1) => Space) 0).symm
  --> m : MeasurePreserving (⇑(MeasurableEquiv.piFinSuccAbove (fun x => Space) 0).symm) volume volume
  have e (p : Space × Cf n) : cns p.1 p.2 = (MeasurableEquiv.piFinSuccAbove (fun _ : Fin (n+1) => Space) 0).symm p := by simp [cns,Fin.consEquiv]
  --> e : ∀ (p : Space × Cf n), cns p.1 p.2 = (MeasurableEquiv.piFinSuccAbove (fun x => Space) 0).symm p
  simp only [e]; /-> ⊢ (Integrable f volume ↔ Integrable (fun p => f ((MeasurableEquiv.piFinSuccAbove (fun x => Space) 0).symm p)) (volume.prod volume)) ∧ ∫ (x : Cf (n + 1)), f x = ∫ (p : Space × Cf n), f ((MeasurableEquiv.piFinSuccAbove (fun x => Space) 0).symm p) ∂volume.prod volume -/ exact ⟨(m.integrable_comp_emb (MeasurableEquiv.measurableEmbedding _)).symm,(m.integral_comp' f).symm⟩
lemma fub1 {f : Cf (n+1) → ℝ} (h : Integrable f) : Integrable (fun y => ∫ x, f (cns x y)) ∧ ∫ x, f x = ∫ y, ∫ x, f (cns x y) :=
  ⟨((fub f).1.1 h).integral_prod_right,(fub f).2.trans (integral_prod_symm _ ((fub f).1.1 h))⟩
lemma fub2 {f : Cf (n+1) → ℝ} (h : Integrable f) : ∫ x, f x = ∫ x, ∫ y, f (cns x y) := (fub f).2.trans (integral_prod _ ((fub f).1.1 h))
def pm (s : Equiv.Perm (Fin n)) (x : Cf n) : Cf n := fun i => x (s i)
@[fun_prop] lemma pm_sm (s : Equiv.Perm (Fin n)) : ContDiff ℝ ∞ (pm s) := by unfold pm; /-> ⊢ ContDiff ℝ ∞ fun x i => x (s i) -/ fp
@[fun_prop] lemma pm_c (s : Equiv.Perm (Fin n)) : Continuous (pm s) := by unfold pm; /-> ⊢ Continuous fun x i => x (s i) -/ fp
lemma pm_mp (s : Equiv.Perm (Fin n)) : MeasurePreserving (pm s) := (volume_measurePreserving_piCongrLeft (fun _ => Space) s).symm
lemma pm_int (s : Equiv.Perm (Fin n)) (f : Cf n → ℝ) : ∫ x, f (pm s x) = ∫ x, f x := (volume_measurePreserving_piCongrLeft (fun _ => Space) s).symm.integral_comp' f
lemma pm_ig (s : Equiv.Perm (Fin n)) {f : Cf n → ℝ} (h : Integrable f) : Integrable fun x => f (pm s x) := (pm_mp s).integrable_comp_of_integrable h
lemma pm_sw (x y) (z : Cf n) : pm (.swap 0 1) (cns x (cns y z)) = cns y (cns x z) := by
  funext i; /-> i : Fin (n + 1 + 1)  ⊢ pm (Equiv.swap 0 1) (cns x (cns y z)) i = cns y (cns x z) i -/ refine Fin.cases ?_ (Fin.cases ?_ fun i => ?_) i <;> simp [pm,Equiv.swap_apply_def,Fin.succ_succ_ne_one]
def Sy (f : Cf n → ℝ) := ∀ s x, f (pm s x) = f x
lemma Sy.sw {f : Cf (n+2) → ℝ} (h : Sy f) (x y z) : f (cns x (cns y z)) = f (cns y (cns x z)) := by rw [← pm_sw,h]
lemma pm_two {i j : Fin (n+2)} (h : i ≠ j) : ∃ s : Equiv.Perm (Fin (n+2)), s 0 = i ∧ s 1 = j := by
  refine ⟨Equiv.swap (Equiv.swap 0 i 1) j*Equiv.swap 0 i,?_,by simp⟩
  have : (1 : Fin (n+2)) ≠ 0 := by simp
  simp only [Equiv.Perm.mul_apply]; grind
lemma cs_iff {E : Type} [NormedAddCommGroup E] [ProperSpace E] {f : E → ℝ} : HasCompactSupport f ↔ ∃ R, ∀ x, R < ‖x‖ → f x = 0 :=
  ⟨fun h => let ⟨R,_,k⟩ := h.exists_pos_le_norm; ⟨R,fun x h => k x h.le⟩,fun ⟨R,h⟩ => .intro (isCompact_closedBall 0 R) (by simpa)⟩
lemma cs_bd {f : Cf (n+1) → ℝ} (h : HasCompactSupport f) : ∃ R, ∀ x y, R < ‖x‖ ∨ R < ‖y‖ → f (cns x y) = 0 := by
  obtain ⟨R,h⟩ := cs_iff.1 h
  --> R : ℝ;  h : ∀ (x : Cf (n + 1)), R < ‖x‖ → f x = 0
  exact ⟨R,fun x y k => h _ (k.elim (·.trans_le (norm_le_pi_norm (cns x y) 0)) (·.trans_le (pi_norm_comp_le (cns x y) Fin.succ)))⟩
lemma cs_l {f : Cf (n+1) → ℝ} (h : HasCompactSupport f) (y) : HasCompactSupport fun x => f (cns x y) := let ⟨R,h⟩ := cs_bd h; cs_iff.2 ⟨R,fun _ k => h _ _ (.inl k)⟩
lemma cs_r {f : Cf (n+1) → ℝ} (h : HasCompactSupport f) (x) : HasCompactSupport fun y => f (cns x y) := let ⟨R,h⟩ := cs_bd h; cs_iff.2 ⟨R,fun _ k => h _ _ (.inr k)⟩
structure CC {E : Type} [TopologicalSpace E] (f : E → ℝ) : Prop where
  c : Continuous f
  s : HasCompactSupport f
def cof (φ : Space → ℝ) (f : Cf (n+1) → ℝ) (y : Cf n) := ∫ x, φ x*f (cns x y)
lemma CC.cof {φ} (a : LocallyIntegrable φ) {f : Cf (n+1) → ℝ} (h : CC f) : CC (cof φ f) := by
  obtain ⟨R,k⟩ := cs_bd h.2
  --> R : ℝ;  k : ∀ (x : Space) (y : Cf n), R < ‖x‖ ∨ R < ‖y‖ → f (cns x y) = 0
  refine ⟨?_,cs_iff.2 ⟨R,fun y hy => by simp [_root_.cof,k _ y (.inr hy)]⟩⟩
  --> ⊢ Continuous (_root_.cof φ f)
  exact continuousOn_univ.1 <| continuousOn_integral_bilinear_of_locally_integrable_of_compact_support (ContinuousLinearMap.mul ℝ ℝ) (f := fun y x => f (cns x y)) (isCompact_closedBall 0 R) (h.1.comp (cns_c continuous_snd continuous_fst)).continuousOn (fun y x _ hx => k _ _ (.inl (by simpa using hx))) (a.integrableOn_isCompact (isCompact_closedBall _ _))
lemma cou_loc : LocallyIntegrable fun x : Space => ‖x‖⁻¹ := locallyIntegrable_of_norm_le_rpow (C := 1) (α := 1) (by simp) (by simp) (by simp [Real.rpow_neg_one]) (Measurable.aestronglyMeasurable (by fp))
lemma cou_3 {f : Space → ℝ} (h : CC f) (y) : Integrable fun x => ‖x-y‖⁻¹*f x := by
  simpa using (cou_loc.integrable_smul_right_of_hasCompactSupport (g := fun x => f (x+y)) (h.1.comp (by fp)) (h.2.comp_homeomorph (Homeomorph.addRight y))).comp_sub_right y
lemma cou_n {f : Cf (n+1) → ℝ} (h : CC f) {c : Cf n → Space} (hc : Continuous c) (b : ∀ y, ‖c y‖ ≤ ‖y‖) : Integrable fun x => ‖x 0-c (tl x)‖⁻¹*f x := by
  have fc := h.1
  --> fc : Continuous f
  obtain ⟨R,k⟩ := cs_bd h.2
  --> R : ℝ;  k : ∀ (x : Space) (y : Cf n), R < ‖x‖ ∨ R < ‖y‖ → f (cns x y) = 0
  rw [(fub _).1]; simp only [cns0,tl_cns]
  --> ⊢ Integrable (fun p => ‖p.1 - c p.2‖⁻¹ * f (cns p.1 p.2)) (volume.prod volume)
  refine (integrable_prod_iff' (Measurable.aestronglyMeasurable (Measurable.mul (by fp) (Continuous.measurable (by fp))))).2 ⟨.of_forall fun y => cou_3 ⟨by fp,cs_l h.2 y⟩ (c y),?_⟩
  --> ⊢ Integrable (fun y => ∫ (x : Space), ‖((fun p => ‖p.1 - c p.2‖⁻¹) * fun p => f (cns p.1 p.2)) (x, y)‖) volume
  have := CC.cof cou_loc (f := fun x => ‖f (cns (x 0+c (tl x)) (tl x))‖) ⟨by unfold tl; fp,cs_iff.2 ⟨2*|R|,fun x hx => by
    --> x : Cf (n + 1);  hx : 2 * |R| < ‖x‖  ⊢ ‖f (cns (x 0 + c (tl x)) (tl x))‖ = 0
    rw [k,norm_zero]; by_contra! z; refine hx.not_ge ((pi_norm_le_iff_of_nonneg (by positivity)).2 (Fin.cases ?_ fun i => ?_))
    --> z : ‖x 0 + c (tl x)‖ ≤ R ∧ ‖tl x‖ ≤ R  ⊢ ‖x 0‖ ≤ 2 * |R|
    · linarith [norm_le_add_norm_add (x 0) (c (tl x)),b (tl x),le_abs_self R]
    --> z : ‖x 0 + c (tl x)‖ ≤ R ∧ ‖tl x‖ ≤ R;  i : Fin n  ⊢ ‖x i.succ‖ ≤ 2 * |R|
    · exact (norm_le_pi_norm (tl x) i).trans (by linarith [le_abs_self R,abs_nonneg R])⟩⟩
  --> this : CC (cof (fun x => ‖x‖⁻¹) fun x => ‖f (cns (x 0 + c (tl x)) (tl x))‖)
  refine (this.1.integrable_of_hasCompactSupport this.2).congr (.of_forall fun y => ?_)
  --> y : Cf n  ⊢ cof (fun x => ‖x‖⁻¹) (fun x => ‖f (cns (x 0 + c (tl x)) (tl x))‖) y = … y
  dsimp only; rw [← integral_add_right_eq_self _ (c y)]; /-> ⊢ … = ∫ (x : Space), ‖… (x + c y, y)‖ ∂volume -/ simp [cof]
lemma CC.pm {f : Cf n → ℝ} (h : CC f) (s) : CC fun x => f (pm s x) := ⟨h.1.comp (pm_c s),h.2.comp_homeomorph (Homeomorph.piCongrLeft (Y := fun _ => Space) s).symm⟩
lemma pm_inv (s) (x : Cf n) : pm s⁻¹ (pm s x) = x := by funext i; /-> i : Fin n  ⊢ pm s⁻¹ (pm s x) i = x i -/ simp [pm]
lemma cou_i {f : Cf (n+1) → ℝ} (h : CC f) (i) : Integrable fun x => ‖x i‖⁻¹*f x := by
  have := pm_ig (.swap 0 i) (cou_n (h.pm (Equiv.swap 0 i)⁻¹) (c := fun _ => 0) (by fp) (by simp))
  --> this : Integrable (fun x => ‖pm (Equiv.swap 0 i) x 0 - 0‖⁻¹ * f (pm (Equiv.swap 0 i)⁻¹ (pm (Equiv.swap 0 i) x))) volume
  simp only [pm_inv] at this; /-> this : Integrable (fun x => ‖pm (Equiv.swap 0 i) x 0 - 0‖⁻¹ * f x) volume -/ simpa [pm] using this
lemma cou_ij {f : Cf (n+2) → ℝ} (h : CC f) (i j) : Integrable fun x => ‖x i-x j‖⁻¹*f x := by
  by_cases e : i = j; /-> e : i = j -/ simp [e]
  --> e : ¬i = j
  obtain ⟨s,rfl,rfl⟩ := pm_two e
  --> s : Equiv.Perm (Fin (n + 2));  e : ¬s 0 = s 1
  --> ⊢ Integrable (fun x => ‖x (s 0) - x (s 1)‖⁻¹ * f x) volume
  have := pm_ig s (cou_n (h.pm s⁻¹) (c := fun y => y 0) (by fp) fun y => norm_le_pi_norm y 0)
  --> this : Integrable (fun x => ‖pm s x 0 - tl (pm s x) 0‖⁻¹ * f (pm s⁻¹ (pm s x))) volume
  simp only [pm_inv] at this; /-> this : Integrable (fun x => ‖pm s x 0 - tl (pm s x) 0‖⁻¹ * f x) volume -/ exact this
end
def Psd {ι : Type} (s : Finset ι) (m : ι → ι → ℝ) := ∀ x : ι → ℝ, 0 ≤ ∑ i ∈ s, ∑ j ∈ s, x i*m i j*x j
lemma Psd.mul {ι : Type} {s : Finset ι} {a b} (ha : Psd s a) (hb : Psd s b) (sy : ∀ i j, b i j = b j i) : 0 ≤ ∑ i ∈ s, ∑ j ∈ s, a i j*b i j := …  -- left out, as it's proved elsewhere

end
section
section
variable {n : ℕ}
def L2 (n : ℕ) : Submodule ℝ (Cf n → ℝ) := ⟨⟨⟨{f | MemLp f 2 volume},fun a b => MemLp.add a b⟩,MemLp.zero⟩,fun c f a => MemLp.const_smul a c⟩
lemma l2i (u v : L2 n) : Integrable fun x => u.1 x*v.1 x := MemLp.integrable_mul u.2 v.2
def ip : L2 n →ₗ[ℝ] L2 n →ₗ[ℝ] ℝ := by
  refine LinearMap.mk₂ ℝ (fun u v => ∫ x, u.1 x*v.1 x) ?_ ?_ ?_ ?_ <;> intros <;>
  (first | rw [smul_eq_mul,← integral_const_mul] | rw [← integral_add (l2i _ _) (l2i _ _)]) <;> congr 1 <;> ext <;> simp <;> ring
lemma ip_ap (u v : L2 n) : ip u v = ∫ x, u.1 x*v.1 x := rfl
lemma ip_s (u v : L2 n) : ip u v = ip v u := by simp only [ip_ap,mul_comm]
lemma ip_p (u : L2 n) : 0 ≤ ip u u := integral_nonneg fun _ => mul_self_nonneg _
macro "bl" l:(Lean.Parser.Tactic.location)? : tactic => `(tactic| simp only [map_sum,map_smul,map_sub,LinearMap.sum_apply,LinearMap.smul_apply,LinearMap.sub_apply,smul_eq_mul] $[$l]?)
lemma ip_sum {ι : Type} (s : Finset ι) (x : ι → ℝ) (u : ι → L2 n) : ip (∑ i ∈ s, x i • u i) (∑ i ∈ s, x i • u i) = ∑ i ∈ s, ∑ j ∈ s, x i*ip (u i) (u j)*x j := by
  bl; sd; rw [sum_comm]; /-> ⊢ ∑ y ∈ s, ∑ x_1 ∈ s, x x_1 * (x y * (ip (u y)) (u x_1)) = ∑ i ∈ s, ∑ j ∈ s, x i * (ip (u i)) (u j) * x j -/ sx
lemma Psd.ip {ι : Type} {s : Finset ι} {a} (h : Psd s a) (u : ι → L2 n) : 0 ≤ ∑ i ∈ s, ∑ j ∈ s, a i j*ip (u i) (u j) :=
  h.mul (fun x => ip_sum s x u ▸ ip_p _) fun _ _ => ip_s _ _
def Pm (s : Equiv.Perm (Fin n)) : L2 n →ₗ[ℝ] L2 n := ⟨⟨fun u => ⟨fun x => u.1 (pm s x),MemLp.comp_measurePreserving u.2 (pm_mp s)⟩,fun _ _ => rfl⟩,fun _ _ => rfl⟩
lemma Pm_ap (s) (u : L2 n) (x) : (Pm s u).1 x = u.1 (pm s x) := rfl
lemma ip_Pm (s) (u v : L2 n) : ip (Pm s u) (Pm s v) = ip u v := pm_int s fun x => u.1 x*v.1 x
structure Orb where
  f : ℕ → Space → ℝ
  l2 : ∀ p, MemLp (f p) 2 volume
  M : ℕ
  S : ℕ → ℕ → ℝ
  hS : ∀ p < M, ∀ q < M, ∫ x, f p x*f q x = S p q
  sub : Psd (range M) fun p q => (if p = q then 1 else 0)-S p q
variable (O : Orb)
def Orb.T (p : ℕ) (c : L2 n) : L2 (n+1) := ⟨fun x => O.f p (x 0)*c.1 (tl x),by
  --> ⊢ (fun x => O.f p (x 0) * ↑c (tl x)) ∈ L2 (n + 1)
  have m := volume_preserving_piFinSuccAbove (fun _ : Fin (n+1) => Space) 0
  --> m : MeasurePreserving (⇑(MeasurableEquiv.piFinSuccAbove (fun x => Space) 0)) volume volume
  have : MemLp (fun z : Space × Cf n => O.f p z.1*c.1 z.2) 2 (volume.prod volume) := (memLp_two_iff_integrable_sq ((O.l2 p).1.comp_fst.mul (And.left c.2).comp_snd)).2 (by simpa [mul_pow] using (O.l2 p).integrable_sq.mul_prod (MemLp.integrable_sq c.2))
  exact this.comp_measurePreserving m⟩
lemma T_ap (p) (c : L2 n) (x y) : (O.T p c).1 (cns x y) = O.f p x*c.1 y := rfl
lemma T_adj (p) (c : L2 n) (u) : ip (O.T p c) u = ∫ y, c.1 y*cof (O.f p) u.1 y := by
  rw [ip_ap,(fub1 (l2i _ _)).2]; /-> ⊢ ∫ (y : Cf n) (x : Space), ↑(O.T p c) (cns x y) * ↑u (cns x y) = ∫ (y : Cf n), ↑c y * cof (O.f p) (↑u) y -/ simp only [cof,← integral_const_mul,T_ap,mul_assoc,mul_left_comm]
lemma T_T {p q} (a : p < O.M) (b : q < O.M) (c d : L2 n) : ip (O.T p c) (O.T q d) = O.S p q*ip c d := by
  rw [T_adj,ip_ap,← integral_const_mul]; /-> ⊢ ∫ (y : Cf n), ↑c y * cof (O.f p) (↑(O.T q d)) y = ∫ (a : Cf n), O.S p q * (↑c a * ↑d a) -/ simp only [cof,T_ap,← mul_assoc,integral_mul_const,O.hS p a q b,mul_comm (O.S p q)]
def Rp (u : L2 (n+1)) (d : ℕ → L2 n) := ∀ p c, ip (O.T p c) u = ip c (d p)
lemma Rp.ex {O : Orb} {u : L2 (n+1)} {d} (h : Rp O u d) : ip (u-∑ p ∈ range O.M, O.T p (d p)) (u-∑ p ∈ range O.M, O.T p (d p)) =
    ip u u-∑ p ∈ range O.M, ip (d p) (d p)-∑ p ∈ range O.M, ∑ q ∈ range O.M, ((if p = q then 1 else 0)-O.S p q)*ip (d p) (d q) := by
  bl; simp only [ip_s u (O.T _ _),h _ _,sum_sub_distrib]; rw [sum_comm]; congr 1; rw [← sum_sub_distrib]
  --> ⊢ ∑ x ∈ range O.M, ((ip (d x)) (d x) - ∑ x_1 ∈ range O.M, (ip (O.T x (d x))) (O.T x_1 (d x_1))) = …
  refine sr fun p a => ?_; rw [sr fun q b => T_T O a b _ _]; /-> p : ℕ;  a : p < O.M  ⊢ (ip (d p)) (d p) - ∑ i ∈ range O.M, O.S p i * (ip (d p)) (d i) = … -/ simp [sub_mul,a]
lemma Rp.bes {O : Orb} {u : L2 (n+1)} {d} (h : Rp O u d) : ∑ p ∈ range O.M, ip (d p) (d p) ≤ ip u u := by
  linarith [h.ex ▸ ip_p _,O.sub.ip d]
lemma Orb.cc (p) {f : Cf (n+1) → ℝ} (h : CC f) : CC (cof (O.f p) f) := h.cof ((O.l2 p).locallyIntegrable one_le_two)
def CC.v {f : Cf n → ℝ} (h : CC f) : L2 n := ⟨f,h.1.memLp_of_hasCompactSupport h.2⟩
lemma Orb.rep {f : Cf (n+1) → ℝ} (h : CC f) : Rp O h.v fun p => (O.cc p h).v := fun _ _ => T_adj ..
def Orb.g1 (f : Cf (n+2) → ℝ) (p q : ℕ) := ∫ y, cof (O.f p) f y*cof (O.f q) f y
def Orb.g2 (f : Cf (n+2) → ℝ) (a b c d : ℕ) := ∫ y, cof (O.f b) (cof (O.f a) f) y*cof (O.f d) (cof (O.f c) f) y
variable {f : Cf (n+2) → ℝ} (h : CC f) (sy : Sy f)
include h
lemma posQ {X} (hX : Psd (range O.M) X) : 0 ≤ ∑ a ∈ range O.M, ∑ c ∈ range O.M, X a c*(O.g1 f a c-∑ b ∈ range O.M, O.g2 f a b c b) := by
  refine hX.mul (fun x => ?_) fun _ _ => by simp only [Orb.g1,Orb.g2,mul_comm]
  --> x : ℕ → ℝ
  have : Rp O (∑ a ∈ range O.M, x a • (O.cc a h).v) fun b => ∑ a ∈ range O.M, x a • (O.cc b (O.cc a h)).v := fun p c => by bl; /-> p : ℕ;  c : ↥(L2 n)  ⊢ ∑ x_1 ∈ range O.M, x x_1 * (ip (O.T p c)) ⋯.v = ∑ x_1 ∈ range O.M, x x_1 * (ip c) ⋯.v -/ simp only [O.rep _ _ _]
  refine (sub_nonneg.2 this.bes).trans_eq ?_
  --> ⊢ (ip (∑ a ∈ range O.M, x a • ⋯.v)) (∑ a ∈ range O.M, x a • ⋯.v) - ∑ p ∈ range O.M, (ip (∑ a ∈ range O.M, x a • ⋯.v)) (∑ a ∈ range O.M, x a • ⋯.v) = …
  simp only [ip_sum]; rw [sc3]; simp only [mul_sub,sub_mul,mul_sum,sum_mul,sum_sub_distrib]; /-> ⊢ ∑ i ∈ range O.M, ∑ j ∈ range O.M, x i * (ip ⋯.v) ⋯.v * x j - ∑ b ∈ range O.M, ∑ c ∈ range O.M, ∑ a ∈ range O.M, x b * (ip ⋯.v) ⋯.v * x c = ∑ x_1 ∈ range O.M, ∑ x_2 ∈ range O.M, x x_1 * O.g1 f x_1 x_2 * x x_2 - ∑ x_1 ∈ range O.M, ∑ x_2 ∈ range O.M, ∑ i ∈ range O.M, x x_1 * O.g2 f x_1 i x_2 i * x x_2 -/ rfl
lemma cross (p q r) (c) : ip (O.T p c) (Pm (.swap 0 1) (O.T r (O.cc q h).v)) = ip c (O.T r (O.cc p (O.cc q h)).v) := by
  rw [T_adj,ip_ap]; congr 1; ext y; congr 1; rw [← cns_tl y,cof]; simp only [Pm_ap,pm_sw,T_ap,mul_left_comm (O.f p _),integral_const_mul]; /-> y : Cf (n + 1)  ⊢ O.f r (y 0) * ∫ (a : Space), O.f p a * ↑⋯.v (cns a (tl y)) = O.f r (y 0) * ↑⋯.v (tl y) -/ rfl
include sy
lemma cof_s (a b) : cof (O.f a) (cof (O.f b) f) = cof (O.f b) (cof (O.f a) f) := by
  ext z; simp only [cof,← integral_const_mul]; rw [integral_integral_swap]
  --> z : Cf n
  --> ⊢ ∫ (y : Space) (x : Space), O.f a x * (O.f b y * f (cns y (cns x z))) = ∫ (x : Space) (a_1 : Space), O.f b x * (O.f a a_1 * f (cns a_1 (cns x z)))
  · congr 1; ext x; congr 1; ext y; rw [sy.sw]; /-> x y : Space  ⊢ O.f a y * (O.f b x * f (cns y (cns x z))) = O.f b x * (O.f a y * f (cns y (cns x z))) -/ ring
  --> z : Cf n
  --> ⊢ Integrable (Function.uncurry fun x a_1 => O.f a x * (O.f b a_1 * f (cns a_1 (cns x z)))) (volume.prod volume)
  obtain ⟨R,k⟩ := cs_bd h.2
  --> R : ℝ;  k : ∀ (x : Space) (y : Cf (n + 1)), R < ‖x‖ ∨ R < ‖y‖ → f (cns x y) = 0
  have u : MemLp (fun p : Space × Space => O.f a p.1*O.f b p.2) 2 (volume.prod volume) := (memLp_two_iff_integrable_sq ((O.l2 a).1.comp_fst.mul (O.l2 b).1.comp_snd)).2 (by simpa [mul_pow] using (O.l2 a).integrable_sq.mul_prod (O.l2 b).integrable_sq)
  simp only [← mul_assoc]
  --> ⊢ Integrable (Function.uncurry fun x a_1 => O.f a x * O.f b a_1 * f (cns a_1 (cns x z))) (volume.prod volume)
  have fc := h.1
  --> fc : Continuous f
  have v : MemLp (fun p : Space × Space => f (cns p.2 (cns p.1 z))) 2 (volume.prod volume) := by
    refine Continuous.memLp_of_hasCompactSupport (by fp) (cs_iff.2 ⟨R,fun p hp => ?_⟩)
    --> p : Space × Space;  hp : R < ‖p‖  ⊢ f (cns p.2 (cns p.1 z)) = 0
    rw [Prod.norm_def,lt_max_iff] at hp; rcases hp with e|e; (· rw [sy.sw,k _ _ (.inl e)]); /-> e : R < ‖p.2‖ -/ rw [k _ _ (.inl e)]
  exact (u.integrable_mul v :)
lemma Pm_sy (s) : Pm s h.v = h.v := Subtype.ext (funext (sy s))
lemma posQQ : 0 ≤ (∫ x, f x*f x)-2*∑ a ∈ range O.M, O.g1 f a a+∑ a ∈ range O.M, ∑ b ∈ range O.M, O.g2 f a b a b := by
  have : Rp O (Pm (.swap 0 1) (h.v-∑ a ∈ range O.M, O.T a (O.cc a h).v)) fun b => (O.cc b h).v-∑ a ∈ range O.M, O.T a (O.cc a (O.cc b h)).v := fun p c => by
    --> p : ℕ;  c : ↥(L2 (n + 1))
    --> ⊢ (ip (O.T p c)) ((Pm (Equiv.swap 0 1)) (h.v - ∑ a ∈ range O.M, O.T a ⋯.v)) = (ip c) ((fun b => ⋯.v - ∑ a ∈ range O.M, O.T a ⋯.v) p)
    bl; simp only [Pm_sy h sy,cross O h,O.rep _ _ _]; /-> ⊢ (ip c) ⋯.v - ∑ x ∈ range O.M, (ip c) (O.T x ⋯.v) = (ip c) ⋯.v - ∑ x ∈ range O.M, (ip c) (O.T x ⋯.v) -/ simp only [CC.v,cof_s O h sy p]
  have k := this.bes; rw [ip_Pm,(O.rep h).ex,sr fun b _ => (O.rep (O.cc b h)).ex] at k
  --> k : ∑ i ∈ range O.M, ((ip ⋯.v) ⋯.v - ∑ p ∈ range O.M, (ip ⋯.v) ⋯.v - ∑ p ∈ range O.M, ∑ q ∈ range O.M, ((if p = q then 1 else 0) - O.S p q) * (ip ⋯.v) ⋯.v) ≤ (ip h.v) h.v - ∑ p ∈ range O.M, (ip ⋯.v) ⋯.v - ∑ p ∈ range O.M, ∑ q ∈ range O.M, ((if p = q then 1 else 0) - O.S p q) * (ip ⋯.v) ⋯.v
  have q := posQ O h O.sub
  --> q : 0 ≤ ∑ a ∈ range O.M, ∑ c ∈ range O.M, ((if a = c then 1 else 0) - O.S a c) * (O.g1 f a c - ∑ b ∈ range O.M, O.g2 f a b c b)
  simp only [sum_sub_distrib,mul_sub,mul_sum] at k q; rw [← sc3] at q
  --> k : ∑ x ∈ range O.M, (ip ⋯.v) ⋯.v - ∑ x ∈ range O.M, ∑ p ∈ range O.M, (ip ⋯.v) ⋯.v - ∑ x ∈ range O.M, … ≤ (ip h.v) h.v - ∑ x ∈ range O.M, (ip ⋯.v) ⋯.v - …
  --> q : 0 ≤ ∑ x ∈ range O.M, ∑ x_1 ∈ range O.M, ((if x = x_1 then 1 else 0) - O.S x x_1) * O.g1 f x x_1 - ∑ a ∈ range O.M, ∑ b ∈ range O.M, ∑ c ∈ range O.M, ((if b = c then 1 else 0) - O.S b c) * O.g2 f b a c a
  have e (a b c) : O.g2 f a b c b = O.g2 f b a b c := by simp only [Orb.g2,cof_s O h sy b]
  rw [sr fun b _ => sr fun a _ => sr fun c _ => by rw [e]] at q
  --> q : 0 ≤ … - ∑ i ∈ range O.M, ∑ i_1 ∈ range O.M, ∑ i_2 ∈ range O.M, ((if i_1 = i_2 then 1 else 0) - O.S i_1 i_2) * O.g2 f i i_1 i i_2
  simp only [ip_ap,CC.v,Orb.g1,Orb.g2] at k q ⊢; linarith
lemma posG (Z : ℕ → ℕ → ℝ) (hZ : ∀ (s : Finset (Option (ℕ × ℕ))) (k : _ → ℕ), Psd s fun i j => Z (k i) (k j)) (k : ℕ → ℕ → ℕ) :
    0 ≤ Z 0 0*(∫ x, f x*f x)+∑ q ∈ range O.M, ∑ s ∈ range O.M, (n+2)*(Z 0 (k q s)+Z (k q s) 0+∑ p ∈ range O.M, ∑ r ∈ range O.M, Z (k p q) (k r s)*O.S p r)*O.g1 f q s+
      ∑ a ∈ range O.M, ∑ b ∈ range O.M, ∑ c ∈ range O.M, ∑ d ∈ range O.M, (n+2)*(n+1)*Z (k c a) (k b d)*O.g2 f a b c d := by
  let b (p q) := O.T p (O.cc q h).v
  have inv (p q) (s t : Equiv.Perm (Fin (n+2))) (e : s 0 = t 0) : Pm s (b p q) = Pm t (b p q) := by
    have this (s : Equiv.Perm (Fin (n+2))) (x z) : f (cns z (tl (pm s x))) = f (Function.update x (s 0) z) := by
      rw [← sy s (Function.update _ _ _)]; congr 1; funext i; /-> i : Fin (n + 1 + 1)  ⊢ cns z (tl (pm s x)) i = pm s (Function.update x (s 0) z) i -/ refine Fin.cases ?_ (fun i => ?_) i <;> simp [pm,tl]
    ext x; simp only [Pm_ap,b,Orb.T,CC.v,cof,this]; /-> x : Cf (n + 2)  ⊢ O.f p (pm s x 0) * ∫ (x_1 : Space), O.f q x_1 * f (Function.update x (s 0) x_1) = O.f p (pm t x 0) * ∫ (x_1 : Space), O.f q x_1 * f (Function.update x (t 0) x_1) -/ simp only [pm,e]
  obtain ⟨B,hB⟩ : ∃ B : ℕ → ℕ → L2 (n+2), ∀ p q, B p q = ∑ i, Pm (.swap 0 i) (b p q) := ⟨_,fun _ _ => rfl⟩
  have e1 (p q) : ip (B p q) h.v = (n+2)*O.g1 f p q := by
    have this (s) : ip (Pm s (b p q)) h.v = O.g1 f p q := by rw [← Pm_sy h sy s,ip_Pm,O.rep,ip_s]; /-> ⊢ (ip ((fun p => ⋯.v) p)) ⋯.v = O.g1 f p q -/ rfl
    simp [hB,this,add_assoc,one_add_one_eq_two]
  have e2 (p q r s) (hp : p < O.M) (hr : r < O.M) : ip (B p q) (B r s) = (n+2)*(O.S p r*O.g1 f q s)+(n+2)*(n+1)*O.g2 f q r p s := by
    have this (i j) : ip (Pm (.swap 0 i) (b p q)) (Pm (.swap 0 j) (b r s)) = O.g2 f q r p s+if i = j then O.S p r*O.g1 f q s-O.g2 f q r p s else 0 := by
      split_ifs with e
      --> e : i = j  ⊢ … = O.g2 f q r p s + (O.S p r * O.g1 f q s - O.g2 f q r p s)
      · rw [e,ip_Pm,T_T O hp hr,add_sub_cancel]; /-> ⊢ O.S p r * (ip ⋯.v) ⋯.v = O.S p r * O.g1 f q s -/ rfl
      --> e : ¬i = j
      --> ⊢ (ip ((Pm (Equiv.swap 0 i)) (b p q))) ((Pm (Equiv.swap 0 j)) (b r s)) = O.g2 f q r p s + 0
      obtain ⟨t,u,v⟩ := pm_two e
      --> t : Equiv.Perm (Fin (n + 2));  u : t 0 = i;  v : t 1 = j
      rw [inv p q _ t (by simp [u]),inv r s _ (t*.swap 0 1) (by simp [v]),show Pm (t*.swap 0 1) (b r s) = Pm t (Pm (.swap 0 1) (b r s)) from rfl,ip_Pm,cross O h,ip_s,O.rep,ip_s,add_zero,Orb.g2,cof_s O h sy s]; /-> ⊢ (ip ((fun p => ⋯.v) r)) ⋯.v = ∫ (y : Cf n), cof (O.f r) (cof (O.f q) f) y * cof (O.f p) (cof (O.f s) f) y -/ rfl
    simp [hB,this,sum_add_distrib]; /-> ⊢ (↑n + 1 + 1) * ((↑n + 1 + 1) * O.g2 f q r p s) + (↑n + 1 + 1) * (O.S p r * O.g1 f q s - O.g2 f q r p s) = … -/ ring
  refine ((hZ (insertNone (range O.M ×ˢ range O.M)) (fun i => i.elim 0 fun p => k p.1 p.2)).ip (fun i => i.elim h.v fun p => B p.1 p.2)).trans_eq ?_
  --> ⊢ ∑ i ∈ insertNone (range O.M ×ˢ range O.M), ∑ j ∈ insertNone (range O.M ×ˢ range O.M), Z (i.elim 0 fun p => k p.1 p.2) (j.elim 0 fun p => k p.1 p.2) * (ip (i.elim h.v fun p => B p.1 p.2)) (j.elim h.v fun p => B p.1 p.2) = …
  simp only [sum_insertNone,Option.elim,sum_product,ip_s h.v (B _ _),e1,sum_add_distrib]
  --> ⊢ Z 0 0 * (ip h.v) h.v + ∑ x ∈ range O.M, ∑ x_1 ∈ range O.M, Z (k x x_1) 0 * ((↑n + 2) * O.g1 f x x_1) + (∑ x ∈ range O.M, ∑ x_1 ∈ range O.M, Z 0 (k x x_1) * ((↑n + 2) * O.g1 f x x_1) + ∑ x ∈ range O.M, ∑ x_1 ∈ range O.M, ∑ x_2 ∈ range O.M, ∑ x_3 ∈ range O.M, Z (k x x_1) (k x_2 x_3) * (ip (B x x_1)) (B x_2 x_3)) = …
  rw [sr fun p hp => sr fun q _ => sr fun r hr => sr fun s _ => by rw [e2 p q r s hp hr]]
  --> ⊢ … + (… + ∑ i ∈ range O.M, ∑ i_1 ∈ range O.M, ∑ i_2 ∈ range O.M, ∑ i_3 ∈ range O.M, Z (k i i_1) (k i_2 i_3) * ((↑n + 2) * (O.S i i_2 * O.g1 f i_1 i_3) + (↑n + 2) * (↑n + 1) * O.g2 f i_1 i_2 i i_3)) = …
  generalize (n:ℝ)+2 = N; generalize (n:ℝ)+1 = N'
  --> N N' : ℝ  ⊢ (long)
  simp only [mul_add,add_mul,sum_add_distrib,add_assoc,mul_sum,sum_mul]
  congr 1; rw [add_left_comm]; congr 1; (· sx); congr 1; (· sx); congr 1
  --> ⊢ ∑ x ∈ range O.M, ∑ x_1 ∈ range O.M, ∑ x_2 ∈ range O.M, ∑ x_3 ∈ range O.M, Z (k x x_1) (k x_2 x_3) * (N * (O.S x x_2 * O.g1 f x_1 x_3)) = ∑ x ∈ range O.M, ∑ x_1 ∈ range O.M, ∑ x_2 ∈ range O.M, ∑ i ∈ range O.M, N * (Z (k x_2 x) (k i x_1) * O.S x_2 i) * O.g1 f x x_1
  · rw [sum_comm]; refine sr fun q _ => ?_; rw [← sc3]; /-> q : ℕ;  x✝ : q < O.M  ⊢ ∑ a ∈ range O.M, ∑ b ∈ range O.M, ∑ c ∈ range O.M, Z (k b q) (k c a) * (N * (O.S b c * O.g1 f q a)) = ∑ x ∈ range O.M, ∑ x_1 ∈ range O.M, ∑ i ∈ range O.M, N * (Z (k x_1 q) (k i x) * O.S x_1 i) * O.g1 f q x -/ sx
  --> ⊢ ∑ x ∈ range O.M, ∑ x_1 ∈ range O.M, ∑ x_2 ∈ range O.M, ∑ x_3 ∈ range O.M, Z (k x x_1) (k x_2 x_3) * (N * N' * O.g2 f x_1 x_2 x x_3) = ∑ a ∈ range O.M, ∑ b ∈ range O.M, ∑ c ∈ range O.M, ∑ d ∈ range O.M, N * N' * Z (k c a) (k b d) * O.g2 f a b c d
  rw [sc3]; /-> ⊢ ∑ b ∈ range O.M, ∑ c ∈ range O.M, ∑ a ∈ range O.M, ∑ x ∈ range O.M, Z (k a b) (k c x) * (N * N' * O.g2 f b c a x) = … -/ sx
end

end
section
section
variable {n : ℕ}
def ev (i : Fin n) (k : Fin 3) : Cf n := Pi.single i (ee k)
def kin (i : Fin n) (f : Cf n → ℝ) (x : Cf n) := ∑ k, Dv (ev i k) f x^2/2
def Pot (l : ℝ) (x : Cf n) := ∑ i, (l*∑ j, ‖x i-x j‖⁻¹/2-‖x i‖⁻¹)
def edn (l : ℝ) (f : Cf n → ℝ) (x : Cf n) := ∑ i, kin i f x+Pot l x*f x^2
def en (l : ℝ) (f : Cf n → ℝ) := ∫ x, edn l f x
def nr (f : Cf n → ℝ) := ∫ x, f x^2
lemma nr_p (f : Cf n → ℝ) : 0 ≤ nr f := integral_nonneg fun _ => sq_nonneg _
lemma kin_p (i) (f : Cf n → ℝ) (x) : 0 ≤ kin i f x := by unfold kin; /-> ⊢ 0 ≤ ∑ k, Dv (ev i k) f x ^ 2 / 2 -/ positivity
@[fun_prop] lemma kin_c (i) {f : Cf n → ℝ} (h : ContDiff ℝ ∞ f) : Continuous fun x => kin i f x := by unfold kin; /-> ⊢ Continuous fun x => ∑ k, Dv (ev i k) f x ^ 2 / 2 -/ fp
structure St (f : Cf n → ℝ) : Prop where
  sm : ContDiff ℝ ∞ f
  cs : HasCompactSupport f
  sy : Sy f
lemma St.cc {f : Cf n → ℝ} (h : St f) : CC f := ⟨h.1.continuous,h.2⟩
lemma CC.ig {f : Cf n → ℝ} (h : CC f) : Integrable f := h.1.integrable_of_hasCompactSupport h.2
lemma CC.i3 {f : Space → ℝ} (h : CC f) : Integrable f := h.1.integrable_of_hasCompactSupport h.2
lemma St.of {f : Cf n → ℝ} (h : St f) (g : Cf n → ℝ) (a : ContDiff ℝ ∞ f → Continuous f → Continuous g := by fp) (b : ∀ x, f x = 0 → (∀ v, Dv v f x = 0) → g x = 0 := by simp +contextual [kin]) : CC g := ⟨a h.1 h.cc.1,cs_of h.2 b⟩
lemma Dv_0 {f : Cf (n+1) → ℝ} (h : ContDiff ℝ ∞ f) (k x y) : Dv (ev 0 k) f (cns x y) = Dv (ee k) (fun x => f (cns x y)) x :=
  Dv_eq h (by fp) fun t => by congr 1; funext i; /-> i : Fin (n + 1)  ⊢ (cns x y + t • ev 0 k) i = cns (x + t • ee k) y i -/ refine Fin.cases ?_ (fun i => ?_) i <;> simp [ev]
lemma Dv_S {f : Cf (n+1) → ℝ} (h : ContDiff ℝ ∞ f) (j : Fin n) (k x y) : Dv (ev j.succ k) f (cns x y) = Dv (ev j k) (fun y => f (cns x y)) y :=
  Dv_eq h (by fp) fun t => by congr 1; funext i; /-> i : Fin (n + 1)  ⊢ (cns x y + t • ev j.succ k) i = cns x (y + t • ev j k) i -/ refine Fin.cases ?_ (fun i => ?_) i <;> simp [ev,Pi.single_apply,(Fin.succ_ne_zero _).symm]
lemma Dv_pm {f : Cf n → ℝ} (h : ContDiff ℝ ∞ f) (s i k x) : Dv (ev i k) f (pm s x) = Dv (ev (s i) k) (fun x => f (pm s x)) x :=
  Dv_eq h (by fp) fun t => by congr 1; funext j; /-> j : Fin n  ⊢ (pm s x + t • ev i k) j = pm s (x + t • ev (s i) k) j -/ simp [pm,ev,Pi.single_apply]
lemma St.dv {f : Cf n → ℝ} (h : St f) (s i k x) : Dv (ev i k) f (pm s x) = Dv (ev (s i) k) f x := by simp only [Dv_pm h.1,h.3 s]
lemma Pot_pm (l s) (x : Cf n) : Pot l (pm s x) = Pot l x := Fintype.sum_equiv s _ _ fun i => by congr 2; /-> ⊢ ∑ j, ‖pm s x i - pm s x j‖⁻¹ / 2 = ∑ j, ‖x (s i) - x j‖⁻¹ / 2 -/ exact Fintype.sum_equiv s _ _ fun _ => rfl
lemma St.edn_pm {f : Cf n → ℝ} (h : St f) (l s x) : edn l f (pm s x) = edn l f x := by
  simp only [edn,Pot_pm,h.3 s,kin,h.dv]; congr 1; /-> ⊢ ∑ i, ∑ x_1, Dv (ev (s i) x_1) f x ^ 2 / 2 = ∑ i, ∑ k, Dv (ev i k) f x ^ 2 / 2 -/ exact Fintype.sum_equiv s _ _ fun _ => rfl
lemma sum_sy {F : Fin (n+1) → Cf (n+1) → ℝ} (h : ∀ s x, F 0 (pm s x) = F (s 0) x) (i : Integrable (F 0)) : Integrable (fun x => ∑ i, F i x) ∧ ∫ x, ∑ i, F i x = (n+1)*∫ x, F 0 x := by
  have e (i x) : F i x = F 0 (pm (.swap 0 i) x) := by simp [h]
  have a (j) : Integrable (F j) := by rw [funext (e j)]; /-> ⊢ Integrable (fun x => F 0 (pm (Equiv.swap 0 j) x)) volume -/ exact pm_ig _ i
  refine ⟨integrable_finset_sum _ fun j _ => a j,?_⟩
  --> ⊢ ∫ (x : Cf (n + 1)), ∑ i, F i x = (↑n + 1) * ∫ (x : Cf (n + 1)), F 0 x
  rw [integral_finset_sum _ fun j _ => a j,sum_congr rfl fun j _ => show _ = ∫ x, F 0 x by simp only [e j,pm_int]]; /-> ⊢ ∑ j, ∫ (x : Cf (n + 1)), F 0 x = (↑n + 1) * ∫ (x : Cf (n + 1)), F 0 x -/ simp
/-- a function is integrable, with the given integral -/
structure HI {E : Type} [MeasureSpace E] (f : E → ℝ) (a : ℝ) : Prop where
  i : Integrable f
  e : ∫ x, f x = a
section
variable {E : Type} [MeasureSpace E] {f g : E → ℝ} {a b : ℝ}
lemma MeasureTheory.Integrable.hi (h : Integrable f) : HI f (∫ x, f x) := ⟨h,rfl⟩
lemma HI.add (h : HI f a) (k : HI g b) : HI (fun x => f x+g x) (a+b) := ⟨h.1.add k.1,by rw [integral_add h.1 k.1,h.2,k.2]⟩
lemma HI.sub (h : HI f a) (k : HI g b) : HI (fun x => f x-g x) (a-b) := ⟨h.1.sub k.1,by rw [integral_sub h.1 k.1,h.2,k.2]⟩
lemma HI.cm (h : HI f a) (c : ℝ) : HI (fun x => c*f x) (c*a) := ⟨h.1.const_mul c,by rw [integral_const_mul,h.2]⟩
lemma HI.sum {ι : Type} (s : Finset ι) {f : ι → E → ℝ} {a : ι → ℝ} (h : ∀ i ∈ s, HI (f i) (a i)) : HI (fun x => ∑ i ∈ s, f i x) (∑ i ∈ s, a i) := …  -- left out, as it's much like another proof
lemma HI.cg (h : HI f a) (e : ∀ x, g x = f x) (k : b = a) : HI g b := by rwa [funext e,k]
lemma HI.le (h : HI f a) (k : HI g b) (e : ∀ x, f x ≤ g x) : a ≤ b := h.2 ▸ k.2 ▸ integral_mono h.1 k.1 e
end
lemma CC.hi {f : Cf n → ℝ} (h : CC f) : HI f (∫ x, f x) := h.ig.hi
lemma HI.f1 {f : Cf (n+1) → ℝ} {a} (h : HI f a) : HI (fun y => ∫ x, f (cns x y)) a := ⟨(fub1 h.1).1,(fub1 h.1).2.symm.trans h.2⟩
lemma HI.f2 {f : Cf (n+1) → ℝ} {a} (h : HI f a) : HI (fun x => ∫ y, f (cns x y)) a := ⟨((fub f).1.1 h.1).integral_prod_left,(fub2 h.1).symm.trans h.2⟩
lemma HI.pm {f : Cf n → ℝ} {a} (h : HI f a) (s) : HI (fun x => f (pm s x)) a := ⟨pm_ig s h.1,(pm_int s f).trans h.2⟩
lemma HI.ss {F : Fin (n+1) → Cf (n+1) → ℝ} {a} (i : HI (F 0) a) (h : ∀ s x, F 0 (_root_.pm s x) = F (s 0) x) : HI (fun x => ∑ i, F i x) ((n+1)*a) := ⟨(sum_sy h i.1).1,i.2 ▸ (sum_sy h i.1).2⟩
def eT (f : Cf (n+2) → ℝ) := ∫ x, kin 0 f x
def eA (f : Cf (n+2) → ℝ) := ∫ x, ‖x 0‖⁻¹*f x^2
def eV (f : Cf (n+2) → ℝ) := ∫ x, ‖x 0-x 1‖⁻¹*f x^2
def eu (i : Fin n) (f : Cf n → ℝ) (x : Cf n) := ∑ k, cd k (x i)*Dv (ev i k) f x
@[fun_prop] lemma eu_c (i) {f : Cf n → ℝ} (h : ContDiff ℝ ∞ f) : Continuous fun x => eu i f x := by unfold eu; /-> ⊢ Continuous fun x => ∑ k, cd k (x i) * Dv (ev i k) f x -/ fp
def ell (q B : ℝ) (f : Cf (n+2) → ℝ) (x : Cf (n+2)) := ‖x 0‖^4*kin 0 f x+2*‖x 0‖^2*f x*eu 0 f x+(q*‖x 0‖^3-B*‖x 0‖)*f x^2
variable {f : Cf (n+2) → ℝ} (h : St f)
include h
lemma St.hl (q B) : HI (ell q B f) (∫ x, ell q B f x) := by unfold ell; /-> ⊢ HI (fun x => ‖x 0‖ ^ 4 * kin 0 f x + 2 * ‖x 0‖ ^ 2 * f x * eu 0 f x + (q * ‖x 0‖ ^ 3 - B * ‖x 0‖) * f x ^ 2) (∫ (x : Cf (n + 2)), ‖x 0‖ ^ 4 * kin 0 f x + 2 * ‖x 0‖ ^ 2 * f x * eu 0 f x + (q * ‖x 0‖ ^ 3 - B * ‖x 0‖) * f x ^ 2) -/ exact (h.of _).hi
lemma St.hN : HI (fun x => f x^2) (nr f) := (h.of _).hi
lemma St.hT : HI (fun x => kin 0 f x) (eT f) := (h.of _).hi
lemma St.hA : HI (fun x => ‖x 0‖⁻¹*f x^2) (eA f) := (cou_i (h.of _) 0).hi
lemma St.hV : HI (fun x => ‖x 0-x 1‖⁻¹*f x^2) (eV f) := (cou_ij (h.of _) 0 1).hi
lemma St.sV {w : Space → ℝ} {a} (k : HI (fun x => ‖x 0-x 1‖⁻¹*(w (x 0)*f x^2)) a) : HI (fun x => ∑ j, ‖x 0-x j‖⁻¹*(w (x 0)*f x^2)) ((n+1)*a) := by
  refine (HI.sum univ fun (j : Fin (n+1)) _ => k.pm (.swap 1 j.succ)).cg (fun x => ?_) (by simp)
  --> x : Cf (n + 2)
  --> ⊢ … = ∑ i, ‖pm (Equiv.swap 1 i.succ) x 0 - pm (Equiv.swap 1 i.succ) x 1‖⁻¹ * (w (pm (Equiv.swap 1 i.succ) x 0) * f (pm (Equiv.swap 1 i.succ) x) ^ 2)
  rw [Fin.sum_univ_succ]; simp only [h.3 _ _]; /-> ⊢ ‖x 0 - x 0‖⁻¹ * (w (x 0) * f x ^ 2) + ∑ i, ‖x 0 - x i.succ‖⁻¹ * (w (x 0) * f x ^ 2) = ∑ x_1, ‖pm (Equiv.swap 1 x_1.succ) x 0 - pm (Equiv.swap 1 x_1.succ) x 1‖⁻¹ * (w (pm (Equiv.swap 1 x_1.succ) x 0) * f x ^ 2) -/ simp [pm,Equiv.swap_apply_def,(Fin.succ_ne_zero _).symm]
lemma St.sA : HI (fun x => ∑ i, ‖x i‖⁻¹*f x^2) ((n+2)*eA f) := (HI.ss (F := fun i x => ‖x i‖⁻¹*f x^2) h.hA fun s x => by rw [h.3]; rfl).cg (fun _ => rfl) (by push_cast; /-> ⊢ (↑n + 2) * eA f = (↑n + 1 + 1) * eA f -/ ring)
lemma St.hE' (l) : HI (edn l f) ((n+2)*(eT f+l/2*((n+1)*eV f))-(n+2)*eA f) := by
  refine ((HI.ss (F := fun i x => kin i f x+l/2*∑ j, ‖x i-x j‖⁻¹*(1*f x^2)) (h.hT.add ((h.sV (w := fun _ => 1) (a := eV f) (by simpa using h.hV)).cm (l/2))) fun s x => ?_).sub h.sA).cg (fun x => ?_) (by push_cast; /-> ⊢ … - (↑n + 2) * eA f = (↑n + 1 + 1) * (eT f + l / 2 * ((↑n + 1) * eV f)) - (↑n + 2) * eA f -/ ring)
  --> s : Equiv.Perm (Fin (n + 1 + 1));  x : Cf (n + 1 + 1)
  --> ⊢ kin 0 f (pm s x) + l / 2 * ∑ j, ‖pm s x 0 - pm s x j‖⁻¹ * (1 * f (pm s x) ^ 2) = kin (s 0) f x + l / 2 * ∑ j, ‖x (s 0) - x j‖⁻¹ * (1 * f x ^ 2)
  · simp only [kin,h.dv,h.3 s]; congr 2; /-> ⊢ ∑ x_1, ‖pm s x 0 - pm s x x_1‖⁻¹ * (1 * f x ^ 2) = ∑ j, ‖x (s 0) - x j‖⁻¹ * (1 * f x ^ 2) -/ exact Fintype.sum_equiv s _ _ fun _ => rfl
  --> x : Cf (n + 1 + 1)
  --> ⊢ edn l f x = ∑ i, (kin i f x + l / 2 * ∑ j, ‖x i - x j‖⁻¹ * (1 * f x ^ 2)) - ∑ i, ‖x i‖⁻¹ * f x ^ 2
  simp only [edn,Pot,← sum_div,← sum_mul,sum_add_distrib,sum_sub_distrib,← mul_sum]; /-> ⊢ ∑ i, kin i f x + (l * ((∑ i, ∑ i_1, ‖x i - x i_1‖⁻¹) / 2) - ∑ x_1, ‖x x_1‖⁻¹) * f x ^ 2 = ∑ x_1, kin x_1 f x + l / 2 * ((∑ i, ∑ i_1, ‖x i - x i_1‖⁻¹) * (1 * f x ^ 2)) - (∑ x_1, ‖x x_1‖⁻¹) * f x ^ 2 -/ ring
lemma St.en_eq (l) : en l f = (n+2)*(eT f+l/2*((n+1)*eV f))-(n+2)*eA f := (h.hE' l).2
lemma St.hE (l) : HI (edn l f) (en l f) := (h.hE' l).1.hi
end
def DD (x y : Space) := ‖x‖^2-10/7*dot x y+11/10*‖y‖^2
def kk (x y : Space) := ‖x‖/DD x y
def vv (r : ℝ) := 1/r-37/5/r^3
lemma DD_ge (x y) : ‖x‖^2/2 ≤ DD x y := by
  have := real_inner_le_norm x y; rw [DD,dot_eq]; /-> this : inner ℝ x y ≤ ‖x‖ * ‖y‖  ⊢ ‖x‖ ^ 2 / 2 ≤ ‖x‖ ^ 2 - 10 / 7 * inner ℝ x y + 11 / 10 * ‖y‖ ^ 2 -/ nlinarith [sq_nonneg (‖x‖-10/7*‖y‖),sq_nonneg ‖y‖]
lemma DD_pos {x} (h : x ≠ 0) (y) : 0 < DD x y := lt_of_lt_of_le (by positivity) (DD_ge x y)
lemma kk_p (x y) : 0 ≤ kk x y := div_nonneg (by simp) (le_trans (by positivity) (DD_ge x y))
@[fun_prop] lemma kk_c (x) : Continuous (kk x) := by
  by_cases h : x = 0
  --> h : x = 0
  · unfold kk; /-> ⊢ Continuous fun y => ‖x‖ / DD x y -/ simp [h,continuous_const]
  --> h : ¬x = 0
  exact continuous_const.div (by unfold DD; fp) fun y => (DD_pos h y).ne'

end
section
section
variable {G : Grid}
def ecr (G : Grid) (R r : ℝ) := √kap*Real.exp (G.k*min r R)
@[fun_prop] lemma ecr_pb (R) : PB (ecr G R) := (PB.const _).mul ⟨by fp,Real.exp (G.k*R),0,by positivity,fun x => by simp [G.k0]⟩
lemma mX_ae : ∀ᵐ z ∂mX G, 0 < z.1 ∧ ‖z.2‖ = 1 := ae2 nu_ae sg_n
lemma pt_n {z : XX} (h : 0 < z.1 ∧ ‖z.2‖ = 1) : ‖z.1 • z.2‖ = z.1 := by simp [norm_smul,h.2,h.1.le]
lemma polarG (G : Grid) {f : Space → ℝ} (h : AEStronglyMeasurable f) : (Integrable f ↔ Integrable (fun z => (z.1*ecr G z.1 z.1)^2*f (z.1 • z.2)) (mX G)) ∧ ∫ x, f x = I (mX G) fun z => (z.1*ecr G z.1 z.1)^2*f (z.1 • z.2) :=
  polar_w (a := fun r => Real.exp (-(2*G.k*r))) (b := fun r => (r*ecr G r r)^2) (by fp) (by unfold ecr; fp) (fun _ => sq_nonneg _) (fun r => by
    --> ⊢ Real.exp (-(2 * G.k * r)) * (r * ecr G r r) ^ 2 = kap * r ^ 2
    simp only [ecr,min_self,mul_pow,Real.sq_sqrt kap_pos.le,← Real.exp_nat_mul,Real.exp_neg,mul_assoc]; push_cast; field_simp) rfl h
def Van (R : ℝ) (f : Space → ℝ) := ∀ x, R < ‖x‖ → f x = 0
lemma Van.cs {R f} (v : Van R f) : HasCompactSupport f := cs_iff.2 ⟨R,v⟩
lemma Van.ec {R f} (v : Van R f) {z : XX} (h : 0 < z.1 ∧ ‖z.2‖ = 1) : ecr G R z.1 = ecr G z.1 z.1 ∨ f (z.1 • z.2) = 0 := by
  rcases le_or_gt z.1 R with k|k; simp [ecr,k]; /-> k : R < z.1 -/ exact .inr (v _ (by rwa [pt_n h]))
lemma Van.dv {R f} (v : Van R f) (w) : Van R (Dv w f) := fun x h => Dv_out (notMem_tsupport_iff_eventuallyEq.2 (((continuous_norm.tendsto x).eventually_const_lt h).mono v))
lemma Van.lr {R f} (v : Van R f) (i) : Van R (Lr i f) := fun x h => by simp [Lr,v.dv _ x h]
lemma polar_le {R f} (v : Van R f) (i : Integrable f) {p : XX → ℝ} (pb : PB p) (h : ∀ᵐ z ∂mX G, p z ≤ (z.1*ecr G R z.1)^2*f (z.1 • z.2)) : I (mX G) p ≤ ∫ x, f x := by
  rw [(polarG G i.1).2]; refine integral_mono_ae (Tmp.int pb) ((polarG G i.1).1.1 i) ?_
  --> ⊢ p ≤ᵐ[mX G] fun z => (z.1 * ecr G z.1 z.1) ^ 2 * f (z.1 • z.2)
  filter_upwards [h,mX_ae] with z a b; /-> z : XX;  a : p z ≤ (z.1 * ecr G R z.1) ^ 2 * f (z.1 • z.2);  b : 0 < z.1 ∧ ‖z.2‖ = 1  ⊢ p z ≤ (z.1 * ecr G z.1 z.1) ^ 2 * f (z.1 • z.2) -/ rcases v.ec (G := G) b with k|k <;> simpa [k] using a
variable (C : Cert G)
def Cert.phi (p : ℕ) (x : Space) := C.Ph p (‖x‖,‖x‖⁻¹ • x)/(‖x‖*ecr G ‖x‖ ‖x‖)
@[fun_prop] lemma phi_m (p) : Measurable (C.phi p) := ((C.Ph_pb p).1.measurable.comp (by fp)).div (by unfold ecr; /-> ⊢ Measurable fun x => ‖x‖ * (√kap * Real.exp (G.k * min ‖x‖ ‖x‖)) -/ fp)
lemma phi_pt (p) {z : XX} (h : 0 < z.1 ∧ ‖z.2‖ = 1) : C.Ph p z = z.1*ecr G z.1 z.1*C.phi p (z.1 • z.2) := by
  have := kap_pos; have := h.1
  --> this✝ : 0 < kap;  this : 0 < z.1
  rw [Cert.phi,pt_n h,inv_smul_smul₀ h.1.ne',mul_div_cancel₀ _ (by unfold ecr; /-> ⊢ z.1 * (√kap * Real.exp (G.k * min z.1 z.1)) ≠ 0 -/ positivity)]
lemma phi_int (p) {R f} (v : Van R f) (c : Continuous f) : ∫ x, C.phi p x*f x = I (mX G) fun z => C.Ph p z*(z.1*(ecr G R z.1*f (z.1 • z.2))) := by
  rw [(polarG G (Measurable.aestronglyMeasurable (by fp))).2]; refine I_ae mX_ae fun z h => ?_
  --> z : XX;  h : 0 < z.1 ∧ ‖z.2‖ = 1
  --> ⊢ (z.1 * ecr G z.1 z.1) ^ 2 * (C.phi p (z.1 • z.2) * f (z.1 • z.2)) = …
  rw [phi_pt C p h]; /-> ⊢ … = z.1 * ecr G z.1 z.1 * C.phi p (z.1 • z.2) * … -/ rcases v.ec (G := G) h with k|k <;> rw [k] <;> ring
def Cert.orb (g : Glob) : Orb := ⟨C.phi,fun p => (memLp_two_iff_integrable_sq (by fp)).2 <| (polarG G (by fp)).1.2 <| (Tmp.int ((C.Ph_pb p).pow 2)).congr (mX_ae.mono fun z h => by simp only [phi_pt C p h]; ring),C.M,C.Sm,fun p a q b => by
  --> ⊢ ∫ (x : Space), C.phi p x * C.phi q x = C.Sm p q
  rw [C.Sm_eq g a b,(polarG G (by fp)).2]; exact I_ae mX_ae fun z h => by simp only [phi_pt C _ h]; ring,fun x => by simpa using C.sub x⟩
def Cert.d1 (u : Space → ℝ) (x : Space) := (1+C.cw*‖x‖^4)/2*gr2 u x+2*C.cw*‖x‖^2*u x*eul u x+(C.cw*(C.q1*‖x‖^3-C.Bw*‖x‖)-C.e0)*u x^2-‖x‖⁻¹*u x^2
lemma d1_i {R v} (a : Van R v) (s : ContDiff ℝ ∞ v) : Integrable (C.d1 v) := by
  have := s.continuous
  --> this : Continuous v
  refine Integrable.sub (CC.i3 ⟨by unfold gr2 eul; fp,cs_of a.cs (by simp +contextual [gr2])⟩) ?_
  --> ⊢ Integrable (fun x => ‖x‖⁻¹ * v x ^ 2) volume
  simpa using cou_3 (f := fun x => v x^2) ⟨by fp,cs_of a.cs (by simp +contextual)⟩ 0
lemma lift_ex {R v} (a : Van R v) (s : ContDiff ℝ ∞ v) : ∃ u : CL G, (∀ z, uf u z = ecr G R z.1*v (z.1 • z.2)) ∧ C.q3 u u ≤ ∫ x, C.d1 v x := by
  have p0 : PB v := .of_cs s.continuous a.cs
  have p1 (w) : PB (Dv w v) := .of_cs (Dv_c s) (a.dv w).cs
  have p2 : PB (eul v) := by unfold eul; /-> ⊢ PB fun x => ∑ i, cd i x * Dv (ee i) v x -/ fp
  have p3 : PB (Lap v) := .of_cs (Lap_c s) (Van.cs (R := R) fun x h => by simp [Lap,(a.lr _).lr _ x h])
  have p4 (i) : PB (Lr i v) := by unfold Lr; /-> ⊢ PB fun x => cd i x * Dv (ee (i + 1)) v x - cd (i + 1) x * Dv (ee i) v x -/ fp
  have ls {v : Space → ℝ} (s : ContDiff ℝ ∞ v) (i n) (r : ℝ) : Lr i (fun n => v (r • n)) n = Lr i v (r • n) := by simp only [Lr,Dv_scale s,cd_smul]; /-> ⊢ cd i n * (r * Dv (ee (i + 1)) v (r • n)) - cd (i + 1) n * (r * Dv (ee i) v (r • n)) = r * cd i n * Dv (ee (i + 1)) v (r • n) - r * cd (i + 1) n * Dv (ee i) v (r • n) -/ ring
  have la (n) (r : ℝ) : Lap (fun n => v (r • n)) n = Lap v (r • n) := by simp only [Lap,ls s]; congr 2; ext i; /-> i : Fin 3  ⊢ Lr i (fun y => Lr i v (r • y)) n = Lr i (fun y => Lr i v y) (r • n) -/ exact ls (Lr_sm i s) ..
  have eu (r : ℝ) (n) : eul v (r • n) = r*Dv n v (r • n) := by
    have : n = ∑ i, cd i n • ee i := by ext j; /-> j : Fin 3  ⊢ n.ofLp j = (∑ i, cd i n • ee i).ofLp j -/ fin_cases j <;> simp [Fin.sum_univ_three,cd,ee]
    rw [Dv,congrArg (fderiv ℝ v (r • n)) this]; /-> ⊢ eul v (r • n) = r * (fderiv ℝ v (r • n)) (∑ i, cd i n • ee i) -/ simp [eul,cd_smul,Dv,mul_sum,mul_assoc]
  refine ⟨⟨(fun z => ecr G R z.1*v (z.1 • z.2),fun z => ecr G R z.1*eul v (z.1 • z.2),fun z => ecr G R z.1*Lap v (z.1 • z.2)),by dsimp; fp,by dsimp; fp,by dsimp; fp,fun n h => ⟨by dsimp; fp,by dsimp; fp,fun b => ?_⟩,by dsimp; fp,fun r n _ => by dsimp; rw [Lap_cm _ (by fp),la]⟩,fun _ => rfl,?_⟩
  --> n : Space;  h : dot n n = 1;  b : ℕ  ⊢ (long)
  · have h : ‖n‖ = 1 := by rw [dot_self] at h; /-> h : ‖n‖ ^ 2 = 1 -/ nlinarith [norm_nonneg n]
    have s1 : ContDiff ℝ ∞ fun r : ℝ => √kap*(r^(b+1)*Real.exp (-G.k*r)*v (r • n)) := by fp
    have := HasCompactSupport.integral_Ioi_deriv_eq (s1.of_le (by simp)) (cs_iff.2 ⟨R,fun r hr => by simp [a (r • n) (by simpa [norm_smul,h] using hr)]⟩) 0
    --> this : ∫ (x : ℝ) in Set.Ioi 0, deriv (fun r => √kap * (r ^ (b + 1) * Real.exp (-G.k * r) * v (r • n))) x = -(√kap * (0 ^ (b + 1) * Real.exp (-G.k * 0) * v (0 • n)))
    --> ⊢ (long)
    rw [nu_eq]; refine Eq.trans (setIntegral_congr_fun measurableSet_Ioi fun r (hr : 0 < r) => ?_) (this.trans (by simp))
    --> r : ℝ;  hr : 0 < r  ⊢ (long)
    have d : HasDerivAt (fun r : ℝ => v (r • n)) (Dv n v (r • n)) r := ((hd s).comp_hasDerivAt r ((hasDerivAt_id' r).smul_const n)).congr_deriv (by simp [Dv])
    rw [((((hasDerivAt_pow (b+1) r).fun_mul ((hasDerivAt_id' r).const_mul (-G.k)).exp).fun_mul d).const_mul √kap).deriv]; simp only [eu]
    --> ⊢ Real.exp (-(2 * G.k * r)) * (r ^ b * (ecr G R r * (r * Dv n v (r • n)) + (↑b + 1 - G.k * r) * (ecr G R r * v (r • n)))) = √kap * ((↑(b + 1) * r ^ (b + 1 - 1) * Real.exp (-G.k * r) + r ^ (b + 1) * (Real.exp (-G.k * r) * (-G.k * 1))) * v (r • n) + r ^ (b + 1) * Real.exp (-G.k * r) * Dv n v (r • n))
    rcases le_or_gt r R with k|k
    --> k : r ≤ R
    · rw [show -G.k*r = -(2*G.k*r)+G.k*r by ring,Real.exp_add]; simp [ecr,k]; /-> ⊢ Real.exp (-(2 * G.k * r)) * (r ^ b * (√kap * Real.exp (G.k * r) * (r * Dv n v (r • n)) + (↑b + 1 - G.k * r) * (√kap * Real.exp (G.k * r) * v (r • n)))) = √kap * (((↑b + 1) * r ^ b * (Real.exp (-(2 * G.k * r)) * Real.exp (G.k * r)) + -(r ^ (b + 1) * (Real.exp (-(2 * G.k * r)) * Real.exp (G.k * r) * G.k))) * v (r • n) + r ^ (b + 1) * (Real.exp (-(2 * G.k * r)) * Real.exp (G.k * r)) * Dv n v (r • n)) -/ ring
    --> k : R < r
    rw [← show ‖r • n‖ = r from pt_n (z := (r,n)) ⟨hr,h⟩] at k; /-> k : R < ‖r • n‖ -/ simp [a _ k,a.dv n _ k]
  --> ⊢ (C.q3 ⟨(fun z => ecr G R z.1 * v (z.1 • z.2), fun z => ecr G R z.1 * eul v (z.1 • z.2), fun z => ecr G R z.1 * Lap v (z.1 • z.2)), ⋯⟩) ⟨(fun z => ecr G R z.1 * v (z.1 • z.2), fun z => ecr G R z.1 * eul v (z.1 • z.2), fun z => ecr G R z.1 * Lap v (z.1 • z.2)), ⋯⟩ ≤ ∫ (x : Space), C.d1 v x
  refine le_trans (Eq.le ?_) (polar_le (G := G) (R := R) (fun x h => by simp [Cert.d1,gr2,a x h,a.dv _ x h]) (d1_i C a s) (p := fun z => ecr G R z.1^2*((1+C.cw*z.1^4)/2*(eul v (z.1 • z.2)^2+∑ i, Lr i v (z.1 • z.2)*Lr i v (z.1 • z.2))+2*C.cw*z.1^4*v (z.1 • z.2)*eul v (z.1 • z.2)+C.pot 0 z.1*v (z.1 • z.2)^2)) (by fp) (mX_ae.mono fun z h => Eq.le ?_))
  --> ⊢ … = I (mX G) fun z => ecr G R z.1 ^ 2 * ((1 + C.cw * z.1 ^ 4) / 2 * (eul v (z.1 • z.2) ^ 2 + ∑ i, Lr i v (z.1 • z.2) * Lr i v (z.1 • z.2)) + 2 * C.cw * z.1 ^ 4 * v (z.1 • z.2) * eul v (z.1 • z.2) + C.pot 0 z.1 * v (z.1 • z.2) ^ 2)
  · rw [q3_ap]; simp only [uf,ug,uh]; rw [I_prod (by fp),I_prod (by fp)]; refine I_ext fun r => ?_
    --> r : ℝ  ⊢ (long)
    have s1 : ContDiff ℝ ∞ fun n => v (r • n) := by fp
    have := sub_eq_zero.2 (green s1 s1); simp only [ls s,la] at this
    --> this : ((I sg fun n => Lap v (r • n) * v (r • n)) - I sg fun n => ∑ x, Lr x v (r • n) * Lr x v (r • n)) = 0
    --> ⊢ (long)
    refine sub_eq_zero.1 (Eq.trans ?_ (mul_eq_zero_of_right (ecr G R r^2*(1+C.cw*r^4)/2) this)); dsimp only; iin; exact I_ext fun _ => by ring
  --> z : XX;  h : 0 < z.1 ∧ ‖z.2‖ = 1
  --> ⊢ ecr G R z.1 ^ 2 * ((1 + C.cw * z.1 ^ 4) / 2 * (eul v (z.1 • z.2) ^ 2 + ∑ i, Lr i v (z.1 • z.2) * Lr i v (z.1 • z.2)) + 2 * C.cw * z.1 ^ 4 * v (z.1 • z.2) * eul v (z.1 • z.2) + C.pot 0 z.1 * v (z.1 • z.2) ^ 2) = (z.1 * ecr G R z.1) ^ 2 * C.d1 v (z.1 • z.2)
  have e (x) : eul v x^2+∑ i, Lr i v x*Lr i v x = ‖x‖^2*gr2 v x := by rw [← dot_self]; simp [eul,Lr,gr2,dot,Fin.sum_univ_three]; ring
  have := h.1.ne'
  --> this : z.1 ≠ 0
  simp only [e,Cert.d1,pt_n h,Cert.pot]; field_simp; ring
lemma g_pos : 0 < C.g := by rw [C.g_]; /-> ⊢ 0 < C.N * (C.N - 1) / 2 * C.lam -/ exact mul_pos (by nlinarith [C.pos.2.1]) C.pos.1
lemma block {s} (hs : s < 8) (c : ℕ → ℝ) : ∃ y : ℕ → ℝ, ∑ i ∈ range (C.nb s), ∑ j ∈ range (C.nb s), (C.g*(y i*C.Re s i s j*y j)-c i*C.Be s i s j*c j) ≤ 2*C.g*∑ i ∈ range (C.nb s), y i*c i := by
  have g0 := g_pos C
  --> g0 : 0 < C.g
  let T := range (C.nb s)
  have sy (i j) : C.Bb s i j = C.Bb s j i := by simp only [C.Bb_,and_comm,add_comm]
  have k (y c : ℕ → ℝ) (h : ∀ i < C.nb s, ∑ j ∈ T, C.Rb s j i*y j = c i) : 0.000000000001*∑ i ∈ T, y i^2 ≤ ∑ i ∈ T, y i*c i+∑ i ∈ T, ∑ j ∈ T, c i*C.Bb s i j*c j := by
    let A (i j) := ∑ m ∈ T, ∑ l ∈ T, C.Rb s i m*(C.Bb s m l*C.Rb s j l)
    have As (i j) : A i j = A j i := by simp only [A]; rw [sum_comm]; sx; rw [sy]; /-> x✝² : x✝³ ∈ T;  x✝ : x✝¹ ∈ T  ⊢ C.Rb s i x✝¹ * (C.Bb s x✝³ x✝¹ * C.Rb s j x✝³) = C.Rb s j x✝³ * (C.Bb s x✝³ x✝¹ * C.Rb s i x✝¹) -/ ring
    let t (i j : ℕ) : ℝ := if i < j then 0 else if i = j then 1 else 2
    have a : ∑ i ∈ T, ∑ j ∈ T, y i*(t i j*A i j)*y j = ∑ i ∈ T, ∑ j ∈ T, c i*C.Bb s i j*c j := by
      trans ∑ i ∈ T, ∑ j ∈ T, y i*A i j*y j
      --> ⊢ ∑ i ∈ T, ∑ j ∈ T, y i * (t i j * A i j) * y j = ∑ i ∈ T, ∑ j ∈ T, y i * A i j * y j
      · refine mul_left_cancel₀ two_ne_zero ?_; rw [two_mul]; nth_rw 2 [sum_comm]; sd; refine sr fun i _ => sr fun j _ => ?_
        --> i : ℕ;  x✝¹ : i < C.nb s;  j : ℕ;  x✝ : j < C.nb s
        --> ⊢ y i * (t i j * A i j) * y j + y j * (t j i * A j i) * y i = 2 * (y i * A i j * y j)
        rw [As j i]; simp only [t]; /-> ⊢ y i * ((if i < j then 0 else if i = j then 1 else 2) * A i j) * y j + y j * ((if j < i then 0 else if j = i then 1 else 2) * A i j) * y i = 2 * (y i * A i j * y j) -/ split_ifs <;> first | omega | ring1
      --> ⊢ ∑ i ∈ T, ∑ j ∈ T, y i * A i j * y j = ∑ i ∈ T, ∑ j ∈ T, c i * C.Bb s i j * c j
      simp only [A]; sd; rw [sc4,sc4]; refine sr fun m hm => sr fun l hl => ?_; rw [← h m hm,← h l hl]; sd; rw [sum_comm]; /-> m : ℕ;  hm : m < C.nb s;  l : ℕ;  hl : l < C.nb s  ⊢ ∑ y_1 ∈ T, ∑ x ∈ T, y x * (C.Rb s x m * (C.Bb s m l * C.Rb s y_1 l)) * y y_1 = ∑ x ∈ T, ∑ i ∈ T, C.Rb s i m * y i * C.Bb s m l * (C.Rb s x l * y x) -/ sx
    rw [← a,← sub_nonneg]; refine (C.fin s hs y).trans_eq ?_
    --> ⊢ ∑ i ∈ range (C.nb s), ∑ j ∈ range (C.nb s), y i * (fun i j => (C.Rb s j i + if i < j then 0 else ↑(if i = j then 1 else 2) * ∑ m ∈ range (C.nb s), C.Rb s i m * C.Tb s j m) - if i = j then 1e-12 else 0) i j * y j = ∑ i ∈ T, y i * c i + ∑ i ∈ T, ∑ j ∈ T, y i * (t i j * A i j) * y j - 1e-12 * ∑ i ∈ T, y i ^ 2
    rw [mul_sum,← sum_add_distrib,← sum_sub_distrib]; refine sr fun i hi => ?_
    --> i : ℕ;  hi : i < C.nb s  ⊢ … = y i * c i + … - 1e-12 * y i ^ 2
    simp only [mul_sub,sub_mul,mul_add,add_mul,sum_sub_distrib,sum_add_distrib]; congr 1; congr 1
    --> ⊢ ∑ x ∈ range (C.nb s), y i * C.Rb s x i * y x = y i * c i
    · rw [← h i hi]; simp only [T]; sd; /-> ⊢ ∑ x ∈ range (C.nb s), y i * C.Rb s x i * y x = ∑ i_1 ∈ range (C.nb s), y i * (C.Rb s i_1 i * y i_1) -/ sx
    --> ⊢ ∑ x ∈ range (C.nb s), (y i * if i < x then 0 else ↑(if i = x then 1 else 2) * ∑ m ∈ range (C.nb s), C.Rb s i m * C.Tb s x m) * y x = …
    · refine sr fun j hj => ?_; rw [sr fun m hm => by rw [C.Tb_,if_pos ⟨hm,hj⟩,rn_eq,mul_sum]]; /-> j : ℕ;  hj : j < C.nb s  ⊢ (y i * if i < j then 0 else ↑(if i = j then 1 else 2) * ∑ i_1 ∈ range (C.nb s), ∑ i_2 ∈ range (C.nb s), C.Rb s i i_1 * (C.Bb s i_1 i_2 * C.Rb s j i_2)) * y j = y i * (t i j * A i j) * y j -/ simp [t,A,T]
    --> ⊢ ∑ x ∈ range (C.nb s), (y i * if i = x then 1e-12 else 0) * y x = 1e-12 * y i ^ 2
    simp [hi]; /-> ⊢ y i * 1e-12 * y i = 1e-12 * y i ^ 2 -/ ring
  obtain ⟨y,hy⟩ : ∃ y : ℕ → ℝ, ∀ i < C.nb s, ∑ j ∈ T, C.Rb s j i*y j = c i := by
    let L := Matrix.mulVecLin (.of fun i j : Fin (C.nb s) => C.Rb s j i)
    let e (y : Fin (C.nb s) → ℝ) (i : ℕ) := if h : i < C.nb s then y ⟨i,h⟩ else 0
    have q (y i) (h : i < C.nb s) : ∑ j ∈ T, C.Rb s j i*e y j = L y ⟨i,h⟩ := by simp [T,sum_range,e,L,Matrix.mulVec,dotProduct]
    obtain ⟨y,h⟩ := L.surjective_of_injective ((injective_iff_map_eq_zero L).2 fun y h => by
      --> y : Fin (C.nb s) → ℝ;  h : L y = 0  ⊢ y = 0
      have := k (e y) (fun _ => 0) fun i hi => by rw [q y i hi,h]; /-> i : ℕ;  hi : i < C.nb s  ⊢ 0 ⟨i, hi⟩ = 0 -/ rfl
      --> this : 1e-12 * ∑ i ∈ T, e y i ^ 2 ≤ ∑ i ∈ T, e y i * 0 + ∑ i ∈ T, ∑ j ∈ T, 0 * C.Bb s i j * 0
      simp [T,sum_range,e] at this
      --> this : 1e-12 * ∑ x, y x ^ 2 ≤ 0
      exact dotProduct_self_eq_zero.1 (by simp only [dotProduct,← sq]; exact le_antisymm (by linarith) (by positivity))) fun i => c i
    --> y : Fin (C.nb s) → ℝ;  h : L y = fun i => c ↑i
    exact ⟨e y,fun i hi => by rw [q y i hi,h]⟩
  use y
  --> ⊢ ∑ i ∈ range (C.nb s), ∑ j ∈ range (C.nb s), (C.g * (y i * C.Re s i s j * y j) - c i * C.Be s i s j * c j) ≤ 2 * C.g * ∑ i ∈ range (C.nb s), y i * c i
  have a : ∑ i ∈ T, ∑ j ∈ T, y i*C.Re s i s j*y j = ∑ i ∈ T, y i*c i := sr fun i hi => by
    --> i : ℕ;  hi : i < C.nb s  ⊢ ∑ j ∈ T, y i * C.Re s i s j * y j = y i * c i
    rw [← hy i hi,mul_sum]; /-> ⊢ ∑ j ∈ T, y i * C.Re s i s j * y j = ∑ i_1 ∈ T, y i * (C.Rb s i_1 i * y i_1) -/ exact sr fun j hj => by rw [C.Rb_,if_pos ⟨hi,hj⟩,rn_eq]; /-> j : ℕ;  hj : j < C.nb s  ⊢ y i * C.Re s i s j * y j = y i * (C.Re s i s j * y j) -/ ring
  have b : 2*C.g*∑ i ∈ T, ∑ j ∈ T, c i*C.Bb s i j*c j = 2*∑ i ∈ T, ∑ j ∈ T, c i*C.Be s i s j*c j := by
    rw [two_mul (∑ _ ∈ _, _)]; nth_rw 3 [sum_comm]; sd; /-> ⊢ ∑ x ∈ T, ∑ i ∈ T, 2 * C.g * (c x * C.Bb s x i * c i) = ∑ x ∈ T, ∑ x_1 ∈ T, (c x * C.Be s x s x_1 * c x_1 + c x_1 * C.Be s x_1 s x * c x) -/ exact sr fun i hi => sr fun j hj => by rw [C.Bb_,if_pos ⟨hi,hj⟩,rn_eq]; /-> i : ℕ;  hi : i < C.nb s;  j : ℕ;  hj : j < C.nb s  ⊢ 2 * C.g * (c i * ((C.Be s i s j + C.Be s j s i) / (2 * C.g)) * c j) = c i * C.Be s i s j * c j + c j * C.Be s j s i * c i -/ field_simp
  have := mul_nonneg g0.le (le_trans (by positivity) (k y c hy))
  --> this : 0 ≤ C.g * (∑ i ∈ T, y i * c i + ∑ i ∈ T, ∑ j ∈ T, c i * C.Bb s i j * c j)
  simp only [T] at a b this; simp only [sum_sub_distrib,← mul_sum,a]; linarith
def Cert.Ix := (range 8).sigma fun s => range (C.nb s)
lemma mem_Ix {i} (h : i ∈ C.Ix) : i.1 < 8 ∧ i.2 < C.nb i.1 := by simpa [Cert.Ix] using h
lemma blocks (c : ℕ → ℕ → ℝ) (sy : ∀ a b, c a b = c b a) : ∃ y : (Σ _ : ℕ, ℕ) → ℝ, C.g*∑ i ∈ C.Ix, ∑ j ∈ C.Ix, y i*C.Re i.1 i.2 j.1 j.2*y j-∑ a ∈ range C.M, ∑ b ∈ range C.M, ∑ p ∈ range C.M, ∑ q ∈ range C.M, C.B4 a b p q*(c a b*c p q) ≤ 2*C.g*∑ i ∈ C.Ix, y i*c (C.pa i.1 i.2) (C.pb i.1 i.2) := by
  choose! y hy using fun s (hs : s < 8) => block C hs fun i => c (C.pa s i) (C.pb s i)
  --> y : ℕ → ℕ → ℝ
  --> hy : ∀ s < 8, ∑ i ∈ range (C.nb s), ∑ j ∈ range (C.nb s), (C.g * (y s i * C.Re s i s j * y s j) - c (C.pa s i) (C.pb s i) * C.Be s i s j * c (C.pa s j) (C.pb s j)) ≤ 2 * C.g * ∑ i ∈ range (C.nb s), y s i * c (C.pa s i) (C.pb s i)
  use fun i => y i.1 i.2
  --> ⊢ C.g * ∑ i ∈ C.Ix, ∑ j ∈ C.Ix, (fun i => y i.fst i.snd) i * C.Re i.fst i.snd j.fst j.snd * (fun i => y i.fst i.snd) j - … ≤ 2 * C.g * ∑ i ∈ C.Ix, (fun i => y i.fst i.snd) i * …
  have k (f : ℕ → ℕ → ℝ) : ∑ a ∈ range C.M, ∑ b ∈ range C.M, f a b = ∑ i ∈ C.Ix, C.wn i.1 i.2/2*(f (C.pa i.1 i.2) (C.pb i.1 i.2)+f (C.pb i.1 i.2) (C.pa i.1 i.2)) := by
    trans ∑ p ∈ range C.M, ∑ q ∈ range C.M, ∑ i ∈ C.Ix, C.wn i.1 i.2/2*((if C.pa i.1 i.2 = p ∧ C.pb i.1 i.2 = q then 1 else 0)*f p q+(if C.pb i.1 i.2 = p ∧ C.pa i.1 i.2 = q then 1 else 0)*f p q)
    --> ⊢ … = ∑ p ∈ range C.M, ∑ q ∈ range C.M, ∑ i ∈ C.Ix, ↑(C.wn i.fst i.snd) / 2 * ((if C.pa i.fst i.snd = p ∧ C.pb i.fst i.snd = q then 1 else 0) * f p q + (if C.pb i.fst i.snd = p ∧ C.pa i.fst i.snd = q then 1 else 0) * f p q)
    · refine sr fun p a => sr fun q b => ?_
      --> p : ℕ;  a : p < C.M;  q : ℕ;  b : q < C.M
      --> ⊢ f p q = ∑ i ∈ C.Ix, ↑(C.wn i.fst i.snd) / 2 * ((if C.pa i.fst i.snd = p ∧ C.pb i.fst i.snd = q then 1 else 0) * f p q + (if C.pb i.fst i.snd = p ∧ C.pa i.fst i.snd = q then 1 else 0) * f p q)
      have := congrArg (fun n : ℕ => n*f p q/2) (C.cnt p a q b); push_cast at this
      --> this : (∑ x ∈ range 8, ∑ x_1 ∈ range (C.nb x), ↑(C.wn x x_1) * ((if C.pa x x_1 = p ∧ C.pb x x_1 = q then 1 else 0) + if C.pb x x_1 = p ∧ C.pa x x_1 = q then 1 else 0)) * f p q / 2 = 2 * f p q / 2
      refine Eq.trans (by ring) (this.symm.trans ?_); rw [Cert.Ix,sum_sigma]; sd; /-> ⊢ ∑ x ∈ range 8, ∑ i ∈ range (C.nb x), ↑(C.wn x i) * ((if C.pa x i = p ∧ C.pb x i = q then 1 else 0) + if C.pb x i = p ∧ C.pa x i = q then 1 else 0) * f p q / 2 = ∑ x ∈ range 8, ∑ x_1 ∈ range (C.nb x), ↑(C.wn x x_1) / 2 * ((if C.pa x x_1 = p ∧ C.pb x x_1 = q then 1 else 0) * f p q + (if C.pb x x_1 = p ∧ C.pa x x_1 = q then 1 else 0) * f p q) -/ sx
    --> ⊢ ∑ p ∈ range C.M, ∑ q ∈ range C.M, ∑ i ∈ C.Ix, ↑(C.wn i.fst i.snd) / 2 * ((if C.pa i.fst i.snd = p ∧ C.pb i.fst i.snd = q then 1 else 0) * f p q + (if C.pb i.fst i.snd = p ∧ C.pa i.fst i.snd = q then 1 else 0) * f p q) = …
    rw [← sc3]; refine sum_congr rfl fun i h => ?_
    --> i : (_ : ℕ) × ℕ;  h : i ∈ C.Ix
    --> ⊢ ∑ b ∈ range C.M, ∑ c ∈ range C.M, ↑(C.wn i.fst i.snd) / 2 * ((if C.pa i.fst i.snd = b ∧ C.pb i.fst i.snd = c then 1 else 0) * f b c + (if C.pb i.fst i.snd = b ∧ C.pa i.fst i.snd = c then 1 else 0) * f b c) = …
    simp [← mul_sum,sum_add_distrib,ite_and,C.prs _ (mem_Ix C h).1 _ (mem_Ix C h).2]
  refine le_trans (Eq.le ?_) ((sum_le_sum fun s h => hy s (mem_range.1 h)).trans_eq (by rw [← mul_sum,Cert.Ix,sum_sigma]))
  --> ⊢ … = ∑ i ∈ range 8, ∑ i_1 ∈ range (C.nb i), ∑ j ∈ range (C.nb i), (C.g * (y i i_1 * C.Re i i_1 i j * y i j) - c (C.pa i i_1) (C.pb i i_1) * C.Be i i_1 i j * c (C.pa i j) (C.pb i j))
  trans ∑ i ∈ C.Ix, ∑ j ∈ C.Ix, (C.g*(y i.1 i.2*C.Re i.1 i.2 j.1 j.2*y j.1 j.2)-c (C.pa i.1 i.2) (C.pb i.1 i.2)*C.Be i.1 i.2 j.1 j.2*c (C.pa j.1 j.2) (C.pb j.1 j.2))
  --> ⊢ … = ∑ i ∈ C.Ix, ∑ j ∈ C.Ix, (C.g * (y i.fst i.snd * C.Re i.fst i.snd j.fst j.snd * y j.fst j.snd) - c (C.pa i.fst i.snd) (C.pb i.fst i.snd) * C.Be i.fst i.snd j.fst j.snd * c (C.pa j.fst j.snd) (C.pb j.fst j.snd))
  · simp only [k,C.Be_,C.B5_,sy (C.pb _ _) (C.pa _ _),Nat.cast_mul]; sd; sx
  --> ⊢ ∑ i ∈ C.Ix, ∑ j ∈ C.Ix, (C.g * (y i.fst i.snd * C.Re i.fst i.snd j.fst j.snd * y j.fst j.snd) - c (C.pa i.fst i.snd) (C.pb i.fst i.snd) * C.Be i.fst i.snd j.fst j.snd * c (C.pa j.fst j.snd) (C.pb j.fst j.snd)) = …
  simp only [Cert.Ix,sum_sigma]; refine sr fun s hs => sr fun i hi => sum_eq_single_of_mem s (mem_range.2 hs) fun u hu e => sum_eq_zero fun j hj => ?_
  --> s : ℕ;  hs : s < 8;  i : ℕ;  hi : i < C.nb s;  u : ℕ;  hu : u ∈ range 8;  e : u ≠ s;  j : ℕ
  --> hj : j ∈ range (C.nb u)
  --> ⊢ C.g * (y s i * C.Re s i u j * y u j) - c (C.pa s i) (C.pb s i) * C.Be s i u j * c (C.pa u j) (C.pb u j) = 0
  simp [(C.blk s hs u (mem_range.1 hu)).resolve_left e.symm i hi j (mem_range.1 hj)]
lemma pair_polar (g : Glob) {U : XX × XX → ℝ} (pU : PB U) (sy : ∀ w, U w.swap = U w) (c : ℕ → ℕ → ℝ) (hc : ∀ a b, c a b = I (m2 G) fun w => C.Ph a w.1*C.Ph b w.2*U w) :
    ∃ (x : ℕ → ℝ) (F : XX × XX → ℝ), PB F ∧ -∑ a ∈ range C.M, ∑ b ∈ range C.M, ∑ p ∈ range C.M, ∑ q ∈ range C.M, C.B4 a b p q*(c a b*c p q) ≤
      I (m2 G) fun w => C.N*((∑ t ∈ range C.NT, x t*C.ef t w)*(2*(C.g/C.N)*U w-(C.g/C.N)^2*∑ t ∈ range C.NT, x t*C.cF t w))+C.g*(2*F w*U w-r12 w*F w^2) := by
  have sw (f : XX × XX → ℝ) : I (m2 G) (fun w => f w*U w) = I (m2 G) fun w => f w.swap*U w := by rw [I,← integral_prod_swap]; simp only [sy]; /-> ⊢ ∫ (z : XX × XX), f z.swap * U z ∂(mX G).prod (mX G) = I (m2 G) fun z => f z.swap * U z -/ rfl
  have cs (a b) : c a b = c b a := by rw [hc,hc,sw]; /-> ⊢ (I (m2 G) fun w => C.Ph a w.swap.1 * C.Ph b w.swap.2 * U w) = I (m2 G) fun w => C.Ph b w.1 * C.Ph a w.2 * U w -/ simp [mul_comm]
  obtain ⟨y,hy⟩ := blocks C c cs
  --> y : (_ : ℕ) × ℕ → ℝ
  --> hy : C.g * ∑ i ∈ C.Ix, ∑ j ∈ C.Ix, y i * C.Re i.fst i.snd j.fst j.snd * y j - ∑ a ∈ range C.M, ∑ b ∈ range C.M, ∑ p ∈ range C.M, ∑ q ∈ range C.M, C.B4 a b p q * (c a b * c p q) ≤ 2 * C.g * ∑ i ∈ C.Ix, y i * c (C.pa i.fst i.snd) (C.pb i.fst i.snd)
  obtain ⟨x,hx⟩ : ∃ x : ℕ → ℝ, ∀ t, x t = ∑ i ∈ C.Ix, y i*C.bb i.1 i.2 t := ⟨_,fun _ => rfl⟩
  have a1 : ∑ i ∈ C.Ix, y i*c (C.pa i.1 i.2) (C.pb i.1 i.2) = I (m2 G) fun w => (∑ i ∈ C.Ix, y i*C.Xi i.1 i.2 w)*U w := by
    rw [sum_congr rfl fun i _ => show _ = y i*((c (C.pa i.1 i.2) (C.pb i.1 i.2)+c (C.pb i.1 i.2) (C.pa i.1 i.2))/2) by rw [cs]; /-> ⊢ y i * … = y i * ((c (C.pb i.fst i.snd) (C.pa i.fst i.snd) + c (C.pb i.fst i.snd) (C.pa i.fst i.snd)) / 2) -/ ring]
    --> ⊢ ∑ i ∈ C.Ix, y i * ((… + c (C.pb i.fst i.snd) (C.pa i.fst i.snd)) / 2) = …
    simp only [hc]; iin; /-> ⊢ (I (m2 G) fun x => ∑ i ∈ C.Ix, y i * ((C.Ph (C.pa i.fst i.snd) x.1 * C.Ph (C.pb i.fst i.snd) x.2 * U x + C.Ph (C.pb i.fst i.snd) x.1 * C.Ph (C.pa i.fst i.snd) x.2 * U x) / 2)) = … -/ exact I_ext fun w => by unfold Cert.Xi; sd; /-> w : XX × XX  ⊢ ∑ i ∈ C.Ix, y i * ((C.Ph (C.pa i.fst i.snd) w.1 * C.Ph (C.pb i.fst i.snd) w.2 * U w + C.Ph (C.pb i.fst i.snd) w.1 * C.Ph (C.pa i.fst i.snd) w.2 * U w) / 2) = ∑ i ∈ C.Ix, y i * ((C.Ph (C.pa i.fst i.snd) w.1 * C.Ph (C.pb i.fst i.snd) w.2 + C.Ph (C.pb i.fst i.snd) w.1 * C.Ph (C.pa i.fst i.snd) w.2) / 2) * U w -/ sx
  have a2 : ∑ i ∈ C.Ix, ∑ j ∈ C.Ix, y i*C.Re i.1 i.2 j.1 j.2*y j = I (m2 G) (fun w => r12 w*(∑ i ∈ C.Ix, y i*C.Xi i.1 i.2 w)^2)-∑ t ∈ range C.NT, x t*x t := by
    simp only [C.Re_,mul_sub,sub_mul,sum_sub_distrib]; congr 1
    --> ⊢ ∑ x ∈ C.Ix, ∑ x_1 ∈ C.Ix, y x * C.r5 (C.pa x.fst x.snd) (C.pb x.fst x.snd) (C.pa x_1.fst x_1.snd) (C.pb x_1.fst x_1.snd) * y x_1 = I (m2 G) …
    · rw [sum_congr rfl fun i a => sum_congr rfl fun j b => by rw [C.r5_eq g (mem_Ix C a).1 (mem_Ix C a).2 (mem_Ix C b).1 (mem_Ix C b).2]]; iin; /-> ⊢ (I (m2 G) fun x => ∑ i ∈ C.Ix, ∑ i_1 ∈ C.Ix, y i * (r12 x * C.Xi i.fst i.snd x * C.Xi i_1.fst i_1.snd x) * y i_1) = … -/ exact I_ext fun w => by rw [sq]; sd; /-> w : XX × XX  ⊢ ∑ i ∈ C.Ix, ∑ i_1 ∈ C.Ix, y i * (r12 w * C.Xi i.fst i.snd w * C.Xi i_1.fst i_1.snd w) * y i_1 = ∑ x ∈ C.Ix, ∑ i ∈ C.Ix, r12 w * (y i * C.Xi i.fst i.snd w * (y x * C.Xi x.fst x.snd w)) -/ sx
    --> ⊢ ∑ x ∈ C.Ix, ∑ x_1 ∈ C.Ix, (y x * ∑ t ∈ range C.NT, C.bb x.fst x.snd t * C.bb x_1.fst x_1.snd t) * y x_1 = ∑ t ∈ range C.NT, x t * x t
    simp only [hx]; sd; rw [← sc3]; /-> ⊢ ∑ a ∈ range C.NT, ∑ b ∈ C.Ix, ∑ c ∈ C.Ix, y b * (C.bb b.fst b.snd a * C.bb c.fst c.snd a) * y c = ∑ x ∈ range C.NT, ∑ x_1 ∈ C.Ix, ∑ i ∈ C.Ix, y i * C.bb i.fst i.snd x * (y x_1 * C.bb x_1.fst x_1.snd x) -/ sx
  have a3 : ∑ t ∈ range C.NT, x t*x t = I (m2 G) fun w => r12 w*((∑ t ∈ range C.NT, x t*C.eS t w)*∑ i ∈ C.Ix, y i*C.Xi i.1 i.2 w) := by
    rw [sr fun t _ => congrArg (x t*·) ((hx t).trans (sum_congr rfl fun i a => by rw [C.bb_eq g t (mem_Ix C a).1 (mem_Ix C a).2]))]
    --> ⊢ (∑ i ∈ range C.NT, x i * ∑ i_1 ∈ C.Ix, y i_1 * I (m2 G) fun w => r12 w * C.eS i w * C.Xi i_1.fst i_1.snd w) = …
    iin; /-> ⊢ (I (m2 G) fun x_1 => ∑ i ∈ range C.NT, x i * ∑ i_1 ∈ C.Ix, y i_1 * (r12 x_1 * C.eS i x_1 * C.Xi i_1.fst i_1.snd x_1)) = … -/ exact I_ext fun w => by rw [sum_mul_sum]; sd; /-> w : XX × XX  ⊢ ∑ x_1 ∈ range C.NT, ∑ i ∈ C.Ix, x x_1 * (y i * (r12 w * C.eS x_1 w * C.Xi i.fst i.snd w)) = ∑ x_1 ∈ range C.NT, ∑ i ∈ C.Ix, r12 w * (x x_1 * C.eS x_1 w * (y i * C.Xi i.fst i.snd w)) -/ sx
  have a4 : I (m2 G) (fun w => (∑ t ∈ range C.NT, x t*C.eS t w)*(r12 w*∑ t ∈ range C.NT, x t*C.eS t w)+(∑ t ∈ range C.NT, x t*C.ef t w)*(C.g/C.N*∑ t ∈ range C.NT, x t*C.cF t w)) ≤ ∑ t ∈ range C.NT, x t*x t := by
    have := C.tail x; simp only [mul_sub,sub_mul,sum_sub_distrib,sub_nonneg] at this
    --> this : ∑ x_1 ∈ range C.NT, ∑ x_2 ∈ range C.NT, x x_1 * C.Tm x_1 x_2 * x x_2 ≤ ∑ x_1 ∈ range C.NT, ∑ x_2 ∈ range C.NT, x x_1 * ↑(if x_1 = x_2 then 1 else 0) * x x_2
    refine le_trans (Eq.le ?_) (this.trans_eq (sr fun t h => by simp [h]))
    --> ⊢ … = ∑ x_1 ∈ range C.NT, ∑ x_2 ∈ range C.NT, x x_1 * C.Tm x_1 x_2 * x x_2
    simp only [C.Tm_,C.tt_eq,g3_eq]; iin; /-> ⊢ … = I (m2 G) fun x_1 => ∑ i ∈ range C.NT, ∑ i_1 ∈ range C.NT, x i * (r12 x_1 * C.eS i x_1 * C.eS i_1 x_1 + C.g / C.N * (C.ef i x_1 * C.cF i_1 x_1)) * x i_1 -/ exact I_ext fun w => by simp only [sum_mul]; sd; /-> w : XX × XX  ⊢ ∑ x_1 ∈ range C.NT, ∑ x_2 ∈ range C.NT, (x x_1 * C.eS x_1 w * (r12 w * (x x_2 * C.eS x_2 w)) + x x_1 * C.ef x_1 w * (C.g / C.N * (x x_2 * C.cF x_2 w))) = ∑ i ∈ range C.NT, ∑ i_1 ∈ range C.NT, x i * (r12 w * C.eS i w * C.eS i_1 w + C.g / C.N * (C.ef i w * C.cF i_1 w)) * x i_1 -/ sx
  have a5 : 2*I (m2 G) (fun w => (∑ t ∈ range C.NT, x t*C.eS t w)*U w) = 2*I (m2 G) (fun w => (∑ t ∈ range C.NT, x t*C.ef t w)*U w) := by
    conv_rhs => rw [two_mul]; enter [2]; rw [sw]
    --> ⊢ … = (I (m2 G) …) + I (m2 G) fun w => (∑ t ∈ range C.NT, x t * C.ef t w.swap) * U w
    simp only [Prod.swap]; iin; /-> ⊢ (I (m2 G) fun x_1 => 2 * ((∑ t ∈ range C.NT, x t * C.eS t x_1) * U x_1)) = I (m2 G) fun x_1 => (∑ t ∈ range C.NT, x t * C.ef t x_1) * U x_1 + (∑ x_2 ∈ range C.NT, x x_2 * C.ef x_2 (x_1.2, x_1.1)) * U x_1 -/ exact I_ext fun w => by simp only [Cert.eS,Cert.ef,Cert.es,dot_comm w.2.2]; sd; /-> w : XX × XX  ⊢ ∑ x_1 ∈ range C.NT, ∑ i ∈ range G.L, 2 * (x x_1 * ((C.er x_1 i w.1.1 w.2.1 + C.er x_1 i w.2.1 w.1.1) / 2 * dot w.1.2 w.2.2 ^ i) * U w) = ∑ x_1 ∈ range C.NT, ∑ x_2 ∈ range G.L, (x x_1 * (C.er x_1 x_2 w.1.1 w.2.1 * dot w.1.2 w.2.2 ^ x_2) * U w + x x_1 * (C.er x_1 x_2 w.2.1 w.1.1 * dot w.1.2 w.2.2 ^ x_2) * U w) -/ sx
  refine ⟨x,fun w => ∑ i ∈ C.Ix, y i*C.Xi i.1 i.2 w-∑ t ∈ range C.NT, x t*C.eS t w,by fp,?_⟩
  --> ⊢ … ≤ I (m2 G) fun w => … + C.g * (2 * (fun w => ∑ i ∈ C.Ix, y i * C.Xi i.fst i.snd w - ∑ t ∈ range C.NT, x t * C.eS t w) w * U w - r12 w * (fun w => ∑ i ∈ C.Ix, y i * C.Xi i.fst i.snd w - ∑ t ∈ range C.NT, x t * C.eS t w) w ^ 2)
  rw [a1,a2] at hy; rw [a3] at hy a4
  --> hy : C.g * ((I (m2 G) fun w => r12 w * (∑ i ∈ C.Ix, y i * C.Xi i.fst i.snd w) ^ 2) - I (m2 G) fun w => r12 w * ((∑ t ∈ range C.NT, x t * C.eS t w) * ∑ i ∈ C.Ix, y i * C.Xi i.fst i.snd w)) - … ≤ 2 * C.g * I (m2 G) fun w => (∑ i ∈ C.Ix, y i * C.Xi i.fst i.snd w) * U w
  --> a4 : … ≤ I (m2 G) fun w => r12 w * ((∑ t ∈ range C.NT, x t * C.eS t w) * ∑ i ∈ C.Ix, y i * C.Xi i.fst i.snd w)
  have k {a b c d e f h t : ℝ} (p : C.g*a-b ≤ c) (q : d ≤ e) (r : f = h) (s : t = c-C.g*a+C.g*(e-d)+C.g*(h-f)) : -b ≤ t := by rw [s,r]; /-> ⊢ -b ≤ c - C.g * a + C.g * (e - d) + C.g * (h - h) -/ nlinarith [g_pos C]
  refine k hy a4 a5 ?_
  have : C.N ≠ 0 := by linarith [C.pos.2.1]
  iin; exact I_ext fun w => by field_simp; ring
def Cert.Jy (v : Space → ℝ) (y : Space) := (∫ x, C.N*C.d1 v x+C.g*(‖x-y‖⁻¹*v x^2))-C.N*∑ p ∈ range C.M, ∑ q ∈ range C.M, C.AA p q*((∫ x, C.phi p x*v x)*∫ x, C.phi q x*v x)
lemma pair (g : Glob) {u : Space → Space → ℝ} {R} (v : ∀ y, Van R (u · y)) (s : ContDiff ℝ ∞ fun p : Space × Space => u p.1 p.2) (sy : ∀ x y, u x y = u y x) (i : Integrable fun y => C.Jy (u · y) y) :
    -∑ a ∈ range C.M, ∑ b ∈ range C.M, ∑ p ∈ range C.M, ∑ q ∈ range C.M, C.B4 a b p q*((∫ y, C.phi b y*∫ x, C.phi a x*u x y)*∫ y, C.phi q y*∫ x, C.phi p x*u x y) ≤ ∫ y, C.Jy (u · y) y := by
  have v' (x y) (h : R < ‖y‖) : u x y = 0 := (sy x y).trans (v x y h)
  have pu : PB fun p : Space × Space => u p.1 p.2 := .of_cs s.continuous (cs_iff.2 ⟨R,fun p h => (lt_max_iff.1 h).elim (v _ _) (v' _ _)⟩)
  have s1 (y) : ContDiff ℝ ∞ (u · y) := s.comp (contDiff_id.prodMk contDiff_const)
  have pi (p y) := phi_int C p (v y) (s1 y).continuous
  --> pi : ∀ (p : ℕ) (y : Space), ∫ (x : Space), C.phi p x * u x y = I (mX G) fun z => C.Ph p z * (z.1 * (ecr G R z.1 * u (z.1 • z.2) y))
  obtain ⟨x,F,pF,h⟩ := pair_polar C g (U := fun w => w.1.1*(w.2.1*ecr G R w.2.1*(ecr G R w.1.1*u (w.1.1 • w.1.2) (w.2.1 • w.2.2)))) (by fp) (fun w => by dsimp; rw [sy]; ring) (fun a b => ∫ y, C.phi b y*∫ x, C.phi a x*u x y) fun a b => by
    --> a b : ℕ
    --> ⊢ ∫ (y : Space), … = I (m2 G) fun w => C.Ph a w.1 * C.Ph b w.2 * (w.1.1 * (w.2.1 * ecr G R w.2.1 * (ecr G R w.1.1 * u (w.1.1 • w.1.2) (w.2.1 • w.2.2))))
    simp only [pi]; rw [phi_int C b (R := R) (fun y h => by simp [v' _ y h]) (And.left (show PB _ by fp)),I_prod (μ := mX G) (by fp),I_swap _ (by fp)]
    --> ⊢ (I (mX G) fun z => C.Ph b z * (z.1 * (ecr G R z.1 * I (mX G) fun z_1 => C.Ph a z_1 * (z_1.1 * (ecr G R z_1.1 * u (z_1.1 • z_1.2) (z.1 • z.2)))))) = I (mX G) fun y => I (mX G) fun x => C.Ph a (x, y).1 * C.Ph b (x, y).2 * ((x, y).1.1 * ((x, y).2.1 * ecr G R (x, y).2.1 * (ecr G R (x, y).1.1 * u ((x, y).1.1 • (x, y).1.2) ((x, y).2.1 • (x, y).2.2))))
    simp only [I_cm]; /-> ⊢ (I (mX G) fun z => I (mX G) fun x => C.Ph b z * (z.1 * (ecr G R z.1 * (C.Ph a x * (x.1 * (ecr G R x.1 * u (x.1 • x.2) (z.1 • z.2))))))) = I (mX G) fun y => I (mX G) fun x => C.Ph a x * C.Ph b y * (x.1 * (y.1 * ecr G R y.1 * (ecr G R x.1 * u (x.1 • x.2) (y.1 • y.2)))) -/ exact I_ext fun _ => I_ext fun _ => by ring
  --> x : ℕ → ℝ;  F : XX × XX → ℝ;  pF : PB F
  refine h.trans ?_; clear h
  --> ⊢ (I (m2 G) fun w => C.N * ((∑ t ∈ range C.NT, x t * C.ef t w) * (2 * (C.g / C.N) * (w.1.1 * (w.2.1 * ecr G R w.2.1 * (ecr G R w.1.1 * u (w.1.1 • w.1.2) (w.2.1 • w.2.2)))) - (C.g / C.N) ^ 2 * ∑ t ∈ range C.NT, x t * C.cF t w)) + C.g * (2 * F w * (w.1.1 * (w.2.1 * ecr G R w.2.1 * (ecr G R w.1.1 * u (w.1.1 • w.1.2) (w.2.1 • w.2.2)))) - r12 w * F w ^ 2)) ≤ …
  rw [I_prod (by fp),I_swap _ (by fp)]
  refine polar_le (R := R) (fun y h => by simp [Cert.Jy,Cert.d1,gr2,v' _ y h,Dv_const]) i (by fp) (mX_ae.mono fun y hy => ?_)
  --> y : XX;  hy : 0 < y.1 ∧ ‖y.2‖ = 1  ⊢ (long)
  dsimp only; generalize y.1*ecr G R y.1 = t
  --> t : ℝ
  --> ⊢ (I (mX G) fun x_1 => C.N * ((∑ t ∈ range C.NT, x t * C.ef t (x_1, y)) * (2 * (C.g / C.N) * (x_1.1 * (t * (ecr G R x_1.1 * u (x_1.1 • x_1.2) (y.1 • y.2)))) - (C.g / C.N) ^ 2 * ∑ t ∈ range C.NT, x t * C.cF t (x_1, y))) + C.g * (2 * F (x_1, y) * (x_1.1 * (t * (ecr G R x_1.1 * u (x_1.1 • x_1.2) (y.1 • y.2)))) - r12 (x_1, y) * F (x_1, y) ^ 2)) ≤ t ^ 2 * C.Jy (fun x => u x (y.1 • y.2)) (y.1 • y.2)
  obtain ⟨w,a,b⟩ := lift_ex C (v (y.1 • y.2)) (s1 _)
  --> w : ↥(CL G);  a : ∀ (z : XX), uf w z = ecr G R z.1 * u (z.1 • z.2) (y.1 • y.2)
  --> b : (C.q3 w) w ≤ ∫ (x : Space), C.d1 (fun x => u x (y.1 • y.2)) x
  have ic := cou_3 (f := fun x => u x (y.1 • y.2)^2) ⟨(s1 _).continuous.pow 2,cs_of (v (y.1 • y.2)).cs (by simp +contextual)⟩ (y.1 • y.2)
  --> ic : Integrable (fun x => ‖x - y.1 • y.2‖⁻¹ * u x (y.1 • y.2) ^ 2) volume
  rw [Cert.Jy,(((d1_i C (v _) (s1 _)).hi.cm _).add (ic.hi.cm _)).2]; simp only [pi,← a]
  rw [← I_add (by fp) (by fp),← I_cm,← I_cm]
  have k1 := goer C g y (by simp [dot_self,hy.2]) x (C.g/C.N) (t • w)
  --> k1 : (I (mX G) fun z => (∑ t ∈ range C.NT, x t * C.ef t (z, y)) * (2 * (C.g / C.N) * (z.1 * uf (t • w) z) - (C.g / C.N) ^ 2 * ∑ t ∈ range C.NT, x t * C.cF t (z, y))) ≤ (C.qq (t • w)) (t • w)
  --> ⊢ (long)
  simp only [show ∀ z, uf (t • w) z = t*uf w z from fun _ => rfl,map_smul,LinearMap.smul_apply,smul_eq_mul] at k1; rw [qq_eq] at k1
  --> k1 : (I (mX G) fun z => … * (2 * (C.g / C.N) * (z.1 * (t * uf w z)) - …)) ≤ t * (t * ((C.q3 w) w - ∑ p ∈ range C.M, ∑ q ∈ range C.M, C.AA p q * ((I (mX G) fun z => C.Ph p z * (z.1 * uf w z)) * I (mX G) fun z => C.Ph q z * (z.1 * uf w z))))
  --> ⊢ (long)
  have k2 := polar_le (G := G) (R := R) (fun x h => by simp [v _ x h]) (ic.const_mul (t^2)) (p := fun z => 2*F (z,y)*(z.1*(t*uf w z))-r12 (z,y)*F (z,y)^2) (by fp) (by
    --> ⊢ ∀ᵐ (z : XX) ∂mX G, 2 * F (z, y) * (z.1 * (t * uf w z)) - r12 (z, y) * F (z, y) ^ 2 ≤ (z.1 * ecr G R z.1) ^ 2 * (t ^ 2 * (‖z.1 • z.2 - y.1 • y.2‖⁻¹ * u (z.1 • z.2) (y.1 • y.2) ^ 2))
    have : ∀ᵐ r ∂nu G, r ≠ y.1 := by unfold nu; /-> ⊢ ∀ᵐ (r : ℝ) ∂(volume.restrict (Set.Ioi 0)).withDensity fun r => ENNReal.ofReal (Real.exp (-(2 * G.k * r))), r ≠ y.1 -/ simp [ae_iff]
    filter_upwards [mX_ae,ae2 this sg_n] with z p q
    --> z : XX;  p : 0 < z.1 ∧ ‖z.2‖ = 1;  q : z.1 ≠ y.1 ∧ ‖z.2‖ = 1
    have : 0 < ‖z.1 • z.2-y.1 • y.2‖ := norm_sub_pos_iff.2 fun e => q.1 (by rw [← pt_n p,e,pt_n hy])
    simp only [r12,a]; generalize ‖z.1 • z.2-y.1 • y.2‖ = d at this
    --> d : ℝ;  this : 0 < d
    --> ⊢ 2 * F (z, y) * (z.1 * (t * (ecr G R z.1 * u (z.1 • z.2) (y.1 • y.2)))) - d * F (z, y) ^ 2 ≤ (z.1 * ecr G R z.1) ^ 2 * (t ^ 2 * (d⁻¹ * u (z.1 • z.2) (y.1 • y.2) ^ 2))
    rw [← sub_nonneg]; /-> ⊢ 0 ≤ … - (2 * F (z, y) * (z.1 * (t * (ecr G R z.1 * u (z.1 • z.2) (y.1 • y.2)))) - d * F (z, y) ^ 2) -/ refine le_of_le_of_eq (b := (d*F (z,y)-z.1*t*ecr G R z.1*u (z.1 • z.2) (y.1 • y.2))^2/d) (by positivity) (by field_simp; /-> ⊢ (d * F (z, y) - z.1 * t * ecr G R z.1 * u (z.1 • z.2) (y.1 • y.2)) ^ 2 = z.1 ^ 2 * t ^ 2 * ecr G R z.1 ^ 2 * u (z.1 • z.2) (y.1 • y.2) ^ 2 - d * F (z, y) * (z.1 * t * ecr G R z.1 * u (z.1 • z.2) (y.1 • y.2) * 2 - d * F (z, y)) -/ ring))
  --> k2 : (I (mX G) fun z => 2 * F (z, y) * (z.1 * (t * uf w z)) - r12 (z, y) * F (z, y) ^ 2) ≤ ∫ (x : Space), t ^ 2 * (‖x - y.1 • y.2‖⁻¹ * u x (y.1 • y.2) ^ 2)
  --> ⊢ (long)
  rw [integral_const_mul] at k2
  --> k2 : … ≤ t ^ 2 * ∫ (a : Space), ‖a - y.1 • y.2‖⁻¹ * u a (y.1 • y.2) ^ 2  ⊢ (long)
  have N0 : 0 ≤ C.N := by linarith [C.pos.2.1]
  linarith [mul_le_mul_of_nonneg_left k1 N0,mul_le_mul_of_nonneg_left k2 (g_pos C).le,mul_le_mul_of_nonneg_left b (mul_nonneg N0 (sq_nonneg t))]
lemma Z_psd {ι : Type} (s : Finset ι) (k : ι → ℕ) : Psd s fun i j => C.Z (k i) (k j) := fun x => by
  --> ⊢ 0 ≤ ∑ i ∈ s, ∑ j ∈ s, x i * (fun i j => C.Z (k i) (k j)) i j * x j
  refine (C.zpsd fun a => ∑ i ∈ s, if k i = a then x i else 0).trans_eq ?_
  --> ⊢ (∑ i ∈ range C.NG, ∑ j ∈ range C.NG, (∑ i_1 ∈ s, if k i_1 = i then x i_1 else 0) * (fun i j => C.Zd i j) i j * ∑ i ∈ s, if k i = j then x i else 0) = …
  simp only [sum_mul]; simp only [mul_sum]; rw [sc4,sc4]; sx; simp [C.Z_,ite_and]; /-> x✝³ : ι;  x✝² : x✝³ ∈ s;  x✝¹ : ι;  x✝ : x✝¹ ∈ s  ⊢ (if k x✝¹ < C.NG then if k x✝³ < C.NG then x x✝³ * C.Zd (k x✝³) (k x✝¹) * x x✝¹ else 0 else 0) = if k x✝³ < C.NG then if k x✝¹ < C.NG then x x✝³ * C.Zd (k x✝³) (k x✝¹) * x x✝¹ else 0 else 0 -/ split_ifs <;> simp [*]
lemma cert_main (g : Glob) {n : ℕ} (hN : C.N = n+2) {f : Cf (n+2) → ℝ} (h : St f) :
    C.E*nr f ≤ en C.lam f+C.N*C.cw*(∫ x, ell C.q1 C.Bw f x)+C.N*C.tt*C.lam*(C.orb g).g1 f 0 0 := by
  let O := C.orb g
  have sm := h.1
  --> sm : ContDiff ℝ ∞ f
  have h1 (p q) : HI _ (O.g1 f p q) := (l2i (O.cc p h.cc).v (O.cc q h.cc).v).hi
  --> h1 : ∀ (p q : ℕ), HI (fun x => ↑⋯.v x * ↑⋯.v x) (O.g1 f p q)
  have h2 (a b p q) : HI _ (O.g2 f a b p q) := (l2i (O.cc b (O.cc a h.cc)).v (O.cc q (O.cc p h.cc)).v).hi
  --> h2 : ∀ (a b p q : ℕ), HI (fun x => ↑⋯.v x * ↑⋯.v x) (O.g2 f a b p q)
  have J := ((((((h.hT.sub h.hA).add ((h.hl C.q1 C.Bw).cm C.cw)).sub (h.hN.cm C.e0)).cm C.N).add (h.hV.cm C.g)).f1.sub ((HI.sum (range C.M) fun p _ => .sum (range C.M) fun q _ => (h1 p q).cm (C.AA p q)).cm C.N)).cg (g := fun y => C.Jy (fun x => f (cns x y)) (y 0)) (fun y => by
    --> y : Cf (n + 1)
    --> ⊢ C.Jy (fun x => f (cns x y)) (y 0) = (∫ (x : Space), C.N * (kin 0 f (cns x y) - ‖cns x y 0‖⁻¹ * f (cns x y) ^ 2 + C.cw * ell C.q1 C.Bw f (cns x y) - C.e0 * f (cns x y) ^ 2) + C.g * (‖cns x y 0 - cns x y 1‖⁻¹ * f (cns x y) ^ 2)) - C.N * ∑ i ∈ range C.M, ∑ i_1 ∈ range C.M, C.AA i i_1 * (↑⋯.v y * ↑⋯.v y)
    rw [Cert.Jy]; congr 2; ext x; simp only [Cert.d1,ell,kin,eu,Dv_0 sm,cns0,cns1,gr2,eul,← sum_div]; ring) rfl
  --> J : HI (fun y => C.Jy (fun x => f (cns x y)) (y 0)) (C.N * ((eT f - eA f + C.cw * ∫ (x : Cf (n + 2)), ell C.q1 C.Bw f x) - C.e0 * nr f) + C.g * eV f - C.N * ∑ i ∈ range C.M, ∑ i_1 ∈ range C.M, C.AA i i_1 * O.g1 f i i_1)
  have B := (HI.sum (range C.M) fun a _ => .sum (range C.M) fun b _ => .sum (range C.M) fun p _ => .sum (range C.M) fun q _ => (h2 a b p q).cm (C.B4 a b p q)).cm (-1)
  --> B : HI (fun x => -1 * ∑ i ∈ range C.M, ∑ i_1 ∈ range C.M, ∑ i_2 ∈ range C.M, ∑ i_3 ∈ range C.M, C.B4 i i_1 i_2 i_3 * (↑⋯.v x * ↑⋯.v x)) (-1 * ∑ i ∈ range C.M, ∑ i_1 ∈ range C.M, ∑ i_2 ∈ range C.M, ∑ i_3 ∈ range C.M, C.B4 i i_1 i_2 i_3 * O.g2 f i i_1 i_2 i_3)
  obtain ⟨R,v⟩ := cs_bd h.2
  --> R : ℝ;  v : ∀ (x : Space) (y : Cf (n + 1)), R < ‖x‖ ∨ R < ‖y‖ → f (cns x y) = 0
  have P := integral_mono_ae B.1 J.f1.1 (((fub _).1.1 J.1).prod_left_ae.mono fun z i => (neg_one_mul _).trans_le (pair C g (u := fun x y => f (cns x (cns y z))) (R := R) (fun _ _ k => v _ _ (.inl k)) (by fp) (fun _ _ => h.3.sw ..) i))
  --> P : ∫ (x : Cf n), -1 * ∑ i ∈ range C.M, ∑ i_1 ∈ range C.M, ∑ i_2 ∈ range C.M, ∑ i_3 ∈ range C.M, C.B4 i i_1 i_2 i_3 * (↑⋯.v x * ↑⋯.v x) ≤ ∫ (x : Cf n) (x_1 : Space), C.Jy (fun x_2 => f (cns x_2 (cns x_1 x))) (cns x_1 x 0)
  rw [B.2,J.f1.2] at P; clear J B h1 h2
  --> P : -1 * ∑ i ∈ range C.M, ∑ i_1 ∈ range C.M, ∑ i_2 ∈ range C.M, ∑ i_3 ∈ range C.M, C.B4 i i_1 i_2 i_3 * O.g2 f i i_1 i_2 i_3 ≤ C.N * ((eT f - eA f + C.cw * ∫ (x : Cf (n + 2)), ell C.q1 C.Bw f x) - C.e0 * nr f) + C.g * eV f - C.N * ∑ i ∈ range C.M, ∑ i_1 ∈ range C.M, C.AA i i_1 * O.g1 f i i_1
  have Q := posQ O h.cc C.qpsd
  --> Q : 0 ≤ ∑ a ∈ range O.M, ∑ c ∈ range O.M, C.XQ a c * (O.g1 f a c - ∑ b ∈ range O.M, O.g2 f a b c b)
  have QQ := mul_nonneg C.zqp (posQQ O h.cc h.3)
  --> QQ : 0 ≤ C.zq * ((∫ (x : Cf (n + 2)), f x * f x) - 2 * ∑ a ∈ range O.M, O.g1 f a a + ∑ a ∈ range O.M, ∑ b ∈ range O.M, O.g2 f a b a b)
  have Gp := posG O h.cc h.3 C.Z (Z_psd C) C.ix2
  --> Gp : 0 ≤ (C.Z 0 0 * ∫ (x : Cf (n + 2)), f x * f x) + ∑ q ∈ range O.M, ∑ s ∈ range O.M, (↑n + 2) * (C.Z 0 (C.ix2 q s) + C.Z (C.ix2 q s) 0 + ∑ p ∈ range O.M, ∑ r ∈ range O.M, C.Z (C.ix2 p q) (C.ix2 r s) * O.S p r) * O.g1 f q s + ∑ a ∈ range O.M, ∑ b ∈ range O.M, ∑ c ∈ range O.M, ∑ d ∈ range O.M, (↑n + 2) * (↑n + 1) * C.Z (C.ix2 c a) (C.ix2 b d) * O.g2 f a b c d
  have G1 (q s) : (n+2)*(C.Z 0 (C.ix2 q s)+C.Z (C.ix2 q s) 0+∑ p ∈ range O.M, ∑ r ∈ range O.M, C.Z (C.ix2 p q) (C.ix2 r s)*O.S p r) = C.G1 q s := by
    rw [C.G1_,hN]; congr 2; refine sr fun p _ => ?_; split_ifs with k; rfl; /-> p : ℕ;  x✝ : p < O.M;  k : ¬C.ix2 p q < C.NG  ⊢ ∑ r ∈ range O.M, C.Z (C.ix2 p q) (C.ix2 r s) * O.S p r = 0 -/ simp [C.Z_,k]
  have Zn (i j) : (n+2)*(n+1)*C.Z i j = C.Zn i j := by rw [C.Zn_,hN]; /-> ⊢ (↑n + 2) * (↑n + 1) * C.Z i j = (↑n + 2) * (↑n + 2 - 1) * C.Z i j -/ ring
  simp only [G1,Zn] at Gp
  --> Gp : 0 ≤ … + ∑ x ∈ range O.M, ∑ x_1 ∈ range O.M, C.G1 x x_1 * O.g1 f x x_1 + ∑ x ∈ range O.M, ∑ x_1 ∈ range O.M, ∑ x_2 ∈ range O.M, ∑ x_3 ∈ range O.M, C.Zn (C.ix2 x_2 x) (C.ix2 x_1 x_3) * O.g2 f x x_1 x_2 x_3
  simp only [show O.M = C.M from rfl,show ∫ x, f x*f x = nr f by simp only [nr,sq]] at Q QQ Gp
  --> Q : 0 ≤ ∑ x ∈ range C.M, ∑ x_1 ∈ range C.M, C.XQ x x_1 * (O.g1 f x x_1 - ∑ x_2 ∈ range C.M, O.g2 f x x_2 x_1 x_2)
  --> QQ : 0 ≤ C.zq * (nr f - 2 * ∑ x ∈ range C.M, O.g1 f x x + ∑ x ∈ range C.M, ∑ x_1 ∈ range C.M, O.g2 f x x_1 x x_1)
  --> Gp : 0 ≤ C.Z 0 0 * nr f + ∑ x ∈ range C.M, ∑ x_1 ∈ range C.M, C.G1 x x_1 * O.g1 f x x_1 + ∑ x ∈ range C.M, ∑ x_1 ∈ range C.M, ∑ x_2 ∈ range C.M, ∑ x_3 ∈ range C.M, …
  change _ ≤ _+_*O.g1 f 0 0
  --> ⊢ C.E * nr f ≤ … + C.N * C.tt * C.lam * O.g1 f 0 0
  generalize O.g1 f = u at *; generalize O.g2 f = w at *
  --> u : ℕ → ℕ → ℝ;  w : ℕ → ℕ → ℕ → ℕ → ℝ
  --> P : -1 * ∑ i ∈ range C.M, ∑ i_1 ∈ range C.M, ∑ i_2 ∈ range C.M, ∑ i_3 ∈ range C.M, C.B4 i i_1 i_2 i_3 * w i i_1 i_2 i_3 ≤ … - C.N * ∑ i ∈ range C.M, ∑ i_1 ∈ range C.M, C.AA i i_1 * u i i_1
  --> Q : 0 ≤ ∑ x ∈ range C.M, ∑ x_1 ∈ range C.M, C.XQ x x_1 * (u x x_1 - ∑ x_2 ∈ range C.M, w x x_2 x_1 x_2)
  --> QQ : 0 ≤ C.zq * (nr f - 2 * ∑ x ∈ range C.M, u x x + ∑ x ∈ range C.M, ∑ x_1 ∈ range C.M, w x x_1 x x_1)
  --> Gp : 0 ≤ C.Z 0 0 * nr f + ∑ x ∈ range C.M, ∑ x_1 ∈ range C.M, C.G1 x x_1 * u x x_1 + ∑ x ∈ range C.M, ∑ x_1 ∈ range C.M, ∑ x_2 ∈ range C.M, ∑ x_3 ∈ range C.M, C.Zn (C.ix2 x_2 x) (C.ix2 x_1 x_3) * w x x_1 x_2 x_3
  --> ⊢ C.E * nr f ≤ (en C.lam f + C.N * C.cw * ∫ (x : Cf (n + 2)), ell C.q1 C.Bw f x) + C.N * C.tt * C.lam * u 0 0
  have e1 : ∑ a ∈ range C.M, ∑ c ∈ range C.M, C.XQ a c*u a c = C.N*∑ a ∈ range C.M, ∑ c ∈ range C.M, C.AA a c*u a c+C.N*C.tt*C.lam*u 0 0-∑ a ∈ range C.M, ∑ c ∈ range C.M, C.G1 a c*u a c+2*C.zq*∑ a ∈ range C.M, u a a := by
    simp +contextual [C.XQ_,Cert.AA,add_mul,sub_mul,sum_add_distrib,mul_sum,mul_assoc,ite_and,C.lay0.2.2.2.1]
  have e2 : ∑ a ∈ range C.M, ∑ b ∈ range C.M, ∑ p ∈ range C.M, ∑ q ∈ range C.M, C.B4 a b p q*w a b p q = ∑ a ∈ range C.M, ∑ c ∈ range C.M, C.XQ a c*∑ b ∈ range C.M, w a b c b-C.zq*∑ a ∈ range C.M, ∑ b ∈ range C.M, w a b a b-∑ a ∈ range C.M, ∑ b ∈ range C.M, ∑ p ∈ range C.M, ∑ q ∈ range C.M, C.Zn (C.ix2 p a) (C.ix2 b q)*w a b p q := by
    simp only [C.B4_,sub_mul,sum_sub_distrib,mul_sum]; congr 1; rw [← sum_sub_distrib]; refine sr fun a ha => ?_
    --> a : ℕ;  ha : a < C.M
    --> ⊢ ∑ x ∈ range C.M, ∑ x_1 ∈ range C.M, ∑ x_2 ∈ range C.M, (if x = x_2 then C.XQ a x_1 - if a = x_1 then C.zq else 0 else 0) * w a x x_1 x_2 = ∑ x ∈ range C.M, ∑ i ∈ range C.M, C.XQ a x * w a i x i - ∑ i ∈ range C.M, C.zq * w a i a i
    rw [sum_comm (f := fun c b => C.XQ a c*_),← sum_sub_distrib]; /-> ⊢ … = ∑ x ∈ range C.M, (∑ x_1 ∈ range C.M, C.XQ a x_1 * w a x x_1 x - C.zq * w a x a x) -/ exact sr fun b hb => by simp [ha,hb,sub_mul]
  simp only [mul_sub,sum_sub_distrib,e1] at Q; rw [e2] at P
  --> P : -1 * (∑ a ∈ range C.M, ∑ c ∈ range C.M, C.XQ a c * ∑ b ∈ range C.M, w a b c b - C.zq * ∑ a ∈ range C.M, ∑ b ∈ range C.M, w a b a b - ∑ a ∈ range C.M, ∑ b ∈ range C.M, ∑ p ∈ range C.M, ∑ q ∈ range C.M, C.Zn (C.ix2 p a) (C.ix2 b q) * w a b p q) ≤ …
  --> Q : 0 ≤ C.N * ∑ a ∈ range C.M, ∑ c ∈ range C.M, C.AA a c * u a c + C.N * C.tt * C.lam * u 0 0 - ∑ a ∈ range C.M, ∑ c ∈ range C.M, C.G1 a c * u a c + 2 * C.zq * ∑ a ∈ range C.M, u a a - ∑ x ∈ range C.M, ∑ x_1 ∈ range C.M, C.XQ x x_1 * ∑ x_2 ∈ range C.M, w x x_2 x_1 x_2
  rw [h.en_eq]; simp only [C.zq_,C.g_,hN] at P Q QQ ⊢; linarith
lemma far1 (g : Glob) (t : C.tt ≠ 0) {x : Space} (hx : 0 < vv ‖x‖) {v : Space → ℝ} (h : CC v) : vv ‖x‖*((∫ y, C.phi 0 y*v y)*∫ y, C.phi 0 y*v y) ≤ ∫ y, kk x y*v y^2 := by
  have x0 : x ≠ 0 := by rintro rfl; /-> hx : 0 < vv ‖0‖  ⊢ False -/ simp [vv] at hx
  have r0 := norm_pos_iff.2 x0
  --> r0 : 0 < ‖x‖
  obtain ⟨R,va⟩ := cs_iff.1 h.2
  --> R : ℝ;  va : ∀ (x : Space), R < ‖x‖ → v x = 0
  obtain ⟨s1,s2⟩ := C.sig.resolve_left t
  --> s1 : C.Sm 0 0 ≤ 1;  s2 : 1.1 * ∑ b ∈ range G.K, C.o (C.ri 0) b * C.om (C.ri 0) (b + 2) ≤ 7.4
  have pv := PB.of_cs h.1 h.2; have := h.1
  --> pv : PB v;  this : Continuous v
  obtain ⟨c,hc⟩ : ∃ c, c = ∫ y, C.phi 0 y*v y := ⟨_,rfl⟩
  rw [← hc]; rw [phi_int C 0 va h.1] at hc
  --> hc : c = I (mX G) fun z => C.Ph 0 z * (z.1 * (ecr G R z.1 * v (z.1 • z.2)))
  --> ⊢ vv ‖x‖ * (c * c) ≤ ∫ (y : Space), kk x y * v y ^ 2
  refine le_trans ?_ (polar_le (G := G) (R := R) (fun y k => by simp [va y k]) (CC.i3 ⟨by fp,cs_of h.2 (by simp +contextual)⟩) (p := fun z => 2*(vv ‖x‖*c)*(C.Ph 0 z*(z.1*(ecr G R z.1*v (z.1 • z.2))))-(vv ‖x‖*c)^2/‖x‖*(C.Ph 0 z^2*DD x (z.1 • z.2))) (by unfold DD; fp) (.of_forall fun z => ?_))
  --> ⊢ vv ‖x‖ * (c * c) ≤ I (mX G) fun z => 2 * (vv ‖x‖ * c) * (C.Ph 0 z * (z.1 * (ecr G R z.1 * v (z.1 • z.2)))) - (vv ‖x‖ * c) ^ 2 / ‖x‖ * (C.Ph 0 z ^ 2 * DD x (z.1 • z.2))
  · rw [← I_sub (by fp) (by unfold DD; fp),← I_cm,← I_cm,← hc]
    --> ⊢ vv ‖x‖ * (c * c) ≤ 2 * (vv ‖x‖ * c) * c - (vv ‖x‖ * c) ^ 2 / ‖x‖ * I (mX G) fun z => C.Ph 0 z ^ 2 * DD x (z.1 • z.2)
    have e : I (mX G) (fun z => C.Ph 0 z^2*DD x (z.1 • z.2)) = ‖x‖^2*C.Sm 0 0+11/10*∑ b ∈ range G.K, C.o (C.ri 0) b*C.om (C.ri 0) (b+2) := by
      have z : I sg (fun n => dot x n) = 0 := by
        have := arch (m := ‖x‖⁻¹ • x) (by simp [dot_self,norm_smul,x0]) 1
        --> this : (I sg fun n => dot n (‖x‖⁻¹ • x) ^ 1) = ix 1
        simpa [ix,dot_eq,real_inner_smul_right,← I_cm,x0,real_inner_comm] using this
      rw [I_prod (by unfold DD; fp),C.Sm_,if_pos rfl]; simp only [C.om_eq]; iin; refine I_ext fun r => ?_
      --> r : ℝ
      --> ⊢ (I sg fun y => C.Ph 0 (r, y) ^ 2 * DD x (r • y)) = ‖x‖ ^ 2 * ∑ i ∈ range G.K, C.o (C.ri 0) i * (C.of (C.ri 0) r * r ^ i) + 11 / 10 * ∑ i ∈ range G.K, C.o (C.ri 0) i * (C.of (C.ri 0) r * r ^ (i + 2))
      rw [I_ae (g := fun n => C.of (C.ri 0) r^2*(‖x‖^2+11/10*r^2)-C.of (C.ri 0) r^2*10/7*r*dot x n) sg_n fun n k => by simp [Cert.Ph,C.lay0.2.2.2.2,Y_zero,DD,dot_eq,real_inner_smul_right,norm_smul,k]; ring,← I_sub (by fp) (by fp),sg_const,← I_cm,z,mul_zero,sub_zero,sq]
      --> ⊢ C.of (C.ri 0) r * C.of (C.ri 0) r * (‖x‖ ^ 2 + 11 / 10 * r ^ 2) = …
      nth_rw 1 [Cert.of]; rw [pl]; sd; /-> ⊢ ∑ i ∈ range G.K, C.o (C.ri 0) i * r ^ i * C.of (C.ri 0) r * (‖x‖ ^ 2 + 11 / 10 * r ^ 2) = ∑ x_1 ∈ range G.K, (‖x‖ ^ 2 * (C.o (C.ri 0) x_1 * (C.of (C.ri 0) r * r ^ x_1)) + 11 / 10 * (C.o (C.ri 0) x_1 * (C.of (C.ri 0) r * r ^ (x_1 + 2)))) -/ sx
    have : I (mX G) (fun z => C.Ph 0 z^2*DD x (z.1 • z.2)) ≤ ‖x‖^2+37/5 := by rw [e]; /-> ⊢ ‖x‖ ^ 2 * C.Sm 0 0 + 11 / 10 * ∑ b ∈ range G.K, C.o (C.ri 0) b * C.om (C.ri 0) (b + 2) ≤ ‖x‖ ^ 2 + 37 / 5 -/ nlinarith [sq_nonneg ‖x‖]
    grw [this]; rw [← sub_nonneg]
    --> ⊢ 0 ≤ 2 * (vv ‖x‖ * c) * c - (vv ‖x‖ * c) ^ 2 / ‖x‖ * (‖x‖ ^ 2 + 37 / 5) - vv ‖x‖ * (c * c)
    exact le_of_le_of_eq (b := vv ‖x‖*(c*37/5/‖x‖^2)^2) (by positivity) (by unfold vv; field_simp; /-> ⊢ 37 ^ 2 * (‖x‖ ^ 2 * 5 - 37) * c ^ 2 = (‖x‖ ^ 2 * 5 - 37) * c ^ 2 * (‖x‖ ^ 4 * 5 ^ 2 * 2 - (‖x‖ ^ 2 * 5 - 37) * (‖x‖ ^ 2 * 5 + 37) - ‖x‖ ^ 4 * 5 ^ 2) -/ ring)
  --> z : XX
  --> ⊢ 2 * (vv ‖x‖ * c) * (C.Ph 0 z * (z.1 * (ecr G R z.1 * v (z.1 • z.2)))) - (vv ‖x‖ * c) ^ 2 / ‖x‖ * (C.Ph 0 z ^ 2 * DD x (z.1 • z.2)) ≤ (z.1 * ecr G R z.1) ^ 2 * (kk x (z.1 • z.2) * v (z.1 • z.2) ^ 2)
  have := DD_pos x0 (z.1 • z.2); rw [kk,← sub_nonneg]; generalize DD x _ = d at this
  --> d : ℝ;  this : 0 < d
  --> ⊢ 0 ≤ (z.1 * ecr G R z.1) ^ 2 * (‖x‖ / d * v (z.1 • z.2) ^ 2) - (… - (vv ‖x‖ * c) ^ 2 / ‖x‖ * (C.Ph 0 z ^ 2 * d))
  exact le_of_le_of_eq (b := (z.1*ecr G R z.1*v (z.1 • z.2)*‖x‖-vv ‖x‖*c*C.Ph 0 z*d)^2/d/‖x‖) (by positivity) (by field_simp; /-> ⊢ (z.1 * ecr G R z.1 * v (z.1 • z.2) * ‖x‖ - vv ‖x‖ * c * C.Ph 0 z * d) ^ 2 = z.1 ^ 2 * ecr G R z.1 ^ 2 * v (z.1 • z.2) ^ 2 * ‖x‖ ^ 2 - vv ‖x‖ * c * C.Ph 0 z * d * (z.1 * ecr G R z.1 * v (z.1 • z.2) * ‖x‖ * 2 - vv ‖x‖ * c * C.Ph 0 z * d) -/ ring)
lemma farN (g : Glob) (t : C.tt ≠ 0) {n} {f : Cf (n+2) → ℝ} (h : St f) {x : Space} (hx : 0 < vv ‖x‖) : vv ‖x‖*(C.orb g).g1 f 0 0 ≤ ∫ y, kk x (y 0)*f y^2 := by
  have := h.cc.1
  --> this : Continuous f
  exact ((l2i ((C.orb g).cc 0 h.cc).v ((C.orb g).cc 0 h.cc).v).hi.cm _).le (h.of fun y => kk x (y 0)*f y^2).hi.f1 fun y => far1 C g t hx (v := fun x => f (cns x y)) ⟨by fp,cs_l h.2 y⟩
end

end
section
section
variable {n : ℕ}
def rh (e : ℝ) (x : Space) := √(dot x x+e^2)
lemma rh_sq (e x) : rh e x^2 = dot x x+e^2 := Real.sq_sqrt (by rw [dot_self]; /-> ⊢ 0 ≤ ‖x‖ ^ 2 + e ^ 2 -/ positivity)
lemma rh_ge (e x) : ‖x‖ ≤ rh e x := Real.le_sqrt_of_sq_le (by simp [dot_self,sq_nonneg])
section
variable {e : ℝ} (he : 0 < e)
include he
lemma rh_p (x) : 0 < rh e x := by rw [rh,dot_self]; /-> ⊢ 0 < √(‖x‖ ^ 2 + e ^ 2) -/ positivity
lemma rh_sm : ContDiff ℝ ∞ (rh e) := ContDiff.sqrt (by fp) fun x => by rw [dot_self]; /-> ⊢ ‖x‖ ^ 2 + e ^ 2 ≠ 0 -/ positivity
lemma rh_d (k x) : Dv (ee k) (rh e) x = (rh e x)⁻¹*cd k x := by
  refine (Dv_comp (f := fun x => dot x x+e^2) (by fp) (Real.hasDerivAt_sqrt (by rw [dot_self]; positivity))).trans ?_
  --> ⊢ 1 / (2 * √(dot x x + e ^ 2)) * Dv (ee k) (fun x => dot x x + e ^ 2) x = (rh e x)⁻¹ * cd k x
  dv; rw [Dv_dd,dot_ee,rh]; /-> ⊢ 1 / (2 * √(dot x x + e ^ 2)) * (2 * cd k x + 0) = (√(dot x x + e ^ 2))⁻¹ * cd k x -/ ring
def ri' (e : ℝ) (x : Space) := (rh e x)⁻¹
lemma ri_sm : ContDiff ℝ ∞ (ri' e) := (rh_sm he).inv fun x => (rh_p he x).ne'
lemma vir {f : Cf (n+2) → ℝ} (h : St f) : HI (fun x => (3*ri' e (x 0)-ri' e (x 0)^3*dot (x 0) (x 0))*f x^2+2*ri' e (x 0)*f x*eu 0 f x) 0 := by
  have s := ri_sm he; have c := s.continuous; have sm := h.1
  --> s : ContDiff ℝ ∞ (ri' e);  c : Continuous (ri' e);  sm : ContDiff ℝ ∞ f
  have d (k x) : Dv (ee k) (fun x => ri' e x) x = -ri' e x^3*cd k x := (Dv_comp (rh_sm he) (hasDerivAt_inv (rh_p he x).ne')).trans (by rw [rh_d he,ri']; /-> k : Fin 3;  x : Space  ⊢ -(rh e x ^ 2)⁻¹ * ((rh e x)⁻¹ * cd k x) = -(rh e x)⁻¹ ^ 3 * cd k x -/ ring)
  refine ⟨(h.of _).ig,?_⟩
  --> ⊢ ∫ (x : Cf (n + 2)), … = 0
  rw [(fub1 (h.of _).ig).2]; refine integral_eq_zero_of_ae (.of_forall fun y => ?_)
  --> y : Cf (n + 1)
  --> ⊢ (fun y => ∫ (x : Space), (3 * ri' e (cns x y 0) - ri' e (cns x y 0) ^ 3 * dot (cns x y 0) (cns x y 0)) * f (cns x y) ^ 2 + 2 * ri' e (cns x y 0) * f (cns x y) * eu 0 f (cns x y)) y = 0 y
  have k (k) := Dv_int (f := fun x => ri' e x*cd k x*f (cns x y)^2) (by fp) (cs_of (cs_l h.2 y) (by simp +contextual)) (ee k)
  --> k : ∀ (k : Fin 3), Integrable (fun x => Dv (ee k) (fun x => ri' e x * cd k x * f (cns x y) ^ 2) x) volume ∧ ∫ (x : Space), Dv (ee k) (fun x => ri' e x * cd k x * f (cns x y) ^ 2) x = 0
  refine ((HI.sum univ fun i _ => ⟨(k i).1,(k i).2⟩).cg (fun x => ?_) (by simp)).2
  --> x : Space  ⊢ … = ∑ i, Dv (ee i) (fun x => ri' e x * cd i x * f (cns x y) ^ 2) x
  dv; simp [d,eu,Dv_0 sm,Fin.sum_univ_three,cd_ee,dot]; ring
lemma ri_le (x) : ri' e x^2*dot x x ≤ 1 := by
  rw [ri',inv_pow,inv_mul_le_one₀ (pow_pos (rh_p he x) 2),rh_sq]; /-> ⊢ dot x x ≤ dot x x + e ^ 2 -/ nlinarith
end
lemma sq_kin (f : Cf (n+2) → ℝ) (x) (a : ℝ) : 0 ≤ 2*kin 0 f x+2*a*eu 0 f x+a^2*dot (x 0) (x 0) :=
  (sum_nonneg (s := univ) fun k _ => sq_nonneg (Dv (ev 0 k) f x+a*cd k (x 0))).trans_eq (by simp only [kin,eu,dot,Fin.sum_univ_three]; /-> ⊢ (Dv (ev 0 0) f x + a * cd 0 (x 0)) ^ 2 + (Dv (ev 0 1) f x + a * cd 1 (x 0)) ^ 2 + (Dv (ev 0 2) f x + a * cd 2 (x 0)) ^ 2 = 2 * (Dv (ev 0 0) f x ^ 2 / 2 + Dv (ev 0 1) f x ^ 2 / 2 + Dv (ev 0 2) f x ^ 2 / 2) + 2 * a * (cd 0 (x 0) * Dv (ev 0 0) f x + cd 1 (x 0) * Dv (ev 0 1) f x + cd 2 (x 0) * Dv (ev 0 2) f x) + a ^ 2 * (cd 0 (x 0) * cd 0 (x 0) + cd 1 (x 0) * cd 1 (x 0) + cd 2 (x 0) * cd 2 (x 0)) -/ ring)
lemma ae_lin (L : Cf (n+2) →ₗ[ℝ] Space) (h : L (ev 0 0) ≠ 0) : ∀ᵐ x, L x ≠ 0 :=
  measure_eq_zero_iff_ae_notMem.1 (Measure.addHaar_submodule volume (LinearMap.ker L) fun e => h (by simp [LinearMap.ker_eq_top.1 e]))
lemma ae_0 : ∀ᵐ x : Cf (n+2), x 0 ≠ 0 := ae_lin (LinearMap.proj 0) (by simp [ev,ee])
lemma ae_01 : ∀ᵐ x : Cf (n+2), x 0-x 1 ≠ 0 := ae_lin (LinearMap.proj (R := ℝ) (φ := fun _ : Fin (n+2) => Space) 0-LinearMap.proj 1) (by simp [ev,ee])
lemma St.hyd {f : Cf (n+2) → ℝ} (h : St f) : eA f ≤ eT f/2+nr f := by
  have fc := h.cc.1
  --> fc : Continuous f
  have t := tendsto_integral_filter_of_dominated_convergence (l := nhdsWithin (0:ℝ) (Set.Ioi 0)) (F := fun e x => (rh e (x 0))⁻¹*f x^2) (f := fun x => ‖x 0‖⁻¹*f x^2) _
    (.of_forall fun e => Measurable.aestronglyMeasurable (by simp only [rh,dot_self]; fp)) (.of_forall fun e => ae_0.mono fun x k => by rw [Real.norm_of_nonneg (by unfold rh; positivity)]; gcongr; exact rh_ge _ _) h.hA.1
    (ae_0.mono fun x k => (((Continuous.tendsto' (f := fun e => rh e (x 0)) (by unfold rh; fp) 0 ‖x 0‖ (by simp [rh,dot_self])).inv₀ (by simpa)).mul_const _).mono_left nhdsWithin_le_nhds)
  --> t : Filter.Tendsto (fun n_1 => ∫ (a : Cf (n + 2)), (rh n_1 (a 0))⁻¹ * f a ^ 2) (nhdsWithin 0 (Set.Ioi 0)) (nhds (∫ (a : Cf (n + 2)), ‖a 0‖⁻¹ * f a ^ 2))
  refine le_of_tendsto t (eventually_nhdsWithin_of_forall fun e (he : 0 < e) => ?_)
  --> e : ℝ;  he : 0 < e  ⊢ ∫ (a : Cf (n + 2)), (rh e (a 0))⁻¹ * f a ^ 2 ≤ eT f / 2 + nr f
  have c := (ri_sm he).continuous
  --> c : Continuous (ri' e)
  refine ((h.of fun x => ri' e (x 0)*f x^2).hi.le ((((vir he h).add h.hT).cm (1/2)).add h.hN) fun x => ?_).trans (by linarith)
  --> x : Cf (n + 2)
  --> ⊢ ri' e (x 0) * f x ^ 2 ≤ 1 / 2 * ((3 * ri' e (x 0) - ri' e (x 0) ^ 3 * dot (x 0) (x 0)) * f x ^ 2 + 2 * ri' e (x 0) * f x * eu 0 f x + kin 0 f x) + f x ^ 2
  have p : 0 < ri' e (x 0) := inv_pos.2 (rh_p he _)
  linarith [sq_kin f x (2*ri' e (x 0)*f x),mul_le_mul_of_nonneg_right (ri_le he (x 0)) (show 0 ≤ (1+ri' e (x 0)/2)*f x^2 by positivity)]
lemma St.coer {f : Cf (n+2) → ℝ} (h : St f) {l} (hl : 0 ≤ l) : (n+2)*(eA f-2*nr f) ≤ en l f := by
  have : 0 ≤ eV f := integral_nonneg fun _ => by positivity
  rw [h.en_eq,← mul_sub]; gcongr (_)*?_; /-> ⊢ eA f - 2 * nr f ≤ eT f + l / 2 * ((↑n + 1) * eV f) - eA f -/ linarith [h.hyd,show 0 ≤ l/2*((n+1)*eV f) by positivity]
def Ray (P : (Cf n → ℝ) → Prop) (l : ℝ) := {e | ∃ f, St f ∧ P f ∧ 0 < nr f ∧ en l f = e*nr f}
lemma St.z {f : Cf (n+2) → ℝ} (h : St f) (l) (z : ¬ 0 < nr f) : nr f = 0 ∧ en l f = 0 := by
  have z := le_antisymm (not_lt.1 z) (nr_p f)
  --> z : nr f = 0
  have := ((h.cc.1.pow 2).ae_eq_iff_eq volume continuous_zero).1 ((integral_eq_zero_iff_of_nonneg (fun _ => sq_nonneg _) h.hN.1).1 z)
  --> this : f ^ 2 = 0
  obtain rfl : f = fun _ => 0 := funext fun x => by simpa using congrFun this x
  --> h : St fun x => 0;  z✝ : ¬0 < nr fun x => 0;  z : (nr fun x => 0) = 0;  this : (fun x => 0) ^ 2 = 0
  --> ⊢ (nr fun x => 0) = 0 ∧ (en l fun x => 0) = 0
  simp [z,en,edn,kin,Dv_const]
lemma St.pos {f : Cf (n+2) → ℝ} (h : St f) {l e} (k : en l f < e*nr f) : 0 < nr f := by by_contra z; /-> z : ¬0 < nr f  ⊢ False -/ simp [h.z l z] at k
lemma Ray_le {P} {f : Cf (n+2) → ℝ} (h : St f) (p : P f) {l} (hl : 0 ≤ l) : sInf (Ray P l)*nr f ≤ en l f := by
  by_cases z : 0 < nr f; swap; /-> z : ¬0 < nr f -/ simp [h.z l z]
  --> z : 0 < nr f
  refine (le_div_iff₀ z).1 (csInf_le ⟨-2*(n+2),?_⟩ ⟨f,h,p,z,by field_simp⟩)
  --> ⊢ -2 * (↑n + 2) ∈ lowerBounds (Ray P l)
  rintro e ⟨f,h,_,z,k⟩; have : 0 ≤ (n+2)*eA f := mul_nonneg (by positivity) (integral_nonneg fun _ => by positivity)
  --> h✝ : St f✝;  p : P f✝;  z✝ : 0 < nr f✝;  e : ℝ;  k : en l f = e * nr f  ⊢ -2 * (↑n + 2) ≤ e
  exact le_of_mul_le_mul_right (by linarith [h.coer hl]) z
lemma Ray_lt {P} {f : Cf n → ℝ} (h : St f) (p : P f) (z : 0 < nr f) {l e} (k : sInf (Ray P l) < e) : ∃ f, St f ∧ P f ∧ en l f < e*nr f := by
  obtain ⟨a,⟨f,h,p,z,q⟩,b⟩ := exists_lt_of_csInf_lt ⟨en l f/nr f,show _ ∈ Ray P l from ⟨f,h,p,z,by field_simp⟩⟩ k
  --> h✝ : St f✝;  p✝ : P f✝;  z✝ : 0 < nr f✝;  a : ℝ;  b : a < e;  q : en l f = a * nr f
  exact ⟨f,h,p,by rw [q]; /-> ⊢ a * nr f < e * nr f -/ gcongr⟩
def En (n : ℕ) (l : ℝ) := sInf (Ray (n := n) (fun _ => True) l)
lemma En_le {f : Cf (n+2) → ℝ} (h : St f) {l} (hl : 0 ≤ l) : En (n+2) l*nr f ≤ en l f := Ray_le h trivial hl
lemma bump (n) : ∃ f : Cf n → ℝ, St f ∧ f 0 = 1 := by
  let b : ContDiffBump (0:Space) := ⟨1,2,by simp,by simp⟩
  refine ⟨fun x => ∏ i, b (x i),⟨contDiff_prod fun i _ => b.contDiff.comp (by fp),cs_iff.2 ⟨2,fun x h => ?_⟩,fun s x => Fintype.prod_equiv s _ _ fun _ => rfl⟩,by simp [b.one_of_mem_closedBall (Metric.mem_closedBall_self b.rIn_pos.le)]⟩
  --> x : Cf n;  h : 2 < ‖x‖  ⊢ ∏ i, ↑b (x i) = 0
  rw [← not_le,pi_norm_le_iff_of_nonneg (by simp),not_forall] at h; obtain ⟨i,h⟩ := h
  --> i : Fin n;  h : ¬‖x i‖ ≤ 2
  exact prod_eq_zero (mem_univ i) (b.zero_of_le_dist (by simpa [b] using (not_le.1 h).le))
lemma En_lt {l e} (k : En n l < e) : ∃ f : Cf n → ℝ, St f ∧ en l f < e*nr f := by
  obtain ⟨f,h,z⟩ := bump n
  --> f : Cf n → ℝ;  h : St f;  z : f 0 = 1
  have c := h.of fun x => f x^2
  --> c : CC fun x => f x ^ 2
  simpa using Ray_lt (P := fun _ => True) h trivial (c.1.integral_pos_of_hasCompactSupport_nonneg_nonzero c.2 (fun _ => sq_nonneg _) (x := 0) (by simp [z])) k
lemma St.wE {f : Cf 5 → ℝ} (h : St f) {w : Cf 5 → ℝ} (c : Continuous w) (l e) : Integrable fun x => w x*(edn l f x-e*f x^2) := by
  refine (integrableOn_iff_integrable_of_support_subset (s := tsupport f) (Function.support_subset_iff'.2 fun x k => ?_)).1 (((h.hE l).sub (h.hN.cm e)).1.integrableOn.continuousOn_mul c.continuousOn h.2)
  --> x : Cf 5;  k : x ∉ tsupport f  ⊢ w x * (edn l f x - e * f x ^ 2) = 0
  simp [edn,kin,Dv_out k,image_eq_zero_of_notMem_tsupport k]
def Lw (w v : Space → ℝ) (l e : ℝ) (f : Cf 5 → ℝ) (i : Fin 5) (x : Cf 5) := w (x i)*(edn l f x-e*f x^2)+v (x i)*f x*eu i f x/2
lemma St.hL {f : Cf 5 → ℝ} (h : St f) {w v} (a : Continuous w) (b : Continuous v) (l e) : HI (Lw w v l e f 0) (∫ x, Lw w v l e f 0 x) :=
  ((h.wE (w := fun x => w (x 0)) (by fp) l e).add (h.of fun x => v (x 0)*f x*eu 0 f x/2).ig).hi
lemma lieb {w v : Space → ℝ} (ws : ContDiff ℝ ∞ w) (vc : Continuous v) (w0 : ∀ x, 0 ≤ w x) (wd : ∀ k x, Dv (ee k) w x = v x*cd k x) {l E d} (hl : 0 ≤ l) (b : En 5 l < E) (d0 : 0 < d) :
    ∃ f, St f ∧ en l f < E*nr f ∧ ∫ x, Lw w v l E f 0 x ≤ d*nr f := by
  obtain ⟨f0,h0,b0⟩ := En_lt b
  --> f0 : Cf 5 → ℝ;  h0 : St f0;  b0 : en l f0 < E * nr f0
  obtain ⟨R,r0⟩ := cs_iff.1 h0.2
  --> R : ℝ;  r0 : ∀ (x : Cf 5), R < ‖x‖ → f0 x = 0
  let P (f : Cf 5 → ℝ) := ∀ x, R < ‖x‖ → f x = 0
  obtain ⟨e,he⟩ : ∃ e, e = sInf (Ray P l) := ⟨_,rfl⟩
  have lo {f} (h : St f) (p : P f) : e*nr f ≤ en l f := he ▸ Ray_le h p hl
  have eE : e < E := lt_of_mul_lt_mul_right ((lo h0 r0).trans_lt b0) (nr_p _)
  obtain ⟨W,hW⟩ : ∃ W : Cf 5 → ℝ, W = fun x => ∑ i, w (x i) := ⟨_,rfl⟩
  have Ws : ContDiff ℝ ∞ W := by rw [hW]; /-> ⊢ ContDiff ℝ ∞ fun x => ∑ i, w (x i) -/ fp
  have Wc := Ws.continuous
  --> Wc : Continuous W
  have Wd (i k x) : Dv (ev i k) (fun x => W x) x = v (x i)*cd k (x i) := by
    have this (j) : Dv (ev i k) (fun x => w (x j)) x = Dv (ev i k j) w (x j) := Dv_eq (by fp) ws fun _ => rfl
    simp only [hW]; dv; simp only [this]; rw [sum_eq_single i (fun j _ e => by simp [ev,e,Dv]) (by simp)]; /-> ⊢ Dv (ev i k i) w (x i) = v (x i) * cd k (x i) -/ simp [ev,wd]
  obtain ⟨K,hK⟩ := (isCompact_closedBall (0 : Cf 5) R).exists_bound_of_continuousOn (f := fun x => (2*W x^2,2*∑ i, kin i W x-W x^2*e)) (Continuous.continuousOn (by fp))
  --> K : ℝ;  hK : ∀ x ∈ Metric.closedBall 0 R, ‖(2 * W x ^ 2, 2 * ∑ i, kin i W x - W x ^ 2 * e)‖ ≤ K
  obtain ⟨t,t0,ht⟩ := exists_pos_mul_lt d0 (|K| *(2*E+11))
  --> t : ℝ;  t0 : 0 < t;  ht : |K| * (2 * E + 11) * t < d
  obtain ⟨f,h,p,k⟩ := Ray_lt (P := P) (l := l) (e := min E (e+t*d)) h0 r0 (h0.pos b0) (by rw [← he]; /-> ⊢ e < min E (e + t * d) -/ exact lt_min eE (by nlinarith))
  --> f : Cf 5 → ℝ;  h : St f;  p : P f;  k : en l f < min E (e + t * d) * nr f
  rw [min_mul_of_nonneg _ _ (nr_p f),lt_min_iff] at k
  --> k : en l f < E * nr f ∧ en l f < (e + t * d) * nr f
  refine ⟨f,h,k.1,((h.hL ws.continuous vc l E).le (h.hL ws.continuous vc l e) fun x => by unfold Lw; have := w0 (x 0); gcongr).trans ?_⟩
  --> ⊢ ∫ (x : Cf 5), Lw w v l e f 0 x ≤ d * nr f
  have sm := h.1
  --> sm : ContDiff ℝ ∞ f
  have g : St fun x => (1-t*W x)*f x := ⟨by fp,h.2.mul_left,fun s x => by simp only [h.3 s,hW]; congr 3; /-> s : Equiv.Perm (Fin 5);  x : Cf 5  ⊢ ∑ i, w (pm s x i) = ∑ i, w (x i) -/ exact Fintype.sum_equiv s _ _ fun _ => rfl⟩
  have L := HI.ss (F := Lw w v l e f) (h.hL ws.continuous vc l e) fun s x => by simp only [Lw,h.edn_pm,h.3 s,eu,h.dv]; /-> s : Equiv.Perm (Fin (4 + 1));  x : Cf (4 + 1)  ⊢ w (pm s x 0) * (edn l f x - e * f x ^ 2) + (v (pm s x 0) * f x * ∑ x_1, cd x_1 (pm s x 0) * Dv (ev (s 0) x_1) f x) / 2 = w (x (s 0)) * (edn l f x - e * f x ^ 2) + (v (x (s 0)) * f x * ∑ k, cd k (x (s 0)) * Dv (ev (s 0) k) f x) / 2 -/ rfl
  --> L : HI (fun x => ∑ i, Lw w v l e f i x) ((↑4 + 1) * ∫ (x : Cf 5), Lw w v l e f 0 x)
  have := ((g.hE l).sub (g.hN.cm e)).le ((((h.hE l).sub (h.hN.cm e)).sub (L.cm (2*t))).add ((((h.hE l).add h.sA).add h.hN).cm (t^2*|K|))) fun x => by
    --> x : Cf (3 + 2)
    --> ⊢ edn l (fun x => (1 - t * W x) * f x) x - e * ((1 - t * W x) * f x) ^ 2 ≤ edn l f x - e * f x ^ 2 - 2 * t * ∑ i, Lw w v l e f i x + t ^ 2 * |K| * (edn l f x + ∑ i, ‖x i‖⁻¹ * f x ^ 2 + f x ^ 2)
    have dg (v) : Dv v (fun x => (1-t*W x)*f x) x = (1-t*W x)*Dv v f x-t*f x*Dv v (fun x => W x) x := by dv; /-> ⊢ (1 - t * W x) * Dv v f x + f x * (0 - (t * Dv v W x + W x * 0)) = … -/ ring
    rcases lt_or_ge R ‖x‖ with o|o
    --> o : R < ‖x‖
    · simp [Lw,edn,kin,dg,p x o,Dv_out (notMem_tsupport_iff_eventuallyEq.2 (((continuous_norm.tendsto x).eventually_const_lt o).mono p))]
    --> o : ‖x‖ ≤ R
    obtain ⟨a,b⟩ := norm_prod_le_iff.1 ((hK x (by simpa)).trans (le_abs_self K))
    --> a : ‖(2 * W x ^ 2, 2 * ∑ i, kin i W x - W x ^ 2 * e).1‖ ≤ |K|
    --> b : ‖(2 * W x ^ 2, 2 * ∑ i, kin i W x - W x ^ 2 * e).2‖ ≤ |K|
    have a := (le_abs_self _).trans a; have b := (le_abs_self _).trans b; dsimp only at a b
    --> a : 2 * W x ^ 2 ≤ |K|;  b : 2 * ∑ i, kin i W x - W x ^ 2 * e ≤ |K|
    have c : ∑ i, kin i (fun x => (1-t*W x)*f x) x ≤ (1-2*t*W x+2*t^2*W x^2)*∑ i, kin i f x-2*t*∑ i, v (x i)*f x*eu i f x/2+2*t^2*f x^2*∑ i, kin i W x := by
      simp only [kin,eu,dg,Wd]; sd; refine sum_le_sum fun i _ => sum_le_sum fun k _ => ?_
      --> i : Fin 5;  x✝¹ : i ∈ univ;  k : Fin 3;  x✝ : k ∈ univ
      --> ⊢ ((1 - t * W x) * Dv (ev i k) f x - t * f x * (v (x i) * cd k (x i))) ^ 2 / 2 ≤ … * (Dv (ev i k) f x ^ 2 / 2) - 2 * t * (v (x i) * f x * (cd k (x i) * Dv (ev i k) f x) / 2) + 2 * t ^ 2 * f x ^ 2 * ((v (x i) * cd k (x i)) ^ 2 / 2)
      linarith [sq_nonneg (t*W x*Dv (ev i k) f x-t*f x*v (x i)*cd k (x i))]
    have T : 0 ≤ ∑ i, kin i f x := sum_nonneg fun _ _ => kin_p ..
    have A : 0 ≤ ∑ i, ‖x i‖⁻¹ := by positivity
    have V : 0 ≤ Pot l x+∑ i, ‖x i‖⁻¹ := by rw [Pot,sum_sub_distrib,sub_add_cancel]; /-> ⊢ 0 ≤ ∑ x_1, l * ∑ j, ‖x x_1 - x j‖⁻¹ / 2 -/ positivity
    simp only [Lw,sum_add_distrib,← sum_mul,← congrFun hW x,edn]
    --> ⊢ ∑ i, kin i (fun x => (1 - t * W x) * f x) x + Pot l x * ((1 - t * W x) * f x) ^ 2 - e * ((1 - t * W x) * f x) ^ 2 ≤ ∑ i, kin i f x + Pot l x * f x ^ 2 - e * f x ^ 2 - 2 * t * (W x * (∑ i, kin i f x + Pot l x * f x ^ 2 - e * f x ^ 2) + ∑ x_1, v (x x_1) * f x * eu x_1 f x / 2) + t ^ 2 * |K| * (∑ i, kin i f x + Pot l x * f x ^ 2 + (∑ i, ‖x i‖⁻¹) * f x ^ 2 + f x ^ 2)
    linarith [mul_le_mul_of_nonneg_left a (mul_nonneg (sq_nonneg t) (add_nonneg T (mul_nonneg V (sq_nonneg (f x))))),mul_le_mul_of_nonneg_left b (sq_nonneg (t*f x)),mul_nonneg (add_nonneg A V) (sq_nonneg (t*W x*f x))]
  --> this : ((en l fun x => (1 - t * W x) * f x) - e * nr fun x => (1 - t * W x) * f x) ≤ en l f - e * nr f - 2 * t * ((↑4 + 1) * ∫ (x : Cf 5), Lw w v l e f 0 x) + t ^ 2 * |K| * (en l f + (↑3 + 2) * eA f + nr f)
  have q := lo g fun x o => by simp [p x o]
  --> q : (e * nr fun x => (1 - t * W x) * f x) ≤ en l fun x => (1 - t * W x) * f x
  have c := h.coer hl; push_cast at this c
  --> this : … ≤ en l f - e * nr f - 2 * t * ((4 + 1) * ∫ (x : Cf 5), Lw w v l e f 0 x) + t ^ 2 * |K| * (en l f + (3 + 2) * eA f + nr f)
  --> c : (3 + 2) * (eA f - 2 * nr f) ≤ en l f
  have u := mul_le_mul_of_nonneg_left (show en l f+5*eA f+nr f ≤ (2*E+11)*nr f by linarith) (show 0 ≤ t^2*|K| by positivity)
  --> u : t ^ 2 * |K| * (en l f + 5 * eA f + nr f) ≤ t ^ 2 * |K| * ((2 * E + 11) * nr f)
  have z := mul_nonneg t0.le (nr_p f)
  --> z : 0 ≤ t * nr f
  exact le_of_mul_le_mul_left (by linarith [mul_le_mul_of_nonneg_left ht.le z,mul_nonneg z d0.le]) t0
lemma St.sl {f : Cf (n+1) → ℝ} (h : St f) (x) : St fun y => f (cns x y) := ⟨h.1.comp (by fp),cs_r h.2 x,fun s y => by
  --> ⊢ f (cns x (pm s y)) = f (cns x y)
  rw [← h.3 (Equiv.Perm.decomposeFin.symm (0,s)) (cns x y)]; congr 1; funext i; /-> i : Fin (n + 1)  ⊢ cns x (pm s y) i = pm (Equiv.Perm.decomposeFin.symm (0, s)) (cns x y) i -/ refine Fin.cases ?_ (fun i => ?_) i <;> simp [pm]⟩
lemma St.rem {f : Cf 5 → ℝ} (h : St f) {w v} (a : Continuous w) (b : Continuous v) (l e) : ∃ X V,
    HI (fun x => w (x 0)*kin 0 f x+v (x 0)*f x*eu 0 f x/2-‖x 0‖⁻¹*(w (x 0)*f x^2)) X ∧ HI (fun x => ‖x 0-x 1‖⁻¹*(w (x 0)+w (x 1))*f x^2) (2*V) ∧
    HI (fun x => w x*(en l (fun y => f (cns x y))-e*nr fun y => f (cns x y))) ((∫ x, Lw w v l e f 0 x)-X-4*l*V) := by
  have c := h.of fun x => w (x 0)*f x^2
  --> c : CC fun x => w (x 0) * f x ^ 2
  have X := (h.of fun x => w (x 0)*kin 0 f x+v (x 0)*f x*eu 0 f x/2).hi.sub (cou_i c 0).hi
  --> X : HI (fun x => w (x 0) * kin 0 f x + v (x 0) * f x * eu 0 f x / 2 - ‖x 0‖⁻¹ * (w (x 0) * f x ^ 2)) ((∫ (x : Cf 5), w (x 0) * kin 0 f x + v (x 0) * f x * eu 0 f x / 2) - ∫ (x : Cf (4 + 1)), ‖x 0‖⁻¹ * (w (x 0) * f x ^ 2))
  have V := (cou_ij c 0 1).hi
  --> V : HI (fun x => ‖x 0 - x 1‖⁻¹ * (w (x 0) * f x ^ 2)) (∫ (x : Cf (3 + 2)), ‖x 0 - x 1‖⁻¹ * (w (x 0) * f x ^ 2))
  refine ⟨_,_,X,(V.add (V.pm (.swap 0 1))).cg (fun x => by rw [h.3]; simp [pm,norm_sub_rev (x 1)]; ring) (two_mul _),(((h.hL a b l e).sub X).sub ((h.sV V).cm l)).f2.cg (fun x => ?_) (by push_cast; /-> ⊢ (∫ (x : Cf 5), Lw w v l e f 0 x) - ((∫ (x : Cf 5), …) - ∫ (x : Cf 5), ‖x 0‖⁻¹ * (w (x 0) * f x ^ 2)) - 4 * l * ∫ (x : Cf 5), ‖x 0 - x 1‖⁻¹ * (w (x 0) * f x ^ 2) = (∫ (x : Cf 5), Lw w v l e f 0 x) - ((∫ (x : Cf 5), w (x 0) * kin 0 f x + v (x 0) * f x * eu 0 f x / 2) - ∫ (x : Cf 5), ‖x 0‖⁻¹ * (w (x 0) * f x ^ 2)) - l * ((3 + 1) * ∫ (x : Cf 5), ‖x 0 - x 1‖⁻¹ * (w (x 0) * f x ^ 2)) -/ ring)⟩
  --> x : Space
  --> ⊢ … = ∫ (y : Cf 4), Lw w v l e f 0 (cns x y) - (w (cns x y 0) * kin 0 f (cns x y) + v (cns x y 0) * f (cns x y) * eu 0 f (cns x y) / 2 - ‖cns x y 0‖⁻¹ * (w (cns x y 0) * f (cns x y) ^ 2)) - l * ∑ j, ‖cns x y 0 - cns x y j‖⁻¹ * (w (cns x y 0) * f (cns x y) ^ 2)
  rw [← ((((h.sl x).hE l).sub ((h.sl x).hN.cm e)).cm (w x)).2]; congr 1; ext y
  --> y : Cf (2 + 2)  ⊢ w x * (edn l (fun y => f (cns x y)) y - e * f (cns x y) ^ 2) = …
  change w x*(edn (n := 4) _ _ _-_) = _
  simp only [Lw,edn,Pot,Fin.sum_univ_succ (n := 4),kin,Dv_S h.1,cns0,cnsS,norm_sub_rev (y _) x,sub_self,norm_zero,inv_zero]; simp only [Fin.sum_univ_four]; ring
lemma nb_big {l} (hl : 0.504 ≤ l) : En 4 l ≤ En 5 l := by
  by_contra! b
  --> b : En 5 l < En 4 l  ⊢ False
  have l0 : 0 ≤ l := by linarith
  obtain ⟨e,he,k⟩ := exists_pos_mul_lt (a := 1/1000) (by norm_num) (En 4 l+10)
  --> e : ℝ;  he : 0 < e;  k : (En 4 l + 10) * e < 1 / 1000
  have c := (ri_sm he).continuous
  --> c : Continuous (ri' e)
  obtain ⟨f,h,a,L⟩ := lieb (rh_sm he) c (fun x => (rh_p he x).le) (rh_d he) l0 b (d := 1/1000) (by norm_num)
  --> f : Cf 5 → ℝ;  h : St f;  a : en l f < En 4 l * nr f
  --> L : ∫ (x : Cf 5), Lw (rh e) (ri' e) l (En 4 l) f 0 x ≤ 1 / 1000 * nr f
  obtain ⟨X,V,hX,hV,hR⟩ := h.rem (rh_sm he).continuous c l (En 4 l)
  --> X V : ℝ
  --> hX : HI (fun x => rh e (x 0) * kin 0 f x + ri' e (x 0) * f x * eu 0 f x / 2 - ‖x 0‖⁻¹ * (rh e (x 0) * f x ^ 2)) X
  --> hV : HI (fun x => ‖x 0 - x 1‖⁻¹ * (rh e (x 0) + rh e (x 1)) * f x ^ 2) (2 * V)
  --> hR : HI (fun x => rh e x * ((en l fun y => f (cns x y)) - En 4 l * nr fun y => f (cns x y))) ((∫ (x : Cf 5), Lw (rh e) (ri' e) l (En 4 l) f 0 x) - X - 4 * l * V)
  have r := hR.2 ▸ integral_nonneg fun x => mul_nonneg (rh_p he x).le (sub_nonneg.2 (En_le (h.sl x) l0))
  --> r : 0 ≤ (∫ (x : Cf 5), Lw (rh e) (ri' e) l (En 4 l) f 0 x) - X - 4 * l * V
  have v := integral_mono_ae h.hN.1 hV.1 (ae_01.mono fun x k => le_mul_of_one_le_left (sq_nonneg _) ((one_le_inv_mul₀ (norm_pos_iff.2 k)).2 ((norm_sub_le _ _).trans (add_le_add (rh_ge _ _) (rh_ge _ _)))))
  --> v : ∫ (x : Cf (3 + 2)), f x ^ 2 ≤ ∫ (x : Cf (3 + 2)), ‖x 0 - x 1‖⁻¹ * (rh e (x 0) + rh e (x 1)) * f x ^ 2
  rw [h.hN.2,hV.2] at v
  --> v : nr f ≤ 2 * V
  have x := ((((vir he h).cm (-1/4)).sub h.hN).sub (h.hA.cm e)).le hX fun x => by
    --> x : Cf (3 + 2)
    --> ⊢ -1 / 4 * ((3 * ri' e (x 0) - ri' e (x 0) ^ 3 * dot (x 0) (x 0)) * f x ^ 2 + 2 * ri' e (x 0) * f x * eu 0 f x) - f x ^ 2 - e * (‖x 0‖⁻¹ * f x ^ 2) ≤ rh e (x 0) * kin 0 f x + ri' e (x 0) * f x * eu 0 f x / 2 - ‖x 0‖⁻¹ * (rh e (x 0) * f x ^ 2)
    have p := rh_p he (x 0)
    --> p : 0 < rh e (x 0)
    have a : rh e (x 0) ≤ ‖x 0‖+e := Real.sqrt_le_iff.2 ⟨by positivity,by rw [dot_self]; /-> ⊢ ‖x 0‖ ^ 2 + e ^ 2 ≤ (‖x 0‖ + e) ^ 2 -/ nlinarith [norm_nonneg (x 0)]⟩
    have a := mul_le_mul_of_nonneg_left a (show 0 ≤ ‖x 0‖⁻¹*f x^2 by positivity)
    --> a : ‖x 0‖⁻¹ * f x ^ 2 * rh e (x 0) ≤ ‖x 0‖⁻¹ * f x ^ 2 * (‖x 0‖ + e)
    have b := mul_le_mul_of_nonneg_left (inv_mul_le_one (a := ‖x 0‖)) (sq_nonneg (f x))
    --> b : f x ^ 2 * (‖x 0‖⁻¹ * ‖x 0‖) ≤ f x ^ 2 * 1
    have c : 0 ≤ rh e (x 0)*2*kin 0 f x+2*ri' e (x 0)*f x*eu 0 f x+ri' e (x 0)^3*f x^2*dot (x 0) (x 0) := (mul_nonneg p.le (sq_kin f x (ri' e (x 0)^2*f x))).trans_eq (by unfold ri'; /-> ⊢ rh e (x 0) * (2 * kin 0 f x + 2 * ((rh e (x 0))⁻¹ ^ 2 * f x) * eu 0 f x + ((rh e (x 0))⁻¹ ^ 2 * f x) ^ 2 * dot (x 0) (x 0)) = rh e (x 0) * 2 * kin 0 f x + 2 * (rh e (x 0))⁻¹ * f x * eu 0 f x + (rh e (x 0))⁻¹ ^ 3 * f x ^ 2 * dot (x 0) (x 0) -/ field_simp)
    linarith [mul_le_mul_of_nonneg_right (ri_le he (x 0)) (show 0 ≤ ri' e (x 0)*f x^2 by unfold ri'; /-> ⊢ 0 ≤ (rh e (x 0))⁻¹ * f x ^ 2 -/ positivity)]
  --> x : -1 / 4 * 0 - nr f - e * eA f ≤ X
  have z := h.pos a; have c := (h.coer l0).trans a.le; push_cast at c
  --> z : 0 < nr f;  c : (3 + 2) * (eA f - 2 * nr f) ≤ En 4 l * nr f
  linarith [mul_le_mul_of_nonneg_left c he.le,mul_lt_mul_of_pos_left k z,mul_le_mul_of_nonneg_left v l0,mul_le_mul_of_nonneg_left hl z.le]
lemma key (x y : Space) (h : x-y ≠ 0) : 3/10*(‖x‖^3+‖y‖^3)+7/10*(‖x‖^4*kk x y+‖y‖^4*kk y x) ≤ ‖x-y‖⁻¹*(‖x‖^4+‖y‖^4) := by
  wlog o : ‖y‖ ≤ ‖x‖
  --> this : ∀ (x y : Space), x - y ≠ 0 → ‖y‖ ≤ ‖x‖ → 3 / 10 * (‖x‖ ^ 3 + ‖y‖ ^ 3) + 7 / 10 * (‖x‖ ^ 4 * kk x y + ‖y‖ ^ 4 * kk y x) ≤ ‖x - y‖⁻¹ * (‖x‖ ^ 4 + ‖y‖ ^ 4)
  --> o : ¬‖y‖ ≤ ‖x‖
  · have := this y x (by rwa [sub_ne_zero,ne_comm,← sub_ne_zero]) (by linarith); rw [norm_sub_rev] at this; /-> this : 3 / 10 * (‖y‖ ^ 3 + ‖x‖ ^ 3) + 7 / 10 * (‖y‖ ^ 4 * kk y x + ‖x‖ ^ 4 * kk x y) ≤ ‖x - y‖⁻¹ * (‖y‖ ^ 4 + ‖x‖ ^ 4) -/ linarith
  --> o : ‖y‖ ≤ ‖x‖
  have x0 : x ≠ 0 := by rintro rfl; /-> h : 0 - y ≠ 0;  o : ‖y‖ ≤ ‖0‖  ⊢ False -/ simp_all
  have a := DD_pos x0 y
  --> a : 0 < DD x y
  have b : 0 < DD y x := by by_cases k : y = 0; (· simp [k,DD,dot_eq]; positivity); /-> k : ¬y = 0 -/ exact DD_pos k x
  have d := norm_pos_iff.2 h
  --> d : 0 < ‖x - y‖
  have e : dot x y = (‖x‖^2+‖y‖^2-‖x-y‖^2)/2 := by rw [norm_sub_sq_real,dot_eq]; /-> ⊢ inner ℝ x y = (‖x‖ ^ 2 + ‖y‖ ^ 2 - (‖x‖ ^ 2 - 2 * inner ℝ x y + ‖y‖ ^ 2)) / 2 -/ ring
  rw [← sub_nonneg]
  --> ⊢ 0 ≤ ‖x - y‖⁻¹ * (‖x‖ ^ 4 + ‖y‖ ^ 4) - (3 / 10 * (‖x‖ ^ 3 + ‖y‖ ^ 3) + …)
  refine le_of_le_of_eq (b := ((‖x‖^4+‖y‖^4-3/10*‖x-y‖*(‖x‖^3+‖y‖^3))*DD x y*DD y x-7/10*‖x-y‖*(‖x‖^5*DD y x+‖y‖^5*DD x y))/(‖x-y‖*DD x y*DD y x)) (div_nonneg ?_ (by positivity)) (by unfold kk; field_simp; /-> ⊢ ((‖x‖ ^ 4 + ‖y‖ ^ 4) * 10 - 3 * ‖x - y‖ * (‖x‖ ^ 3 + ‖y‖ ^ 3)) * DD x y * DD y x - ‖x - y‖ * 7 * (‖x‖ ^ 5 * DD y x + ‖y‖ ^ 5 * DD x y) = (‖x‖ ^ 4 + ‖y‖ ^ 4) * 10 * DD x y * DD y x - ‖x - y‖ * (3 * (‖x‖ ^ 3 + ‖y‖ ^ 3) * DD x y * DD y x + 7 * (‖x‖ ^ 5 * DD y x + ‖y‖ ^ 5 * DD x y)) -/ ring)
  --> ⊢ 0 ≤ (‖x‖ ^ 4 + ‖y‖ ^ 4 - 3 / 10 * ‖x - y‖ * (‖x‖ ^ 3 + ‖y‖ ^ 3)) * DD x y * DD y x - 7 / 10 * ‖x - y‖ * (‖x‖ ^ 5 * DD y x + ‖y‖ ^ 5 * DD x y)
  obtain ⟨u,v,w,_,_,_,p,q,r⟩ : ∃ u v w : ℝ, 0 ≤ u ∧ 0 ≤ v ∧ 0 ≤ w ∧ ‖x‖ = u+v+w ∧ ‖y‖ = u+w ∧ ‖x-y‖ = 2*u+v :=
    ⟨(‖x-y‖-‖x‖+‖y‖)/2,‖x‖-‖y‖,(‖x‖+‖y‖-‖x-y‖)/2,by linarith [norm_sub_norm_le x y],by linarith,by linarith [norm_sub_le x y],by ring,by ring,by ring⟩
  simp only [DD,dot_comm y x,e,p,q,r]; ring_nf; positivity
lemma far_lieb {l t Q d} (l0 : 0 ≤ l) (t0 : 1/10 ≤ t) (Q0 : 0 ≤ Q) (d0 : 0 < d) (b : En 5 l < En 4 l)
    (F : ∀ f : Cf 4 → ℝ, St f → ∃ m, (∀ x, 0 < vv ‖x‖ → vv ‖x‖*m ≤ ∫ y, kk x (y 0)*f y^2) ∧ (En 4 l+t*Q)*nr f ≤ en l f+4*t*l*m) :
    ∃ f : Cf 5 → ℝ, St f ∧ en l f < En 4 l*nr f ∧ ∀ q B, q+1 ≤ 6/5*l+7/10*Q → 259/50*Q ≤ B → ∫ x, ell q B f x ≤ d*nr f := by
  have e4 (x : Space) : ‖x‖^4 = dot x x^2 := by rw [dot_self]; /-> ⊢ ‖x‖ ^ 4 = (‖x‖ ^ 2) ^ 2 -/ ring
  obtain ⟨f,h,a,L⟩ := lieb (w := fun x => ‖x‖^4) (v := fun x => 4*‖x‖^2) (by simp only [e4]; fp) (by fp) (fun _ => by positivity) (fun k x => by simp only [e4]; dv; rw [Dv_dd,dot_ee,dot_self]; ring) l0 b d0
  --> f : Cf 5 → ℝ;  h : St f;  a : en l f < En 4 l * nr f
  --> L : ∫ (x : Cf 5), Lw (fun x => ‖x‖ ^ 4) (fun x => 4 * ‖x‖ ^ 2) l (En 4 l) f 0 x ≤ d * nr f
  refine ⟨f,h,a,fun q B hq hB => le_trans ?_ L⟩
  --> q B : ℝ;  hq : q + 1 ≤ 6 / 5 * l + 7 / 10 * Q;  hB : 259 / 50 * Q ≤ B
  --> ⊢ ∫ (x : Cf (3 + 2)), ell q B f x ≤ ∫ (x : Cf 5), Lw (fun x => ‖x‖ ^ 4) (fun x => 4 * ‖x‖ ^ 2) l (En 4 l) f 0 x
  obtain ⟨X,V,hX,hV,hR⟩ := h.rem (w := fun x => ‖x‖^4) (v := fun x => 4*‖x‖^2) (by fp) (by fp) l (En 4 l)
  --> X V : ℝ
  --> hX : HI (fun x => ‖x 0‖ ^ 4 * kin 0 f x + 4 * ‖x 0‖ ^ 2 * f x * eu 0 f x / 2 - ‖x 0‖⁻¹ * (‖x 0‖ ^ 4 * f x ^ 2)) X
  --> hV : HI (fun x => ‖x 0 - x 1‖⁻¹ * (‖x 0‖ ^ 4 + ‖x 1‖ ^ 4) * f x ^ 2) (2 * V)
  --> hR : HI (fun x => ‖x‖ ^ 4 * ((en l fun y => f (cns x y)) - En 4 l * nr fun y => f (cns x y))) ((∫ (x : Cf 5), Lw (fun x => ‖x‖ ^ 4) (fun x => 4 * ‖x‖ ^ 2) l (En 4 l) f 0 x) - X - 4 * l * V)
  have fc := h.cc.1
  --> fc : Continuous f
  have R3 := (h.of fun x => ‖x 0‖^3*f x^2).hi; have R1 := (h.of fun x => ‖x 0‖*f x^2).hi
  --> R3 : HI (fun x => ‖x 0‖ ^ 3 * f x ^ 2) (∫ (x : Cf 5), ‖x 0‖ ^ 3 * f x ^ 2)
  --> R1 : HI (fun x => ‖x 0‖ * f x ^ 2) (∫ (x : Cf 5), ‖x 0‖ * f x ^ 2)
  have K := Integrable.hi (f := fun x => ‖x 0‖^4*(kk (x 0) (x 1)*f x^2)) ((R3.cm 2).1.mono' (Measurable.aestronglyMeasurable (by simp only [kk,DD,dot_eq]; fp)) (ae_0.mono fun x k => by
    --> x : Cf (3 + 2);  k : x 0 ≠ 0  ⊢ ‖‖x 0‖ ^ 4 * (kk (x 0) (x 1) * f x ^ 2)‖ ≤ 2 * (‖x 0‖ ^ 3 * f x ^ 2)
    have := kk_p (x 0) (x 1); have := norm_pos_iff.2 k
    --> this✝ : 0 ≤ kk (x 0) (x 1);  this : 0 < ‖x 0‖
    rw [Real.norm_of_nonneg (by positivity),kk]; grw [← DD_ge]; /-> ⊢ ‖x 0‖ ^ 4 * (‖x 0‖ / (‖x 0‖ ^ 2 / 2) * f x ^ 2) ≤ 2 * (‖x 0‖ ^ 3 * f x ^ 2) -/ exact Eq.le (by field_simp)))
  --> K : HI (fun x => ‖x 0‖ ^ 4 * (kk (x 0) (x 1) * f x ^ 2)) (∫ (x : Cf 5), ‖x 0‖ ^ 4 * (kk (x 0) (x 1) * f x ^ 2))
  have S := (R3.cm (3/10)).add (K.cm (7/10))
  --> S : HI (fun x => 3 / 10 * (‖x 0‖ ^ 3 * f x ^ 2) + 7 / 10 * (‖x 0‖ ^ 4 * (kk (x 0) (x 1) * f x ^ 2))) ((3 / 10 * ∫ (x : Cf 5), ‖x 0‖ ^ 3 * f x ^ 2) + 7 / 10 * ∫ (x : Cf 5), ‖x 0‖ ^ 4 * (kk (x 0) (x 1) * f x ^ 2))
  have S := S.add (S.pm (.swap 0 1))
  --> S : HI (fun x => … + (3 / 10 * (‖pm (Equiv.swap 0 1) x 0‖ ^ 3 * f (pm (Equiv.swap 0 1) x) ^ 2) + 7 / 10 * (‖pm (Equiv.swap 0 1) x 0‖ ^ 4 * (kk (pm (Equiv.swap 0 1) x 0) (pm (Equiv.swap 0 1) x 1) * f (pm (Equiv.swap 0 1) x) ^ 2)))) (… + ((3 / 10 * ∫ (x : Cf 5), ‖x 0‖ ^ 3 * f x ^ 2) + 7 / 10 * ∫ (x : Cf 5), ‖x 0‖ ^ 4 * (kk (x 0) (x 1) * f x ^ 2)))
  have v := integral_mono_ae S.1 hV.1 (ae_01.mono fun x k => by
    --> x : Cf (3 + 2);  k : x 0 - x 1 ≠ 0
    --> ⊢ (fun x => 3 / 10 * (‖x 0‖ ^ 3 * f x ^ 2) + 7 / 10 * (‖x 0‖ ^ 4 * (kk (x 0) (x 1) * f x ^ 2)) + (3 / 10 * (‖pm (Equiv.swap 0 1) x 0‖ ^ 3 * f (pm (Equiv.swap 0 1) x) ^ 2) + 7 / 10 * (‖pm (Equiv.swap 0 1) x 0‖ ^ 4 * (kk (pm (Equiv.swap 0 1) x 0) (pm (Equiv.swap 0 1) x 1) * f (pm (Equiv.swap 0 1) x) ^ 2)))) x ≤ (fun x => ‖x 0 - x 1‖⁻¹ * (‖x 0‖ ^ 4 + ‖x 1‖ ^ 4) * f x ^ 2) x
    simp only [h.3 _ _]; simp only [pm,Equiv.swap_apply_left,Equiv.swap_apply_right]; /-> ⊢ … + (3 / 10 * (‖x 1‖ ^ 3 * f x ^ 2) + 7 / 10 * (‖x 1‖ ^ 4 * (kk (x 1) (x 0) * f x ^ 2))) ≤ … -/ linarith [mul_le_mul_of_nonneg_right (key _ _ k) (sq_nonneg (f x))])
  --> v : ∫ (x : Cf 5), 3 / 10 * (‖x 0‖ ^ 3 * f x ^ 2) + 7 / 10 * (‖x 0‖ ^ 4 * (kk (x 0) (x 1) * f x ^ 2)) + (3 / 10 * (‖pm (Equiv.swap 0 1) x 0‖ ^ 3 * f (pm (Equiv.swap 0 1) x) ^ 2) + 7 / 10 * (‖pm (Equiv.swap 0 1) x 0‖ ^ 4 * (kk (pm (Equiv.swap 0 1) x 0) (pm (Equiv.swap 0 1) x 1) * f (pm (Equiv.swap 0 1) x) ^ 2))) ≤ ∫ (x : Cf 5), ‖x 0 - x 1‖⁻¹ * (‖x 0‖ ^ 4 + ‖x 1‖ ^ 4) * f x ^ 2
  rw [S.2,hV.2] at v
  --> v : ((3 / 10 * ∫ (x : Cf 5), ‖x 0‖ ^ 3 * f x ^ 2) + 7 / 10 * ∫ (x : Cf 5), ‖x 0‖ ^ 4 * (kk (x 0) (x 1) * f x ^ 2)) + ((3 / 10 * ∫ (x : Cf 5), ‖x 0‖ ^ 3 * f x ^ 2) + 7 / 10 * ∫ (x : Cf 5), ‖x 0‖ ^ 4 * (kk (x 0) (x 1) * f x ^ 2)) ≤ 2 * V
  have r := (((R3.f2.sub (R1.f2.cm (37/5))).cm (7/10*Q)).sub (K.f2.cm (14/5*l))).le hR fun x => by
    --> x : Space
    --> ⊢ 7 / 10 * Q * ((∫ (y : Cf 4), ‖cns x y 0‖ ^ 3 * f (cns x y) ^ 2) - 37 / 5 * ∫ (y : Cf 4), ‖cns x y 0‖ * f (cns x y) ^ 2) - 14 / 5 * l * ∫ (y : Cf 4), ‖cns x y 0‖ ^ 4 * (kk (cns x y 0) (cns x y 1) * f (cns x y) ^ 2) ≤ ‖x‖ ^ 4 * ((en l fun y => f (cns x y)) - En 4 l * nr fun y => f (cns x y))
    simp only [cns0,cns1,integral_const_mul]; rw [← nr]
    --> ⊢ 7 / 10 * Q * ((‖x‖ ^ 3 * nr fun a => f (cns x a)) - 37 / 5 * (‖x‖ * nr fun a => f (cns x a))) - 14 / 5 * l * (‖x‖ ^ 4 * ∫ (a : Cf 4), kk x (a 0) * f (cns x a) ^ 2) ≤ …
    obtain ⟨m,a,b⟩ := F _ (h.sl x)
    --> m : ℝ
    --> a : ∀ (x_1 : Space), 0 < vv ‖x_1‖ → vv ‖x_1‖ * m ≤ ∫ (y : Cf 4), kk x_1 (y 0) * f (cns x y) ^ 2
    --> b : ((En 4 l + t * Q) * nr fun y => f (cns x y)) ≤ (en l fun y => f (cns x y)) + 4 * t * l * m
    have c := En_le (h.sl x) l0
    --> c : (En (2 + 2) l * nr fun y => f (cns x y)) ≤ en l fun y => f (cns x y)
    have z := nr_p fun y => f (cns x y)
    --> z : 0 ≤ nr fun y => f (cns x y)
    have k : 0 ≤ ∫ y, kk x (y 0)*f (cns x y)^2 := integral_nonneg fun _ => mul_nonneg (kk_p _ _) (sq_nonneg _)
    have a := a x
    --> a : 0 < vv ‖x‖ → vv ‖x‖ * m ≤ ∫ (y : Cf 4), kk x (y 0) * f (cns x y) ^ 2
    generalize ∫ y, kk x (y 0)*f (cns x y)^2 = J at a k ⊢; generalize nr (fun y => f (cns x y)) = N at b c z ⊢; generalize en l (fun y => f (cns x y)) = E at b c ⊢
    --> J : ℝ;  a : 0 < vv ‖x‖ → vv ‖x‖ * m ≤ J;  k : 0 ≤ J;  N : ℝ;  z : 0 ≤ N;  E : ℝ
    --> b : (En 4 l + t * Q) * N ≤ E + 4 * t * l * m;  c : En (2 + 2) l * N ≤ E
    --> ⊢ 7 / 10 * Q * (‖x‖ ^ 3 * N - 37 / 5 * (‖x‖ * N)) - 14 / 5 * l * (‖x‖ ^ 4 * J) ≤ ‖x‖ ^ 4 * (E - En 4 l * N)
    by_cases x0 : x = 0; /-> x0 : x = 0 -/ simp [x0]
    --> x0 : ¬x = 0
    have r0 := norm_pos_iff.2 x0
    --> r0 : 0 < ‖x‖
    have : 7/10*Q*vv ‖x‖*N-14/5*l*J ≤ E-En 4 l*N := by
      rcases le_or_gt (vv ‖x‖) 0 with p|p
      --> p : vv ‖x‖ ≤ 0
      · linarith [mul_le_mul_of_nonneg_left p (mul_nonneg Q0 z),mul_nonneg l0 k]
      --> p : 0 < vv ‖x‖
      have : vv ‖x‖ ≤ 1/7 := by unfold vv; field_simp; /-> ⊢ (‖x‖ ^ 2 * 5 - 37) * 7 ≤ ‖x‖ ^ 3 * 5 -/ nlinarith [mul_nonneg (sq_nonneg (‖x‖-14/3)) (show 0 ≤ ‖x‖+7/3 by positivity)]
      have t1 : 0 < t := by linarith
      exact le_of_mul_le_mul_left (by linarith [mul_le_mul_of_nonneg_left (a p) (mul_nonneg t1.le l0),mul_le_mul_of_nonneg_left b p.le,mul_le_mul_of_nonneg_left c (show 0 ≤ t-7/10*vv ‖x‖ by linarith)]) t1
    exact le_trans (Eq.le (by unfold vv; field_simp)) (mul_le_mul_of_nonneg_left this (by positivity))
  --> r : 7 / 10 * Q * ((∫ (x : Cf 5), ‖x 0‖ ^ 3 * f x ^ 2) - 37 / 5 * ∫ (x : Cf 5), ‖x 0‖ * f x ^ 2) - 14 / 5 * l * ∫ (x : Cf 5), ‖x 0‖ ^ 4 * (kk (x 0) (x 1) * f x ^ 2) ≤ (∫ (x : Cf 5), Lw (fun x => ‖x‖ ^ 4) (fun x => 4 * ‖x‖ ^ 2) l (En 4 l) f 0 x) - X - 4 * l * V
  have x := (h.hl q B).le ((hX.add (R3.cm (6/5*l+7/10*Q))).sub (R1.cm (259/50*Q))) fun x => by
    --> x : Cf (3 + 2)
    --> ⊢ ell q B f x ≤ ‖x 0‖ ^ 4 * kin 0 f x + 4 * ‖x 0‖ ^ 2 * f x * eu 0 f x / 2 - ‖x 0‖⁻¹ * (‖x 0‖ ^ 4 * f x ^ 2) + (6 / 5 * l + 7 / 10 * Q) * (‖x 0‖ ^ 3 * f x ^ 2) - 259 / 50 * Q * (‖x 0‖ * f x ^ 2)
    have e : ‖x 0‖⁻¹*(‖x 0‖^4*f x^2) = ‖x 0‖^3*f x^2 := by field_simp
    rw [e,ell]; /-> ⊢ ‖x 0‖ ^ 4 * kin 0 f x + 2 * ‖x 0‖ ^ 2 * f x * eu 0 f x + (q * ‖x 0‖ ^ 3 - B * ‖x 0‖) * f x ^ 2 ≤ … - ‖x 0‖ ^ 3 * f x ^ 2 + … - 259 / 50 * Q * (‖x 0‖ * f x ^ 2) -/ linarith [mul_le_mul_of_nonneg_left hq (show 0 ≤ ‖x 0‖^3*f x^2 by positivity),mul_le_mul_of_nonneg_left hB (show 0 ≤ ‖x 0‖*f x^2 by positivity)]
  --> x : ∫ (x : Cf (3 + 2)), ell q B f x ≤ (X + (6 / 5 * l + 7 / 10 * Q) * ∫ (x : Cf 5), ‖x 0‖ ^ 3 * f x ^ 2) - 259 / 50 * Q * ∫ (x : Cf 5), ‖x 0‖ * f x ^ 2
  linarith [mul_le_mul_of_nonneg_left v l0]
lemma Pot_Iio (l) (x : Cf n) : Pot l x = ∑ i, (l*∑ j ∈ Iio i, ‖x i-x j‖⁻¹-‖x i‖⁻¹) := by
  simp only [Pot,sum_sub_distrib,← mul_sum,← filter_gt_eq_Iio,sum_filter]; congr 2
  --> ⊢ ∑ i, ∑ j, ‖x i - x j‖⁻¹ / 2 = ∑ i, ∑ a, if a < i then ‖x i - x a‖⁻¹ else 0
  refine mul_left_cancel₀ two_ne_zero ?_; (conv_rhs => rw [two_mul]; enter [2]; rw [sum_comm]); sd
  --> ⊢ ∑ x_1, ∑ i, 2 * (‖x x_1 - x i‖⁻¹ / 2) = ∑ x_1, ∑ x_2, ((if x_2 < x_1 then ‖x x_1 - x x_2‖⁻¹ else 0) + if x_1 < x_2 then ‖x x_2 - x x_1‖⁻¹ else 0)
  refine sum_congr rfl fun i _ => sum_congr rfl fun j _ => ?_
  --> i : Fin n;  x✝¹ : i ∈ univ;  j : Fin n;  x✝ : j ∈ univ
  --> ⊢ 2 * (‖x i - x j‖⁻¹ / 2) = (if j < i then ‖x i - x j‖⁻¹ else 0) + if i < j then ‖x j - x i‖⁻¹ else 0
  rcases lt_trichotomy i j with h|h|h <;> simp [h,lt_asymm,norm_sub_rev (x i)] <;> ring
lemma St.sc {f : Cf n → ℝ} (h : St f) (c : ℝ) {Z : ℝ} (z : Z ≠ 0) : St fun x => c*f (Z • x) :=
  ⟨by have := h.1; fp,(h.2.comp_smul z).mul_left,fun s x => congrArg (c*·) (h.3 s (Z • x))⟩
open Pointwise in
lemma ground {Z : ℝ} (z : 0 < Z) (m c : Fin n → ℝ) (b : Fin n → ℕ) (hm : ∀ i, m i = 1) (hc : ∀ i, c i = -1) (hb : ∀ i, b i = 0) :
    (moving n m c b [0] [(Z,!₂[0,0,0])]).groundEnergy = Z^2*En n Z⁻¹ := by
  rw [show (!₂[0,0,0] : Space) = 0 by ext i; /-> i : Fin 3  ⊢ !₂[0, 0, 0].ofLp i = WithLp.ofLp 0 i -/ fin_cases i <;> rfl]
  --> ⊢ (moving n m c b [0] [(Z, 0)]).groundEnergy = Z ^ 2 * En n Z⁻¹
  set S := moving n m c b [0] [(Z,0)]
  --> ⊢ S.groundEnergy = Z ^ 2 * En n Z⁻¹
  have st (f) : S.IsState f ↔ St f ∧ nr f = 1 := by
    refine ⟨fun ⟨a,b,c,d⟩ => ⟨⟨a,b,fun s => ?_⟩,d⟩,fun ⟨h,d⟩ => ⟨h.1,h.2,fun i j _ _ x => by rw [if_pos (by simp [hb])]; exact h.3 _ x,d⟩⟩
    --> hc : ∀ (i : Fin n), c✝ i = -1;  hb : ∀ (i : Fin n), b✝ i = 0;  x✝ : S.IsState f;  a : ContDiff ℝ ∞ f
    --> b : HasCompactSupport f;  c : S.Allowed f;  d : ∫ (x : Fin n → Space), f x ^ 2 = 1
    --> s : Equiv.Perm (Fin n)  ⊢ ∀ (x : Cf n), f (pm s x) = f x
    induction s using Equiv.Perm.swap_induction_on with
    --> ⊢ ∀ (x : Cf n), f (pm 1 x) = f x
    | one => exact fun _ => rfl
    --> i j : Fin n;  e : i ≠ j;  ih : ∀ (x : Cf n), f (pm s x) = f x
    --> ⊢ ∀ (x : Cf n), f (pm (Equiv.swap i j * s) x) = f x
    | swap_mul s i j e ih => exact fun x => (ih (x ∘ Equiv.swap i j)).trans (by simpa [hb] using c i j e (by simp [hb]) x)
  obtain ⟨k,k0,hk⟩ : ∃ k > 0, ∀ f : Cf n → ℝ, ∫ x, f (Z • x) = k*∫ x, f x := ⟨_,by positivity,fun f => Measure.integral_comp_smul_of_nonneg volume f Z (hR := z.le)⟩
  have N (f : Cf n → ℝ) (c : ℝ) : nr (fun x => c*f (Z • x)) = c^2*(k*nr f) := by simp only [nr,mul_pow,integral_const_mul,hk fun x => f x^2]
  have E {f : Cf n → ℝ} (h : St f) (c : ℝ) : S.energy (fun x => c*f (Z • x)) = Z^2*c^2*(k*en Z⁻¹ f) := by
    have := h.1
    --> this : ContDiff ℝ ∞ f
    rw [en,← hk,← integral_const_mul,Particles.energy]; congr 1; ext x; rw [edn,mul_add]; congr 1
    --> x : Fin n → Space  ⊢ kinetic S.mass (fun x => c * f (Z • x)) x = Z ^ 2 * c ^ 2 * ∑ i, kin i f (Z • x)
    · simp only [kinetic,kin,← Dv.eq_1,S,moving,hm]; dv; simp only [Dv_scale h.1,ev,ee]; sd; /-> ⊢ ∑ x_1, ∑ x_2, (c * (Z * Dv (Pi.single x_1 (EuclideanSpace.single x_2 1)) f (Z • x)) + f (Z • x) * 0) ^ 2 / (2 * 1) = ∑ x_1, ∑ i, Z ^ 2 * c ^ 2 * (Dv (Pi.single x_1 (EuclideanSpace.single i 1)) f (Z • x) ^ 2 / 2) -/ sx
    --> x : Fin n → Space
    --> ⊢ S.potential x * (c * f (Z • x)) ^ 2 = Z ^ 2 * c ^ 2 * (Pot Z⁻¹ (Z • x) * f (Z • x) ^ 2)
    simp [S,moving,nuclearRepulsion,hc,Pot_Iio,← smul_sub,norm_smul,abs_of_pos z,-sum_sub_distrib,← sum_mul]; simp only [sum_mul,mul_sum univ]; sx; rw [← sum_mul]; field_simp; /-> x✝¹ : Fin n;  x✝ : x✝¹ ∈ univ  ⊢ (∑ x_1 < x✝¹, 1 / ‖x x✝¹ - x x_1‖ + -(Z / ‖x x✝¹‖)) * c ^ 2 * f (Z • x) ^ 2 = c ^ 2 * f (Z • x) ^ 2 * (∑ x_1 < x✝¹, 1 / ‖x x✝¹ - x x_1‖ - Z / ‖x x✝¹‖) -/ ring
  rw [En,← smul_eq_mul,← Real.sInf_smul_of_nonneg (sq_nonneg Z),Particles.groundEnergy]; congr 1; ext e; constructor
  --> e : ℝ  ⊢ e ∈ S.energy '' {ψ | S.IsState ψ} → e ∈ Z ^ 2 • Ray (fun x => True) Z⁻¹
  · rintro ⟨f,h,rfl⟩; obtain ⟨h,o⟩ := (st f).1 h
    --> f : (Fin n → Space) → ℝ;  h✝ : f ∈ {ψ | S.IsState ψ};  h : St f;  o : nr f = 1
    --> ⊢ S.energy f ∈ Z ^ 2 • Ray (fun x => True) Z⁻¹
    have g := h.sc 1 (inv_ne_zero z.ne')
    --> g : St fun x => 1 * f (Z⁻¹ • x)
    have a := E g 1; have b := N (fun x => 1*f (Z⁻¹ • x)) 1
    --> hb : ∀ (i : Fin n), b✝ i = 0
    --> a : (S.energy fun x => 1 * (1 * f (Z⁻¹ • Z • x))) = Z ^ 2 * 1 ^ 2 * (k * en Z⁻¹ fun x => 1 * f (Z⁻¹ • x))
    --> b : (nr fun x => 1 * (1 * f (Z⁻¹ • Z • x))) = 1 ^ 2 * (k * nr fun x => 1 * f (Z⁻¹ • x))
    simp only [one_mul,one_pow,inv_smul_smul₀ z.ne',mul_one,o] at a b g
    --> a : (S.energy fun x => f x) = Z ^ 2 * (k * en Z⁻¹ fun x => f (Z⁻¹ • x))
    --> b : 1 = k * nr fun x => f (Z⁻¹ • x);  g : St fun x => f (Z⁻¹ • x)
    exact ⟨_,⟨_,g,trivial,by nlinarith,by rw [mul_right_comm,← b,one_mul]⟩,a.symm⟩
  --> e : ℝ  ⊢ e ∈ Z ^ 2 • Ray (fun x => True) Z⁻¹ → e ∈ S.energy '' {ψ | S.IsState ψ}
  rintro ⟨e,⟨f,h,_,p,q⟩,rfl⟩
  --> f : Cf n → ℝ;  h : St f;  left✝ : True;  p : 0 < nr f;  q : en Z⁻¹ f = e * nr f
  --> ⊢ (fun x => Z ^ 2 • x) e ∈ S.energy '' {ψ | S.IsState ψ}
  refine ⟨_,(st _).2 ⟨h.sc √(k*nr f)⁻¹ z.ne',?_⟩,?_⟩
  --> ⊢ (nr fun x => √(k * nr f)⁻¹ * f (Z • x)) = 1
  · rw [N,Real.sq_sqrt (by positivity)]; /-> ⊢ (k * nr f)⁻¹ * (k * nr f) = 1 -/ field_simp
  --> ⊢ (S.energy fun x => √(k * nr f)⁻¹ * f (Z • x)) = (fun x => Z ^ 2 • x) e
  rw [E h,Real.sq_sqrt (by positivity),q]; dsimp; /-> ⊢ Z ^ 2 * (k * nr f)⁻¹ * (k * (e * nr f)) = Z ^ 2 * e -/ field_simp
end

end
section
section
open Matrix
variable {n : ℕ}
abbrev Mt (n : ℕ) := Matrix (Fin n) (Fin n) ℝ
def lf (w : Fin n → ℝ) (x : Cf n) : Space := ∑ i, w i • x i
def gs (M : Mt n) (x : Cf n) := Real.exp (-1/2*∑ i, ∑ j, M i j*dot (x i) (x j))
@[fun_prop] lemma gs_sm (M : Mt n) : ContDiff ℝ ∞ (gs M) := by unfold gs; /-> ⊢ ContDiff ℝ ∞ fun x => Real.exp (-1 / 2 * ∑ i, ∑ j, M i j * dot (x i) (x j)) -/ fp
lemma cd_lf (k) (w : Fin n → ℝ) (x) : cd k (lf w x) = ∑ i, w i*cd k (x i) := by simp [cd,lf]
lemma HI.chg {f : Cf n → ℝ} {a} (U : Mt n) (d : U.det ≠ 0) (h : HI (fun y => f fun i => lf (U i) y) a) : HI f (|U.det|^3*a) := by
  let e : (Fin 3 → Fin n → ℝ) ≃ₗ[ℝ] Cf n := ⟨⟨⟨fun x i => .toLp 2 fun k => x k i,fun _ _ => rfl⟩,fun _ _ => rfl⟩,fun x k i => x i k,fun _ => rfl,fun _ => rfl⟩
  obtain ⟨L,a,b⟩ : ∃ L : Cf n →ₗ[ℝ] Cf n, L.det = U.det^3 ∧ ∀ y, (fun i => lf (U i) y) = L y :=
    ⟨e.toLinearMap ∘ₗ (LinearMap.pi fun i => (toLin' U).comp (LinearMap.proj i)) ∘ₗ e.symm.toLinearMap,by rw [LinearMap.det_conj,LinearMap.det_pi]; simp,fun y => by ext i k; /-> y : Cf n;  i : Fin n;  k : Fin 3  ⊢ (lf (U i) y).ofLp k = ((↑e ∘ₗ (LinearMap.pi fun i => toLin' U ∘ₗ LinearMap.proj i) ∘ₗ ↑e.symm) y i).ofLp k -/ exact cd_lf k _ _⟩
  --> ⊢ HI f (|det U| ^ 3 * a✝)
  have d' : L.det ≠ 0 := by simp [a,d]
  have m : MeasurableEmbedding L := (L.equivOfDetNeZero d').toContinuousLinearEquiv.toHomeomorph.measurableEmbedding
  simp only [b] at h
  --> h : HI (fun y => f (L y)) a✝
  have i := m.integrable_map_iff.2 h.1; have v := (m.integral_map f).trans h.2
  --> i : Integrable f (Measure.map (⇑L) volume);  v : ∫ (y : Cf n), f y ∂Measure.map (⇑L) volume = a✝
  rw [Measure.map_linearMap_addHaar_eq_smul_addHaar _ d'] at i v
  --> i : Integrable f (ENNReal.ofReal |(LinearMap.det L)⁻¹| • volume)
  --> v : ∫ (y : Cf n), f y ∂ENNReal.ofReal |(LinearMap.det L)⁻¹| • volume = a✝
  exact ⟨(integrable_smul_measure (by simpa) (by simp)).1 i,by rw [← v,integral_smul_measure,ENNReal.toReal_ofReal (abs_nonneg _),a]; /-> ⊢ ∫ (x : Cf n), f x = |det U| ^ 3 * |(det U ^ 3)⁻¹| • ∫ (x : Cf n), f x ∂volume -/ simp [d]⟩
def g0 (y : Space) := Real.exp (-(1/2)*‖y‖^2)
lemma g0_mom : ∃ c > 0, HI g0 c ∧ HI (fun y => ‖y‖^2*g0 y) (3*c) ∧ HI (fun y => ‖y‖⁻¹*g0 y) (sq2*c) := by
  obtain ⟨v,v0,hv⟩ : ∃ v > 0, ∀ f : ℝ → ℝ, ∫ y : Space, f ‖y‖ = v*∫ r in Set.Ioi 0, r^2*f r :=
    ⟨kap,kap_pos,fun f => by rw [integral_fun_norm_addHaar,kap,Measure.toSphere_real_apply_univ]; /-> f : ℝ → ℝ  ⊢ Module.finrank ℝ Space • volume.real (Metric.ball 0 1) • ∫ (y : ℝ) in Set.Ioi 0, y ^ (Module.finrank ℝ Space - 1) • f y = ↑(Module.finrank ℝ Space) * volume.real (Metric.ball 0 1) * ∫ (r : ℝ) in Set.Ioi 0, r ^ 2 * f r -/ simp only [finrank_euclideanSpace_fin,nsmul_eq_mul,smul_eq_mul,mul_assoc]⟩
  have k (f : ℝ → ℝ) (q : ℕ) (h : ∀ r > 0, r^2*f r = r^q) (a) (e : a = v*√2^(q+1)/2*Real.Gamma ((q+1)/2)) : HI (fun y => f ‖y‖*g0 y) a := by
    have : ∫ y, f ‖y‖*g0 y = a := by
      have := integral_rpow_mul_exp_neg_mul_rpow (p := 2) (q := q) (b := 1/2) (by simp) (by linarith [q.cast_nonneg (α := ℝ)]) (by simp)
      --> this : ∫ (x : ℝ) in Set.Ioi 0, x ^ ↑q * Real.exp (-(1 / 2) * x ^ 2) = (1 / 2) ^ (-(↑q + 1) / 2) * (1 / 2) * Real.Gamma ((↑q + 1) / 2)
      simp only [Real.rpow_natCast,Real.rpow_two] at this
      --> this : ∫ (x : ℝ) in Set.Ioi 0, x ^ q * Real.exp (-(1 / 2) * x ^ 2) = …
      refine (hv fun r => f r*Real.exp (-(1/2)*r^2)).trans ?_
      --> ⊢ v * ∫ (r : ℝ) in Set.Ioi 0, r ^ 2 * (f r * Real.exp (-(1 / 2) * r ^ 2)) = a
      rw [setIntegral_congr_fun measurableSet_Ioi fun r hr => by rw [← mul_assoc,h r hr],this,e,neg_div,Real.rpow_neg_eq_inv_rpow,Real.rpow_div_two_eq_sqrt _ (by simp),← Real.rpow_natCast]; simp; /-> ⊢ v * (√2 ^ (↑q + 1) * 2⁻¹ * Real.Gamma ((↑q + 1) / 2)) = v * √2 ^ (↑q + 1) / 2 * Real.Gamma ((↑q + 1) / 2) -/ ring
    exact ⟨.of_integral_ne_zero (by rw [this,e]; positivity),this⟩
  have s : √2^2 = 2 := by simp
  have a : Real.Gamma (3/2) = √Real.pi/2 := by rw [show (3/2:ℝ) = 1/2+1 by norm_num,Real.Gamma_add_one (by simp),Real.Gamma_one_half_eq]; /-> ⊢ 1 / 2 * √Real.pi = √Real.pi / 2 -/ ring
  have b : Real.Gamma (5/2) = 3/4*√Real.pi := by rw [show (5/2:ℝ) = 3/2+1 by norm_num,Real.Gamma_add_one (by simp),a]; /-> ⊢ 3 / 2 * (√Real.pi / 2) = 3 / 4 * √Real.pi -/ ring
  refine ⟨v*√2*√Real.pi/2,by positivity,?_,k (·^2) 4 (fun _ _ => by ring) _ (by norm_num [b]; grind),k (·⁻¹) 1 (fun _ _ => by field_simp) _ (by norm_num [sq2]; field_simp; /-> ⊢ √2 ^ 2 = 2 -/ simp)⟩
  --> ⊢ HI g0 (v * √2 * √Real.pi / 2)
  simpa using k (fun _ => 1) 2 (by simp) (v*√2*√Real.pi/2) (by norm_num [a]; /-> ⊢ v * √2 * √Real.pi / 2 = v * √2 ^ 3 / 2 * (√Real.pi / 2) -/ grind)
def gC (n : ℕ) := (∫ y, g0 y)^n
lemma gC_p (n) : 0 < gC n := by obtain ⟨c,p,h,_⟩ := g0_mom; rw [gC,h.2]; /-> c : ℝ;  p : c > 0;  h : HI g0 c;  right✝ : HI (fun y => ‖y‖ ^ 2 * g0 y) (3 * c) ∧ HI (fun y => ‖y‖⁻¹ * g0 y) (sq2 * c)  ⊢ 0 < c ^ n -/ positivity
lemma gs_lf {M U : Mt (n+1)} (h : Uᵀ*M*U = 1) (w) (F : ℝ → ℝ) {a} (k : HI (fun y => F (√(w ᵥ* U ⬝ᵥ w ᵥ* U)*‖y‖)*g0 y) (a*∫ y, g0 y)) : HI (fun x => F ‖lf w x‖*gs M x) (a*(|U.det|^3*gC (n+1))) := by
  set v := w ᵥ* U with hv; set s := √(v ⬝ᵥ v)
  obtain ⟨O,o,p⟩ : ∃ O : Mt (n+1), Oᵀ*O = 1 ∧ v ᵥ* O = Pi.single 0 s := by
    have r := Submodule.reflection_sub (v := (EuclideanSpace.single 0 s : EuclideanSpace ℝ (Fin (n+1)))) (w := .toLp 2 v) (by rw [EuclideanSpace.norm_single,Real.norm_of_nonneg (Real.sqrt_nonneg _),EuclideanSpace.norm_eq]; /-> ⊢ √(v ⬝ᵥ v) = √(∑ i, ‖(WithLp.toLp 2 v).ofLp i‖ ^ 2) -/ simp [dotProduct,sq])
    --> r : (ℝ ∙ (EuclideanSpace.single 0 s - WithLp.toLp 2 v))ᗮ.reflection (EuclideanSpace.single 0 s) = WithLp.toLp 2 v
    obtain ⟨R,r⟩ : ∃ R : EuclideanSpace ℝ (Fin (n+1)) ≃ₗᵢ[ℝ] EuclideanSpace ℝ (Fin (n+1)), R (EuclideanSpace.single 0 s) = .toLp 2 v := ⟨_,r⟩
    refine ⟨.of fun i j => R (EuclideanSpace.single j 1) i,?_,?_⟩
    --> ⊢ ((of fun i j => (R (EuclideanSpace.single j 1)).ofLp i)ᵀ * of fun i j => (R (EuclideanSpace.single j 1)).ofLp i) = 1
    · ext i j; have := R.inner_map_map (EuclideanSpace.single j 1) (EuclideanSpace.single i 1); rw [EuclideanSpace.inner_single_left,PiLp.inner_apply] at this
      --> i j : Fin (n + 1)
      --> this : ∑ i_1, inner ℝ ((R (EuclideanSpace.single j 1)).ofLp i_1) ((R (EuclideanSpace.single i 1)).ofLp i_1) = (starRingEnd ℝ) 1 * (EuclideanSpace.single i 1).ofLp j
      --> ⊢ … i j = 1 i j
      simpa [Matrix.mul_apply,Matrix.one_apply,eq_comm] using this
    --> ⊢ (v ᵥ* of fun i j => (R (EuclideanSpace.single j 1)).ofLp i) = Pi.single 0 s
    ext j; have := R.inner_map_map (EuclideanSpace.single j 1) (EuclideanSpace.single 0 s); rw [EuclideanSpace.inner_single_left,r,PiLp.inner_apply] at this
    --> j : Fin (n + 1)
    --> this : ∑ i, inner ℝ ((R (EuclideanSpace.single j 1)).ofLp i) ((WithLp.toLp 2 v).ofLp i) = (starRingEnd ℝ) 1 * (EuclideanSpace.single 0 s).ofLp j
    --> ⊢ (v ᵥ* of fun i j => (R (EuclideanSpace.single j 1)).ofLp i) j = Pi.single 0 s j
    simpa [vecMul,dotProduct,Pi.single_apply] using this
  have dO : |O.det| = 1 := by have := congrArg det o; simp at this; /-> this : det O * det O = 1 -/ rcases mul_self_eq_one_iff.1 this with h|h <;> simp [h]
  obtain ⟨V,a,b,c⟩ : ∃ V : Mt (n+1), Vᵀ*M*V = 1 ∧ w ᵥ* V = Pi.single 0 s ∧ |V.det| = |U.det| :=
    ⟨U*O,by rw [transpose_mul,show Oᵀ*Uᵀ*M*(U*O) = Oᵀ*(Uᵀ*M*U)*O by simp only [mul_assoc],h,mul_one,o],by rw [← vecMul_vecMul,p],by simp [dO]⟩
  --> ⊢ HI (fun x => F ‖lf w x‖ * gs M x) (a✝ * (|det U| ^ 3 * gC (n + 1)))
  obtain ⟨_,_,g,_⟩ := g0_mom
  --> left✝ : w✝ > 0;  g : HI g0 w✝
  --> right✝ : HI (fun y => ‖y‖ ^ 2 * g0 y) (3 * w✝) ∧ HI (fun y => ‖y‖⁻¹ * g0 y) (sq2 * w✝)
  rw [← c,mul_left_comm]; refine HI.chg V (fun z => by simpa [z] using congrArg det a) ?_
  --> ⊢ HI (fun y => F ‖lf w fun i => lf (V i) y‖ * gs M fun i => lf (V i) y) (a✝ * gC (n + 1))
  have e1 (y) : lf w (fun i => lf (V i) y) = s • y 0 := by
    trans lf (w ᵥ* V) y; (· simp only [lf,vecMul,dotProduct,smul_sum,sum_smul,mul_smul]; exact sum_comm); /-> ⊢ lf (w ᵥ* V) y = s • y 0 -/ simp [b,lf,Pi.single_apply]
  have e2 (y) : gs M (fun i => lf (V i) y) = ∏ i, g0 (y i) := by
    trans gs (Vᵀ*M*V) y
    --> ⊢ (gs M fun i => lf (V i) y) = gs (Vᵀ * M * V) y
    · unfold gs; congr 2; simp only [dot_eq,lf,sum_inner]; simp only [inner_sum,real_inner_smul_left,real_inner_smul_right,Matrix.mul_apply,transpose_apply]; sd; rw [sum_comm,sc4,sc4]; /-> ⊢ ∑ b, ∑ c, ∑ d, ∑ a, M a d * (V d c * (V a b * inner ℝ (y b) (y c))) = ∑ x, ∑ x_1, ∑ x_2, ∑ i, V i x * M i x_2 * V x_2 x_1 * inner ℝ (y x) (y x_1) -/ sx
    --> ⊢ gs (Vᵀ * M * V) y = ∏ i, g0 (y i)
    simp [a,gs,g0,Matrix.one_apply,dot_self,← Real.exp_sum,mul_sum,neg_div]
  simp only [e1,e2,norm_smul,Real.norm_of_nonneg (show 0 ≤ s from Real.sqrt_nonneg _),Fin.prod_univ_succ,← mul_assoc]
  --> ⊢ HI (fun y => F (s * ‖y 0‖) * g0 (y 0) * ∏ i, g0 (y i.succ)) (a✝ * gC (n + 1))
  refine ⟨(fub _).1.2 (k.1.mul_prod (Integrable.fintype_prod (f := fun _ : Fin n => g0) fun _ => g.1)),(fub _).2.trans ((integral_prod_mul (fun y => F (s*‖y‖)*g0 y) fun y : Cf n => ∏ i, g0 (y i)).trans ?_)⟩
  --> ⊢ (∫ (x : Space), F (s * ‖x‖) * g0 x ∂volume) * ∫ (y : Cf n), ∏ i, g0 (y i) ∂volume = a✝ * gC (n + 1)
  rw [k.2,integral_fintype_prod_volume_eq_pow]; simp [gC]; /-> ⊢ (a✝ * ∫ (y : Space), g0 y) * (∫ (y : Space), g0 y) ^ n = a✝ * (∫ (y : Space), g0 y) ^ (n + 1) -/ ring
def bd (a l e : ℝ) (f g : Cf n → ℝ) (x : Cf n) := a*∑ i, ∑ k, Dv (ev i k) f x*Dv (ev i k) g x/2+(Pot l x-e)*(f x*g x)
def gv (a l e : ℝ) (A B U : Mt n) := (a*3/2*∑ i, ∑ j, (U*Uᵀ) i j*∑ k, A k i*B k j+sq2*∑ i, (l*∑ j ∈ Iio i, 1/√((U*Uᵀ) i i+(U*Uᵀ) j j-2*(U*Uᵀ) i j)-1/√((U*Uᵀ) i i))-e)*|U.det|^3
lemma gs_d {A : Mt n} (s : ∀ i j, A i j = A j i) (i k x) : Dv (ev i k) (gs A) x = -cd k (lf (A i) x)*gs A x := by
  have c (j m) : Dv (ev i k) (fun x => cd m (x j)) x = if j = i then cd m (ee k) else 0 := by
    rw [Dv_eq (f := fun x : Cf n => cd m (x j)) (v := ev i k) (x := x) (g := fun x => cd m x) (w := ev i k j) (y := x j) (by fp) (by fp) fun _ => rfl,Dv_cd]; /-> ⊢ cd m (ev i k j) = if j = i then cd m (ee k) else 0 -/ split_ifs with h <;> simp [ev,h,cd]
  unfold gs; rw [Dv_comp (by fp) (Real.hasDerivAt_exp _),mul_comm]; congr 1; unfold dot; dv; simp only [c,cd_ee,cd_lf]
  fin_cases k <;> simp [mul_add,sum_add_distrib,s _ i] <;> ring
lemma gs_bd {A B U : Mt (n+1)} (sA : ∀ i j, A i j = A j i) (sB : ∀ i j, B i j = B j i) (h : Uᵀ*(A+B)*U = 1) (a l e) : HI (bd a l e (gs A) (gs B)) (gv a l e A B U*gC (n+1)) := by
  obtain ⟨c,_,m0,m2,m1⟩ := g0_mom
  --> c : ℝ;  left✝ : c > 0;  m0 : HI g0 c;  m2 : HI (fun y => ‖y‖ ^ 2 * g0 y) (3 * c)
  --> m1 : HI (fun y => ‖y‖⁻¹ * g0 y) (sq2 * c)
  have N := gs_lf h 0 (fun _ => 1) (a := 1) (by simpa [m0.2])
  --> N : HI (fun x => 1 * gs (A + B) x) (1 * (|det U| ^ 3 * gC (n + 1)))
  have C (w) := gs_lf h w (·⁻¹) (a := sq2*(1/√(w ᵥ* U ⬝ᵥ w ᵥ* U))) ((m1.cm (√(w ᵥ* U ⬝ᵥ w ᵥ* U))⁻¹).cg (fun _ => by ring) (by rw [m0.2]; /-> w : Fin (n + 1) → ℝ  ⊢ sq2 * (1 / √(w ᵥ* U ⬝ᵥ w ᵥ* U)) * c = (√(w ᵥ* U ⬝ᵥ w ᵥ* U))⁻¹ * (sq2 * c) -/ ring))
  --> C : ∀ (w : Fin (n + 1) → ℝ), HI (fun x => ‖lf w x‖⁻¹ * gs (A + B) x) (sq2 * (1 / √(w ᵥ* U ⬝ᵥ w ᵥ* U)) * (|det U| ^ 3 * gC (n + 1)))
  have Q (w) := gs_lf h w (·^2) (a := 3*(w ᵥ* U ⬝ᵥ w ᵥ* U)) ((m2.cm (w ᵥ* U ⬝ᵥ w ᵥ* U)).cg (fun _ => by rw [mul_pow,Real.sq_sqrt (show 0 ≤ w ᵥ* U ⬝ᵥ w ᵥ* U from sum_nonneg fun _ _ => mul_self_nonneg _),mul_assoc]) (by rw [m0.2]; /-> w : Fin (n + 1) → ℝ  ⊢ 3 * w ᵥ* U ⬝ᵥ w ᵥ* U * c = w ᵥ* U ⬝ᵥ w ᵥ* U * (3 * c) -/ ring))
  --> Q : ∀ (w : Fin (n + 1) → ℝ), HI (fun x => ‖lf w x‖ ^ 2 * gs (A + B) x) (3 * w ᵥ* U ⬝ᵥ w ᵥ* U * (|det U| ^ 3 * gC (n + 1)))
  have K (v w) := ((((Q (v+w)).sub (Q (v-w))).cm (1/8)).cg (g := fun x => ∑ k, cd k (lf v x)*cd k (lf w x)*gs (A+B) x/2) (b := 3/2*(v ᵥ* U ⬝ᵥ w ᵥ* U)*(|U.det|^3*gC (n+1))) (fun x => by
    --> v w : Fin (n + 1) → ℝ;  x : Cf (n + 1)
    --> ⊢ ∑ k, cd k (lf v x) * cd k (lf w x) * gs (A + B) x / 2 = 1 / 8 * (‖lf (v + w) x‖ ^ 2 * gs (A + B) x - ‖lf (v - w) x‖ ^ 2 * gs (A + B) x)
    simp only [← dot_self,dot,Fin.sum_univ_three,cd_lf,Pi.add_apply,Pi.sub_apply,add_mul (v _),sub_mul (v _),sum_add_distrib,sum_sub_distrib]; ring) (by simp [add_vecMul,sub_vecMul,dotProduct_comm (w ᵥ* U)]; /-> v w : Fin (n + 1) → ℝ  ⊢ 3 / 2 * v ᵥ* U ⬝ᵥ w ᵥ* U * (|det U| ^ 3 * gC (n + 1)) = 8⁻¹ * (3 * (v ᵥ* U ⬝ᵥ v ᵥ* U + v ᵥ* U ⬝ᵥ w ᵥ* U + (v ᵥ* U ⬝ᵥ w ᵥ* U + w ᵥ* U ⬝ᵥ w ᵥ* U)) * (|det U| ^ 3 * gC (n + 1)) - 3 * (v ᵥ* U ⬝ᵥ v ᵥ* U - v ᵥ* U ⬝ᵥ w ᵥ* U - (v ᵥ* U ⬝ᵥ w ᵥ* U - w ᵥ* U ⬝ᵥ w ᵥ* U)) * (|det U| ^ 3 * gC (n + 1))) -/ ring))
  --> K : ∀ (v w : Fin (n + 1) → ℝ), HI (fun x => ∑ k, cd k (lf v x) * cd k (lf w x) * gs (A + B) x / 2) (3 / 2 * v ᵥ* U ⬝ᵥ w ᵥ* U * (|det U| ^ 3 * gC (n + 1)))
  have g (x) : gs (A+B) x = gs A x*gs B x := by simp only [gs,← Real.exp_add,Matrix.add_apply,add_mul,sum_add_distrib,mul_add]
  have u (i j) : Pi.single i 1 ᵥ* U ⬝ᵥ Pi.single j 1 ᵥ* U = (U*Uᵀ) i j := by simp [Matrix.mul_apply,dotProduct]
  refine ((((HI.sum univ fun i _ => K (A i) (B i)).cm a).add (.sum univ fun i _ => ((HI.sum (Iio i) fun j _ => C (Pi.single i 1-Pi.single j 1)).cm l).sub (C (Pi.single i 1)))).sub (N.cm e)).cg (fun x => ?_) ?_
  --> x : Cf (n + 1)
  --> ⊢ bd a l e (gs A) (gs B) x = a * ∑ i, ∑ k, cd k (lf (A i) x) * cd k (lf (B i) x) * gs (A + B) x / 2 + ∑ i, (l * ∑ i_1 < i, ‖lf (Pi.single i 1 - Pi.single i_1 1) x‖⁻¹ * gs (A + B) x - ‖lf (Pi.single i 1) x‖⁻¹ * gs (A + B) x) - e * (1 * gs (A + B) x)
  · rw [bd,sub_mul,← add_sub_assoc,g,one_mul]; congr 2
    --> ⊢ a * ∑ i, ∑ k, Dv (ev i k) (gs A) x * Dv (ev i k) (gs B) x / 2 = a * ∑ i, ∑ k, … * (gs A x * gs B x) / 2
    · simp only [gs_d sA,gs_d sB]; sd; /-> ⊢ ∑ x_1, ∑ i, a * (-cd i (lf (A x_1) x) * gs A x * (-cd i (lf (B x_1) x) * gs B x) / 2) = ∑ x_1, ∑ i, a * (cd i (lf (A x_1) x) * cd i (lf (B x_1) x) * (gs A x * gs B x) / 2) -/ sx
    --> ⊢ Pot l x * (gs A x * gs B x) = ∑ i, (l * ∑ i_1 < i, … * (gs A x * gs B x) - ‖lf (Pi.single i 1) x‖⁻¹ * (gs A x * gs B x))
    rw [Pot_Iio,sum_mul]; sx; simp [lf,sub_smul,Pi.single_apply,← sum_mul]; /-> x✝¹ : Fin (n + 1);  x✝ : x✝¹ ∈ univ  ⊢ (l * ∑ j < x✝¹, ‖x x✝¹ - x j‖⁻¹ - ‖x x✝¹‖⁻¹) * (gs A x * gs B x) = l * ((∑ i < x✝¹, ‖x x✝¹ - x i‖⁻¹) * (gs A x * gs B x)) - ‖x x✝¹‖⁻¹ * (gs A x * gs B x) -/ ring
  --> ⊢ gv a l e A B U * gC (n + 1) = a * ∑ i, 3 / 2 * A i ᵥ* U ⬝ᵥ B i ᵥ* U * (|det U| ^ 3 * gC (n + 1)) + ∑ i, (l * ∑ i_1 < i, sq2 * (1 / √((Pi.single i 1 - Pi.single i_1 1) ᵥ* U ⬝ᵥ (Pi.single i 1 - Pi.single i_1 1) ᵥ* U)) * (|det U| ^ 3 * gC (n + 1)) - sq2 * (1 / √(Pi.single i 1 ᵥ* U ⬝ᵥ Pi.single i 1 ᵥ* U)) * (|det U| ^ 3 * gC (n + 1))) - e * (1 * (|det U| ^ 3 * gC (n + 1)))
  rw [gv,mul_assoc,sub_mul,add_mul,one_mul]; congr 2
  --> ⊢ (a * 3 / 2 * ∑ i, ∑ j, (U * Uᵀ) i j * ∑ k, A k i * B k j) * (|det U| ^ 3 * gC (n + 1)) = …
  · simp only [vecMul,dotProduct,Matrix.mul_apply,transpose_apply]; sd; rw [sum_comm,sc4,sc4]; /-> ⊢ ∑ b, ∑ c, ∑ d, ∑ a_1, a * 3 / 2 * (U a_1 c * U d c * (A b a_1 * B b d)) * (|det U| ^ 3 * gC (n + 1)) = ∑ x, ∑ x_1, ∑ x_2, ∑ i, a * (3 / 2 * (A x i * U i x_1 * (B x x_2 * U x_2 x_1)) * (|det U| ^ 3 * gC (n + 1))) -/ sx
  --> ⊢ (sq2 * ∑ i, (l * ∑ j < i, 1 / √((U * Uᵀ) i i + (U * Uᵀ) j j - 2 * (U * Uᵀ) i j) - 1 / √((U * Uᵀ) i i))) * (|det U| ^ 3 * gC (n + 1)) = …
  rw [mul_sum,sum_mul]; refine sum_congr rfl fun i _ => ?_
  --> i : Fin (n + 1);  x✝ : i ∈ univ  ⊢ sq2 * … * (|det U| ^ 3 * gC (n + 1)) = … - …
  simp only [sub_vecMul,sub_dotProduct,dotProduct_sub,u]; rw [mul_sub,sub_mul]; congr 1; sd; refine sum_congr rfl fun j _ => ?_
  --> j : Fin (n + 1);  x✝ : j ∈ Iio i
  --> ⊢ sq2 * (l * (1 / …)) * (|det U| ^ 3 * gC (n + 1)) = l * (sq2 * (1 / √((U * Uᵀ) i i - (U * Uᵀ) j i - ((U * Uᵀ) i j - (U * Uᵀ) j j))) * (|det U| ^ 3 * gC (n + 1)))
  rw [← u j i,dotProduct_comm,u]; /-> ⊢ … = l * (sq2 * (1 / √((U * Uᵀ) i i - (U * Uᵀ) i j - ((U * Uᵀ) i j - (U * Uᵀ) j j))) * (|det U| ^ 3 * gC (n + 1))) -/ ring_nf
lemma cutoff {f : Cf (n+2) → ℝ} (s : ContDiff ℝ ∞ f) (sy : Sy f) {l e} (l0 : 0 ≤ l) (i : ∀ a e, Integrable (bd a l e f f)) (h : ∫ x, bd 1 l e f f x < 0) : En (n+2) l < e := by
  obtain ⟨b,hb,b0⟩ := bump (n+2)
  --> b : Cf (n + 2) → ℝ;  hb : St b;  b0 : b 0 = 1
  have bs := hb.1; have bc := bs.continuous
  --> bs : ContDiff ℝ ∞ b;  bc : Continuous b
  obtain ⟨K,hK⟩ := Continuous.bounded_above_of_compact_support (f := fun x => b x^2+∑ i, kin i b x) (by fp) (cs_of hb.2 (by simp +contextual [kin]))
  --> K : ℝ;  hK : ∀ (x : Cf (n + 2)), ‖b x ^ 2 + ∑ i, kin i b x‖ ≤ K
  let F (t : ℝ) (x) := ∑ i, ∑ k, (b (t • x)*Dv (ev i k) f x+t*f x*Dv (ev i k) b (t • x))^2/2+b (t • x)^2*bd 0 l e f f x
  have fc := s.continuous; have dc (v) : Continuous (Dv v b) := Dv_c bs
  --> fc : Continuous f
  have c : ContinuousAt (fun t => ∫ x, F t x) 0 := by
    refine continuousAt_of_dominated (bound := fun x => 2*K*(bd 1 l 0 f f x-bd 0 l 1 f f x)+K*‖bd 0 l e f f x‖) (.of_forall fun t => (Continuous.aestronglyMeasurable (by fp)).fun_add ((Continuous.aestronglyMeasurable (by fp)).fun_mul (i 0 e).1)) ?_ ((((i _ _).sub (i _ _)).const_mul _).add ((i _ _).norm.const_mul _)) (.of_forall fun x => Continuous.continuousAt (by simp only [F]; /-> x : Cf (n + 2)  ⊢ Continuous fun x_1 => ∑ i, ∑ k, (b (x_1 • x) * Dv (ev i k) f x + x_1 * f x * Dv (ev i k) b (x_1 • x)) ^ 2 / 2 + b (x_1 • x) ^ 2 * bd 0 l e f f x -/ fp))
    --> ⊢ ∀ᶠ (x : ℝ) in nhds 0, ∀ᵐ (a : Cf (n + 2)), ‖F x a‖ ≤ 2 * K * (bd 1 l 0 f f a - bd 0 l 1 f f a) + K * ‖bd 0 l e f f a‖
    filter_upwards [((continuous_pow 2).tendsto (0:ℝ)).eventually_le_const (u := 1) (by simp)] with t ht
    --> t : ℝ;  ht : t ^ 2 ≤ 1
    --> ⊢ ∀ᵐ (a : Cf (n + 2)), ‖F t a‖ ≤ 2 * K * (bd 1 l 0 f f a - bd 0 l 1 f f a) + K * ‖bd 0 l e f f a‖
    refine .of_forall fun x => ?_
    --> x : Cf (n + 2)  ⊢ ‖F t x‖ ≤ 2 * K * (bd 1 l 0 f f x - bd 0 l 1 f f x) + K * ‖bd 0 l e f f x‖
    have k := (le_abs_self _).trans (hK (t • x))
    --> k : b (t • x) ^ 2 + ∑ i, kin i b (t • x) ≤ K
    have p (f : Cf (n+2) → ℝ) (x) : 0 ≤ ∑ i, kin i f x := sum_nonneg fun _ _ => kin_p ..
    have k1 : b (t • x)^2 ≤ K := by linarith [p b (t • x)]
    have k2 : ∑ i, kin i b (t • x) ≤ K := by linarith [sq_nonneg (b (t • x))]
    refine norm_add_le_of_le ?_ (by rw [norm_mul,Real.norm_of_nonneg (sq_nonneg _)]; /-> ⊢ b (t • x) ^ 2 * ‖bd 0 l e f f x‖ ≤ K * ‖bd 0 l e f f x‖ -/ gcongr)
    --> ⊢ ‖∑ i, ∑ k, (b (t • x) * Dv (ev i k) f x + t * f x * Dv (ev i k) b (t • x)) ^ 2 / 2‖ ≤ …
    rw [Real.norm_of_nonneg (by positivity)]
    --> ⊢ ∑ i, ∑ k, (b (t • x) * Dv (ev i k) f x + t * f x * Dv (ev i k) b (t • x)) ^ 2 / 2 ≤ 2 * K * (bd 1 l 0 f f x - bd 0 l 1 f f x)
    trans 2*b (t • x)^2*∑ i, kin i f x+2*t^2*f x^2*∑ i, kin i b (t • x)
    --> ⊢ … ≤ 2 * b (t • x) ^ 2 * ∑ i, kin i f x + 2 * t ^ 2 * f x ^ 2 * ∑ i, kin i b (t • x)
    · unfold kin; sd; /-> ⊢ … ≤ ∑ x_1, ∑ x_2, (2 * b (t • x) ^ 2 * (Dv (ev x_1 x_2) f x ^ 2 / 2) + 2 * t ^ 2 * f x ^ 2 * (Dv (ev x_1 x_2) b (t • x) ^ 2 / 2)) -/ exact sum_le_sum fun i _ => sum_le_sum fun k _ => by linarith [sq_nonneg (b (t • x)*Dv (ev i k) f x-t*f x*Dv (ev i k) b (t • x))]
    --> ⊢ 2 * b (t • x) ^ 2 * ∑ i, kin i f x + 2 * t ^ 2 * f x ^ 2 * ∑ i, kin i b (t • x) ≤ …
    have := p f x; have := (p b _).trans k2; grw [k1,k2,ht]; simp only [bd,kin,sq]; /-> this✝ : 0 ≤ ∑ i, kin i f x;  this : 0 ≤ K  ⊢ 2 * K * ∑ i, ∑ x_1, Dv (ev i x_1) f x * Dv (ev i x_1) f x / 2 + 2 * 1 * (f x * f x) * K ≤ 2 * K * (1 * ∑ i, ∑ k, Dv (ev i k) f x * Dv (ev i k) f x / 2 + (Pot l x - 0) * (f x * f x) - (0 * ∑ i, ∑ k, Dv (ev i k) f x * Dv (ev i k) f x / 2 + (Pot l x - 1) * (f x * f x))) -/ linarith
  obtain ⟨t,t0,h⟩ := (c.eventually_lt_const (u := 0) (by simpa [F,b0,bd,sq] using h)).exists_gt
  --> t : ℝ;  t0 : 0 < t;  h : ∫ (x : Cf (n + 2)), F t x < 0
  have g : St fun x => b (t • x)*f x := ⟨by fp,(hb.2.comp_smul t0.ne').mul_right,fun s x => congrArg₂ (·*·) (hb.3 s (t • x)) (sy s x)⟩
  rw [(((g.hE l).sub (g.hN.cm e)).cg (g := F t) (fun x => by
    --> x : Cf (n + 2)  ⊢ F t x = edn l (fun x => b (t • x) * f x) x - e * (b (t • x) * f x) ^ 2
    simp only [F,edn,kin,bd]; dv; simp only [Dv_scale bs]; rw [add_sub_assoc]; congr 1; (· sx); ring) rfl).2] at h
  --> h : ((en l fun x => b (t • x) * f x) - e * nr fun x => b (t • x) * f x) < 0
  exact lt_of_mul_lt_mul_right ((En_le g l0).trans_lt (sub_neg.1 h)) (nr_p _)
lemma ecg {K : ℕ} (A : ℕ → Mt (n+2)) (sA : ∀ p i j, A p i j = A p j i) (c : ℕ → ℝ) {l e} (l0 : 0 ≤ l) (v : ℕ → ℕ → Equiv.Perm (Fin (n+2)) → ℝ)
    (h : ∀ p < K, ∀ q < K, ∀ s : Equiv.Perm _, ∃ U, Uᵀ*(A p+(A q).submatrix s s)*U = 1 ∧ v p q s = gv 1 l e (A p) ((A q).submatrix s s) U)
    (neg : ∑ p ∈ range K, ∑ q ∈ range K, c p*c q*∑ s, v p q s < 0) : En (n+2) l < e := by
  choose! U h hv using h
  --> U : ℕ → ℕ → Equiv.Perm (Fin (n + 2)) → Matrix (Fin (n + 2)) (Fin (n + 2)) ℝ
  --> h : ∀ p < K, ∀ q < K, ∀ (s : Equiv.Perm (Fin (n + 2))), (U p q s)ᵀ * (A p + submatrix (A q) ⇑s ⇑s) * U p q s = 1
  --> hv : ∀ p < K, ∀ q < K, ∀ (s : Equiv.Perm (Fin (n + 2))), v p q s = gv 1 l e (A p) (submatrix (A q) ⇑s ⇑s) (U p q s)
  let f (x) := ∑ p ∈ range K, ∑ s, c p*gs (A p) (pm s x)
  have H (a e) := (HI.sum (range K) fun p hp => HI.sum univ fun (s : Equiv.Perm (Fin (n+2))) _ => HI.sum (range K) fun q hq => HI.sum univ fun (t : Equiv.Perm (Fin (n+2))) _ => ((gs_bd (B := (A q).submatrix ⇑(t⁻¹*s) ⇑(t⁻¹*s)) (sA p) (fun _ _ => sA q _ _) (h p (mem_range.1 hp) q (mem_range.1 hq) (t⁻¹*s)) a l e).pm s).cm (c p*c q)).cg (g := bd a l e f f) (fun x => by
    --> hv : ∀ p < K, ∀ q < K, ∀ (s : Equiv.Perm (Fin (n + 2))), v p q s = gv 1 l e✝ (A p) (submatrix (A q) ⇑s ⇑s) (U p q s)
    --> a : ℝ;  x : Cf (n + 2)
    --> ⊢ bd a l e f f x = ∑ i ∈ range K, ∑ i_1, ∑ i_2 ∈ range K, ∑ i_3, c i * c i_2 * bd a l e (gs (A i)) (gs (submatrix (A i_2) ⇑(i_3⁻¹ * i_1) ⇑(i_3⁻¹ * i_1))) (pm i_1 x)
    have e1 (q) (s t : Equiv.Perm (Fin (n+2))) (x) : gs ((A q).submatrix ⇑(t⁻¹*s) ⇑(t⁻¹*s)) (pm s x) = gs (A q) (pm t x) := by
      unfold gs; congr 2; /-> ⊢ ∑ i, ∑ j, submatrix (A q) (⇑(t⁻¹ * s)) (⇑(t⁻¹ * s)) i j * dot (pm s x i) (pm s x j) = ∑ i, ∑ j, A q i j * dot (pm t x i) (pm t x j) -/ exact Fintype.sum_equiv (t⁻¹*s) _ _ fun i => Fintype.sum_equiv (t⁻¹*s) _ _ fun j => by simp [pm]
    have e2 (A B : Mt (n+2)) (s) : bd a l e (gs A) (gs B) (pm s x) = bd a l e (fun x => gs A (pm s x)) (fun x => gs B (pm s x)) x := by
      simp only [bd,Pot_pm,Dv_pm (gs_sm _)]; congr 2; /-> ⊢ ∑ x_1, ∑ x_2, Dv (ev (s x_1) x_2) (fun x => gs A (pm s x)) x * Dv (ev (s x_1) x_2) (fun x => gs B (pm s x)) x / 2 = ∑ i, ∑ k, Dv (ev i k) (fun x => gs A (pm s x)) x * Dv (ev i k) (fun x => gs B (pm s x)) x / 2 -/ exact Fintype.sum_equiv s _ _ fun _ => rfl
    have e3 (g) : bd a l e f g x = ∑ p ∈ range K, ∑ s, c p*bd a l e g (fun x => gs (A p) (pm s x)) x := by
      simp only [bd,f]; dv; simp only [mul_zero,add_zero,mul_add,sum_add_distrib]; congr 1 <;> sd; (· rw [sc4,sc4]; sx); /-> ⊢ ∑ x_1 ∈ range K, ∑ i, (Pot l x - e) * (c x_1 * gs (A x_1) (pm i x) * g x) = ∑ x_1 ∈ range K, ∑ x_2, c x_1 * ((Pot l x - e) * (g x * gs (A x_1) (pm x_2 x))) -/ sx
    simp only [e2,e1,e3]; sd; sx) rfl
  --> H : ∀ (a e : ℝ), HI (bd a l e f f) (∑ i ∈ range K, ∑ i_1, ∑ i_2 ∈ range K, ∑ i_3, c i * c i_2 * (gv a l e (A i) (submatrix (A i_2) ⇑(i_3⁻¹ * i_1) ⇑(i_3⁻¹ * i_1)) (U i i_2 (i_3⁻¹ * i_1)) * gC (n + 1 + 1)))
  refine cutoff (f := f) (by simp only [f]; fp) (fun s x => sr fun p _ => Fintype.sum_equiv (Equiv.mulLeft s) _ _ fun _ => rfl) l0 (fun a e => (H a e).1) ?_
  --> ⊢ ∫ (x : Cf (n + 2)), bd 1 l e f f x < 0
  rw [(H 1 e).2]; refine lt_of_eq_of_lt ?_ (sum_neg (s := (univ : Finset (Equiv.Perm (Fin (n+2))))) (fun _ _ => mul_neg_of_neg_of_pos neg (gC_p (n+2))) univ_nonempty)
  --> ⊢ ∑ i ∈ range K, ∑ i_1, ∑ i_2 ∈ range K, ∑ i_3, c i * c i_2 * (gv 1 l e (A i) (submatrix (A i_2) ⇑(i_3⁻¹ * i_1) ⇑(i_3⁻¹ * i_1)) (U i i_2 (i_3⁻¹ * i_1)) * gC (n + 1 + 1)) = ∑ i, (∑ p ∈ range K, ∑ q ∈ range K, c p * c q * ∑ s, v p q s) * gC (n + 2)
  rw [sum_comm]; sd; refine sum_congr rfl fun s _ => sr fun p hp => sr fun q hq => Fintype.sum_equiv ((Equiv.inv _).trans (Equiv.mulRight s)) _ _ fun t => ?_
  --> s : Equiv.Perm (Fin (n + 2));  x✝ : s ∈ univ;  p : ℕ;  hp : p < K;  q : ℕ;  hq : q < K
  --> t : Equiv.Perm (Fin (n + 2))
  --> ⊢ c p * c q * (gv 1 l e (A p) (submatrix (A q) ⇑(t⁻¹ * s) ⇑(t⁻¹ * s)) (U p q (t⁻¹ * s)) * gC (n + 1 + 1)) = c p * c q * v p q ((Equiv.trans (Equiv.inv (Equiv.Perm (Fin (n + 2)))) (Equiv.mulRight s)) t) * gC (n + 2)
  rw [hv p hp q hq,mul_assoc (c p*c q)]; /-> ⊢ … = c p * c q * (gv 1 l e (A p) (submatrix (A q) ⇑… ⇑((Equiv.trans (Equiv.inv (Equiv.Perm (Fin (n + 2)))) (Equiv.mulRight s)) t)) (U p q ((Equiv.trans (Equiv.inv (Equiv.Perm (Fin (n + 2)))) (Equiv.mulRight s)) t)) * gC (n + 2)) -/ rfl
lemma ecg' {K F : ℕ} (hF : (n+2).factorial = F) (A : ℕ → ℕ → ℕ → ℝ) (sA : ∀ p i j, A p i j = A p j i) (c : ℕ → ℝ) {l e} (l0 : 0 ≤ l) (v : ℕ → ℕ → ℕ → ℝ) (P : ℕ → ℕ → ℕ)
    (hP : ∀ w < F, (∀ i < n+2, P w i < n+2 ∧ ∀ j < n+2, i = j ∨ P w i ≠ P w j) ∧ ∀ v < F, v = w ∨ ∑ i ∈ range (n+2), (if P w i = P v i then 0 else 1) ≠ 0)
    (h : ∀ p < K, ∀ q < K, ∀ w < F, ∃ U : Mt (n+2), Uᵀ*(of (fun i j : Fin (n+2) => A p i j+A q (P w i) (P w j)))*U = 1 ∧ v p q w = gv 1 l e (of fun i j => A p i j) (of fun i j => A q (P w i) (P w j)) U)
    (neg : ∑ p ∈ range K, ∑ q ∈ range K, c p*c q*∑ w ∈ range F, v p q w < 0) : En (n+2) l < e := by
  let s (w : Fin F) : Equiv.Perm (Fin (n+2)) := .ofBijective (fun i => ⟨P w i,((hP w w.2).1 i i.2).1⟩) (Finite.injective_iff_bijective.1 fun i j e => Fin.ext ((((hP w w.2).1 i i.2).2 j j.2).resolve_right (by simpa using e)))
  obtain ⟨S,hS⟩ : ∃ S : Fin F ≃ Equiv.Perm (Fin (n+2)), ∀ w, S w = s w := ⟨.ofBijective s ((Fintype.bijective_iff_injective_and_card s).2 ⟨fun v w e => Fin.ext (((hP w w.2).2 v v.2).resolve_right (not_not.2 (sum_eq_zero fun i hi => if_pos (congrArg (fun s : Equiv.Perm (Fin (n+2)) => (s ⟨i,mem_range.1 hi⟩).1) e.symm)))),by simp [Fintype.card_perm,hF]⟩),fun _ => rfl⟩
  refine ecg (K := K) (fun p => of fun i j => A p i j) (fun _ _ _ => sA ..) c l0 (fun p q s => v p q (S.symm s)) (fun p a q b t => ?_) (by simpa only [← S.sum_comp,S.symm_apply_apply,sum_range (v _ _)] using neg)
  --> p : ℕ;  a : p < K;  q : ℕ;  b : q < K;  t : Equiv.Perm (Fin (n + 2))
  --> ⊢ ∃ U, Uᵀ * ((of fun i j => A p ↑i ↑j) + (of fun i j => A q ↑i ↑j).submatrix ⇑t ⇑t) * U = 1 ∧ v p q ↑(S.symm t) = gv 1 l e (of fun i j => A p ↑i ↑j) ((of fun i j => A q ↑i ↑j).submatrix ⇑t ⇑t) U
  obtain ⟨w,rfl⟩ := S.surjective t; rw [S.symm_apply_apply,hS]; /-> w : Fin F  ⊢ ∃ U, Uᵀ * ((of fun i j => A p ↑i ↑j) + (of fun i j => A q ↑i ↑j).submatrix ⇑(s w) ⇑(s w)) * U = 1 ∧ v p q ↑w = gv 1 l e (of fun i j => A p ↑i ↑j) ((of fun i j => A q ↑i ↑j).submatrix ⇑(s w) ⇑(s w)) U -/ exact h p a q b w w.2
lemma chol (A B u L : ℕ → ℕ → ℝ) (l e d : ℝ) (d0 : 0 < d) (hd : ∏ i ∈ range n, L i i = d)
    (a : ∀ i < n, ∀ j < n, (i < j → L i j = 0) ∧ A i j+B i j = ∑ k ∈ range n, L i k*L j k ∧ ∑ k ∈ range n, L i k*u j k = if i = j then 1 else 0) :
    let cv (i j) := ∑ a ∈ range n, u i a*u j a
    ∃ U : Mt n, Uᵀ*(of fun i j : Fin n => A i j+B i j)*U = 1 ∧ (3/2*∑ i ∈ range n, ∑ j ∈ range n, cv i j*∑ k ∈ range n, A k i*B k j+sq2*∑ i ∈ range n, (l*∑ j ∈ range i, 1/√(cv i i+cv j j-2*cv i j)-1/√(cv i i))-e)/d^3 = gv 1 l e (of fun i j => A i j) (of fun i j => B i j) U := by
  intro cv
  --> cv : ℕ → ℕ → ℝ
  --> ⊢ ∃ U, (Uᵀ * of fun i j => A ↑i ↑j + B ↑i ↑j) * U = 1 ∧ (3 / 2 * ∑ i ∈ range n, ∑ j ∈ range n, cv i j * ∑ k ∈ range n, A k i * B k j + sq2 * ∑ i ∈ range n, (l * ∑ j ∈ range i, 1 / √(cv i i + cv j j - 2 * cv i j) - 1 / √(cv i i)) - e) / d ^ 3 = gv 1 l e (of fun i j => A ↑i ↑j) (of fun i j => B ↑i ↑j) U
  let U : Mt n := of fun i j => u i j; let M : Mt n := of fun i j => L i j
  have h : Uᵀ*M = 1 := mul_eq_one_comm.1 (by ext i j; /-> i j : Fin n  ⊢ (M * Uᵀ) i j = 1 i j -/ simpa [Matrix.mul_apply,Matrix.one_apply,U,M,sum_range,Fin.val_inj] using (a i i.2 j j.2).2.2)
  have k : (of fun i j : Fin n => A i j+B i j) = M*Mᵀ := by ext i j; /-> i j : Fin n  ⊢ of (fun i j => A ↑i ↑j + B ↑i ↑j) i j = (M * Mᵀ) i j -/ simpa [Matrix.mul_apply,M,sum_range] using (a i i.2 j j.2).2.1
  have dM : M.det = d := by rw [det_of_lowerTriangular M fun i j h => (a i i.2 j j.2).1 h,← hd,prod_range]; /-> ⊢ ∏ i, M i i = ∏ i, L ↑i ↑i -/ rfl
  refine ⟨U,by rw [k,← mul_assoc,h,one_mul]; simpa using congrArg transpose h,?_⟩
  --> ⊢ (3 / 2 * ∑ i ∈ range n, ∑ j ∈ range n, cv i j * ∑ k ∈ range n, A k i * B k j + sq2 * ∑ i ∈ range n, (l * ∑ j ∈ range i, 1 / √(cv i i + cv j j - 2 * cv i j) - 1 / √(cv i i)) - e) / d ^ 3 = gv 1 l e (of fun i j => A ↑i ↑j) (of fun i j => B ↑i ↑j) U
  have c (i j) : (U*Uᵀ) i j = cv i j := by simp [Matrix.mul_apply,U,cv,sum_range]
  have r (i : Fin n) (f : ℕ → ℝ) : ∑ j ∈ range i, f j = ∑ j ∈ Iio i, f j := by rw [← Nat.Iio_eq_range,← Fin.map_valEmbedding_Iio,sum_map]; /-> ⊢ ∑ x < i, f (Fin.valEmbedding x) = ∑ j < i, f ↑j -/ rfl
  rw [gv,eq_inv_of_mul_eq_one_left (show U.det*d = 1 by simpa [dM] using congrArg det h),abs_inv,abs_of_pos d0,inv_pow,← div_eq_mul_inv]
  --> ⊢ … = (1 * 3 / 2 * ∑ i, ∑ j, (U * Uᵀ) i j * ∑ k, of (fun i j => A ↑i ↑j) k i * of (fun i j => B ↑i ↑j) k j + sq2 * ∑ i, (l * ∑ j < i, 1 / √((U * Uᵀ) i i + (U * Uᵀ) j j - 2 * (U * Uᵀ) i j) - 1 / √((U * Uᵀ) i i)) - e) / d ^ 3
  simp only [c,sum_range (n := n),r,one_mul,of_apply]
end

end
section
lemma ecg4 (g : Glob) {s l e} (hs : s < gn) (l0 : 0 ≤ l) (h : gq4 s l e < 0) : En 4 l < e := by
  have sy (p i j) : gS4 s p i j = gS4 s p j i := by rw [gS4,gS4,min_comm,max_comm]
  refine ecg' (n := 2) (K := gK4 s) (F := 24) rfl (gS4 s) sy (gc4 s) l0 (fun p q w => ge4 s p q w l e) gp4 g.perm4 (fun p hp q hq w hw => ?_) h
  --> p : ℕ;  hp : p < gK4 s;  q : ℕ;  hq : q < gK4 s;  w : ℕ;  hw : w < 24
  --> ⊢ ∃ U, (Matrix.transpose U * Matrix.of fun i j => gS4 s p ↑i ↑j + gS4 s q (gp4 w ↑i) (gp4 w ↑j)) * U = 1 ∧ ge4 s p q w l e = gv 1 l e (Matrix.of fun i j => gS4 s p ↑i ↑j) (Matrix.of fun i j => gS4 s q (gp4 w ↑i) (gp4 w ↑j)) U
  have d := g.gdp4 s hs p hp q hq w hw
  --> d : 0 < gd4 s p q w
  clear h
  delta ge4; beta_reduce
  extract_lets m l00 l10 l11 l20 l21 l22 l30 l31 l32 l33 u00 u11 u01 u22 u02 u12 u33 u03 u13 u23 u cv
  --> m : ℕ → ℕ → ℝ;  l00 l10 l11 l20 l21 l22 l30 l31 l32 l33 u00 u11 u01 u22 u02 u12 u33 u03 u13 u23 : ℝ
  --> u cv : ℕ → ℕ → ℝ
  --> ⊢ ∃ U, … ∧ (3 / 2 * ∑ i ∈ range 4, ∑ j ∈ range 4, cv i j * ∑ a ∈ range 4, gS4 s p a i * gB4 s q w a j + sq2 * ∑ i ∈ range 4, (l * ∑ j ∈ range i, 1 / √(cv i i + cv j j - 2 * cv i j) - 1 / √(cv i i)) - e) / (l00 * l11 * l22 * l33) ^ 3 = …
  have d0 : 0 < l00*l11*l22*l33 := d
  have sm (i j) : m i j = m j i := by simp only [m,gB4]; /-> ⊢ gS4 s p i j + gS4 s q (gp4 w i) (gp4 w j) = gS4 s p j i + gS4 s q (gp4 w j) (gp4 w i) -/ rw [sy p,sy q]
  refine chol (n := 4) (gS4 s p) (gB4 s q w) u (fun i j => if i = 0 ∧ j = 0 then l00 else if i = 1 ∧ j = 0 then l10 else if i = 1 ∧ j = 1 then l11 else if i = 2 ∧ j = 0 then l20 else if i = 2 ∧ j = 1 then l21 else if i = 2 ∧ j = 2 then l22 else if i = 3 ∧ j = 0 then l30 else if i = 3 ∧ j = 1 then l31 else if i = 3 ∧ j = 2 then l32 else if i = 3 ∧ j = 3 then l33 else 0) l e _ d0 (by simp [prod_range_succ]) ?_
  have n0 : l00 ≠ 0 := fun z => by simp [z] at d0
  have n1 : l11 ≠ 0 := fun z => by simp [z] at d0
  have n2 : l22 ≠ 0 := fun z => by simp [z] at d0
  have n3 : l33 ≠ 0 := fun z => by simp [z] at d0
  have a00 : l00*l00 = m 0 0 := Real.mul_self_sqrt (Real.sqrt_ne_zero'.1 n0).le
  have b00 : u00*l00 = 1 := div_mul_cancel₀ _ n0
  have a10 : l10*l00 = m 1 0 := div_mul_cancel₀ _ n0
  have b10 : u01*l11 = -(l10*u00) := div_mul_cancel₀ _ n1
  have a11 : l11*l11 = m 1 1-l10*l10 := Real.mul_self_sqrt (Real.sqrt_ne_zero'.1 n1).le
  have b11 : u11*l11 = 1 := div_mul_cancel₀ _ n1
  have a20 : l20*l00 = m 2 0 := div_mul_cancel₀ _ n0
  have b20 : u02*l22 = -(l20*u00+l21*u01) := div_mul_cancel₀ _ n2
  have a21 : l21*l11 = m 2 1-l20*l10 := div_mul_cancel₀ _ n1
  have b21 : u12*l22 = -(l21*u11) := div_mul_cancel₀ _ n2
  have a22 : l22*l22 = m 2 2-l20*l20-l21*l21 := Real.mul_self_sqrt (Real.sqrt_ne_zero'.1 n2).le
  have b22 : u22*l22 = 1 := div_mul_cancel₀ _ n2
  have a30 : l30*l00 = m 3 0 := div_mul_cancel₀ _ n0
  have b30 : u03*l33 = -(l30*u00+l31*u01+l32*u02) := div_mul_cancel₀ _ n3
  have a31 : l31*l11 = m 3 1-l30*l10 := div_mul_cancel₀ _ n1
  have b31 : u13*l33 = -(l31*u11+l32*u12) := div_mul_cancel₀ _ n3
  have a32 : l32*l22 = m 3 2-l30*l20-l31*l21 := div_mul_cancel₀ _ n2
  have b32 : u23*l33 = -(l32*u22) := div_mul_cancel₀ _ n3
  have a33 : l33*l33 = m 3 3-l30*l30-l31*l31-l32*l32 := Real.mul_self_sqrt (Real.sqrt_ne_zero'.1 n3).le
  have b33 : u33*l33 = 1 := div_mul_cancel₀ _ n3
  intro i hi j hj; rw [show gS4 s p i j+gB4 s q w i j = m i j from rfl]; have sm := sm i j
  --> i : ℕ;  hi : i < 4;  j : ℕ;  hj : j < 4;  sm : m i j = m j i  ⊢ (long)
  simp only [u]; clear cv u d0; clear_value u23 u13 u03 u33 u12 u02 u22 u01 u11 u00 l33 l32 l31 l30 l22 l21 l20 l11 l10 l00 m
  interval_cases i <;> interval_cases j <;> simp [sum_range_succ] <;> (try constructor) <;> linarith
lemma ecg5 (g : Glob) {s l e} (hs : s < 1) (l0 : 0 ≤ l) (h : gq5 s l e < 0) : En 5 l < e := …  -- left out, as it's much like another proof

end
section
lemma gq_aff (s) (t a b u v : ℝ) : gq4 s ((1-t)*a+t*b) ((1-t)*u+t*v) = (1-t)*gq4 s a u+t*gq4 s b v := by
  have k (p q w) : ge4 s p q w ((1-t)*a+t*b) ((1-t)*u+t*v) = (1-t)*ge4 s p q w a u+t*ge4 s p q w b v := by
    delta ge4; beta_reduce
    extract_lets m l00 l10 l11 l20 l21 l22 l30 l31 l32 l33 u00 u11 u01 u22 u02 u12 u33 u03 u13 u23 U cv
    --> m : ℕ → ℕ → ℝ;  l00 l10 l11 l20 l21 l22 l30 l31 l32 l33 u00 u11 u01 u22 u02 u12 u33 u03 u13 u23 : ℝ
    --> U cv : ℕ → ℕ → ℝ  ⊢ (long)
    clear_value cv; generalize (l00*l11*l22*l33)^3 = d
    --> d : ℝ  ⊢ (long)
    simp only [sum_sub_distrib,← mul_sum]; ring
  simp only [gq4,k]; sd; /-> ⊢ ∑ x ∈ range (gK4 s), ∑ x_1 ∈ range (gK4 s), ∑ i ∈ range 24, gc4 s x * gc4 s x_1 * ((1 - t) * ge4 s x x_1 i a u + t * ge4 s x x_1 i b v) = ∑ x ∈ range (gK4 s), ∑ x_1 ∈ range (gK4 s), ∑ x_2 ∈ range 24, ((1 - t) * (gc4 s x * gc4 s x_1 * ge4 s x x_1 x_2 a u) + t * (gc4 s x * gc4 s x_1 * ge4 s x x_1 x_2 b v)) -/ sx
def End' {G H : Grid} (A : Cert G) (F : Cert H) (s : ℕ) (a t U Q : ℝ) :=
  A.N = 4 ∧ F.N = 5 ∧ A.cw = 0 ∧ F.tt = 0 ∧ A.lam = F.lam ∧ A.tt = t ∧ F.cw ≤ 1 ∧ gq4 s F.lam U < 0 ∧ U+t*Q ≤ A.E ∧ U+0.00000001 ≤ F.E ∧ F.q1+1 ≤ 6/5*a+7/10*Q ∧ 259/50*Q ≤ F.Bw
def NB (a : ℝ) := ∀ l, a ≤ l → En 4 l ≤ En 5 l
lemma step (g : Glob) {G H G' H' : Grid} (A : Cert G) (F : Cert H) (A' : Cert G') (F' : Cert H') {s U U' Q} (e : End' A F s F.lam A.tt U Q) (e' : End' A' F' s F.lam A.tt U' Q)
    (c : s < gn ∧ 1/10 ≤ A.tt ∧ 0 ≤ Q) (nb : NB F'.lam) : NB F.lam := by
  intro l la; rcases le_or_gt F'.lam l with lb|lb; /-> l : ℝ;  la : F.lam ≤ l;  lb : F'.lam ≤ l  ⊢ En 4 l ≤ En 5 l -/ exact nb l lb
  --> l : ℝ;  la : F.lam ≤ l;  lb : l < F'.lam  ⊢ En 4 l ≤ En 5 l
  by_contra! b
  --> b : En 5 l < En 4 l  ⊢ False
  have l0 := F.pos.1.le.trans la
  --> l0 : 0 ≤ l
  obtain ⟨t,t0,t1,hl⟩ : ∃ t, 0 ≤ t ∧ 0 < 1-t ∧ l = (1-t)*F.lam+t*F'.lam := by
    obtain ⟨p,q,a,b,c,d⟩ := (Convex.mem_Ico (la.trans_lt lb)).1 ⟨la,lb⟩
    --> p q : ℝ;  a : 0 < p;  b : 0 ≤ q;  c : p + q = 1;  d : p * F.lam + q * F'.lam = l
    exact ⟨q,b,by linarith,by rw [← d,← c]; /-> ⊢ p * F.lam + q * F'.lam = (p + q - q) * F.lam + q * F'.lam -/ ring⟩
  have mix {a b c d : ℝ} (h : a ≤ b) (k : c ≤ d) := add_le_add (mul_le_mul_of_nonneg_left h t1.le) (mul_le_mul_of_nonneg_left k t0)
  --> mix : ∀ {a b c d : ℝ}, a ≤ b → c ≤ d → (1 - t) * a + t * c ≤ (1 - t) * b + t * d
  have af {n} {f : Cf (n+2) → ℝ} (h : St f) : en l f = (1-t)*en F.lam f+t*en F'.lam f := by simp only [h.en_eq,hl]; /-> ⊢ (↑n + 2) * (eT f + ((1 - t) * F.lam + t * F'.lam) / 2 * ((↑n + 1) * eV f)) - (↑n + 2) * eA f = (1 - t) * ((↑n + 2) * (eT f + F.lam / 2 * ((↑n + 1) * eV f)) - (↑n + 2) * eA f) + t * ((↑n + 2) * (eT f + F'.lam / 2 * ((↑n + 1) * eV f)) - (↑n + 2) * eA f) -/ ring
  have up : En 4 l < (1-t)*U+t*U' := ecg4 g c.1 l0 (by rw [hl,gq_aff]; /-> ⊢ (1 - t) * gq4 s F.lam U + t * gq4 s F'.lam U' < 0 -/ linarith [mul_neg_of_pos_of_neg t1 e.2.2.2.2.2.2.2.1,mul_nonpos_of_nonneg_of_nonpos t0 e'.2.2.2.2.2.2.2.1.le])
  have tp : 0 < A.tt := by linarith [c.2.1]
  have far {G H : Grid} {B : Cert G} {D : Cert H} {U} (e : End' B D s F.lam A.tt U Q) {f : Cf 4 → ℝ} (h : St f) {m} (hm : (B.orb g).g1 f 0 0 ≤ m) : (U+A.tt*Q)*nr f ≤ en D.lam f+4*A.tt*D.lam*m := by
    obtain ⟨a,_,b,_,c,d,_,_,k,_⟩ := e
    --> e : End' A F s F.lam A.tt U✝ Q;  a : B.N = 4;  left✝³ : D.N = 5;  b : B.cw = 0;  left✝² : D.tt = 0
    --> c : B.lam = D.lam;  d : B.tt = A.tt;  left✝¹ : D.cw ≤ 1;  left✝ : gq4 s D.lam U < 0
    --> k : U + A.tt * Q ≤ B.E
    --> right✝ : U + 1e-8 ≤ D.E ∧ D.q1 + 1 ≤ 6 / 5 * F.lam + 7 / 10 * Q ∧ 259 / 50 * Q ≤ D.Bw
    have := cert_main B g (n := 2) (by rw [a]; norm_num) h; rw [a,b,c,d] at this
    --> this : B.E * nr f ≤ (en D.lam f + 4 * 0 * ∫ (x : Cf (2 + 2)), ell B.q1 B.Bw f x) + 4 * A.tt * D.lam * (B.orb g).g1 f 0 0
    linarith [mul_le_mul_of_nonneg_right k (nr_p f),mul_le_mul_of_nonneg_left hm (mul_pos tp D.pos.1).le]
  obtain ⟨f,h,lt,L⟩ := far_lieb (d := 1/10^9) l0 c.2.1 c.2.2 (by norm_num) b fun f h => ⟨max ((A.orb g).g1 f 0 0) ((A'.orb g).g1 f 0 0),fun x p => by
    --> f : Cf 4 → ℝ;  h : St f;  x : Space;  p : 0 < vv ‖x‖
    --> ⊢ vv ‖x‖ * max ((A.orb g).g1 f 0 0) ((A'.orb g).g1 f 0 0) ≤ ∫ (y : Cf 4), kk x (y 0) * f y ^ 2
    rw [mul_max_of_nonneg _ _ p.le]; exact max_le (farN A g tp.ne' h p) (farN A' g (e'.2.2.2.2.2.1 ▸ tp.ne') h p),by
    --> f : Cf 4 → ℝ;  h : St f
    --> ⊢ (En 4 l + A.tt * Q) * nr f ≤ en l f + 4 * A.tt * l * max ((A.orb g).g1 f 0 0) ((A'.orb g).g1 f 0 0)
    have k := mix (far e h (le_max_left _ ((A'.orb g).g1 f 0 0))) (far e' h (le_max_right ((A.orb g).g1 f 0 0) _))
    --> k : (1 - t) * ((U + A.tt * Q) * nr f) + t * ((U' + A.tt * Q) * nr f) ≤ (1 - t) * (en F.lam f + 4 * A.tt * F.lam * max ((A.orb g).g1 f 0 0) ((A'.orb g).g1 f 0 0)) + t * (en F'.lam f + 4 * A.tt * F'.lam * max ((A.orb g).g1 f 0 0) ((A'.orb g).g1 f 0 0))
    have u := mul_le_mul_of_nonneg_right up.le (nr_p f)
    --> u : En 4 l * nr f ≤ ((1 - t) * U + t * U') * nr f
    rw [af h]; generalize En 4 l = E at u; rw [hl]; /-> E : ℝ;  u : E * nr f ≤ ((1 - t) * U + t * U') * nr f  ⊢ (E + A.tt * Q) * nr f ≤ (1 - t) * en F.lam f + t * en F'.lam f + 4 * A.tt * ((1 - t) * F.lam + t * F'.lam) * … -/ linarith⟩
  --> f : Cf 5 → ℝ;  h : St f;  lt : en l f < En 4 l * nr f
  --> L : ∀ (q B : ℝ), q + 1 ≤ 6 / 5 * l + 7 / 10 * Q → 259 / 50 * Q ≤ B → ∫ (x : Cf (3 + 2)), ell q B f x ≤ 1 / 10 ^ 9 * nr f
  have five {G H : Grid} {B : Cert G} {D : Cert H} {U} (e : End' B D s F.lam A.tt U Q) : U*nr f ≤ en D.lam f := by
    obtain ⟨_,a,_,b,_,_,c,_,_,k,p,q⟩ := e
    --> e : End' A F s F.lam A.tt U✝ Q;  left✝⁵ : B.N = 4;  a : D.N = 5;  left✝⁴ : B.cw = 0;  b : D.tt = 0
    --> left✝³ : B.lam = D.lam;  left✝² : B.tt = A.tt;  c : D.cw ≤ 1;  left✝¹ : gq4 s D.lam U < 0
    --> left✝ : U + A.tt * Q ≤ B.E;  k : U + 1e-8 ≤ D.E;  p : D.q1 + 1 ≤ 6 / 5 * F.lam + 7 / 10 * Q
    --> q : 259 / 50 * Q ≤ D.Bw
    have := cert_main D g (n := 3) (by rw [a]; norm_num) h; rw [a,b] at this
    --> this : D.E * nr f ≤ (en D.lam f + 5 * D.cw * ∫ (x : Cf (3 + 2)), ell D.q1 D.Bw f x) + 5 * 0 * D.lam * (D.orb g).g1 f 0 0
    linarith [mul_le_mul_of_nonneg_right k (nr_p f),mul_le_mul_of_nonneg_right c (nr_p f),nr_p f,mul_le_mul_of_nonneg_left (L D.q1 D.Bw (by linarith) q) D.pos.2.2.1]
  linarith [mix (five e) (five e'),af h,mul_le_mul_of_nonneg_right up.le (nr_p f)]
lemma finish (g : Glob) {G : Grid} (C : Cert G) {a lo hi : ℝ} (nb : NB a) (h : C.N = 4 ∧ C.cw = 0 ∧ C.tt = 0 ∧ gq5 0 C.lam C.E < 0 ∧ 1 < hi*C.lam ∧ 0 < a ∧ a*lo ≤ 1) : Claim lo ∧ ¬Claim hi := by
  obtain ⟨n,c,t,q,u,a0,al⟩ := h
  --> n : C.N = 4;  c : C.cw = 0;  t : C.tt = 0;  q : gq5 0 C.lam C.E < 0;  u : 1 < hi * C.lam;  a0 : 0 < a
  --> al : a * lo ≤ 1
  have l0 := C.pos.1
  --> l0 : 0 < C.lam
  have k {Z} (z : 0 < Z) : (full Z).groundEnergy < (fewer Z).groundEnergy ↔ En 5 Z⁻¹ < En 4 Z⁻¹ := by
    rw [full,fewer,ground z,ground z,mul_lt_mul_iff_right₀ (by positivity)] <;> intro i <;> fin_cases i <;> rfl
  have m : C.lam⁻¹ ∈ {Z : ℝ | 0 < Z ∧ (full Z).groundEnergy < (fewer Z).groundEnergy} := by
    refine ⟨by positivity,(k (by positivity)).2 ?_⟩
    --> ⊢ En 5 C.lam⁻¹⁻¹ < En 4 C.lam⁻¹⁻¹
    rw [inv_inv]; refine (ecg5 g one_pos l0.le q).trans_le (not_lt.1 fun b => ?_)
    --> b : En 4 C.lam < C.E  ⊢ False
    obtain ⟨f,h,b⟩ := En_lt b
    --> f : Cf 4 → ℝ;  h : St f;  b : en C.lam f < C.E * nr f
    have := cert_main C g (n := 2) (by rw [n]; norm_num) h; rw [c,t] at this; /-> this : C.E * nr f ≤ (en C.lam f + C.N * 0 * ∫ (x : Cf (2 + 2)), ell C.q1 C.Bw f x) + C.N * 0 * C.lam * (C.orb g).g1 f 0 0 -/ linarith
  refine ⟨le_csInf ⟨_,m⟩ fun Z ⟨z,b⟩ => not_lt.1 fun p => ((k z).1 b).not_ge (nb _ ?_),not_le.2 ((csInf_le ⟨0,fun _ h => h.1.le⟩ m).trans_lt ((inv_lt_iff_one_lt_mul₀ l0).2 u))⟩
  --> Z : ℝ;  x✝ : Z ∈ {Z | 0 < Z ∧ (full Z).groundEnergy < (fewer Z).groundEnergy};  z : 0 < Z
  --> b : (full Z).groundEnergy < (fewer Z).groundEnergy;  p : Z < lo  ⊢ a ≤ Z⁻¹
  rw [← one_div,le_div_iff₀ z]; /-> ⊢ a * Z ≤ 1 -/ nlinarith

end
lemma glob (h : Facts) : Glob := ⟨h.1,(h.2.1),(h.2.2.1),(h.2.2.2.1),(h.2.2.2.2.1),(h.2.2.2.2.2.1),(h.2.2.2.2.2.2.1),(h.2.2.2.2.2.2.2.1),(h.2.2.2.2.2.2.2.2.1)⟩
@[reducible] def i_g0 (h : Facts) : Grid where
  k := Numerics.k_g0
  K := Numerics.K_g0
  L := Numerics.L_g0
  nd := Numerics.nd_g0
  n := Numerics.n_g0
  n_ := by intros; /-> ⊢ n_g0 = 2 * K_g0 -/ (conv_lhs => delta Numerics.n_g0) <;> rfl
  mu := Numerics.mu_g0
  mu_ := by intros; /-> a✝ : ℕ  ⊢ mu_g0 a✝ = ↑a✝.factorial / (2 * k_g0) ^ (a✝ + 1) -/ (conv_lhs => delta Numerics.mu_g0) <;> rfl
  pc := Numerics.pc_g0
  pc_ := by intros; /-> m✝ a✝ : ℕ  ⊢ pc_g0 m✝ a✝ = if m✝ = 0 then ↑(if a✝ = 0 then 1 else 0) else (if a✝ = 0 then 0 else pc_g0 (m✝ - 1) (a✝ - 1)) - nd_g0 (m✝ - 1) * pc_g0 (m✝ - 1) a✝ -/ rw [Numerics.pc_g0]
  pw := Numerics.pw_g0
  pw_ := by intros; /-> i✝ a✝ : ℕ  ⊢ pw_g0 i✝ a✝ = nd_g0 i✝ ^ a✝ -/ (conv_lhs => delta Numerics.pw_g0) <;> rfl
  dn := Numerics.dn_g0
  dn_ := by intros; /-> i✝ : ℕ  ⊢ dn_g0 i✝ = ∏ j ∈ range n_g0, if j = i✝ then 1 else nd_g0 i✝ - nd_g0 j -/ (conv_lhs => delta Numerics.dn_g0) <;> rfl
  lc := Numerics.lc_g0
  lc_ := by intros; /-> i✝ a✝ : ℕ  ⊢ lc_g0 i✝ a✝ = (∑ b ∈ range (n_g0 - a✝), pw_g0 i✝ b * pc_g0 n_g0 (a✝ + 1 + b)) / dn_g0 i✝ -/ (conv_lhs => delta Numerics.lc_g0) <;> rfl
  hm := Numerics.hm_g0
  hm_ := by intros; /-> j✝ b✝ a✝ : ℕ  ⊢ hm_g0 j✝ b✝ a✝ = ↑(a✝ + b✝ + 2).factorial / (2 * k_g0) ^ (a✝ + b✝ + 3) * ∑ i ∈ range (j✝ + 1), ∑ s ∈ range 3, cf j✝ i s * jt (a✝ + b✝ + 2) (a✝ + i + s) -/ (conv_lhs => delta Numerics.hm_g0) <;> rfl
  w1 := Numerics.w1_g0
  w1_ := by intros; /-> j✝ i✝ b✝ : ℕ  ⊢ w1_g0 j✝ i✝ b✝ = ∑ a ∈ range n_g0, lc_g0 i✝ a * hm_g0 j✝ b✝ a -/ (conv_lhs => delta Numerics.w1_g0) <;> rfl
  w2 := Numerics.w2_g0
  w2_ := by intros; /-> j✝ i✝ e✝ : ℕ  ⊢ w2_g0 j✝ i✝ e✝ = ∑ b ∈ range n_g0, lc_g0 e✝ b * w1_g0 j✝ i✝ b -/ (conv_lhs => delta Numerics.w2_g0) <;> rfl
  W := Numerics.W_g0
  W_ := by intros; /-> i✝ e✝ j✝ : ℕ  ⊢ W_g0 i✝ e✝ j✝ = w2_g0 j✝ i✝ e✝ + w2_g0 j✝ e✝ i✝ -/ (conv_lhs => delta Numerics.W_g0) <;> rfl
  xs := Numerics.xs_g0
  xt := Numerics.xt_g0
  k0 := (h.2.2.2.2.2.2.2.2.2.1)
  K6 := (h.2.2.2.2.2.2.2.2.2.2.1)
  L9 := (h.2.2.2.2.2.2.2.2.2.2.2.1)
  ndinj := (h.2.2.2.2.2.2.2.2.2.2.2.2.1)
@[reducible] def i_g1 (h : Facts) : Grid where
  k := Numerics.k_g1
  K := Numerics.K_g1
  L := Numerics.L_g1
  nd := Numerics.nd_g1
  n := Numerics.n_g1
  n_ := by intros; (conv_lhs => delta Numerics.n_g1) <;> rfl
  mu := Numerics.mu_g1
  mu_ := by intros; (conv_lhs => delta Numerics.mu_g1) <;> rfl
  pc := Numerics.pc_g1
  pc_ := by intros; rw [Numerics.pc_g1]
  pw := Numerics.pw_g1
  pw_ := by intros; (conv_lhs => delta Numerics.pw_g1) <;> rfl
  dn := Numerics.dn_g1
  dn_ := by intros; (conv_lhs => delta Numerics.dn_g1) <;> rfl
  lc := Numerics.lc_g1
  lc_ := by intros; (conv_lhs => delta Numerics.lc_g1) <;> rfl
  hm := Numerics.hm_g1
  hm_ := by intros; (conv_lhs => delta Numerics.hm_g1) <;> rfl
  w1 := Numerics.w1_g1
  w1_ := by intros; (conv_lhs => delta Numerics.w1_g1) <;> rfl
  w2 := Numerics.w2_g1
  w2_ := by intros; (conv_lhs => delta Numerics.w2_g1) <;> rfl
  W := Numerics.W_g1
  W_ := by intros; (conv_lhs => delta Numerics.W_g1) <;> rfl
  xs := Numerics.xs_g1
  xt := Numerics.xt_g1
  k0 := (h.2.2.2.2.2.2.2.2.2.2.2.2.2.1)
  K6 := (h.2.2.2.2.2.2.2.2.2.2.2.2.2.2.1)
  L9 := (h.2.2.2.2.2.2.2.2.2.2.2.2.2.2.2.1)
  ndinj := (h.2.2.2.2.2.2.2.2.2.2.2.2.2.2.2.2.1)
@[reducible] def i_g2 (h : Facts) : Grid where
  k := Numerics.k_g2
  K := Numerics.K_g2
  L := Numerics.L_g2
  nd := Numerics.nd_g2
  n := Numerics.n_g2
  n_ := by intros; (conv_lhs => delta Numerics.n_g2) <;> rfl
  mu := Numerics.mu_g2
  mu_ := by intros; (conv_lhs => delta Numerics.mu_g2) <;> rfl
  pc := Numerics.pc_g2
  pc_ := by intros; rw [Numerics.pc_g2]
  pw := Numerics.pw_g2
  pw_ := by intros; (conv_lhs => delta Numerics.pw_g2) <;> rfl
  dn := Numerics.dn_g2
  dn_ := by intros; (conv_lhs => delta Numerics.dn_g2) <;> rfl
  lc := Numerics.lc_g2
  lc_ := by intros; (conv_lhs => delta Numerics.lc_g2) <;> rfl
  hm := Numerics.hm_g2
  hm_ := by intros; (conv_lhs => delta Numerics.hm_g2) <;> rfl
  w1 := Numerics.w1_g2
  w1_ := by intros; (conv_lhs => delta Numerics.w1_g2) <;> rfl
  w2 := Numerics.w2_g2
  w2_ := by intros; (conv_lhs => delta Numerics.w2_g2) <;> rfl
  W := Numerics.W_g2
  W_ := by intros; (conv_lhs => delta Numerics.W_g2) <;> rfl
  xs := Numerics.xs_g2
  xt := Numerics.xt_g2
  k0 := (h.2.2.2.2.2.2.2.2.2.2.2.2.2.2.2.2.2.1)
  K6 := (h.2.2.2.2.2.2.2.2.2.2.2.2.2.2.2.2.2.2.1)
  L9 := (h.2.2.2.2.2.2.2.2.2.2.2.2.2.2.2.2.2.2.2.1)
  ndinj := (h.2.2.2.2.2.2.2.2.2.2.2.2.2.2.2.2.2.2.2.2.1)
def i_u (h : Facts) : Cert (i_g0 h) where
  N := Numerics.N_u
  lam := Numerics.lam_u
  E := Numerics.E_u
  e0 := Numerics.e0_u
  cw := Numerics.cw_u
  q1 := Numerics.q1_u
  Bw := Numerics.Bw_u
  tt := Numerics.tt_u
  th := Numerics.th_u
  Cg := Numerics.Cg_u
  rho := Numerics.rho_u
  M := Numerics.M_u
  NR := Numerics.NR_u
  NT := Numerics.NT_u
  NG := Numerics.NG_u
  nmax := Numerics.nmax_u
  nl := Numerics.nl_u
  ro := Numerics.ro_u
  off := Numerics.off_u
  an := Numerics.an_u
  ri := Numerics.ri_u
  Am := Numerics.Am_u
  Zd := Numerics.Zd_u
  ix2 := Numerics.ix2_u
  nb := Numerics.nb_u
  pa := Numerics.pa_u
  pb := Numerics.pb_u
  g := Numerics.g_u
  g_ := by intros; /-> ⊢ g_u = N_u * (N_u - 1) / 2 * lam_u -/ (conv_lhs => delta Numerics.g_u) <;> rfl
  ga := Numerics.ga_u
  ga_ := by intros; /-> ⊢ ga_u = 2 * rho_u * q1_u - 2 -/ (conv_lhs => delta Numerics.ga_u) <;> rfl
  gb := Numerics.gb_u
  gb_ := by intros; /-> ⊢ gb_u = 2 * rho_u * ga_u - rho_u ^ 2 * q1_u - Bw_u -/ (conv_lhs => delta Numerics.gb_u) <;> rfl
  o := Numerics.o_u
  om := Numerics.om_u
  om_ := by intros; /-> u✝ b✝ : ℕ  ⊢ om_u u✝ b✝ = ∑ a ∈ range (i_g0 h).K, o_u u✝ a * (i_g0 h).mu (a + b✝) -/ (conv_lhs => delta Numerics.om_u) <;> rfl
  As := Numerics.As_u
  As_ := by intros; /-> u✝ v✝ : ℕ  ⊢ As_u u✝ v✝ = (Am_u u✝ v✝ + Am_u v✝ u✝) / 2 -/ (conv_lhs => delta Numerics.As_u) <;> rfl
  Ao := Numerics.Ao_u
  Ao_ := by intros; /-> l✝ i✝ b✝ : ℕ  ⊢ Ao_u l✝ i✝ b✝ = if i✝ < nl_u l✝ then ∑ j ∈ range (nl_u l✝), As_u (ro_u l✝ + i✝) (ro_u l✝ + j) * om_u (ro_u l✝ + j) (b✝ + 1) else 0 -/ (conv_lhs => delta Numerics.Ao_u) <;> rfl
  co := Numerics.co_u
  co_ := by intros; /-> x✝ y✝ z✝ : ℝ;  a✝ d✝ : ℕ  ⊢ co_u x✝ y✝ z✝ a✝ d✝ = if d✝ = 0 then x✝ / 2 - (1 / 2 - y✝) * ↑a✝ * (↑a✝ + 1) else if d✝ = 1 then (1 / 2 - y✝) * 2 * (i_g0 h).k * (↑a✝ + 1) - 1 + z✝ else if d✝ = 2 then -(i_g0 h).k ^ 2 / 2 - e0_u else if d✝ = 3 then -cw_u * Bw_u else if d✝ = 4 then cw_u * (x✝ / 2 - ↑a✝ * (↑a✝ + 5) / 2 - 5) else if d✝ = 5 then cw_u * ((i_g0 h).k * (↑a✝ + 3) + q1_u) else -cw_u * (i_g0 h).k ^ 2 / 2 -/ (conv_lhs => delta Numerics.co_u) <;> rfl
  mq := Numerics.mq_u
  mq_ := by intros; /-> x✝ y✝ z✝ : ℝ;  a✝ b✝ : ℕ  ⊢ mq_u x✝ y✝ z✝ a✝ b✝ = ∑ d ∈ range 7, co_u x✝ y✝ z✝ a✝ d * (i_g0 h).mu (a✝ + d + b✝) -/ (conv_lhs => delta Numerics.mq_u) <;> rfl
  mF := Numerics.mF_u
  mF_ := by intros; /-> l✝ a✝ b✝ : ℕ  ⊢ mF_u l✝ a✝ b✝ = mq_u (↑l✝ * (↑l✝ + 1)) th_u Cg_u a✝ b✝ -/ (conv_lhs => delta Numerics.mF_u) <;> rfl
  xX2 := Numerics.xX2_u
  X := Numerics.X_u
  X_ := by intros; /-> l✝ a✝ b✝ : ℕ  ⊢ X_u l✝ a✝ b✝ = if a✝ = 0 ∧ l✝ ≠ 0 then 0 else xX2_u l✝ a✝ b✝ -/ (conv_lhs => delta Numerics.X_u) <;> rfl
  FX := Numerics.FX_u
  FX_ := by intros; /-> l✝ a✝ b✝ : ℕ  ⊢ FX_u l✝ a✝ b✝ = 2 * mF_u l✝ a✝ b✝ - ∑ m ∈ range ((i_g0 h).K - 5), mF_u l✝ a✝ m * X_u l✝ m b✝ -/ (conv_lhs => delta Numerics.FX_u) <;> rfl
  Sm := Numerics.Sm_u
  Sm_ := by intros; /-> p✝ q✝ : ℕ  ⊢ Sm_u p✝ q✝ = if an_u p✝ = an_u q✝ then ∑ b ∈ range (i_g0 h).K, o_u (ri_u q✝) b * om_u (ri_u p✝) b else 0 -/ (conv_lhs => delta Numerics.Sm_u) <;> rfl
  RO := Numerics.RO_u
  RO_ := by intros; /-> s✝ e✝ a✝ : ℕ  ⊢ RO_u s✝ e✝ a✝ = if s✝ < 5 then -∑ i ∈ range (nl_u s✝), o_u (ro_u s✝ + i) e✝ * Ao_u s✝ i (a✝ + 1) else ∑ d ∈ range 7, if e✝ = a✝ + d then if s✝ = 5 then co_u 0 0 0 (a✝ + 1) d else if d = 0 then 1 / 2 else if d = 4 then cw_u / 2 else 0 else 0 -/ (conv_lhs => delta Numerics.RO_u) <;> rfl
  chi := Numerics.chi_u
  ca := Numerics.ca_u
  ca_ := by intros; /-> t✝ s✝ j✝ b✝ a✝ : ℕ  ⊢ ca_u t✝ s✝ j✝ b✝ a✝ = if s✝ < 5 ∧ 5 ≤ j✝ then 0 else ∑ i ∈ range (i_g0 h).L, ao s✝ j✝ i * chi_u t✝ a✝ b✝ i -/ (conv_lhs => delta Numerics.ca_u) <;> rfl
  ec := Numerics.ec_u
  ec_ := by intros; /-> t✝ j✝ b✝ e✝ : ℕ  ⊢ ec_u t✝ j✝ b✝ e✝ = ∑ s ∈ range 7, if s < 5 ∧ 5 ≤ j✝ then 0 else ∑ a ∈ range ((i_g0 h).K - 6), RO_u s e✝ a * ca_u t✝ s j✝ b✝ a -/ (conv_lhs => delta Numerics.ec_u) <;> rfl
  g1 := Numerics.g1_u
  g1_ := by intros; /-> t✝ j✝ e✝ b✝ : ℕ  ⊢ g1_u t✝ j✝ e✝ b✝ = ∑ a ∈ range ((i_g0 h).K - 6), (i_g0 h).mu (e✝ + a + 2) * chi_u t✝ a b✝ j✝ -/ (conv_lhs => delta Numerics.g1_u) <;> rfl
  g2 := Numerics.g2_u
  g2_ := by intros; /-> t✝ e✝ b✝ j✝ : ℕ  ⊢ g2_u t✝ e✝ b✝ j✝ = ∑ m ∈ range (i_g0 h).K, (i_g0 h).mu (b✝ + m) * g1_u t✝ j✝ e✝ m -/ (conv_lhs => delta Numerics.g2_u) <;> rfl
  g3 := Numerics.g3_u
  g3_ := by intros; /-> t✝ j✝ b✝ e✝ : ℕ  ⊢ g3_u t✝ j✝ b✝ e✝ = ∑ i ∈ range (i_g0 h).L, ix (j✝ + i) * g2_u t✝ e✝ b✝ i -/ (conv_lhs => delta Numerics.g3_u) <;> rfl
  ev1 := Numerics.ev1_u
  ev1_ := by intros; /-> t✝ j✝ i✝ b✝ : ℕ  ⊢ ev1_u t✝ j✝ i✝ b✝ = ∑ a ∈ range (i_g0 h).K, (ec_u t✝ j✝ b✝ a + ec_u t✝ j✝ a b✝) / 2 * (i_g0 h).pw i✝ a -/ (conv_lhs => delta Numerics.ev1_u) <;> rfl
  ev2 := Numerics.ev2_u
  ev2_ := by intros; /-> t✝ i✝ e✝ j✝ : ℕ  ⊢ ev2_u t✝ i✝ e✝ j✝ = if e✝ ≤ i✝ then ∑ b ∈ range (i_g0 h).K, ev1_u t✝ j✝ i✝ b * (i_g0 h).pw e✝ b else 0 -/ (conv_lhs => delta Numerics.ev2_u) <;> rfl
  ev := Numerics.ev_u
  ev_ := by intros; /-> t✝ i✝ e✝ j✝ : ℕ  ⊢ ev_u t✝ i✝ e✝ j✝ = if e✝ ≤ i✝ then ev2_u t✝ i✝ e✝ j✝ else ev2_u t✝ e✝ i✝ j✝ -/ (conv_lhs => delta Numerics.ev_u) <;> rfl
  V2 := Numerics.V2_u
  V2_ := by intros; /-> t✝ i✝ e✝ j✝ : ℕ  ⊢ V2_u t✝ i✝ e✝ j✝ = if e✝ ≤ i✝ then ∑ m ∈ range (i_g0 h).L, (i_g0 h).W i✝ e✝ (m + j✝) * ev_u t✝ i✝ e✝ m else 0 -/ (conv_lhs => delta Numerics.V2_u) <;> rfl
  V := Numerics.V_u
  V_ := by intros; /-> t✝ i✝ e✝ j✝ : ℕ  ⊢ V_u t✝ i✝ e✝ j✝ = if e✝ ≤ i✝ then V2_u t✝ i✝ e✝ j✝ else V2_u t✝ e✝ i✝ j✝ -/ (conv_lhs => delta Numerics.V_u) <;> rfl
  Tm := Numerics.Tm_u
  Tm_ := by intros; /-> t✝ u✝ : ℕ  ⊢ Tm_u t✝ u✝ = ∑ j ∈ range (i_g0 h).L, ∑ i ∈ range (i_g0 h).n, ∑ e ∈ range (i_g0 h).n, V_u t✝ i e j * ev_u u✝ i e j + g_u / N_u * ∑ j ∈ range (i_g0 h).L, ∑ b ∈ range (i_g0 h).K, ∑ e ∈ range (i_g0 h).K, ec_u t✝ j b e * g3_u u✝ j b e -/ (conv_lhs => delta Numerics.Tm_u) <;> rfl
  ov := Numerics.ov_u
  ov_ := by intros; /-> u✝ i✝ : ℕ  ⊢ ov_u u✝ i✝ = ∑ a ∈ range (i_g0 h).K, o_u u✝ a * (i_g0 h).pw i✝ a -/ (conv_lhs => delta Numerics.ov_u) <;> rfl
  b1 := Numerics.b1_u
  b1_ := by intros; /-> t✝ v✝ j✝ i✝ : ℕ  ⊢ b1_u t✝ v✝ j✝ i✝ = ∑ e ∈ range (i_g0 h).n, V_u t✝ i✝ e j✝ * ov_u v✝ e -/ (conv_lhs => delta Numerics.b1_u) <;> rfl
  b2 := Numerics.b2_u
  b2_ := by intros; /-> t✝ u✝ v✝ j✝ : ℕ  ⊢ b2_u t✝ u✝ v✝ j✝ = ∑ i ∈ range (i_g0 h).n, ov_u u✝ i * b1_u t✝ v✝ j✝ i -/ (conv_lhs => delta Numerics.b2_u) <;> rfl
  b3 := Numerics.b3_u
  b3_ := by intros; /-> t✝ p✝ q✝ : ℕ  ⊢ b3_u t✝ p✝ q✝ = ∑ j ∈ range 9, hh (an_u p✝) 0 (an_u q✝) 0 j * b2_u t✝ (ri_u p✝) (ri_u q✝) j -/ (conv_lhs => delta Numerics.b3_u) <;> rfl
  bb := Numerics.bb_u
  bb_ := by intros; /-> s✝ i✝ t✝ : ℕ  ⊢ bb_u s✝ i✝ t✝ = (b3_u t✝ (pa_u s✝ i✝) (pb_u s✝ i✝) + b3_u t✝ (pb_u s✝ i✝) (pa_u s✝ i✝)) / 2 -/ (conv_lhs => delta Numerics.bb_u) <;> rfl
  oo := Numerics.oo_u
  oo_ := by intros; /-> u✝ v✝ i✝ : ℕ  ⊢ oo_u u✝ v✝ i✝ = rn (ov_u u✝ i✝ * ov_u v✝ i✝) ((i_g0 h).xs i✝ / 256) -/ (conv_lhs => delta Numerics.oo_u) <;> rfl
  r1 := Numerics.r1_u
  r1_ := by intros; /-> u✝ v✝ j✝ i✝ : ℕ  ⊢ r1_u u✝ v✝ j✝ i✝ = if u✝ ≤ v✝ then rn (∑ e ∈ range (i_g0 h).n, (i_g0 h).W i✝ e j✝ * oo_u u✝ v✝ e) ((i_g0 h).xt i✝ / 256) else 0 -/ (conv_lhs => delta Numerics.r1_u) <;> rfl
  r2 := Numerics.r2_u
  r2_ := by intros; /-> a✝ c✝ b✝ d✝ j✝ : ℕ  ⊢ r2_u a✝ c✝ b✝ d✝ j✝ = if a✝ ≤ c✝ ∧ b✝ ≤ d✝ then ∑ i ∈ range (i_g0 h).n, oo_u a✝ c✝ i * r1_u b✝ d✝ j✝ i else 0 -/ (conv_lhs => delta Numerics.r2_u) <;> rfl
  r3 := Numerics.r3_u
  r3_ := by intros; /-> a✝ c✝ b✝ d✝ u✝ v✝ w✝ z✝ : ℕ  ⊢ r3_u a✝ c✝ b✝ d✝ u✝ v✝ w✝ z✝ = if hz a✝ c✝ b✝ d✝ = 0 then 0 else ∑ j ∈ range 9, hh a✝ c✝ b✝ d✝ j * r2_u (min u✝ v✝) (max u✝ v✝) (min w✝ z✝) (max w✝ z✝) j -/ (conv_lhs => delta Numerics.r3_u) <;> rfl
  r4 := Numerics.r4_u
  r4_ := by intros; /-> a✝ b✝ c✝ d✝ : ℕ  ⊢ r4_u a✝ b✝ c✝ d✝ = r3_u (an_u a✝) (an_u c✝) (an_u b✝) (an_u d✝) (ri_u a✝) (ri_u c✝) (ri_u b✝) (ri_u d✝) -/ (conv_lhs => delta Numerics.r4_u) <;> rfl
  r5 := Numerics.r5_u
  r5_ := by intros; /-> a✝ b✝ c✝ d✝ : ℕ  ⊢ r5_u a✝ b✝ c✝ d✝ = (r4_u a✝ b✝ c✝ d✝ + r4_u a✝ b✝ d✝ c✝ + r4_u b✝ a✝ c✝ d✝ + r4_u b✝ a✝ d✝ c✝) / 4 -/ (conv_lhs => delta Numerics.r5_u) <;> rfl
  Re := Numerics.Re_u
  Re_ := by intros; /-> s✝ i✝ u✝ j✝ : ℕ  ⊢ Re_u s✝ i✝ u✝ j✝ = r5_u (pa_u s✝ i✝) (pb_u s✝ i✝) (pa_u u✝ j✝) (pb_u u✝ j✝) - ∑ t ∈ range NT_u, bb_u s✝ i✝ t * bb_u u✝ j✝ t -/ (conv_lhs => delta Numerics.Re_u) <;> rfl
  Z := Numerics.Z_u
  Z_ := by intros; /-> i✝ j✝ : ℕ  ⊢ Z_u i✝ j✝ = if i✝ < NG_u ∧ j✝ < NG_u then Zd_u i✝ j✝ else 0 -/ (conv_lhs => delta Numerics.Z_u) <;> rfl
  zq := Numerics.zq_u
  zq_ := by intros; /-> ⊢ zq_u = N_u * e0_u - E_u - Z_u 0 0 -/ (conv_lhs => delta Numerics.zq_u) <;> rfl
  G1 := Numerics.G1_u
  G1_ := by intros; /-> q✝ s✝ : ℕ  ⊢ G1_u q✝ s✝ = N_u * (Z_u 0 (ix2_u q✝ s✝) + Z_u (ix2_u q✝ s✝) 0 + ∑ p ∈ range M_u, if ix2_u p q✝ < NG_u then ∑ r ∈ range M_u, Z_u (ix2_u p q✝) (ix2_u r s✝) * Sm_u p r else 0) -/ (conv_lhs => delta Numerics.G1_u) <;> rfl
  XQ := Numerics.XQ_u
  XQ_ := by intros; /-> p✝ q✝ : ℕ  ⊢ XQ_u p✝ q✝ = ((N_u * if an_u p✝ = an_u q✝ then As_u (ri_u p✝) (ri_u q✝) else 0) + if p✝ = 0 ∧ q✝ = 0 then N_u * tt_u * lam_u else 0) - G1_u p✝ q✝ + if p✝ = q✝ then 2 * zq_u else 0 -/ (conv_lhs => delta Numerics.XQ_u) <;> rfl
  Zn := Numerics.Zn_u
  Zn_ := by intros; /-> i✝ j✝ : ℕ  ⊢ Zn_u i✝ j✝ = N_u * (N_u - 1) * Z_u i✝ j✝ -/ (conv_lhs => delta Numerics.Zn_u) <;> rfl
  B4 := Numerics.B4_u
  B4_ := by intros; /-> a✝ b✝ c✝ d✝ : ℕ  ⊢ B4_u a✝ b✝ c✝ d✝ = (if b✝ = d✝ then XQ_u a✝ c✝ - if a✝ = c✝ then zq_u else 0 else 0) - Zn_u (ix2_u c✝ a✝) (ix2_u b✝ d✝) -/ (conv_lhs => delta Numerics.B4_u) <;> rfl
  B5 := Numerics.B5_u
  B5_ := by intros; /-> a✝ b✝ c✝ d✝ : ℕ  ⊢ B5_u a✝ b✝ c✝ d✝ = B4_u a✝ b✝ c✝ d✝ + B4_u a✝ b✝ d✝ c✝ + B4_u b✝ a✝ c✝ d✝ + B4_u b✝ a✝ d✝ c✝ -/ (conv_lhs => delta Numerics.B5_u) <;> rfl
  wn := Numerics.wn_u
  wn_ := by intros; /-> s✝ i✝ : ℕ  ⊢ wn_u s✝ i✝ = if pa_u s✝ i✝ = pb_u s✝ i✝ then 1 else 2 -/ (conv_lhs => delta Numerics.wn_u) <;> rfl
  Be := Numerics.Be_u
  Be_ := by intros; /-> s✝ i✝ u✝ j✝ : ℕ  ⊢ Be_u s✝ i✝ u✝ j✝ = ↑(wn_u s✝ i✝ * wn_u u✝ j✝) * B5_u (pa_u s✝ i✝) (pb_u s✝ i✝) (pa_u u✝ j✝) (pb_u u✝ j✝) / 4 -/ (conv_lhs => delta Numerics.Be_u) <;> rfl
  Rb := Numerics.Rb_u
  Rb_ := by intros; /-> s✝ j✝ i✝ : ℕ  ⊢ Rb_u s✝ j✝ i✝ = if i✝ < nb_u s✝ ∧ j✝ < nb_u s✝ then rn (Re_u s✝ i✝ s✝ j✝) big else 0 -/ (conv_lhs => delta Numerics.Rb_u) <;> rfl
  Bb := Numerics.Bb_u
  Bb_ := by intros; /-> s✝ i✝ j✝ : ℕ  ⊢ Bb_u s✝ i✝ j✝ = if i✝ < nb_u s✝ ∧ j✝ < nb_u s✝ then rn ((Be_u s✝ i✝ s✝ j✝ + Be_u s✝ j✝ s✝ i✝) / (2 * g_u)) (big / 4) else 0 -/ (conv_lhs => delta Numerics.Bb_u) <;> rfl
  Tb := Numerics.Tb_u
  Tb_ := by intros; /-> s✝ j✝ i✝ : ℕ  ⊢ Tb_u s✝ j✝ i✝ = if i✝ < nb_u s✝ ∧ j✝ < nb_u s✝ then rn (∑ m ∈ range (nb_u s✝), Bb_u s✝ i✝ m * Rb_u s✝ j✝ m) (big * 16) else 0 -/ (conv_lhs => delta Numerics.Tb_u) <;> rfl
  pos := (h.2.2.2.2.2.2.2.2.2.2.2.2.2.2.2.2.2.2.2.2.2.1)
  gard := (h.2.2.2.2.2.2.2.2.2.2.2.2.2.2.2.2.2.2.2.2.2.2.1)
  lay0 := (h.2.2.2.2.2.2.2.2.2.2.2.2.2.2.2.2.2.2.2.2.2.2.2.1)
  lay1 := (h.2.2.2.2.2.2.2.2.2.2.2.2.2.2.2.2.2.2.2.2.2.2.2.2.1)
  lay2 := (h.2.2.2.2.2.2.2.2.2.2.2.2.2.2.2.2.2.2.2.2.2.2.2.2.2.1)
  rad := (h.2.2.2.2.2.2.2.2.2.2.2.2.2.2.2.2.2.2.2.2.2.2.2.2.2.2.1)
  sub := (h.2.2.2.2.2.2.2.2.2.2.2.2.2.2.2.2.2.2.2.2.2.2.2.2.2.2.2.1)
  sig := (h.2.2.2.2.2.2.2.2.2.2.2.2.2.2.2.2.2.2.2.2.2.2.2.2.2.2.2.2.1)
  tail := (h.2.2.2.2.2.2.2.2.2.2.2.2.2.2.2.2.2.2.2.2.2.2.2.2.2.2.2.2.2.1)
  zpsd := (h.2.2.2.2.2.2.2.2.2.2.2.2.2.2.2.2.2.2.2.2.2.2.2.2.2.2.2.2.2.2.1)
  zqp := (h.2.2.2.2.2.2.2.2.2.2.2.2.2.2.2.2.2.2.2.2.2.2.2.2.2.2.2.2.2.2.2.1)
  qpsd := (h.2.2.2.2.2.2.2.2.2.2.2.2.2.2.2.2.2.2.2.2.2.2.2.2.2.2.2.2.2.2.2.2.1)
  prs := (h.2.2.2.2.2.2.2.2.2.2.2.2.2.2.2.2.2.2.2.2.2.2.2.2.2.2.2.2.2.2.2.2.2.1)
  cnt := (h.2.2.2.2.2.2.2.2.2.2.2.2.2.2.2.2.2.2.2.2.2.2.2.2.2.2.2.2.2.2.2.2.2.2.1)
  blk := (h.2.2.2.2.2.2.2.2.2.2.2.2.2.2.2.2.2.2.2.2.2.2.2.2.2.2.2.2.2.2.2.2.2.2.2.1)
  fin := (h.2.2.2.2.2.2.2.2.2.2.2.2.2.2.2.2.2.2.2.2.2.2.2.2.2.2.2.2.2.2.2.2.2.2.2.2.1)
def i_f0 (h : Facts) : Cert (i_g0 h) where
  N := Numerics.N_f0
  lam := Numerics.lam_f0
  E := Numerics.E_f0
  e0 := Numerics.e0_f0
  cw := Numerics.cw_f0
  q1 := Numerics.q1_f0
  Bw := Numerics.Bw_f0
  tt := Numerics.tt_f0
  th := Numerics.th_f0
  Cg := Numerics.Cg_f0
  rho := Numerics.rho_f0
  M := Numerics.M_f0
  NR := Numerics.NR_f0
  NT := Numerics.NT_f0
  NG := Numerics.NG_f0
  nmax := Numerics.nmax_f0
  nl := Numerics.nl_f0
  ro := Numerics.ro_f0
  off := Numerics.off_f0
  an := Numerics.an_f0
  ri := Numerics.ri_f0
  Am := Numerics.Am_f0
  Zd := Numerics.Zd_f0
  ix2 := Numerics.ix2_f0
  nb := Numerics.nb_f0
  pa := Numerics.pa_f0
  pb := Numerics.pb_f0
  g := Numerics.g_f0
  g_ := by intros; /-> ⊢ g_f0 = N_f0 * (N_f0 - 1) / 2 * lam_f0 -/ (conv_lhs => delta Numerics.g_f0) <;> rfl
  ga := Numerics.ga_f0
  ga_ := by intros; /-> ⊢ ga_f0 = 2 * rho_f0 * q1_f0 - 2 -/ (conv_lhs => delta Numerics.ga_f0) <;> rfl
  gb := Numerics.gb_f0
  gb_ := by intros; /-> ⊢ gb_f0 = 2 * rho_f0 * ga_f0 - rho_f0 ^ 2 * q1_f0 - Bw_f0 -/ (conv_lhs => delta Numerics.gb_f0) <;> rfl
  o := Numerics.o_f0
  om := Numerics.om_f0
  om_ := by intros; /-> u✝ b✝ : ℕ  ⊢ om_f0 u✝ b✝ = ∑ a ∈ range (i_g0 h).K, o_f0 u✝ a * (i_g0 h).mu (a + b✝) -/ (conv_lhs => delta Numerics.om_f0) <;> rfl
  As := Numerics.As_f0
  As_ := by intros; /-> u✝ v✝ : ℕ  ⊢ As_f0 u✝ v✝ = (Am_f0 u✝ v✝ + Am_f0 v✝ u✝) / 2 -/ (conv_lhs => delta Numerics.As_f0) <;> rfl
  Ao := Numerics.Ao_f0
  Ao_ := by intros; /-> l✝ i✝ b✝ : ℕ  ⊢ Ao_f0 l✝ i✝ b✝ = if i✝ < nl_f0 l✝ then ∑ j ∈ range (nl_f0 l✝), As_f0 (ro_f0 l✝ + i✝) (ro_f0 l✝ + j) * om_f0 (ro_f0 l✝ + j) (b✝ + 1) else 0 -/ (conv_lhs => delta Numerics.Ao_f0) <;> rfl
  co := Numerics.co_f0
  co_ := by intros; /-> x✝ y✝ z✝ : ℝ;  a✝ d✝ : ℕ  ⊢ co_f0 x✝ y✝ z✝ a✝ d✝ = if d✝ = 0 then x✝ / 2 - (1 / 2 - y✝) * ↑a✝ * (↑a✝ + 1) else if d✝ = 1 then (1 / 2 - y✝) * 2 * (i_g0 h).k * (↑a✝ + 1) - 1 + z✝ else if d✝ = 2 then -(i_g0 h).k ^ 2 / 2 - e0_f0 else if d✝ = 3 then -cw_f0 * Bw_f0 else if d✝ = 4 then cw_f0 * (x✝ / 2 - ↑a✝ * (↑a✝ + 5) / 2 - 5) else if d✝ = 5 then cw_f0 * ((i_g0 h).k * (↑a✝ + 3) + q1_f0) else -cw_f0 * (i_g0 h).k ^ 2 / 2 -/ (conv_lhs => delta Numerics.co_f0) <;> rfl
  mq := Numerics.mq_f0
  mq_ := by intros; /-> x✝ y✝ z✝ : ℝ;  a✝ b✝ : ℕ  ⊢ mq_f0 x✝ y✝ z✝ a✝ b✝ = ∑ d ∈ range 7, co_f0 x✝ y✝ z✝ a✝ d * (i_g0 h).mu (a✝ + d + b✝) -/ (conv_lhs => delta Numerics.mq_f0) <;> rfl
  mF := Numerics.mF_f0
  mF_ := by intros; /-> l✝ a✝ b✝ : ℕ  ⊢ mF_f0 l✝ a✝ b✝ = mq_f0 (↑l✝ * (↑l✝ + 1)) th_f0 Cg_f0 a✝ b✝ -/ (conv_lhs => delta Numerics.mF_f0) <;> rfl
  xX2 := Numerics.xX2_f0
  X := Numerics.X_f0
  X_ := by intros; /-> l✝ a✝ b✝ : ℕ  ⊢ X_f0 l✝ a✝ b✝ = if a✝ = 0 ∧ l✝ ≠ 0 then 0 else xX2_f0 l✝ a✝ b✝ -/ (conv_lhs => delta Numerics.X_f0) <;> rfl
  FX := Numerics.FX_f0
  FX_ := by intros; /-> l✝ a✝ b✝ : ℕ  ⊢ FX_f0 l✝ a✝ b✝ = 2 * mF_f0 l✝ a✝ b✝ - ∑ m ∈ range ((i_g0 h).K - 5), mF_f0 l✝ a✝ m * X_f0 l✝ m b✝ -/ (conv_lhs => delta Numerics.FX_f0) <;> rfl
  Sm := Numerics.Sm_f0
  Sm_ := by intros; /-> p✝ q✝ : ℕ  ⊢ Sm_f0 p✝ q✝ = if an_f0 p✝ = an_f0 q✝ then ∑ b ∈ range (i_g0 h).K, o_f0 (ri_f0 q✝) b * om_f0 (ri_f0 p✝) b else 0 -/ (conv_lhs => delta Numerics.Sm_f0) <;> rfl
  RO := Numerics.RO_f0
  RO_ := by intros; /-> s✝ e✝ a✝ : ℕ  ⊢ RO_f0 s✝ e✝ a✝ = if s✝ < 5 then -∑ i ∈ range (nl_f0 s✝), o_f0 (ro_f0 s✝ + i) e✝ * Ao_f0 s✝ i (a✝ + 1) else ∑ d ∈ range 7, if e✝ = a✝ + d then if s✝ = 5 then co_f0 0 0 0 (a✝ + 1) d else if d = 0 then 1 / 2 else if d = 4 then cw_f0 / 2 else 0 else 0 -/ (conv_lhs => delta Numerics.RO_f0) <;> rfl
  chi := Numerics.chi_f0
  ca := Numerics.ca_f0
  ca_ := by intros; /-> t✝ s✝ j✝ b✝ a✝ : ℕ  ⊢ ca_f0 t✝ s✝ j✝ b✝ a✝ = if s✝ < 5 ∧ 5 ≤ j✝ then 0 else ∑ i ∈ range (i_g0 h).L, ao s✝ j✝ i * chi_f0 t✝ a✝ b✝ i -/ (conv_lhs => delta Numerics.ca_f0) <;> rfl
  ec := Numerics.ec_f0
  ec_ := by intros; /-> t✝ j✝ b✝ e✝ : ℕ  ⊢ ec_f0 t✝ j✝ b✝ e✝ = ∑ s ∈ range 7, if s < 5 ∧ 5 ≤ j✝ then 0 else ∑ a ∈ range ((i_g0 h).K - 6), RO_f0 s e✝ a * ca_f0 t✝ s j✝ b✝ a -/ (conv_lhs => delta Numerics.ec_f0) <;> rfl
  g1 := Numerics.g1_f0
  g1_ := by intros; /-> t✝ j✝ e✝ b✝ : ℕ  ⊢ g1_f0 t✝ j✝ e✝ b✝ = ∑ a ∈ range ((i_g0 h).K - 6), (i_g0 h).mu (e✝ + a + 2) * chi_f0 t✝ a b✝ j✝ -/ (conv_lhs => delta Numerics.g1_f0) <;> rfl
  g2 := Numerics.g2_f0
  g2_ := by intros; /-> t✝ e✝ b✝ j✝ : ℕ  ⊢ g2_f0 t✝ e✝ b✝ j✝ = ∑ m ∈ range (i_g0 h).K, (i_g0 h).mu (b✝ + m) * g1_f0 t✝ j✝ e✝ m -/ (conv_lhs => delta Numerics.g2_f0) <;> rfl
  g3 := Numerics.g3_f0
  g3_ := by intros; /-> t✝ j✝ b✝ e✝ : ℕ  ⊢ g3_f0 t✝ j✝ b✝ e✝ = ∑ i ∈ range (i_g0 h).L, ix (j✝ + i) * g2_f0 t✝ e✝ b✝ i -/ (conv_lhs => delta Numerics.g3_f0) <;> rfl
  ev1 := Numerics.ev1_f0
  ev1_ := by intros; /-> t✝ j✝ i✝ b✝ : ℕ  ⊢ ev1_f0 t✝ j✝ i✝ b✝ = ∑ a ∈ range (i_g0 h).K, (ec_f0 t✝ j✝ b✝ a + ec_f0 t✝ j✝ a b✝) / 2 * (i_g0 h).pw i✝ a -/ (conv_lhs => delta Numerics.ev1_f0) <;> rfl
  ev2 := Numerics.ev2_f0
  ev2_ := by intros; /-> t✝ i✝ e✝ j✝ : ℕ  ⊢ ev2_f0 t✝ i✝ e✝ j✝ = if e✝ ≤ i✝ then ∑ b ∈ range (i_g0 h).K, ev1_f0 t✝ j✝ i✝ b * (i_g0 h).pw e✝ b else 0 -/ (conv_lhs => delta Numerics.ev2_f0) <;> rfl
  ev := Numerics.ev_f0
  ev_ := by intros; /-> t✝ i✝ e✝ j✝ : ℕ  ⊢ ev_f0 t✝ i✝ e✝ j✝ = if e✝ ≤ i✝ then ev2_f0 t✝ i✝ e✝ j✝ else ev2_f0 t✝ e✝ i✝ j✝ -/ (conv_lhs => delta Numerics.ev_f0) <;> rfl
  V2 := Numerics.V2_f0
  V2_ := by intros; /-> t✝ i✝ e✝ j✝ : ℕ  ⊢ V2_f0 t✝ i✝ e✝ j✝ = if e✝ ≤ i✝ then ∑ m ∈ range (i_g0 h).L, (i_g0 h).W i✝ e✝ (m + j✝) * ev_f0 t✝ i✝ e✝ m else 0 -/ (conv_lhs => delta Numerics.V2_f0) <;> rfl
  V := Numerics.V_f0
  V_ := by intros; /-> t✝ i✝ e✝ j✝ : ℕ  ⊢ V_f0 t✝ i✝ e✝ j✝ = if e✝ ≤ i✝ then V2_f0 t✝ i✝ e✝ j✝ else V2_f0 t✝ e✝ i✝ j✝ -/ (conv_lhs => delta Numerics.V_f0) <;> rfl
  Tm := Numerics.Tm_f0
  Tm_ := by intros; /-> t✝ u✝ : ℕ  ⊢ Tm_f0 t✝ u✝ = ∑ j ∈ range (i_g0 h).L, ∑ i ∈ range (i_g0 h).n, ∑ e ∈ range (i_g0 h).n, V_f0 t✝ i e j * ev_f0 u✝ i e j + g_f0 / N_f0 * ∑ j ∈ range (i_g0 h).L, ∑ b ∈ range (i_g0 h).K, ∑ e ∈ range (i_g0 h).K, ec_f0 t✝ j b e * g3_f0 u✝ j b e -/ (conv_lhs => delta Numerics.Tm_f0) <;> rfl
  ov := Numerics.ov_f0
  ov_ := by intros; /-> u✝ i✝ : ℕ  ⊢ ov_f0 u✝ i✝ = ∑ a ∈ range (i_g0 h).K, o_f0 u✝ a * (i_g0 h).pw i✝ a -/ (conv_lhs => delta Numerics.ov_f0) <;> rfl
  b1 := Numerics.b1_f0
  b1_ := by intros; /-> t✝ v✝ j✝ i✝ : ℕ  ⊢ b1_f0 t✝ v✝ j✝ i✝ = ∑ e ∈ range (i_g0 h).n, V_f0 t✝ i✝ e j✝ * ov_f0 v✝ e -/ (conv_lhs => delta Numerics.b1_f0) <;> rfl
  b2 := Numerics.b2_f0
  b2_ := by intros; /-> t✝ u✝ v✝ j✝ : ℕ  ⊢ b2_f0 t✝ u✝ v✝ j✝ = ∑ i ∈ range (i_g0 h).n, ov_f0 u✝ i * b1_f0 t✝ v✝ j✝ i -/ (conv_lhs => delta Numerics.b2_f0) <;> rfl
  b3 := Numerics.b3_f0
  b3_ := by intros; /-> t✝ p✝ q✝ : ℕ  ⊢ b3_f0 t✝ p✝ q✝ = ∑ j ∈ range 9, hh (an_f0 p✝) 0 (an_f0 q✝) 0 j * b2_f0 t✝ (ri_f0 p✝) (ri_f0 q✝) j -/ (conv_lhs => delta Numerics.b3_f0) <;> rfl
  bb := Numerics.bb_f0
  bb_ := by intros; /-> s✝ i✝ t✝ : ℕ  ⊢ bb_f0 s✝ i✝ t✝ = (b3_f0 t✝ (pa_f0 s✝ i✝) (pb_f0 s✝ i✝) + b3_f0 t✝ (pb_f0 s✝ i✝) (pa_f0 s✝ i✝)) / 2 -/ (conv_lhs => delta Numerics.bb_f0) <;> rfl
  oo := Numerics.oo_f0
  oo_ := by intros; /-> u✝ v✝ i✝ : ℕ  ⊢ oo_f0 u✝ v✝ i✝ = rn (ov_f0 u✝ i✝ * ov_f0 v✝ i✝) ((i_g0 h).xs i✝ / 256) -/ (conv_lhs => delta Numerics.oo_f0) <;> rfl
  r1 := Numerics.r1_f0
  r1_ := by intros; /-> u✝ v✝ j✝ i✝ : ℕ  ⊢ r1_f0 u✝ v✝ j✝ i✝ = if u✝ ≤ v✝ then rn (∑ e ∈ range (i_g0 h).n, (i_g0 h).W i✝ e j✝ * oo_f0 u✝ v✝ e) ((i_g0 h).xt i✝ / 256) else 0 -/ (conv_lhs => delta Numerics.r1_f0) <;> rfl
  r2 := Numerics.r2_f0
  r2_ := by intros; /-> a✝ c✝ b✝ d✝ j✝ : ℕ  ⊢ r2_f0 a✝ c✝ b✝ d✝ j✝ = if a✝ ≤ c✝ ∧ b✝ ≤ d✝ then ∑ i ∈ range (i_g0 h).n, oo_f0 a✝ c✝ i * r1_f0 b✝ d✝ j✝ i else 0 -/ (conv_lhs => delta Numerics.r2_f0) <;> rfl
  r3 := Numerics.r3_f0
  r3_ := by intros; /-> a✝ c✝ b✝ d✝ u✝ v✝ w✝ z✝ : ℕ  ⊢ r3_f0 a✝ c✝ b✝ d✝ u✝ v✝ w✝ z✝ = if hz a✝ c✝ b✝ d✝ = 0 then 0 else ∑ j ∈ range 9, hh a✝ c✝ b✝ d✝ j * r2_f0 (min u✝ v✝) (max u✝ v✝) (min w✝ z✝) (max w✝ z✝) j -/ (conv_lhs => delta Numerics.r3_f0) <;> rfl
  r4 := Numerics.r4_f0
  r4_ := by intros; /-> a✝ b✝ c✝ d✝ : ℕ  ⊢ r4_f0 a✝ b✝ c✝ d✝ = r3_f0 (an_f0 a✝) (an_f0 c✝) (an_f0 b✝) (an_f0 d✝) (ri_f0 a✝) (ri_f0 c✝) (ri_f0 b✝) (ri_f0 d✝) -/ (conv_lhs => delta Numerics.r4_f0) <;> rfl
  r5 := Numerics.r5_f0
  r5_ := by intros; /-> a✝ b✝ c✝ d✝ : ℕ  ⊢ r5_f0 a✝ b✝ c✝ d✝ = (r4_f0 a✝ b✝ c✝ d✝ + r4_f0 a✝ b✝ d✝ c✝ + r4_f0 b✝ a✝ c✝ d✝ + r4_f0 b✝ a✝ d✝ c✝) / 4 -/ (conv_lhs => delta Numerics.r5_f0) <;> rfl
  Re := Numerics.Re_f0
  Re_ := by intros; /-> s✝ i✝ u✝ j✝ : ℕ  ⊢ Re_f0 s✝ i✝ u✝ j✝ = r5_f0 (pa_f0 s✝ i✝) (pb_f0 s✝ i✝) (pa_f0 u✝ j✝) (pb_f0 u✝ j✝) - ∑ t ∈ range NT_f0, bb_f0 s✝ i✝ t * bb_f0 u✝ j✝ t -/ (conv_lhs => delta Numerics.Re_f0) <;> rfl
  Z := Numerics.Z_f0
  Z_ := by intros; /-> i✝ j✝ : ℕ  ⊢ Z_f0 i✝ j✝ = if i✝ < NG_f0 ∧ j✝ < NG_f0 then Zd_f0 i✝ j✝ else 0 -/ (conv_lhs => delta Numerics.Z_f0) <;> rfl
  zq := Numerics.zq_f0
  zq_ := by intros; /-> ⊢ zq_f0 = N_f0 * e0_f0 - E_f0 - Z_f0 0 0 -/ (conv_lhs => delta Numerics.zq_f0) <;> rfl
  G1 := Numerics.G1_f0
  G1_ := by intros; /-> q✝ s✝ : ℕ  ⊢ G1_f0 q✝ s✝ = N_f0 * (Z_f0 0 (ix2_f0 q✝ s✝) + Z_f0 (ix2_f0 q✝ s✝) 0 + ∑ p ∈ range M_f0, if ix2_f0 p q✝ < NG_f0 then ∑ r ∈ range M_f0, Z_f0 (ix2_f0 p q✝) (ix2_f0 r s✝) * Sm_f0 p r else 0) -/ (conv_lhs => delta Numerics.G1_f0) <;> rfl
  XQ := Numerics.XQ_f0
  XQ_ := by intros; /-> p✝ q✝ : ℕ  ⊢ XQ_f0 p✝ q✝ = ((N_f0 * if an_f0 p✝ = an_f0 q✝ then As_f0 (ri_f0 p✝) (ri_f0 q✝) else 0) + if p✝ = 0 ∧ q✝ = 0 then N_f0 * tt_f0 * lam_f0 else 0) - G1_f0 p✝ q✝ + if p✝ = q✝ then 2 * zq_f0 else 0 -/ (conv_lhs => delta Numerics.XQ_f0) <;> rfl
  Zn := Numerics.Zn_f0
  Zn_ := by intros; /-> i✝ j✝ : ℕ  ⊢ Zn_f0 i✝ j✝ = N_f0 * (N_f0 - 1) * Z_f0 i✝ j✝ -/ (conv_lhs => delta Numerics.Zn_f0) <;> rfl
  B4 := Numerics.B4_f0
  B4_ := by intros; /-> a✝ b✝ c✝ d✝ : ℕ  ⊢ B4_f0 a✝ b✝ c✝ d✝ = (if b✝ = d✝ then XQ_f0 a✝ c✝ - if a✝ = c✝ then zq_f0 else 0 else 0) - Zn_f0 (ix2_f0 c✝ a✝) (ix2_f0 b✝ d✝) -/ (conv_lhs => delta Numerics.B4_f0) <;> rfl
  B5 := Numerics.B5_f0
  B5_ := by intros; /-> a✝ b✝ c✝ d✝ : ℕ  ⊢ B5_f0 a✝ b✝ c✝ d✝ = B4_f0 a✝ b✝ c✝ d✝ + B4_f0 a✝ b✝ d✝ c✝ + B4_f0 b✝ a✝ c✝ d✝ + B4_f0 b✝ a✝ d✝ c✝ -/ (conv_lhs => delta Numerics.B5_f0) <;> rfl
  wn := Numerics.wn_f0
  wn_ := by intros; /-> s✝ i✝ : ℕ  ⊢ wn_f0 s✝ i✝ = if pa_f0 s✝ i✝ = pb_f0 s✝ i✝ then 1 else 2 -/ (conv_lhs => delta Numerics.wn_f0) <;> rfl
  Be := Numerics.Be_f0
  Be_ := by intros; /-> s✝ i✝ u✝ j✝ : ℕ  ⊢ Be_f0 s✝ i✝ u✝ j✝ = ↑(wn_f0 s✝ i✝ * wn_f0 u✝ j✝) * B5_f0 (pa_f0 s✝ i✝) (pb_f0 s✝ i✝) (pa_f0 u✝ j✝) (pb_f0 u✝ j✝) / 4 -/ (conv_lhs => delta Numerics.Be_f0) <;> rfl
  Rb := Numerics.Rb_f0
  Rb_ := by intros; /-> s✝ j✝ i✝ : ℕ  ⊢ Rb_f0 s✝ j✝ i✝ = if i✝ < nb_f0 s✝ ∧ j✝ < nb_f0 s✝ then rn (Re_f0 s✝ i✝ s✝ j✝) big else 0 -/ (conv_lhs => delta Numerics.Rb_f0) <;> rfl
  Bb := Numerics.Bb_f0
  Bb_ := by intros; /-> s✝ i✝ j✝ : ℕ  ⊢ Bb_f0 s✝ i✝ j✝ = if i✝ < nb_f0 s✝ ∧ j✝ < nb_f0 s✝ then rn ((Be_f0 s✝ i✝ s✝ j✝ + Be_f0 s✝ j✝ s✝ i✝) / (2 * g_f0)) (big / 4) else 0 -/ (conv_lhs => delta Numerics.Bb_f0) <;> rfl
  Tb := Numerics.Tb_f0
  Tb_ := by intros; /-> s✝ j✝ i✝ : ℕ  ⊢ Tb_f0 s✝ j✝ i✝ = if i✝ < nb_f0 s✝ ∧ j✝ < nb_f0 s✝ then rn (∑ m ∈ range (nb_f0 s✝), Bb_f0 s✝ i✝ m * Rb_f0 s✝ j✝ m) (big * 16) else 0 -/ (conv_lhs => delta Numerics.Tb_f0) <;> rfl
  pos := (h.2.2.2.2.2.2.2.2.2.2.2.2.2.2.2.2.2.2.2.2.2.2.2.2.2.2.2.2.2.2.2.2.2.2.2.2.2.1)
  gard := (h.2.2.2.2.2.2.2.2.2.2.2.2.2.2.2.2.2.2.2.2.2.2.2.2.2.2.2.2.2.2.2.2.2.2.2.2.2.2.1)
  lay0 := (h.2.2.2.2.2.2.2.2.2.2.2.2.2.2.2.2.2.2.2.2.2.2.2.2.2.2.2.2.2.2.2.2.2.2.2.2.2.2.2.1)
  lay1 := (h.2.2.2.2.2.2.2.2.2.2.2.2.2.2.2.2.2.2.2.2.2.2.2.2.2.2.2.2.2.2.2.2.2.2.2.2.2.2.2.2.1)
  lay2 := (h.2.2.2.2.2.2.2.2.2.2.2.2.2.2.2.2.2.2.2.2.2.2.2.2.2.2.2.2.2.2.2.2.2.2.2.2.2.2.2.2.2.1)
  rad := (h.2.2.2.2.2.2.2.2.2.2.2.2.2.2.2.2.2.2.2.2.2.2.2.2.2.2.2.2.2.2.2.2.2.2.2.2.2.2.2.2.2.2.1)
  sub := (h.2.2.2.2.2.2.2.2.2.2.2.2.2.2.2.2.2.2.2.2.2.2.2.2.2.2.2.2.2.2.2.2.2.2.2.2.2.2.2.2.2.2.2.1)
  sig := (h.2.2.2.2.2.2.2.2.2.2.2.2.2.2.2.2.2.2.2.2.2.2.2.2.2.2.2.2.2.2.2.2.2.2.2.2.2.2.2.2.2.2.2.2.1)
  tail := (h.2.2.2.2.2.2.2.2.2.2.2.2.2.2.2.2.2.2.2.2.2.2.2.2.2.2.2.2.2.2.2.2.2.2.2.2.2.2.2.2.2.2.2.2.2.1)
  zpsd := (h.2.2.2.2.2.2.2.2.2.2.2.2.2.2.2.2.2.2.2.2.2.2.2.2.2.2.2.2.2.2.2.2.2.2.2.2.2.2.2.2.2.2.2.2.2.2.1)
  zqp := (h.2.2.2.2.2.2.2.2.2.2.2.2.2.2.2.2.2.2.2.2.2.2.2.2.2.2.2.2.2.2.2.2.2.2.2.2.2.2.2.2.2.2.2.2.2.2.2.1)
  qpsd := (h.2.2.2.2.2.2.2.2.2.2.2.2.2.2.2.2.2.2.2.2.2.2.2.2.2.2.2.2.2.2.2.2.2.2.2.2.2.2.2.2.2.2.2.2.2.2.2.2.1)
  prs := (h.2.2.2.2.2.2.2.2.2.2.2.2.2.2.2.2.2.2.2.2.2.2.2.2.2.2.2.2.2.2.2.2.2.2.2.2.2.2.2.2.2.2.2.2.2.2.2.2.2.1)
  cnt := (h.2.2.2.2.2.2.2.2.2.2.2.2.2.2.2.2.2.2.2.2.2.2.2.2.2.2.2.2.2.2.2.2.2.2.2.2.2.2.2.2.2.2.2.2.2.2.2.2.2.2.1)
  blk := (h.2.2.2.2.2.2.2.2.2.2.2.2.2.2.2.2.2.2.2.2.2.2.2.2.2.2.2.2.2.2.2.2.2.2.2.2.2.2.2.2.2.2.2.2.2.2.2.2.2.2.2.1)
  fin := (h.2.2.2.2.2.2.2.2.2.2.2.2.2.2.2.2.2.2.2.2.2.2.2.2.2.2.2.2.2.2.2.2.2.2.2.2.2.2.2.2.2.2.2.2.2.2.2.2.2.2.2.2.1)
def i_f1 (h : Facts) : Cert (i_g1 h) where
  N := Numerics.N_f1
  lam := Numerics.lam_f1
  E := Numerics.E_f1
  e0 := Numerics.e0_f1
  cw := Numerics.cw_f1
  q1 := Numerics.q1_f1
  Bw := Numerics.Bw_f1
  tt := Numerics.tt_f1
  th := Numerics.th_f1
  Cg := Numerics.Cg_f1
  rho := Numerics.rho_f1
  M := Numerics.M_f1
  NR := Numerics.NR_f1
  NT := Numerics.NT_f1
  NG := Numerics.NG_f1
  nmax := Numerics.nmax_f1
  nl := Numerics.nl_f1
  ro := Numerics.ro_f1
  off := Numerics.off_f1
  an := Numerics.an_f1
  ri := Numerics.ri_f1
  Am := Numerics.Am_f1
  Zd := Numerics.Zd_f1
  ix2 := Numerics.ix2_f1
  nb := Numerics.nb_f1
  pa := Numerics.pa_f1
  pb := Numerics.pb_f1
  g := Numerics.g_f1
  g_ := by intros; (conv_lhs => delta Numerics.g_f1) <;> rfl
  ga := Numerics.ga_f1
  ga_ := by intros; (conv_lhs => delta Numerics.ga_f1) <;> rfl
  gb := Numerics.gb_f1
  gb_ := by intros; (conv_lhs => delta Numerics.gb_f1) <;> rfl
  o := Numerics.o_f1
  om := Numerics.om_f1
  om_ := by intros; (conv_lhs => delta Numerics.om_f1) <;> rfl
  As := Numerics.As_f1
  As_ := by intros; (conv_lhs => delta Numerics.As_f1) <;> rfl
  Ao := Numerics.Ao_f1
  Ao_ := by intros; (conv_lhs => delta Numerics.Ao_f1) <;> rfl
  co := Numerics.co_f1
  co_ := by intros; (conv_lhs => delta Numerics.co_f1) <;> rfl
  mq := Numerics.mq_f1
  mq_ := by intros; (conv_lhs => delta Numerics.mq_f1) <;> rfl
  mF := Numerics.mF_f1
  mF_ := by intros; (conv_lhs => delta Numerics.mF_f1) <;> rfl
  xX2 := Numerics.xX2_f1
  X := Numerics.X_f1
  X_ := by intros; (conv_lhs => delta Numerics.X_f1) <;> rfl
  FX := Numerics.FX_f1
  FX_ := by intros; (conv_lhs => delta Numerics.FX_f1) <;> rfl
  Sm := Numerics.Sm_f1
  Sm_ := by intros; (conv_lhs => delta Numerics.Sm_f1) <;> rfl
  RO := Numerics.RO_f1
  RO_ := by intros; (conv_lhs => delta Numerics.RO_f1) <;> rfl
  chi := Numerics.chi_f1
  ca := Numerics.ca_f1
  ca_ := by intros; (conv_lhs => delta Numerics.ca_f1) <;> rfl
  ec := Numerics.ec_f1
  ec_ := by intros; (conv_lhs => delta Numerics.ec_f1) <;> rfl
  g1 := Numerics.g1_f1
  g1_ := by intros; (conv_lhs => delta Numerics.g1_f1) <;> rfl
  g2 := Numerics.g2_f1
  g2_ := by intros; (conv_lhs => delta Numerics.g2_f1) <;> rfl
  g3 := Numerics.g3_f1
  g3_ := by intros; (conv_lhs => delta Numerics.g3_f1) <;> rfl
  ev1 := Numerics.ev1_f1
  ev1_ := by intros; (conv_lhs => delta Numerics.ev1_f1) <;> rfl
  ev2 := Numerics.ev2_f1
  ev2_ := by intros; (conv_lhs => delta Numerics.ev2_f1) <;> rfl
  ev := Numerics.ev_f1
  ev_ := by intros; (conv_lhs => delta Numerics.ev_f1) <;> rfl
  V2 := Numerics.V2_f1
  V2_ := by intros; (conv_lhs => delta Numerics.V2_f1) <;> rfl
  V := Numerics.V_f1
  V_ := by intros; (conv_lhs => delta Numerics.V_f1) <;> rfl
  Tm := Numerics.Tm_f1
  Tm_ := by intros; (conv_lhs => delta Numerics.Tm_f1) <;> rfl
  ov := Numerics.ov_f1
  ov_ := by intros; (conv_lhs => delta Numerics.ov_f1) <;> rfl
  b1 := Numerics.b1_f1
  b1_ := by intros; (conv_lhs => delta Numerics.b1_f1) <;> rfl
  b2 := Numerics.b2_f1
  b2_ := by intros; (conv_lhs => delta Numerics.b2_f1) <;> rfl
  b3 := Numerics.b3_f1
  b3_ := by intros; (conv_lhs => delta Numerics.b3_f1) <;> rfl
  bb := Numerics.bb_f1
  bb_ := by intros; (conv_lhs => delta Numerics.bb_f1) <;> rfl
  oo := Numerics.oo_f1
  oo_ := by intros; (conv_lhs => delta Numerics.oo_f1) <;> rfl
  r1 := Numerics.r1_f1
  r1_ := by intros; (conv_lhs => delta Numerics.r1_f1) <;> rfl
  r2 := Numerics.r2_f1
  r2_ := by intros; (conv_lhs => delta Numerics.r2_f1) <;> rfl
  r3 := Numerics.r3_f1
  r3_ := by intros; (conv_lhs => delta Numerics.r3_f1) <;> rfl
  r4 := Numerics.r4_f1
  r4_ := by intros; (conv_lhs => delta Numerics.r4_f1) <;> rfl
  r5 := Numerics.r5_f1
  r5_ := by intros; (conv_lhs => delta Numerics.r5_f1) <;> rfl
  Re := Numerics.Re_f1
  Re_ := by intros; (conv_lhs => delta Numerics.Re_f1) <;> rfl
  Z := Numerics.Z_f1
  Z_ := by intros; (conv_lhs => delta Numerics.Z_f1) <;> rfl
  zq := Numerics.zq_f1
  zq_ := by intros; (conv_lhs => delta Numerics.zq_f1) <;> rfl
  G1 := Numerics.G1_f1
  G1_ := by intros; (conv_lhs => delta Numerics.G1_f1) <;> rfl
  XQ := Numerics.XQ_f1
  XQ_ := by intros; (conv_lhs => delta Numerics.XQ_f1) <;> rfl
  Zn := Numerics.Zn_f1
  Zn_ := by intros; (conv_lhs => delta Numerics.Zn_f1) <;> rfl
  B4 := Numerics.B4_f1
  B4_ := by intros; (conv_lhs => delta Numerics.B4_f1) <;> rfl
  B5 := Numerics.B5_f1
  B5_ := by intros; (conv_lhs => delta Numerics.B5_f1) <;> rfl
  wn := Numerics.wn_f1
  wn_ := by intros; (conv_lhs => delta Numerics.wn_f1) <;> rfl
  Be := Numerics.Be_f1
  Be_ := by intros; (conv_lhs => delta Numerics.Be_f1) <;> rfl
  Rb := Numerics.Rb_f1
  Rb_ := by intros; (conv_lhs => delta Numerics.Rb_f1) <;> rfl
  Bb := Numerics.Bb_f1
  Bb_ := by intros; (conv_lhs => delta Numerics.Bb_f1) <;> rfl
  Tb := Numerics.Tb_f1
  Tb_ := by intros; (conv_lhs => delta Numerics.Tb_f1) <;> rfl
  pos := (h.2.2.2.2.2.2.2.2.2.2.2.2.2.2.2.2.2.2.2.2.2.2.2.2.2.2.2.2.2.2.2.2.2.2.2.2.2.2.2.2.2.2.2.2.2.2.2.2.2.2.2.2.2.1)
  gard := (h.2.2.2.2.2.2.2.2.2.2.2.2.2.2.2.2.2.2.2.2.2.2.2.2.2.2.2.2.2.2.2.2.2.2.2.2.2.2.2.2.2.2.2.2.2.2.2.2.2.2.2.2.2.2.1)
  lay0 := (h.2.2.2.2.2.2.2.2.2.2.2.2.2.2.2.2.2.2.2.2.2.2.2.2.2.2.2.2.2.2.2.2.2.2.2.2.2.2.2.2.2.2.2.2.2.2.2.2.2.2.2.2.2.2.2.1)
  lay1 := (h.2.2.2.2.2.2.2.2.2.2.2.2.2.2.2.2.2.2.2.2.2.2.2.2.2.2.2.2.2.2.2.2.2.2.2.2.2.2.2.2.2.2.2.2.2.2.2.2.2.2.2.2.2.2.2.2.1)
  lay2 := (h.2.2.2.2.2.2.2.2.2.2.2.2.2.2.2.2.2.2.2.2.2.2.2.2.2.2.2.2.2.2.2.2.2.2.2.2.2.2.2.2.2.2.2.2.2.2.2.2.2.2.2.2.2.2.2.2.2.1)
  rad := (h.2.2.2.2.2.2.2.2.2.2.2.2.2.2.2.2.2.2.2.2.2.2.2.2.2.2.2.2.2.2.2.2.2.2.2.2.2.2.2.2.2.2.2.2.2.2.2.2.2.2.2.2.2.2.2.2.2.2.1)
  sub := (h.2.2.2.2.2.2.2.2.2.2.2.2.2.2.2.2.2.2.2.2.2.2.2.2.2.2.2.2.2.2.2.2.2.2.2.2.2.2.2.2.2.2.2.2.2.2.2.2.2.2.2.2.2.2.2.2.2.2.2.1)
  sig := (h.2.2.2.2.2.2.2.2.2.2.2.2.2.2.2.2.2.2.2.2.2.2.2.2.2.2.2.2.2.2.2.2.2.2.2.2.2.2.2.2.2.2.2.2.2.2.2.2.2.2.2.2.2.2.2.2.2.2.2.2.1)
  tail := (h.2.2.2.2.2.2.2.2.2.2.2.2.2.2.2.2.2.2.2.2.2.2.2.2.2.2.2.2.2.2.2.2.2.2.2.2.2.2.2.2.2.2.2.2.2.2.2.2.2.2.2.2.2.2.2.2.2.2.2.2.2.1)
  zpsd := (h.2.2.2.2.2.2.2.2.2.2.2.2.2.2.2.2.2.2.2.2.2.2.2.2.2.2.2.2.2.2.2.2.2.2.2.2.2.2.2.2.2.2.2.2.2.2.2.2.2.2.2.2.2.2.2.2.2.2.2.2.2.2.1)
  zqp := (h.2.2.2.2.2.2.2.2.2.2.2.2.2.2.2.2.2.2.2.2.2.2.2.2.2.2.2.2.2.2.2.2.2.2.2.2.2.2.2.2.2.2.2.2.2.2.2.2.2.2.2.2.2.2.2.2.2.2.2.2.2.2.2.1)
  qpsd := (h.2.2.2.2.2.2.2.2.2.2.2.2.2.2.2.2.2.2.2.2.2.2.2.2.2.2.2.2.2.2.2.2.2.2.2.2.2.2.2.2.2.2.2.2.2.2.2.2.2.2.2.2.2.2.2.2.2.2.2.2.2.2.2.2.1)
  prs := (h.2.2.2.2.2.2.2.2.2.2.2.2.2.2.2.2.2.2.2.2.2.2.2.2.2.2.2.2.2.2.2.2.2.2.2.2.2.2.2.2.2.2.2.2.2.2.2.2.2.2.2.2.2.2.2.2.2.2.2.2.2.2.2.2.2.1)
  cnt := (h.2.2.2.2.2.2.2.2.2.2.2.2.2.2.2.2.2.2.2.2.2.2.2.2.2.2.2.2.2.2.2.2.2.2.2.2.2.2.2.2.2.2.2.2.2.2.2.2.2.2.2.2.2.2.2.2.2.2.2.2.2.2.2.2.2.2.1)
  blk := (h.2.2.2.2.2.2.2.2.2.2.2.2.2.2.2.2.2.2.2.2.2.2.2.2.2.2.2.2.2.2.2.2.2.2.2.2.2.2.2.2.2.2.2.2.2.2.2.2.2.2.2.2.2.2.2.2.2.2.2.2.2.2.2.2.2.2.2.1)
  fin := (h.2.2.2.2.2.2.2.2.2.2.2.2.2.2.2.2.2.2.2.2.2.2.2.2.2.2.2.2.2.2.2.2.2.2.2.2.2.2.2.2.2.2.2.2.2.2.2.2.2.2.2.2.2.2.2.2.2.2.2.2.2.2.2.2.2.2.2.2.1)
def i_f2 (h : Facts) : Cert (i_g1 h) where
  N := Numerics.N_f2
  lam := Numerics.lam_f2
  E := Numerics.E_f2
  e0 := Numerics.e0_f2
  cw := Numerics.cw_f2
  q1 := Numerics.q1_f2
  Bw := Numerics.Bw_f2
  tt := Numerics.tt_f2
  th := Numerics.th_f2
  Cg := Numerics.Cg_f2
  rho := Numerics.rho_f2
  M := Numerics.M_f2
  NR := Numerics.NR_f2
  NT := Numerics.NT_f2
  NG := Numerics.NG_f2
  nmax := Numerics.nmax_f2
  nl := Numerics.nl_f2
  ro := Numerics.ro_f2
  off := Numerics.off_f2
  an := Numerics.an_f2
  ri := Numerics.ri_f2
  Am := Numerics.Am_f2
  Zd := Numerics.Zd_f2
  ix2 := Numerics.ix2_f2
  nb := Numerics.nb_f2
  pa := Numerics.pa_f2
  pb := Numerics.pb_f2
  g := Numerics.g_f2
  g_ := by intros; (conv_lhs => delta Numerics.g_f2) <;> rfl
  ga := Numerics.ga_f2
  ga_ := by intros; (conv_lhs => delta Numerics.ga_f2) <;> rfl
  gb := Numerics.gb_f2
  gb_ := by intros; (conv_lhs => delta Numerics.gb_f2) <;> rfl
  o := Numerics.o_f2
  om := Numerics.om_f2
  om_ := by intros; (conv_lhs => delta Numerics.om_f2) <;> rfl
  As := Numerics.As_f2
  As_ := by intros; (conv_lhs => delta Numerics.As_f2) <;> rfl
  Ao := Numerics.Ao_f2
  Ao_ := by intros; (conv_lhs => delta Numerics.Ao_f2) <;> rfl
  co := Numerics.co_f2
  co_ := by intros; (conv_lhs => delta Numerics.co_f2) <;> rfl
  mq := Numerics.mq_f2
  mq_ := by intros; (conv_lhs => delta Numerics.mq_f2) <;> rfl
  mF := Numerics.mF_f2
  mF_ := by intros; (conv_lhs => delta Numerics.mF_f2) <;> rfl
  xX2 := Numerics.xX2_f2
  X := Numerics.X_f2
  X_ := by intros; (conv_lhs => delta Numerics.X_f2) <;> rfl
  FX := Numerics.FX_f2
  FX_ := by intros; (conv_lhs => delta Numerics.FX_f2) <;> rfl
  Sm := Numerics.Sm_f2
  Sm_ := by intros; (conv_lhs => delta Numerics.Sm_f2) <;> rfl
  RO := Numerics.RO_f2
  RO_ := by intros; (conv_lhs => delta Numerics.RO_f2) <;> rfl
  chi := Numerics.chi_f2
  ca := Numerics.ca_f2
  ca_ := by intros; (conv_lhs => delta Numerics.ca_f2) <;> rfl
  ec := Numerics.ec_f2
  ec_ := by intros; (conv_lhs => delta Numerics.ec_f2) <;> rfl
  g1 := Numerics.g1_f2
  g1_ := by intros; (conv_lhs => delta Numerics.g1_f2) <;> rfl
  g2 := Numerics.g2_f2
  g2_ := by intros; (conv_lhs => delta Numerics.g2_f2) <;> rfl
  g3 := Numerics.g3_f2
  g3_ := by intros; (conv_lhs => delta Numerics.g3_f2) <;> rfl
  ev1 := Numerics.ev1_f2
  ev1_ := by intros; (conv_lhs => delta Numerics.ev1_f2) <;> rfl
  ev2 := Numerics.ev2_f2
  ev2_ := by intros; (conv_lhs => delta Numerics.ev2_f2) <;> rfl
  ev := Numerics.ev_f2
  ev_ := by intros; (conv_lhs => delta Numerics.ev_f2) <;> rfl
  V2 := Numerics.V2_f2
  V2_ := by intros; (conv_lhs => delta Numerics.V2_f2) <;> rfl
  V := Numerics.V_f2
  V_ := by intros; (conv_lhs => delta Numerics.V_f2) <;> rfl
  Tm := Numerics.Tm_f2
  Tm_ := by intros; (conv_lhs => delta Numerics.Tm_f2) <;> rfl
  ov := Numerics.ov_f2
  ov_ := by intros; (conv_lhs => delta Numerics.ov_f2) <;> rfl
  b1 := Numerics.b1_f2
  b1_ := by intros; (conv_lhs => delta Numerics.b1_f2) <;> rfl
  b2 := Numerics.b2_f2
  b2_ := by intros; (conv_lhs => delta Numerics.b2_f2) <;> rfl
  b3 := Numerics.b3_f2
  b3_ := by intros; (conv_lhs => delta Numerics.b3_f2) <;> rfl
  bb := Numerics.bb_f2
  bb_ := by intros; (conv_lhs => delta Numerics.bb_f2) <;> rfl
  oo := Numerics.oo_f2
  oo_ := by intros; (conv_lhs => delta Numerics.oo_f2) <;> rfl
  r1 := Numerics.r1_f2
  r1_ := by intros; (conv_lhs => delta Numerics.r1_f2) <;> rfl
  r2 := Numerics.r2_f2
  r2_ := by intros; (conv_lhs => delta Numerics.r2_f2) <;> rfl
  r3 := Numerics.r3_f2
  r3_ := by intros; (conv_lhs => delta Numerics.r3_f2) <;> rfl
  r4 := Numerics.r4_f2
  r4_ := by intros; (conv_lhs => delta Numerics.r4_f2) <;> rfl
  r5 := Numerics.r5_f2
  r5_ := by intros; (conv_lhs => delta Numerics.r5_f2) <;> rfl
  Re := Numerics.Re_f2
  Re_ := by intros; (conv_lhs => delta Numerics.Re_f2) <;> rfl
  Z := Numerics.Z_f2
  Z_ := by intros; (conv_lhs => delta Numerics.Z_f2) <;> rfl
  zq := Numerics.zq_f2
  zq_ := by intros; (conv_lhs => delta Numerics.zq_f2) <;> rfl
  G1 := Numerics.G1_f2
  G1_ := by intros; (conv_lhs => delta Numerics.G1_f2) <;> rfl
  XQ := Numerics.XQ_f2
  XQ_ := by intros; (conv_lhs => delta Numerics.XQ_f2) <;> rfl
  Zn := Numerics.Zn_f2
  Zn_ := by intros; (conv_lhs => delta Numerics.Zn_f2) <;> rfl
  B4 := Numerics.B4_f2
  B4_ := by intros; (conv_lhs => delta Numerics.B4_f2) <;> rfl
  B5 := Numerics.B5_f2
  B5_ := by intros; (conv_lhs => delta Numerics.B5_f2) <;> rfl
  wn := Numerics.wn_f2
  wn_ := by intros; (conv_lhs => delta Numerics.wn_f2) <;> rfl
  Be := Numerics.Be_f2
  Be_ := by intros; (conv_lhs => delta Numerics.Be_f2) <;> rfl
  Rb := Numerics.Rb_f2
  Rb_ := by intros; (conv_lhs => delta Numerics.Rb_f2) <;> rfl
  Bb := Numerics.Bb_f2
  Bb_ := by intros; (conv_lhs => delta Numerics.Bb_f2) <;> rfl
  Tb := Numerics.Tb_f2
  Tb_ := by intros; (conv_lhs => delta Numerics.Tb_f2) <;> rfl
  pos := (h.2.2.2.2.2.2.2.2.2.2.2.2.2.2.2.2.2.2.2.2.2.2.2.2.2.2.2.2.2.2.2.2.2.2.2.2.2.2.2.2.2.2.2.2.2.2.2.2.2.2.2.2.2.2.2.2.2.2.2.2.2.2.2.2.2.2.2.2.2.1)
  gard := (h.2.2.2.2.2.2.2.2.2.2.2.2.2.2.2.2.2.2.2.2.2.2.2.2.2.2.2.2.2.2.2.2.2.2.2.2.2.2.2.2.2.2.2.2.2.2.2.2.2.2.2.2.2.2.2.2.2.2.2.2.2.2.2.2.2.2.2.2.2.2.1)
  lay0 := (h.2.2.2.2.2.2.2.2.2.2.2.2.2.2.2.2.2.2.2.2.2.2.2.2.2.2.2.2.2.2.2.2.2.2.2.2.2.2.2.2.2.2.2.2.2.2.2.2.2.2.2.2.2.2.2.2.2.2.2.2.2.2.2.2.2.2.2.2.2.2.2.1)
  lay1 := (h.2.2.2.2.2.2.2.2.2.2.2.2.2.2.2.2.2.2.2.2.2.2.2.2.2.2.2.2.2.2.2.2.2.2.2.2.2.2.2.2.2.2.2.2.2.2.2.2.2.2.2.2.2.2.2.2.2.2.2.2.2.2.2.2.2.2.2.2.2.2.2.2.1)
  lay2 := (h.2.2.2.2.2.2.2.2.2.2.2.2.2.2.2.2.2.2.2.2.2.2.2.2.2.2.2.2.2.2.2.2.2.2.2.2.2.2.2.2.2.2.2.2.2.2.2.2.2.2.2.2.2.2.2.2.2.2.2.2.2.2.2.2.2.2.2.2.2.2.2.2.2.1)
  rad := (h.2.2.2.2.2.2.2.2.2.2.2.2.2.2.2.2.2.2.2.2.2.2.2.2.2.2.2.2.2.2.2.2.2.2.2.2.2.2.2.2.2.2.2.2.2.2.2.2.2.2.2.2.2.2.2.2.2.2.2.2.2.2.2.2.2.2.2.2.2.2.2.2.2.2.1)
  sub := (h.2.2.2.2.2.2.2.2.2.2.2.2.2.2.2.2.2.2.2.2.2.2.2.2.2.2.2.2.2.2.2.2.2.2.2.2.2.2.2.2.2.2.2.2.2.2.2.2.2.2.2.2.2.2.2.2.2.2.2.2.2.2.2.2.2.2.2.2.2.2.2.2.2.2.2.1)
  sig := (h.2.2.2.2.2.2.2.2.2.2.2.2.2.2.2.2.2.2.2.2.2.2.2.2.2.2.2.2.2.2.2.2.2.2.2.2.2.2.2.2.2.2.2.2.2.2.2.2.2.2.2.2.2.2.2.2.2.2.2.2.2.2.2.2.2.2.2.2.2.2.2.2.2.2.2.2.1)
  tail := (h.2.2.2.2.2.2.2.2.2.2.2.2.2.2.2.2.2.2.2.2.2.2.2.2.2.2.2.2.2.2.2.2.2.2.2.2.2.2.2.2.2.2.2.2.2.2.2.2.2.2.2.2.2.2.2.2.2.2.2.2.2.2.2.2.2.2.2.2.2.2.2.2.2.2.2.2.2.1)
  zpsd := (h.2.2.2.2.2.2.2.2.2.2.2.2.2.2.2.2.2.2.2.2.2.2.2.2.2.2.2.2.2.2.2.2.2.2.2.2.2.2.2.2.2.2.2.2.2.2.2.2.2.2.2.2.2.2.2.2.2.2.2.2.2.2.2.2.2.2.2.2.2.2.2.2.2.2.2.2.2.2.1)
  zqp := (h.2.2.2.2.2.2.2.2.2.2.2.2.2.2.2.2.2.2.2.2.2.2.2.2.2.2.2.2.2.2.2.2.2.2.2.2.2.2.2.2.2.2.2.2.2.2.2.2.2.2.2.2.2.2.2.2.2.2.2.2.2.2.2.2.2.2.2.2.2.2.2.2.2.2.2.2.2.2.2.1)
  qpsd := (h.2.2.2.2.2.2.2.2.2.2.2.2.2.2.2.2.2.2.2.2.2.2.2.2.2.2.2.2.2.2.2.2.2.2.2.2.2.2.2.2.2.2.2.2.2.2.2.2.2.2.2.2.2.2.2.2.2.2.2.2.2.2.2.2.2.2.2.2.2.2.2.2.2.2.2.2.2.2.2.2.1)
  prs := (h.2.2.2.2.2.2.2.2.2.2.2.2.2.2.2.2.2.2.2.2.2.2.2.2.2.2.2.2.2.2.2.2.2.2.2.2.2.2.2.2.2.2.2.2.2.2.2.2.2.2.2.2.2.2.2.2.2.2.2.2.2.2.2.2.2.2.2.2.2.2.2.2.2.2.2.2.2.2.2.2.2.1)
  cnt := (h.2.2.2.2.2.2.2.2.2.2.2.2.2.2.2.2.2.2.2.2.2.2.2.2.2.2.2.2.2.2.2.2.2.2.2.2.2.2.2.2.2.2.2.2.2.2.2.2.2.2.2.2.2.2.2.2.2.2.2.2.2.2.2.2.2.2.2.2.2.2.2.2.2.2.2.2.2.2.2.2.2.2.1)
  blk := (h.2.2.2.2.2.2.2.2.2.2.2.2.2.2.2.2.2.2.2.2.2.2.2.2.2.2.2.2.2.2.2.2.2.2.2.2.2.2.2.2.2.2.2.2.2.2.2.2.2.2.2.2.2.2.2.2.2.2.2.2.2.2.2.2.2.2.2.2.2.2.2.2.2.2.2.2.2.2.2.2.2.2.2.1)
  fin := (h.2.2.2.2.2.2.2.2.2.2.2.2.2.2.2.2.2.2.2.2.2.2.2.2.2.2.2.2.2.2.2.2.2.2.2.2.2.2.2.2.2.2.2.2.2.2.2.2.2.2.2.2.2.2.2.2.2.2.2.2.2.2.2.2.2.2.2.2.2.2.2.2.2.2.2.2.2.2.2.2.2.2.2.2.1)
def i_f3 (h : Facts) : Cert (i_g1 h) where
  N := Numerics.N_f3
  lam := Numerics.lam_f3
  E := Numerics.E_f3
  e0 := Numerics.e0_f3
  cw := Numerics.cw_f3
  q1 := Numerics.q1_f3
  Bw := Numerics.Bw_f3
  tt := Numerics.tt_f3
  th := Numerics.th_f3
  Cg := Numerics.Cg_f3
  rho := Numerics.rho_f3
  M := Numerics.M_f3
  NR := Numerics.NR_f3
  NT := Numerics.NT_f3
  NG := Numerics.NG_f3
  nmax := Numerics.nmax_f3
  nl := Numerics.nl_f3
  ro := Numerics.ro_f3
  off := Numerics.off_f3
  an := Numerics.an_f3
  ri := Numerics.ri_f3
  Am := Numerics.Am_f3
  Zd := Numerics.Zd_f3
  ix2 := Numerics.ix2_f3
  nb := Numerics.nb_f3
  pa := Numerics.pa_f3
  pb := Numerics.pb_f3
  g := Numerics.g_f3
  g_ := by intros; (conv_lhs => delta Numerics.g_f3) <;> rfl
  ga := Numerics.ga_f3
  ga_ := by intros; (conv_lhs => delta Numerics.ga_f3) <;> rfl
  gb := Numerics.gb_f3
  gb_ := by intros; (conv_lhs => delta Numerics.gb_f3) <;> rfl
  o := Numerics.o_f3
  om := Numerics.om_f3
  om_ := by intros; (conv_lhs => delta Numerics.om_f3) <;> rfl
  As := Numerics.As_f3
  As_ := by intros; (conv_lhs => delta Numerics.As_f3) <;> rfl
  Ao := Numerics.Ao_f3
  Ao_ := by intros; (conv_lhs => delta Numerics.Ao_f3) <;> rfl
  co := Numerics.co_f3
  co_ := by intros; (conv_lhs => delta Numerics.co_f3) <;> rfl
  mq := Numerics.mq_f3
  mq_ := by intros; (conv_lhs => delta Numerics.mq_f3) <;> rfl
  mF := Numerics.mF_f3
  mF_ := by intros; (conv_lhs => delta Numerics.mF_f3) <;> rfl
  xX2 := Numerics.xX2_f3
  X := Numerics.X_f3
  X_ := by intros; (conv_lhs => delta Numerics.X_f3) <;> rfl
  FX := Numerics.FX_f3
  FX_ := by intros; (conv_lhs => delta Numerics.FX_f3) <;> rfl
  Sm := Numerics.Sm_f3
  Sm_ := by intros; (conv_lhs => delta Numerics.Sm_f3) <;> rfl
  RO := Numerics.RO_f3
  RO_ := by intros; (conv_lhs => delta Numerics.RO_f3) <;> rfl
  chi := Numerics.chi_f3
  ca := Numerics.ca_f3
  ca_ := by intros; (conv_lhs => delta Numerics.ca_f3) <;> rfl
  ec := Numerics.ec_f3
  ec_ := by intros; (conv_lhs => delta Numerics.ec_f3) <;> rfl
  g1 := Numerics.g1_f3
  g1_ := by intros; (conv_lhs => delta Numerics.g1_f3) <;> rfl
  g2 := Numerics.g2_f3
  g2_ := by intros; (conv_lhs => delta Numerics.g2_f3) <;> rfl
  g3 := Numerics.g3_f3
  g3_ := by intros; (conv_lhs => delta Numerics.g3_f3) <;> rfl
  ev1 := Numerics.ev1_f3
  ev1_ := by intros; (conv_lhs => delta Numerics.ev1_f3) <;> rfl
  ev2 := Numerics.ev2_f3
  ev2_ := by intros; (conv_lhs => delta Numerics.ev2_f3) <;> rfl
  ev := Numerics.ev_f3
  ev_ := by intros; (conv_lhs => delta Numerics.ev_f3) <;> rfl
  V2 := Numerics.V2_f3
  V2_ := by intros; (conv_lhs => delta Numerics.V2_f3) <;> rfl
  V := Numerics.V_f3
  V_ := by intros; (conv_lhs => delta Numerics.V_f3) <;> rfl
  Tm := Numerics.Tm_f3
  Tm_ := by intros; (conv_lhs => delta Numerics.Tm_f3) <;> rfl
  ov := Numerics.ov_f3
  ov_ := by intros; (conv_lhs => delta Numerics.ov_f3) <;> rfl
  b1 := Numerics.b1_f3
  b1_ := by intros; (conv_lhs => delta Numerics.b1_f3) <;> rfl
  b2 := Numerics.b2_f3
  b2_ := by intros; (conv_lhs => delta Numerics.b2_f3) <;> rfl
  b3 := Numerics.b3_f3
  b3_ := by intros; (conv_lhs => delta Numerics.b3_f3) <;> rfl
  bb := Numerics.bb_f3
  bb_ := by intros; (conv_lhs => delta Numerics.bb_f3) <;> rfl
  oo := Numerics.oo_f3
  oo_ := by intros; (conv_lhs => delta Numerics.oo_f3) <;> rfl
  r1 := Numerics.r1_f3
  r1_ := by intros; (conv_lhs => delta Numerics.r1_f3) <;> rfl
  r2 := Numerics.r2_f3
  r2_ := by intros; (conv_lhs => delta Numerics.r2_f3) <;> rfl
  r3 := Numerics.r3_f3
  r3_ := by intros; (conv_lhs => delta Numerics.r3_f3) <;> rfl
  r4 := Numerics.r4_f3
  r4_ := by intros; (conv_lhs => delta Numerics.r4_f3) <;> rfl
  r5 := Numerics.r5_f3
  r5_ := by intros; (conv_lhs => delta Numerics.r5_f3) <;> rfl
  Re := Numerics.Re_f3
  Re_ := by intros; (conv_lhs => delta Numerics.Re_f3) <;> rfl
  Z := Numerics.Z_f3
  Z_ := by intros; (conv_lhs => delta Numerics.Z_f3) <;> rfl
  zq := Numerics.zq_f3
  zq_ := by intros; (conv_lhs => delta Numerics.zq_f3) <;> rfl
  G1 := Numerics.G1_f3
  G1_ := by intros; (conv_lhs => delta Numerics.G1_f3) <;> rfl
  XQ := Numerics.XQ_f3
  XQ_ := by intros; (conv_lhs => delta Numerics.XQ_f3) <;> rfl
  Zn := Numerics.Zn_f3
  Zn_ := by intros; (conv_lhs => delta Numerics.Zn_f3) <;> rfl
  B4 := Numerics.B4_f3
  B4_ := by intros; (conv_lhs => delta Numerics.B4_f3) <;> rfl
  B5 := Numerics.B5_f3
  B5_ := by intros; (conv_lhs => delta Numerics.B5_f3) <;> rfl
  wn := Numerics.wn_f3
  wn_ := by intros; (conv_lhs => delta Numerics.wn_f3) <;> rfl
  Be := Numerics.Be_f3
  Be_ := by intros; (conv_lhs => delta Numerics.Be_f3) <;> rfl
  Rb := Numerics.Rb_f3
  Rb_ := by intros; (conv_lhs => delta Numerics.Rb_f3) <;> rfl
  Bb := Numerics.Bb_f3
  Bb_ := by intros; (conv_lhs => delta Numerics.Bb_f3) <;> rfl
  Tb := Numerics.Tb_f3
  Tb_ := by intros; (conv_lhs => delta Numerics.Tb_f3) <;> rfl
  pos := (h.2.2.2.2.2.2.2.2.2.2.2.2.2.2.2.2.2.2.2.2.2.2.2.2.2.2.2.2.2.2.2.2.2.2.2.2.2.2.2.2.2.2.2.2.2.2.2.2.2.2.2.2.2.2.2.2.2.2.2.2.2.2.2.2.2.2.2.2.2.2.2.2.2.2.2.2.2.2.2.2.2.2.2.2.2.1)
  gard := (h.2.2.2.2.2.2.2.2.2.2.2.2.2.2.2.2.2.2.2.2.2.2.2.2.2.2.2.2.2.2.2.2.2.2.2.2.2.2.2.2.2.2.2.2.2.2.2.2.2.2.2.2.2.2.2.2.2.2.2.2.2.2.2.2.2.2.2.2.2.2.2.2.2.2.2.2.2.2.2.2.2.2.2.2.2.2.1)
  lay0 := (h.2.2.2.2.2.2.2.2.2.2.2.2.2.2.2.2.2.2.2.2.2.2.2.2.2.2.2.2.2.2.2.2.2.2.2.2.2.2.2.2.2.2.2.2.2.2.2.2.2.2.2.2.2.2.2.2.2.2.2.2.2.2.2.2.2.2.2.2.2.2.2.2.2.2.2.2.2.2.2.2.2.2.2.2.2.2.2.1)
  lay1 := (h.2.2.2.2.2.2.2.2.2.2.2.2.2.2.2.2.2.2.2.2.2.2.2.2.2.2.2.2.2.2.2.2.2.2.2.2.2.2.2.2.2.2.2.2.2.2.2.2.2.2.2.2.2.2.2.2.2.2.2.2.2.2.2.2.2.2.2.2.2.2.2.2.2.2.2.2.2.2.2.2.2.2.2.2.2.2.2.2.1)
  lay2 := (h.2.2.2.2.2.2.2.2.2.2.2.2.2.2.2.2.2.2.2.2.2.2.2.2.2.2.2.2.2.2.2.2.2.2.2.2.2.2.2.2.2.2.2.2.2.2.2.2.2.2.2.2.2.2.2.2.2.2.2.2.2.2.2.2.2.2.2.2.2.2.2.2.2.2.2.2.2.2.2.2.2.2.2.2.2.2.2.2.2.1)
  rad := (h.2.2.2.2.2.2.2.2.2.2.2.2.2.2.2.2.2.2.2.2.2.2.2.2.2.2.2.2.2.2.2.2.2.2.2.2.2.2.2.2.2.2.2.2.2.2.2.2.2.2.2.2.2.2.2.2.2.2.2.2.2.2.2.2.2.2.2.2.2.2.2.2.2.2.2.2.2.2.2.2.2.2.2.2.2.2.2.2.2.2.1)
  sub := (h.2.2.2.2.2.2.2.2.2.2.2.2.2.2.2.2.2.2.2.2.2.2.2.2.2.2.2.2.2.2.2.2.2.2.2.2.2.2.2.2.2.2.2.2.2.2.2.2.2.2.2.2.2.2.2.2.2.2.2.2.2.2.2.2.2.2.2.2.2.2.2.2.2.2.2.2.2.2.2.2.2.2.2.2.2.2.2.2.2.2.2.1)
  sig := (h.2.2.2.2.2.2.2.2.2.2.2.2.2.2.2.2.2.2.2.2.2.2.2.2.2.2.2.2.2.2.2.2.2.2.2.2.2.2.2.2.2.2.2.2.2.2.2.2.2.2.2.2.2.2.2.2.2.2.2.2.2.2.2.2.2.2.2.2.2.2.2.2.2.2.2.2.2.2.2.2.2.2.2.2.2.2.2.2.2.2.2.2.1)
  tail := (h.2.2.2.2.2.2.2.2.2.2.2.2.2.2.2.2.2.2.2.2.2.2.2.2.2.2.2.2.2.2.2.2.2.2.2.2.2.2.2.2.2.2.2.2.2.2.2.2.2.2.2.2.2.2.2.2.2.2.2.2.2.2.2.2.2.2.2.2.2.2.2.2.2.2.2.2.2.2.2.2.2.2.2.2.2.2.2.2.2.2.2.2.2.1)
  zpsd := (h.2.2.2.2.2.2.2.2.2.2.2.2.2.2.2.2.2.2.2.2.2.2.2.2.2.2.2.2.2.2.2.2.2.2.2.2.2.2.2.2.2.2.2.2.2.2.2.2.2.2.2.2.2.2.2.2.2.2.2.2.2.2.2.2.2.2.2.2.2.2.2.2.2.2.2.2.2.2.2.2.2.2.2.2.2.2.2.2.2.2.2.2.2.2.1)
  zqp := (h.2.2.2.2.2.2.2.2.2.2.2.2.2.2.2.2.2.2.2.2.2.2.2.2.2.2.2.2.2.2.2.2.2.2.2.2.2.2.2.2.2.2.2.2.2.2.2.2.2.2.2.2.2.2.2.2.2.2.2.2.2.2.2.2.2.2.2.2.2.2.2.2.2.2.2.2.2.2.2.2.2.2.2.2.2.2.2.2.2.2.2.2.2.2.2.1)
  qpsd := (h.2.2.2.2.2.2.2.2.2.2.2.2.2.2.2.2.2.2.2.2.2.2.2.2.2.2.2.2.2.2.2.2.2.2.2.2.2.2.2.2.2.2.2.2.2.2.2.2.2.2.2.2.2.2.2.2.2.2.2.2.2.2.2.2.2.2.2.2.2.2.2.2.2.2.2.2.2.2.2.2.2.2.2.2.2.2.2.2.2.2.2.2.2.2.2.2.1)
  prs := (h.2.2.2.2.2.2.2.2.2.2.2.2.2.2.2.2.2.2.2.2.2.2.2.2.2.2.2.2.2.2.2.2.2.2.2.2.2.2.2.2.2.2.2.2.2.2.2.2.2.2.2.2.2.2.2.2.2.2.2.2.2.2.2.2.2.2.2.2.2.2.2.2.2.2.2.2.2.2.2.2.2.2.2.2.2.2.2.2.2.2.2.2.2.2.2.2.2.1)
  cnt := (h.2.2.2.2.2.2.2.2.2.2.2.2.2.2.2.2.2.2.2.2.2.2.2.2.2.2.2.2.2.2.2.2.2.2.2.2.2.2.2.2.2.2.2.2.2.2.2.2.2.2.2.2.2.2.2.2.2.2.2.2.2.2.2.2.2.2.2.2.2.2.2.2.2.2.2.2.2.2.2.2.2.2.2.2.2.2.2.2.2.2.2.2.2.2.2.2.2.2.1)
  blk := (h.2.2.2.2.2.2.2.2.2.2.2.2.2.2.2.2.2.2.2.2.2.2.2.2.2.2.2.2.2.2.2.2.2.2.2.2.2.2.2.2.2.2.2.2.2.2.2.2.2.2.2.2.2.2.2.2.2.2.2.2.2.2.2.2.2.2.2.2.2.2.2.2.2.2.2.2.2.2.2.2.2.2.2.2.2.2.2.2.2.2.2.2.2.2.2.2.2.2.2.1)
  fin := (h.2.2.2.2.2.2.2.2.2.2.2.2.2.2.2.2.2.2.2.2.2.2.2.2.2.2.2.2.2.2.2.2.2.2.2.2.2.2.2.2.2.2.2.2.2.2.2.2.2.2.2.2.2.2.2.2.2.2.2.2.2.2.2.2.2.2.2.2.2.2.2.2.2.2.2.2.2.2.2.2.2.2.2.2.2.2.2.2.2.2.2.2.2.2.2.2.2.2.2.2.1)
def i_f4 (h : Facts) : Cert (i_g1 h) where
  N := Numerics.N_f4
  lam := Numerics.lam_f4
  E := Numerics.E_f4
  e0 := Numerics.e0_f4
  cw := Numerics.cw_f4
  q1 := Numerics.q1_f4
  Bw := Numerics.Bw_f4
  tt := Numerics.tt_f4
  th := Numerics.th_f4
  Cg := Numerics.Cg_f4
  rho := Numerics.rho_f4
  M := Numerics.M_f4
  NR := Numerics.NR_f4
  NT := Numerics.NT_f4
  NG := Numerics.NG_f4
  nmax := Numerics.nmax_f4
  nl := Numerics.nl_f4
  ro := Numerics.ro_f4
  off := Numerics.off_f4
  an := Numerics.an_f4
  ri := Numerics.ri_f4
  Am := Numerics.Am_f4
  Zd := Numerics.Zd_f4
  ix2 := Numerics.ix2_f4
  nb := Numerics.nb_f4
  pa := Numerics.pa_f4
  pb := Numerics.pb_f4
  g := Numerics.g_f4
  g_ := by intros; (conv_lhs => delta Numerics.g_f4) <;> rfl
  ga := Numerics.ga_f4
  ga_ := by intros; (conv_lhs => delta Numerics.ga_f4) <;> rfl
  gb := Numerics.gb_f4
  gb_ := by intros; (conv_lhs => delta Numerics.gb_f4) <;> rfl
  o := Numerics.o_f4
  om := Numerics.om_f4
  om_ := by intros; (conv_lhs => delta Numerics.om_f4) <;> rfl
  As := Numerics.As_f4
  As_ := by intros; (conv_lhs => delta Numerics.As_f4) <;> rfl
  Ao := Numerics.Ao_f4
  Ao_ := by intros; (conv_lhs => delta Numerics.Ao_f4) <;> rfl
  co := Numerics.co_f4
  co_ := by intros; (conv_lhs => delta Numerics.co_f4) <;> rfl
  mq := Numerics.mq_f4
  mq_ := by intros; (conv_lhs => delta Numerics.mq_f4) <;> rfl
  mF := Numerics.mF_f4
  mF_ := by intros; (conv_lhs => delta Numerics.mF_f4) <;> rfl
  xX2 := Numerics.xX2_f4
  X := Numerics.X_f4
  X_ := by intros; (conv_lhs => delta Numerics.X_f4) <;> rfl
  FX := Numerics.FX_f4
  FX_ := by intros; (conv_lhs => delta Numerics.FX_f4) <;> rfl
  Sm := Numerics.Sm_f4
  Sm_ := by intros; (conv_lhs => delta Numerics.Sm_f4) <;> rfl
  RO := Numerics.RO_f4
  RO_ := by intros; (conv_lhs => delta Numerics.RO_f4) <;> rfl
  chi := Numerics.chi_f4
  ca := Numerics.ca_f4
  ca_ := by intros; (conv_lhs => delta Numerics.ca_f4) <;> rfl
  ec := Numerics.ec_f4
  ec_ := by intros; (conv_lhs => delta Numerics.ec_f4) <;> rfl
  g1 := Numerics.g1_f4
  g1_ := by intros; (conv_lhs => delta Numerics.g1_f4) <;> rfl
  g2 := Numerics.g2_f4
  g2_ := by intros; (conv_lhs => delta Numerics.g2_f4) <;> rfl
  g3 := Numerics.g3_f4
  g3_ := by intros; (conv_lhs => delta Numerics.g3_f4) <;> rfl
  ev1 := Numerics.ev1_f4
  ev1_ := by intros; (conv_lhs => delta Numerics.ev1_f4) <;> rfl
  ev2 := Numerics.ev2_f4
  ev2_ := by intros; (conv_lhs => delta Numerics.ev2_f4) <;> rfl
  ev := Numerics.ev_f4
  ev_ := by intros; (conv_lhs => delta Numerics.ev_f4) <;> rfl
  V2 := Numerics.V2_f4
  V2_ := by intros; (conv_lhs => delta Numerics.V2_f4) <;> rfl
  V := Numerics.V_f4
  V_ := by intros; (conv_lhs => delta Numerics.V_f4) <;> rfl
  Tm := Numerics.Tm_f4
  Tm_ := by intros; (conv_lhs => delta Numerics.Tm_f4) <;> rfl
  ov := Numerics.ov_f4
  ov_ := by intros; (conv_lhs => delta Numerics.ov_f4) <;> rfl
  b1 := Numerics.b1_f4
  b1_ := by intros; (conv_lhs => delta Numerics.b1_f4) <;> rfl
  b2 := Numerics.b2_f4
  b2_ := by intros; (conv_lhs => delta Numerics.b2_f4) <;> rfl
  b3 := Numerics.b3_f4
  b3_ := by intros; (conv_lhs => delta Numerics.b3_f4) <;> rfl
  bb := Numerics.bb_f4
  bb_ := by intros; (conv_lhs => delta Numerics.bb_f4) <;> rfl
  oo := Numerics.oo_f4
  oo_ := by intros; (conv_lhs => delta Numerics.oo_f4) <;> rfl
  r1 := Numerics.r1_f4
  r1_ := by intros; (conv_lhs => delta Numerics.r1_f4) <;> rfl
  r2 := Numerics.r2_f4
  r2_ := by intros; (conv_lhs => delta Numerics.r2_f4) <;> rfl
  r3 := Numerics.r3_f4
  r3_ := by intros; (conv_lhs => delta Numerics.r3_f4) <;> rfl
  r4 := Numerics.r4_f4
  r4_ := by intros; (conv_lhs => delta Numerics.r4_f4) <;> rfl
  r5 := Numerics.r5_f4
  r5_ := by intros; (conv_lhs => delta Numerics.r5_f4) <;> rfl
  Re := Numerics.Re_f4
  Re_ := by intros; (conv_lhs => delta Numerics.Re_f4) <;> rfl
  Z := Numerics.Z_f4
  Z_ := by intros; (conv_lhs => delta Numerics.Z_f4) <;> rfl
  zq := Numerics.zq_f4
  zq_ := by intros; (conv_lhs => delta Numerics.zq_f4) <;> rfl
  G1 := Numerics.G1_f4
  G1_ := by intros; (conv_lhs => delta Numerics.G1_f4) <;> rfl
  XQ := Numerics.XQ_f4
  XQ_ := by intros; (conv_lhs => delta Numerics.XQ_f4) <;> rfl
  Zn := Numerics.Zn_f4
  Zn_ := by intros; (conv_lhs => delta Numerics.Zn_f4) <;> rfl
  B4 := Numerics.B4_f4
  B4_ := by intros; (conv_lhs => delta Numerics.B4_f4) <;> rfl
  B5 := Numerics.B5_f4
  B5_ := by intros; (conv_lhs => delta Numerics.B5_f4) <;> rfl
  wn := Numerics.wn_f4
  wn_ := by intros; (conv_lhs => delta Numerics.wn_f4) <;> rfl
  Be := Numerics.Be_f4
  Be_ := by intros; (conv_lhs => delta Numerics.Be_f4) <;> rfl
  Rb := Numerics.Rb_f4
  Rb_ := by intros; (conv_lhs => delta Numerics.Rb_f4) <;> rfl
  Bb := Numerics.Bb_f4
  Bb_ := by intros; (conv_lhs => delta Numerics.Bb_f4) <;> rfl
  Tb := Numerics.Tb_f4
  Tb_ := by intros; (conv_lhs => delta Numerics.Tb_f4) <;> rfl
  pos := (h.2.2.2.2.2.2.2.2.2.2.2.2.2.2.2.2.2.2.2.2.2.2.2.2.2.2.2.2.2.2.2.2.2.2.2.2.2.2.2.2.2.2.2.2.2.2.2.2.2.2.2.2.2.2.2.2.2.2.2.2.2.2.2.2.2.2.2.2.2.2.2.2.2.2.2.2.2.2.2.2.2.2.2.2.2.2.2.2.2.2.2.2.2.2.2.2.2.2.2.2.2.1)
  gard := (h.2.2.2.2.2.2.2.2.2.2.2.2.2.2.2.2.2.2.2.2.2.2.2.2.2.2.2.2.2.2.2.2.2.2.2.2.2.2.2.2.2.2.2.2.2.2.2.2.2.2.2.2.2.2.2.2.2.2.2.2.2.2.2.2.2.2.2.2.2.2.2.2.2.2.2.2.2.2.2.2.2.2.2.2.2.2.2.2.2.2.2.2.2.2.2.2.2.2.2.2.2.2.1)
  lay0 := (h.2.2.2.2.2.2.2.2.2.2.2.2.2.2.2.2.2.2.2.2.2.2.2.2.2.2.2.2.2.2.2.2.2.2.2.2.2.2.2.2.2.2.2.2.2.2.2.2.2.2.2.2.2.2.2.2.2.2.2.2.2.2.2.2.2.2.2.2.2.2.2.2.2.2.2.2.2.2.2.2.2.2.2.2.2.2.2.2.2.2.2.2.2.2.2.2.2.2.2.2.2.2.2.1)
  lay1 := (h.2.2.2.2.2.2.2.2.2.2.2.2.2.2.2.2.2.2.2.2.2.2.2.2.2.2.2.2.2.2.2.2.2.2.2.2.2.2.2.2.2.2.2.2.2.2.2.2.2.2.2.2.2.2.2.2.2.2.2.2.2.2.2.2.2.2.2.2.2.2.2.2.2.2.2.2.2.2.2.2.2.2.2.2.2.2.2.2.2.2.2.2.2.2.2.2.2.2.2.2.2.2.2.2.1)
  lay2 := (h.2.2.2.2.2.2.2.2.2.2.2.2.2.2.2.2.2.2.2.2.2.2.2.2.2.2.2.2.2.2.2.2.2.2.2.2.2.2.2.2.2.2.2.2.2.2.2.2.2.2.2.2.2.2.2.2.2.2.2.2.2.2.2.2.2.2.2.2.2.2.2.2.2.2.2.2.2.2.2.2.2.2.2.2.2.2.2.2.2.2.2.2.2.2.2.2.2.2.2.2.2.2.2.2.2.1)
  rad := (h.2.2.2.2.2.2.2.2.2.2.2.2.2.2.2.2.2.2.2.2.2.2.2.2.2.2.2.2.2.2.2.2.2.2.2.2.2.2.2.2.2.2.2.2.2.2.2.2.2.2.2.2.2.2.2.2.2.2.2.2.2.2.2.2.2.2.2.2.2.2.2.2.2.2.2.2.2.2.2.2.2.2.2.2.2.2.2.2.2.2.2.2.2.2.2.2.2.2.2.2.2.2.2.2.2.2.1)
  sub := (h.2.2.2.2.2.2.2.2.2.2.2.2.2.2.2.2.2.2.2.2.2.2.2.2.2.2.2.2.2.2.2.2.2.2.2.2.2.2.2.2.2.2.2.2.2.2.2.2.2.2.2.2.2.2.2.2.2.2.2.2.2.2.2.2.2.2.2.2.2.2.2.2.2.2.2.2.2.2.2.2.2.2.2.2.2.2.2.2.2.2.2.2.2.2.2.2.2.2.2.2.2.2.2.2.2.2.2.1)
  sig := (h.2.2.2.2.2.2.2.2.2.2.2.2.2.2.2.2.2.2.2.2.2.2.2.2.2.2.2.2.2.2.2.2.2.2.2.2.2.2.2.2.2.2.2.2.2.2.2.2.2.2.2.2.2.2.2.2.2.2.2.2.2.2.2.2.2.2.2.2.2.2.2.2.2.2.2.2.2.2.2.2.2.2.2.2.2.2.2.2.2.2.2.2.2.2.2.2.2.2.2.2.2.2.2.2.2.2.2.2.1)
  tail := (h.2.2.2.2.2.2.2.2.2.2.2.2.2.2.2.2.2.2.2.2.2.2.2.2.2.2.2.2.2.2.2.2.2.2.2.2.2.2.2.2.2.2.2.2.2.2.2.2.2.2.2.2.2.2.2.2.2.2.2.2.2.2.2.2.2.2.2.2.2.2.2.2.2.2.2.2.2.2.2.2.2.2.2.2.2.2.2.2.2.2.2.2.2.2.2.2.2.2.2.2.2.2.2.2.2.2.2.2.2.1)
  zpsd := (h.2.2.2.2.2.2.2.2.2.2.2.2.2.2.2.2.2.2.2.2.2.2.2.2.2.2.2.2.2.2.2.2.2.2.2.2.2.2.2.2.2.2.2.2.2.2.2.2.2.2.2.2.2.2.2.2.2.2.2.2.2.2.2.2.2.2.2.2.2.2.2.2.2.2.2.2.2.2.2.2.2.2.2.2.2.2.2.2.2.2.2.2.2.2.2.2.2.2.2.2.2.2.2.2.2.2.2.2.2.2.1)
  zqp := (h.2.2.2.2.2.2.2.2.2.2.2.2.2.2.2.2.2.2.2.2.2.2.2.2.2.2.2.2.2.2.2.2.2.2.2.2.2.2.2.2.2.2.2.2.2.2.2.2.2.2.2.2.2.2.2.2.2.2.2.2.2.2.2.2.2.2.2.2.2.2.2.2.2.2.2.2.2.2.2.2.2.2.2.2.2.2.2.2.2.2.2.2.2.2.2.2.2.2.2.2.2.2.2.2.2.2.2.2.2.2.2.1)
  qpsd := (h.2.2.2.2.2.2.2.2.2.2.2.2.2.2.2.2.2.2.2.2.2.2.2.2.2.2.2.2.2.2.2.2.2.2.2.2.2.2.2.2.2.2.2.2.2.2.2.2.2.2.2.2.2.2.2.2.2.2.2.2.2.2.2.2.2.2.2.2.2.2.2.2.2.2.2.2.2.2.2.2.2.2.2.2.2.2.2.2.2.2.2.2.2.2.2.2.2.2.2.2.2.2.2.2.2.2.2.2.2.2.2.2.1)
  prs := (h.2.2.2.2.2.2.2.2.2.2.2.2.2.2.2.2.2.2.2.2.2.2.2.2.2.2.2.2.2.2.2.2.2.2.2.2.2.2.2.2.2.2.2.2.2.2.2.2.2.2.2.2.2.2.2.2.2.2.2.2.2.2.2.2.2.2.2.2.2.2.2.2.2.2.2.2.2.2.2.2.2.2.2.2.2.2.2.2.2.2.2.2.2.2.2.2.2.2.2.2.2.2.2.2.2.2.2.2.2.2.2.2.2.1)
  cnt := (h.2.2.2.2.2.2.2.2.2.2.2.2.2.2.2.2.2.2.2.2.2.2.2.2.2.2.2.2.2.2.2.2.2.2.2.2.2.2.2.2.2.2.2.2.2.2.2.2.2.2.2.2.2.2.2.2.2.2.2.2.2.2.2.2.2.2.2.2.2.2.2.2.2.2.2.2.2.2.2.2.2.2.2.2.2.2.2.2.2.2.2.2.2.2.2.2.2.2.2.2.2.2.2.2.2.2.2.2.2.2.2.2.2.2.1)
  blk := (h.2.2.2.2.2.2.2.2.2.2.2.2.2.2.2.2.2.2.2.2.2.2.2.2.2.2.2.2.2.2.2.2.2.2.2.2.2.2.2.2.2.2.2.2.2.2.2.2.2.2.2.2.2.2.2.2.2.2.2.2.2.2.2.2.2.2.2.2.2.2.2.2.2.2.2.2.2.2.2.2.2.2.2.2.2.2.2.2.2.2.2.2.2.2.2.2.2.2.2.2.2.2.2.2.2.2.2.2.2.2.2.2.2.2.2.1)
  fin := (h.2.2.2.2.2.2.2.2.2.2.2.2.2.2.2.2.2.2.2.2.2.2.2.2.2.2.2.2.2.2.2.2.2.2.2.2.2.2.2.2.2.2.2.2.2.2.2.2.2.2.2.2.2.2.2.2.2.2.2.2.2.2.2.2.2.2.2.2.2.2.2.2.2.2.2.2.2.2.2.2.2.2.2.2.2.2.2.2.2.2.2.2.2.2.2.2.2.2.2.2.2.2.2.2.2.2.2.2.2.2.2.2.2.2.2.2.1)
def i_f5 (h : Facts) : Cert (i_g1 h) where
  N := Numerics.N_f5
  lam := Numerics.lam_f5
  E := Numerics.E_f5
  e0 := Numerics.e0_f5
  cw := Numerics.cw_f5
  q1 := Numerics.q1_f5
  Bw := Numerics.Bw_f5
  tt := Numerics.tt_f5
  th := Numerics.th_f5
  Cg := Numerics.Cg_f5
  rho := Numerics.rho_f5
  M := Numerics.M_f5
  NR := Numerics.NR_f5
  NT := Numerics.NT_f5
  NG := Numerics.NG_f5
  nmax := Numerics.nmax_f5
  nl := Numerics.nl_f5
  ro := Numerics.ro_f5
  off := Numerics.off_f5
  an := Numerics.an_f5
  ri := Numerics.ri_f5
  Am := Numerics.Am_f5
  Zd := Numerics.Zd_f5
  ix2 := Numerics.ix2_f5
  nb := Numerics.nb_f5
  pa := Numerics.pa_f5
  pb := Numerics.pb_f5
  g := Numerics.g_f5
  g_ := by intros; (conv_lhs => delta Numerics.g_f5) <;> rfl
  ga := Numerics.ga_f5
  ga_ := by intros; (conv_lhs => delta Numerics.ga_f5) <;> rfl
  gb := Numerics.gb_f5
  gb_ := by intros; (conv_lhs => delta Numerics.gb_f5) <;> rfl
  o := Numerics.o_f5
  om := Numerics.om_f5
  om_ := by intros; (conv_lhs => delta Numerics.om_f5) <;> rfl
  As := Numerics.As_f5
  As_ := by intros; (conv_lhs => delta Numerics.As_f5) <;> rfl
  Ao := Numerics.Ao_f5
  Ao_ := by intros; (conv_lhs => delta Numerics.Ao_f5) <;> rfl
  co := Numerics.co_f5
  co_ := by intros; (conv_lhs => delta Numerics.co_f5) <;> rfl
  mq := Numerics.mq_f5
  mq_ := by intros; (conv_lhs => delta Numerics.mq_f5) <;> rfl
  mF := Numerics.mF_f5
  mF_ := by intros; (conv_lhs => delta Numerics.mF_f5) <;> rfl
  xX2 := Numerics.xX2_f5
  X := Numerics.X_f5
  X_ := by intros; (conv_lhs => delta Numerics.X_f5) <;> rfl
  FX := Numerics.FX_f5
  FX_ := by intros; (conv_lhs => delta Numerics.FX_f5) <;> rfl
  Sm := Numerics.Sm_f5
  Sm_ := by intros; (conv_lhs => delta Numerics.Sm_f5) <;> rfl
  RO := Numerics.RO_f5
  RO_ := by intros; (conv_lhs => delta Numerics.RO_f5) <;> rfl
  chi := Numerics.chi_f5
  ca := Numerics.ca_f5
  ca_ := by intros; (conv_lhs => delta Numerics.ca_f5) <;> rfl
  ec := Numerics.ec_f5
  ec_ := by intros; (conv_lhs => delta Numerics.ec_f5) <;> rfl
  g1 := Numerics.g1_f5
  g1_ := by intros; (conv_lhs => delta Numerics.g1_f5) <;> rfl
  g2 := Numerics.g2_f5
  g2_ := by intros; (conv_lhs => delta Numerics.g2_f5) <;> rfl
  g3 := Numerics.g3_f5
  g3_ := by intros; (conv_lhs => delta Numerics.g3_f5) <;> rfl
  ev1 := Numerics.ev1_f5
  ev1_ := by intros; (conv_lhs => delta Numerics.ev1_f5) <;> rfl
  ev2 := Numerics.ev2_f5
  ev2_ := by intros; (conv_lhs => delta Numerics.ev2_f5) <;> rfl
  ev := Numerics.ev_f5
  ev_ := by intros; (conv_lhs => delta Numerics.ev_f5) <;> rfl
  V2 := Numerics.V2_f5
  V2_ := by intros; (conv_lhs => delta Numerics.V2_f5) <;> rfl
  V := Numerics.V_f5
  V_ := by intros; (conv_lhs => delta Numerics.V_f5) <;> rfl
  Tm := Numerics.Tm_f5
  Tm_ := by intros; (conv_lhs => delta Numerics.Tm_f5) <;> rfl
  ov := Numerics.ov_f5
  ov_ := by intros; (conv_lhs => delta Numerics.ov_f5) <;> rfl
  b1 := Numerics.b1_f5
  b1_ := by intros; (conv_lhs => delta Numerics.b1_f5) <;> rfl
  b2 := Numerics.b2_f5
  b2_ := by intros; (conv_lhs => delta Numerics.b2_f5) <;> rfl
  b3 := Numerics.b3_f5
  b3_ := by intros; (conv_lhs => delta Numerics.b3_f5) <;> rfl
  bb := Numerics.bb_f5
  bb_ := by intros; (conv_lhs => delta Numerics.bb_f5) <;> rfl
  oo := Numerics.oo_f5
  oo_ := by intros; (conv_lhs => delta Numerics.oo_f5) <;> rfl
  r1 := Numerics.r1_f5
  r1_ := by intros; (conv_lhs => delta Numerics.r1_f5) <;> rfl
  r2 := Numerics.r2_f5
  r2_ := by intros; (conv_lhs => delta Numerics.r2_f5) <;> rfl
  r3 := Numerics.r3_f5
  r3_ := by intros; (conv_lhs => delta Numerics.r3_f5) <;> rfl
  r4 := Numerics.r4_f5
  r4_ := by intros; (conv_lhs => delta Numerics.r4_f5) <;> rfl
  r5 := Numerics.r5_f5
  r5_ := by intros; (conv_lhs => delta Numerics.r5_f5) <;> rfl
  Re := Numerics.Re_f5
  Re_ := by intros; (conv_lhs => delta Numerics.Re_f5) <;> rfl
  Z := Numerics.Z_f5
  Z_ := by intros; (conv_lhs => delta Numerics.Z_f5) <;> rfl
  zq := Numerics.zq_f5
  zq_ := by intros; (conv_lhs => delta Numerics.zq_f5) <;> rfl
  G1 := Numerics.G1_f5
  G1_ := by intros; (conv_lhs => delta Numerics.G1_f5) <;> rfl
  XQ := Numerics.XQ_f5
  XQ_ := by intros; (conv_lhs => delta Numerics.XQ_f5) <;> rfl
  Zn := Numerics.Zn_f5
  Zn_ := by intros; (conv_lhs => delta Numerics.Zn_f5) <;> rfl
  B4 := Numerics.B4_f5
  B4_ := by intros; (conv_lhs => delta Numerics.B4_f5) <;> rfl
  B5 := Numerics.B5_f5
  B5_ := by intros; (conv_lhs => delta Numerics.B5_f5) <;> rfl
  wn := Numerics.wn_f5
  wn_ := by intros; (conv_lhs => delta Numerics.wn_f5) <;> rfl
  Be := Numerics.Be_f5
  Be_ := by intros; (conv_lhs => delta Numerics.Be_f5) <;> rfl
  Rb := Numerics.Rb_f5
  Rb_ := by intros; (conv_lhs => delta Numerics.Rb_f5) <;> rfl
  Bb := Numerics.Bb_f5
  Bb_ := by intros; (conv_lhs => delta Numerics.Bb_f5) <;> rfl
  Tb := Numerics.Tb_f5
  Tb_ := by intros; (conv_lhs => delta Numerics.Tb_f5) <;> rfl
  pos := (h.2.2.2.2.2.2.2.2.2.2.2.2.2.2.2.2.2.2.2.2.2.2.2.2.2.2.2.2.2.2.2.2.2.2.2.2.2.2.2.2.2.2.2.2.2.2.2.2.2.2.2.2.2.2.2.2.2.2.2.2.2.2.2.2.2.2.2.2.2.2.2.2.2.2.2.2.2.2.2.2.2.2.2.2.2.2.2.2.2.2.2.2.2.2.2.2.2.2.2.2.2.2.2.2.2.2.2.2.2.2.2.2.2.2.2.2.2.1)
  gard := (h.2.2.2.2.2.2.2.2.2.2.2.2.2.2.2.2.2.2.2.2.2.2.2.2.2.2.2.2.2.2.2.2.2.2.2.2.2.2.2.2.2.2.2.2.2.2.2.2.2.2.2.2.2.2.2.2.2.2.2.2.2.2.2.2.2.2.2.2.2.2.2.2.2.2.2.2.2.2.2.2.2.2.2.2.2.2.2.2.2.2.2.2.2.2.2.2.2.2.2.2.2.2.2.2.2.2.2.2.2.2.2.2.2.2.2.2.2.2.1)
  lay0 := (h.2.2.2.2.2.2.2.2.2.2.2.2.2.2.2.2.2.2.2.2.2.2.2.2.2.2.2.2.2.2.2.2.2.2.2.2.2.2.2.2.2.2.2.2.2.2.2.2.2.2.2.2.2.2.2.2.2.2.2.2.2.2.2.2.2.2.2.2.2.2.2.2.2.2.2.2.2.2.2.2.2.2.2.2.2.2.2.2.2.2.2.2.2.2.2.2.2.2.2.2.2.2.2.2.2.2.2.2.2.2.2.2.2.2.2.2.2.2.2.1)
  lay1 := (h.2.2.2.2.2.2.2.2.2.2.2.2.2.2.2.2.2.2.2.2.2.2.2.2.2.2.2.2.2.2.2.2.2.2.2.2.2.2.2.2.2.2.2.2.2.2.2.2.2.2.2.2.2.2.2.2.2.2.2.2.2.2.2.2.2.2.2.2.2.2.2.2.2.2.2.2.2.2.2.2.2.2.2.2.2.2.2.2.2.2.2.2.2.2.2.2.2.2.2.2.2.2.2.2.2.2.2.2.2.2.2.2.2.2.2.2.2.2.2.2.1)
  lay2 := (h.2.2.2.2.2.2.2.2.2.2.2.2.2.2.2.2.2.2.2.2.2.2.2.2.2.2.2.2.2.2.2.2.2.2.2.2.2.2.2.2.2.2.2.2.2.2.2.2.2.2.2.2.2.2.2.2.2.2.2.2.2.2.2.2.2.2.2.2.2.2.2.2.2.2.2.2.2.2.2.2.2.2.2.2.2.2.2.2.2.2.2.2.2.2.2.2.2.2.2.2.2.2.2.2.2.2.2.2.2.2.2.2.2.2.2.2.2.2.2.2.2.1)
  rad := (h.2.2.2.2.2.2.2.2.2.2.2.2.2.2.2.2.2.2.2.2.2.2.2.2.2.2.2.2.2.2.2.2.2.2.2.2.2.2.2.2.2.2.2.2.2.2.2.2.2.2.2.2.2.2.2.2.2.2.2.2.2.2.2.2.2.2.2.2.2.2.2.2.2.2.2.2.2.2.2.2.2.2.2.2.2.2.2.2.2.2.2.2.2.2.2.2.2.2.2.2.2.2.2.2.2.2.2.2.2.2.2.2.2.2.2.2.2.2.2.2.2.2.1)
  sub := (h.2.2.2.2.2.2.2.2.2.2.2.2.2.2.2.2.2.2.2.2.2.2.2.2.2.2.2.2.2.2.2.2.2.2.2.2.2.2.2.2.2.2.2.2.2.2.2.2.2.2.2.2.2.2.2.2.2.2.2.2.2.2.2.2.2.2.2.2.2.2.2.2.2.2.2.2.2.2.2.2.2.2.2.2.2.2.2.2.2.2.2.2.2.2.2.2.2.2.2.2.2.2.2.2.2.2.2.2.2.2.2.2.2.2.2.2.2.2.2.2.2.2.2.1)
  sig := (h.2.2.2.2.2.2.2.2.2.2.2.2.2.2.2.2.2.2.2.2.2.2.2.2.2.2.2.2.2.2.2.2.2.2.2.2.2.2.2.2.2.2.2.2.2.2.2.2.2.2.2.2.2.2.2.2.2.2.2.2.2.2.2.2.2.2.2.2.2.2.2.2.2.2.2.2.2.2.2.2.2.2.2.2.2.2.2.2.2.2.2.2.2.2.2.2.2.2.2.2.2.2.2.2.2.2.2.2.2.2.2.2.2.2.2.2.2.2.2.2.2.2.2.2.1)
  tail := (h.2.2.2.2.2.2.2.2.2.2.2.2.2.2.2.2.2.2.2.2.2.2.2.2.2.2.2.2.2.2.2.2.2.2.2.2.2.2.2.2.2.2.2.2.2.2.2.2.2.2.2.2.2.2.2.2.2.2.2.2.2.2.2.2.2.2.2.2.2.2.2.2.2.2.2.2.2.2.2.2.2.2.2.2.2.2.2.2.2.2.2.2.2.2.2.2.2.2.2.2.2.2.2.2.2.2.2.2.2.2.2.2.2.2.2.2.2.2.2.2.2.2.2.2.2.1)
  zpsd := (h.2.2.2.2.2.2.2.2.2.2.2.2.2.2.2.2.2.2.2.2.2.2.2.2.2.2.2.2.2.2.2.2.2.2.2.2.2.2.2.2.2.2.2.2.2.2.2.2.2.2.2.2.2.2.2.2.2.2.2.2.2.2.2.2.2.2.2.2.2.2.2.2.2.2.2.2.2.2.2.2.2.2.2.2.2.2.2.2.2.2.2.2.2.2.2.2.2.2.2.2.2.2.2.2.2.2.2.2.2.2.2.2.2.2.2.2.2.2.2.2.2.2.2.2.2.2.1)
  zqp := (h.2.2.2.2.2.2.2.2.2.2.2.2.2.2.2.2.2.2.2.2.2.2.2.2.2.2.2.2.2.2.2.2.2.2.2.2.2.2.2.2.2.2.2.2.2.2.2.2.2.2.2.2.2.2.2.2.2.2.2.2.2.2.2.2.2.2.2.2.2.2.2.2.2.2.2.2.2.2.2.2.2.2.2.2.2.2.2.2.2.2.2.2.2.2.2.2.2.2.2.2.2.2.2.2.2.2.2.2.2.2.2.2.2.2.2.2.2.2.2.2.2.2.2.2.2.2.2.1)
  qpsd := (h.2.2.2.2.2.2.2.2.2.2.2.2.2.2.2.2.2.2.2.2.2.2.2.2.2.2.2.2.2.2.2.2.2.2.2.2.2.2.2.2.2.2.2.2.2.2.2.2.2.2.2.2.2.2.2.2.2.2.2.2.2.2.2.2.2.2.2.2.2.2.2.2.2.2.2.2.2.2.2.2.2.2.2.2.2.2.2.2.2.2.2.2.2.2.2.2.2.2.2.2.2.2.2.2.2.2.2.2.2.2.2.2.2.2.2.2.2.2.2.2.2.2.2.2.2.2.2.2.1)
  prs := (h.2.2.2.2.2.2.2.2.2.2.2.2.2.2.2.2.2.2.2.2.2.2.2.2.2.2.2.2.2.2.2.2.2.2.2.2.2.2.2.2.2.2.2.2.2.2.2.2.2.2.2.2.2.2.2.2.2.2.2.2.2.2.2.2.2.2.2.2.2.2.2.2.2.2.2.2.2.2.2.2.2.2.2.2.2.2.2.2.2.2.2.2.2.2.2.2.2.2.2.2.2.2.2.2.2.2.2.2.2.2.2.2.2.2.2.2.2.2.2.2.2.2.2.2.2.2.2.2.2.1)
  cnt := (h.2.2.2.2.2.2.2.2.2.2.2.2.2.2.2.2.2.2.2.2.2.2.2.2.2.2.2.2.2.2.2.2.2.2.2.2.2.2.2.2.2.2.2.2.2.2.2.2.2.2.2.2.2.2.2.2.2.2.2.2.2.2.2.2.2.2.2.2.2.2.2.2.2.2.2.2.2.2.2.2.2.2.2.2.2.2.2.2.2.2.2.2.2.2.2.2.2.2.2.2.2.2.2.2.2.2.2.2.2.2.2.2.2.2.2.2.2.2.2.2.2.2.2.2.2.2.2.2.2.2.1)
  blk := (h.2.2.2.2.2.2.2.2.2.2.2.2.2.2.2.2.2.2.2.2.2.2.2.2.2.2.2.2.2.2.2.2.2.2.2.2.2.2.2.2.2.2.2.2.2.2.2.2.2.2.2.2.2.2.2.2.2.2.2.2.2.2.2.2.2.2.2.2.2.2.2.2.2.2.2.2.2.2.2.2.2.2.2.2.2.2.2.2.2.2.2.2.2.2.2.2.2.2.2.2.2.2.2.2.2.2.2.2.2.2.2.2.2.2.2.2.2.2.2.2.2.2.2.2.2.2.2.2.2.2.2.1)
  fin := (h.2.2.2.2.2.2.2.2.2.2.2.2.2.2.2.2.2.2.2.2.2.2.2.2.2.2.2.2.2.2.2.2.2.2.2.2.2.2.2.2.2.2.2.2.2.2.2.2.2.2.2.2.2.2.2.2.2.2.2.2.2.2.2.2.2.2.2.2.2.2.2.2.2.2.2.2.2.2.2.2.2.2.2.2.2.2.2.2.2.2.2.2.2.2.2.2.2.2.2.2.2.2.2.2.2.2.2.2.2.2.2.2.2.2.2.2.2.2.2.2.2.2.2.2.2.2.2.2.2.2.2.2.1)
def i_a0 (h : Facts) : Cert (i_g2 h) where
  N := Numerics.N_a0
  lam := Numerics.lam_a0
  E := Numerics.E_a0
  e0 := Numerics.e0_a0
  cw := Numerics.cw_a0
  q1 := Numerics.q1_a0
  Bw := Numerics.Bw_a0
  tt := Numerics.tt_a0
  th := Numerics.th_a0
  Cg := Numerics.Cg_a0
  rho := Numerics.rho_a0
  M := Numerics.M_a0
  NR := Numerics.NR_a0
  NT := Numerics.NT_a0
  NG := Numerics.NG_a0
  nmax := Numerics.nmax_a0
  nl := Numerics.nl_a0
  ro := Numerics.ro_a0
  off := Numerics.off_a0
  an := Numerics.an_a0
  ri := Numerics.ri_a0
  Am := Numerics.Am_a0
  Zd := Numerics.Zd_a0
  ix2 := Numerics.ix2_a0
  nb := Numerics.nb_a0
  pa := Numerics.pa_a0
  pb := Numerics.pb_a0
  g := Numerics.g_a0
  g_ := by intros; /-> ⊢ g_a0 = N_a0 * (N_a0 - 1) / 2 * lam_a0 -/ (conv_lhs => delta Numerics.g_a0) <;> rfl
  ga := Numerics.ga_a0
  ga_ := by intros; /-> ⊢ ga_a0 = 2 * rho_a0 * q1_a0 - 2 -/ (conv_lhs => delta Numerics.ga_a0) <;> rfl
  gb := Numerics.gb_a0
  gb_ := by intros; /-> ⊢ gb_a0 = 2 * rho_a0 * ga_a0 - rho_a0 ^ 2 * q1_a0 - Bw_a0 -/ (conv_lhs => delta Numerics.gb_a0) <;> rfl
  o := Numerics.o_a0
  om := Numerics.om_a0
  om_ := by intros; /-> u✝ b✝ : ℕ  ⊢ om_a0 u✝ b✝ = ∑ a ∈ range (i_g2 h).K, o_a0 u✝ a * (i_g2 h).mu (a + b✝) -/ (conv_lhs => delta Numerics.om_a0) <;> rfl
  As := Numerics.As_a0
  As_ := by intros; /-> u✝ v✝ : ℕ  ⊢ As_a0 u✝ v✝ = (Am_a0 u✝ v✝ + Am_a0 v✝ u✝) / 2 -/ (conv_lhs => delta Numerics.As_a0) <;> rfl
  Ao := Numerics.Ao_a0
  Ao_ := by intros; /-> l✝ i✝ b✝ : ℕ  ⊢ Ao_a0 l✝ i✝ b✝ = if i✝ < nl_a0 l✝ then ∑ j ∈ range (nl_a0 l✝), As_a0 (ro_a0 l✝ + i✝) (ro_a0 l✝ + j) * om_a0 (ro_a0 l✝ + j) (b✝ + 1) else 0 -/ (conv_lhs => delta Numerics.Ao_a0) <;> rfl
  co := Numerics.co_a0
  co_ := by intros; /-> x✝ y✝ z✝ : ℝ;  a✝ d✝ : ℕ  ⊢ co_a0 x✝ y✝ z✝ a✝ d✝ = if d✝ = 0 then x✝ / 2 - (1 / 2 - y✝) * ↑a✝ * (↑a✝ + 1) else if d✝ = 1 then (1 / 2 - y✝) * 2 * (i_g2 h).k * (↑a✝ + 1) - 1 + z✝ else if d✝ = 2 then -(i_g2 h).k ^ 2 / 2 - e0_a0 else if d✝ = 3 then -cw_a0 * Bw_a0 else if d✝ = 4 then cw_a0 * (x✝ / 2 - ↑a✝ * (↑a✝ + 5) / 2 - 5) else if d✝ = 5 then cw_a0 * ((i_g2 h).k * (↑a✝ + 3) + q1_a0) else -cw_a0 * (i_g2 h).k ^ 2 / 2 -/ (conv_lhs => delta Numerics.co_a0) <;> rfl
  mq := Numerics.mq_a0
  mq_ := by intros; /-> x✝ y✝ z✝ : ℝ;  a✝ b✝ : ℕ  ⊢ mq_a0 x✝ y✝ z✝ a✝ b✝ = ∑ d ∈ range 7, co_a0 x✝ y✝ z✝ a✝ d * (i_g2 h).mu (a✝ + d + b✝) -/ (conv_lhs => delta Numerics.mq_a0) <;> rfl
  mF := Numerics.mF_a0
  mF_ := by intros; /-> l✝ a✝ b✝ : ℕ  ⊢ mF_a0 l✝ a✝ b✝ = mq_a0 (↑l✝ * (↑l✝ + 1)) th_a0 Cg_a0 a✝ b✝ -/ (conv_lhs => delta Numerics.mF_a0) <;> rfl
  xX2 := Numerics.xX2_a0
  X := Numerics.X_a0
  X_ := by intros; /-> l✝ a✝ b✝ : ℕ  ⊢ X_a0 l✝ a✝ b✝ = if a✝ = 0 ∧ l✝ ≠ 0 then 0 else xX2_a0 l✝ a✝ b✝ -/ (conv_lhs => delta Numerics.X_a0) <;> rfl
  FX := Numerics.FX_a0
  FX_ := by intros; /-> l✝ a✝ b✝ : ℕ  ⊢ FX_a0 l✝ a✝ b✝ = 2 * mF_a0 l✝ a✝ b✝ - ∑ m ∈ range ((i_g2 h).K - 5), mF_a0 l✝ a✝ m * X_a0 l✝ m b✝ -/ (conv_lhs => delta Numerics.FX_a0) <;> rfl
  Sm := Numerics.Sm_a0
  Sm_ := by intros; /-> p✝ q✝ : ℕ  ⊢ Sm_a0 p✝ q✝ = if an_a0 p✝ = an_a0 q✝ then ∑ b ∈ range (i_g2 h).K, o_a0 (ri_a0 q✝) b * om_a0 (ri_a0 p✝) b else 0 -/ (conv_lhs => delta Numerics.Sm_a0) <;> rfl
  RO := Numerics.RO_a0
  RO_ := by intros; /-> s✝ e✝ a✝ : ℕ  ⊢ RO_a0 s✝ e✝ a✝ = if s✝ < 5 then -∑ i ∈ range (nl_a0 s✝), o_a0 (ro_a0 s✝ + i) e✝ * Ao_a0 s✝ i (a✝ + 1) else ∑ d ∈ range 7, if e✝ = a✝ + d then if s✝ = 5 then co_a0 0 0 0 (a✝ + 1) d else if d = 0 then 1 / 2 else if d = 4 then cw_a0 / 2 else 0 else 0 -/ (conv_lhs => delta Numerics.RO_a0) <;> rfl
  chi := Numerics.chi_a0
  ca := Numerics.ca_a0
  ca_ := by intros; /-> t✝ s✝ j✝ b✝ a✝ : ℕ  ⊢ ca_a0 t✝ s✝ j✝ b✝ a✝ = if s✝ < 5 ∧ 5 ≤ j✝ then 0 else ∑ i ∈ range (i_g2 h).L, ao s✝ j✝ i * chi_a0 t✝ a✝ b✝ i -/ (conv_lhs => delta Numerics.ca_a0) <;> rfl
  ec := Numerics.ec_a0
  ec_ := by intros; /-> t✝ j✝ b✝ e✝ : ℕ  ⊢ ec_a0 t✝ j✝ b✝ e✝ = ∑ s ∈ range 7, if s < 5 ∧ 5 ≤ j✝ then 0 else ∑ a ∈ range ((i_g2 h).K - 6), RO_a0 s e✝ a * ca_a0 t✝ s j✝ b✝ a -/ (conv_lhs => delta Numerics.ec_a0) <;> rfl
  g1 := Numerics.g1_a0
  g1_ := by intros; /-> t✝ j✝ e✝ b✝ : ℕ  ⊢ g1_a0 t✝ j✝ e✝ b✝ = ∑ a ∈ range ((i_g2 h).K - 6), (i_g2 h).mu (e✝ + a + 2) * chi_a0 t✝ a b✝ j✝ -/ (conv_lhs => delta Numerics.g1_a0) <;> rfl
  g2 := Numerics.g2_a0
  g2_ := by intros; /-> t✝ e✝ b✝ j✝ : ℕ  ⊢ g2_a0 t✝ e✝ b✝ j✝ = ∑ m ∈ range (i_g2 h).K, (i_g2 h).mu (b✝ + m) * g1_a0 t✝ j✝ e✝ m -/ (conv_lhs => delta Numerics.g2_a0) <;> rfl
  g3 := Numerics.g3_a0
  g3_ := by intros; /-> t✝ j✝ b✝ e✝ : ℕ  ⊢ g3_a0 t✝ j✝ b✝ e✝ = ∑ i ∈ range (i_g2 h).L, ix (j✝ + i) * g2_a0 t✝ e✝ b✝ i -/ (conv_lhs => delta Numerics.g3_a0) <;> rfl
  ev1 := Numerics.ev1_a0
  ev1_ := by intros; /-> t✝ j✝ i✝ b✝ : ℕ  ⊢ ev1_a0 t✝ j✝ i✝ b✝ = ∑ a ∈ range (i_g2 h).K, (ec_a0 t✝ j✝ b✝ a + ec_a0 t✝ j✝ a b✝) / 2 * (i_g2 h).pw i✝ a -/ (conv_lhs => delta Numerics.ev1_a0) <;> rfl
  ev2 := Numerics.ev2_a0
  ev2_ := by intros; /-> t✝ i✝ e✝ j✝ : ℕ  ⊢ ev2_a0 t✝ i✝ e✝ j✝ = if e✝ ≤ i✝ then ∑ b ∈ range (i_g2 h).K, ev1_a0 t✝ j✝ i✝ b * (i_g2 h).pw e✝ b else 0 -/ (conv_lhs => delta Numerics.ev2_a0) <;> rfl
  ev := Numerics.ev_a0
  ev_ := by intros; /-> t✝ i✝ e✝ j✝ : ℕ  ⊢ ev_a0 t✝ i✝ e✝ j✝ = if e✝ ≤ i✝ then ev2_a0 t✝ i✝ e✝ j✝ else ev2_a0 t✝ e✝ i✝ j✝ -/ (conv_lhs => delta Numerics.ev_a0) <;> rfl
  V2 := Numerics.V2_a0
  V2_ := by intros; /-> t✝ i✝ e✝ j✝ : ℕ  ⊢ V2_a0 t✝ i✝ e✝ j✝ = if e✝ ≤ i✝ then ∑ m ∈ range (i_g2 h).L, (i_g2 h).W i✝ e✝ (m + j✝) * ev_a0 t✝ i✝ e✝ m else 0 -/ (conv_lhs => delta Numerics.V2_a0) <;> rfl
  V := Numerics.V_a0
  V_ := by intros; /-> t✝ i✝ e✝ j✝ : ℕ  ⊢ V_a0 t✝ i✝ e✝ j✝ = if e✝ ≤ i✝ then V2_a0 t✝ i✝ e✝ j✝ else V2_a0 t✝ e✝ i✝ j✝ -/ (conv_lhs => delta Numerics.V_a0) <;> rfl
  Tm := Numerics.Tm_a0
  Tm_ := by intros; /-> t✝ u✝ : ℕ  ⊢ Tm_a0 t✝ u✝ = ∑ j ∈ range (i_g2 h).L, ∑ i ∈ range (i_g2 h).n, ∑ e ∈ range (i_g2 h).n, V_a0 t✝ i e j * ev_a0 u✝ i e j + g_a0 / N_a0 * ∑ j ∈ range (i_g2 h).L, ∑ b ∈ range (i_g2 h).K, ∑ e ∈ range (i_g2 h).K, ec_a0 t✝ j b e * g3_a0 u✝ j b e -/ (conv_lhs => delta Numerics.Tm_a0) <;> rfl
  ov := Numerics.ov_a0
  ov_ := by intros; /-> u✝ i✝ : ℕ  ⊢ ov_a0 u✝ i✝ = ∑ a ∈ range (i_g2 h).K, o_a0 u✝ a * (i_g2 h).pw i✝ a -/ (conv_lhs => delta Numerics.ov_a0) <;> rfl
  b1 := Numerics.b1_a0
  b1_ := by intros; /-> t✝ v✝ j✝ i✝ : ℕ  ⊢ b1_a0 t✝ v✝ j✝ i✝ = ∑ e ∈ range (i_g2 h).n, V_a0 t✝ i✝ e j✝ * ov_a0 v✝ e -/ (conv_lhs => delta Numerics.b1_a0) <;> rfl
  b2 := Numerics.b2_a0
  b2_ := by intros; /-> t✝ u✝ v✝ j✝ : ℕ  ⊢ b2_a0 t✝ u✝ v✝ j✝ = ∑ i ∈ range (i_g2 h).n, ov_a0 u✝ i * b1_a0 t✝ v✝ j✝ i -/ (conv_lhs => delta Numerics.b2_a0) <;> rfl
  b3 := Numerics.b3_a0
  b3_ := by intros; /-> t✝ p✝ q✝ : ℕ  ⊢ b3_a0 t✝ p✝ q✝ = ∑ j ∈ range 9, hh (an_a0 p✝) 0 (an_a0 q✝) 0 j * b2_a0 t✝ (ri_a0 p✝) (ri_a0 q✝) j -/ (conv_lhs => delta Numerics.b3_a0) <;> rfl
  bb := Numerics.bb_a0
  bb_ := by intros; /-> s✝ i✝ t✝ : ℕ  ⊢ bb_a0 s✝ i✝ t✝ = (b3_a0 t✝ (pa_a0 s✝ i✝) (pb_a0 s✝ i✝) + b3_a0 t✝ (pb_a0 s✝ i✝) (pa_a0 s✝ i✝)) / 2 -/ (conv_lhs => delta Numerics.bb_a0) <;> rfl
  oo := Numerics.oo_a0
  oo_ := by intros; /-> u✝ v✝ i✝ : ℕ  ⊢ oo_a0 u✝ v✝ i✝ = rn (ov_a0 u✝ i✝ * ov_a0 v✝ i✝) ((i_g2 h).xs i✝ / 256) -/ (conv_lhs => delta Numerics.oo_a0) <;> rfl
  r1 := Numerics.r1_a0
  r1_ := by intros; /-> u✝ v✝ j✝ i✝ : ℕ  ⊢ r1_a0 u✝ v✝ j✝ i✝ = if u✝ ≤ v✝ then rn (∑ e ∈ range (i_g2 h).n, (i_g2 h).W i✝ e j✝ * oo_a0 u✝ v✝ e) ((i_g2 h).xt i✝ / 256) else 0 -/ (conv_lhs => delta Numerics.r1_a0) <;> rfl
  r2 := Numerics.r2_a0
  r2_ := by intros; /-> a✝ c✝ b✝ d✝ j✝ : ℕ  ⊢ r2_a0 a✝ c✝ b✝ d✝ j✝ = if a✝ ≤ c✝ ∧ b✝ ≤ d✝ then ∑ i ∈ range (i_g2 h).n, oo_a0 a✝ c✝ i * r1_a0 b✝ d✝ j✝ i else 0 -/ (conv_lhs => delta Numerics.r2_a0) <;> rfl
  r3 := Numerics.r3_a0
  r3_ := by intros; /-> a✝ c✝ b✝ d✝ u✝ v✝ w✝ z✝ : ℕ  ⊢ r3_a0 a✝ c✝ b✝ d✝ u✝ v✝ w✝ z✝ = if hz a✝ c✝ b✝ d✝ = 0 then 0 else ∑ j ∈ range 9, hh a✝ c✝ b✝ d✝ j * r2_a0 (min u✝ v✝) (max u✝ v✝) (min w✝ z✝) (max w✝ z✝) j -/ (conv_lhs => delta Numerics.r3_a0) <;> rfl
  r4 := Numerics.r4_a0
  r4_ := by intros; /-> a✝ b✝ c✝ d✝ : ℕ  ⊢ r4_a0 a✝ b✝ c✝ d✝ = r3_a0 (an_a0 a✝) (an_a0 c✝) (an_a0 b✝) (an_a0 d✝) (ri_a0 a✝) (ri_a0 c✝) (ri_a0 b✝) (ri_a0 d✝) -/ (conv_lhs => delta Numerics.r4_a0) <;> rfl
  r5 := Numerics.r5_a0
  r5_ := by intros; /-> a✝ b✝ c✝ d✝ : ℕ  ⊢ r5_a0 a✝ b✝ c✝ d✝ = (r4_a0 a✝ b✝ c✝ d✝ + r4_a0 a✝ b✝ d✝ c✝ + r4_a0 b✝ a✝ c✝ d✝ + r4_a0 b✝ a✝ d✝ c✝) / 4 -/ (conv_lhs => delta Numerics.r5_a0) <;> rfl
  Re := Numerics.Re_a0
  Re_ := by intros; /-> s✝ i✝ u✝ j✝ : ℕ  ⊢ Re_a0 s✝ i✝ u✝ j✝ = r5_a0 (pa_a0 s✝ i✝) (pb_a0 s✝ i✝) (pa_a0 u✝ j✝) (pb_a0 u✝ j✝) - ∑ t ∈ range NT_a0, bb_a0 s✝ i✝ t * bb_a0 u✝ j✝ t -/ (conv_lhs => delta Numerics.Re_a0) <;> rfl
  Z := Numerics.Z_a0
  Z_ := by intros; /-> i✝ j✝ : ℕ  ⊢ Z_a0 i✝ j✝ = if i✝ < NG_a0 ∧ j✝ < NG_a0 then Zd_a0 i✝ j✝ else 0 -/ (conv_lhs => delta Numerics.Z_a0) <;> rfl
  zq := Numerics.zq_a0
  zq_ := by intros; /-> ⊢ zq_a0 = N_a0 * e0_a0 - E_a0 - Z_a0 0 0 -/ (conv_lhs => delta Numerics.zq_a0) <;> rfl
  G1 := Numerics.G1_a0
  G1_ := by intros; /-> q✝ s✝ : ℕ  ⊢ G1_a0 q✝ s✝ = N_a0 * (Z_a0 0 (ix2_a0 q✝ s✝) + Z_a0 (ix2_a0 q✝ s✝) 0 + ∑ p ∈ range M_a0, if ix2_a0 p q✝ < NG_a0 then ∑ r ∈ range M_a0, Z_a0 (ix2_a0 p q✝) (ix2_a0 r s✝) * Sm_a0 p r else 0) -/ (conv_lhs => delta Numerics.G1_a0) <;> rfl
  XQ := Numerics.XQ_a0
  XQ_ := by intros; /-> p✝ q✝ : ℕ  ⊢ XQ_a0 p✝ q✝ = ((N_a0 * if an_a0 p✝ = an_a0 q✝ then As_a0 (ri_a0 p✝) (ri_a0 q✝) else 0) + if p✝ = 0 ∧ q✝ = 0 then N_a0 * tt_a0 * lam_a0 else 0) - G1_a0 p✝ q✝ + if p✝ = q✝ then 2 * zq_a0 else 0 -/ (conv_lhs => delta Numerics.XQ_a0) <;> rfl
  Zn := Numerics.Zn_a0
  Zn_ := by intros; /-> i✝ j✝ : ℕ  ⊢ Zn_a0 i✝ j✝ = N_a0 * (N_a0 - 1) * Z_a0 i✝ j✝ -/ (conv_lhs => delta Numerics.Zn_a0) <;> rfl
  B4 := Numerics.B4_a0
  B4_ := by intros; /-> a✝ b✝ c✝ d✝ : ℕ  ⊢ B4_a0 a✝ b✝ c✝ d✝ = (if b✝ = d✝ then XQ_a0 a✝ c✝ - if a✝ = c✝ then zq_a0 else 0 else 0) - Zn_a0 (ix2_a0 c✝ a✝) (ix2_a0 b✝ d✝) -/ (conv_lhs => delta Numerics.B4_a0) <;> rfl
  B5 := Numerics.B5_a0
  B5_ := by intros; /-> a✝ b✝ c✝ d✝ : ℕ  ⊢ B5_a0 a✝ b✝ c✝ d✝ = B4_a0 a✝ b✝ c✝ d✝ + B4_a0 a✝ b✝ d✝ c✝ + B4_a0 b✝ a✝ c✝ d✝ + B4_a0 b✝ a✝ d✝ c✝ -/ (conv_lhs => delta Numerics.B5_a0) <;> rfl
  wn := Numerics.wn_a0
  wn_ := by intros; /-> s✝ i✝ : ℕ  ⊢ wn_a0 s✝ i✝ = if pa_a0 s✝ i✝ = pb_a0 s✝ i✝ then 1 else 2 -/ (conv_lhs => delta Numerics.wn_a0) <;> rfl
  Be := Numerics.Be_a0
  Be_ := by intros; /-> s✝ i✝ u✝ j✝ : ℕ  ⊢ Be_a0 s✝ i✝ u✝ j✝ = ↑(wn_a0 s✝ i✝ * wn_a0 u✝ j✝) * B5_a0 (pa_a0 s✝ i✝) (pb_a0 s✝ i✝) (pa_a0 u✝ j✝) (pb_a0 u✝ j✝) / 4 -/ (conv_lhs => delta Numerics.Be_a0) <;> rfl
  Rb := Numerics.Rb_a0
  Rb_ := by intros; /-> s✝ j✝ i✝ : ℕ  ⊢ Rb_a0 s✝ j✝ i✝ = if i✝ < nb_a0 s✝ ∧ j✝ < nb_a0 s✝ then rn (Re_a0 s✝ i✝ s✝ j✝) big else 0 -/ (conv_lhs => delta Numerics.Rb_a0) <;> rfl
  Bb := Numerics.Bb_a0
  Bb_ := by intros; /-> s✝ i✝ j✝ : ℕ  ⊢ Bb_a0 s✝ i✝ j✝ = if i✝ < nb_a0 s✝ ∧ j✝ < nb_a0 s✝ then rn ((Be_a0 s✝ i✝ s✝ j✝ + Be_a0 s✝ j✝ s✝ i✝) / (2 * g_a0)) (big / 4) else 0 -/ (conv_lhs => delta Numerics.Bb_a0) <;> rfl
  Tb := Numerics.Tb_a0
  Tb_ := by intros; /-> s✝ j✝ i✝ : ℕ  ⊢ Tb_a0 s✝ j✝ i✝ = if i✝ < nb_a0 s✝ ∧ j✝ < nb_a0 s✝ then rn (∑ m ∈ range (nb_a0 s✝), Bb_a0 s✝ i✝ m * Rb_a0 s✝ j✝ m) (big * 16) else 0 -/ (conv_lhs => delta Numerics.Tb_a0) <;> rfl
  pos := (h.2.2.2.2.2.2.2.2.2.2.2.2.2.2.2.2.2.2.2.2.2.2.2.2.2.2.2.2.2.2.2.2.2.2.2.2.2.2.2.2.2.2.2.2.2.2.2.2.2.2.2.2.2.2.2.2.2.2.2.2.2.2.2.2.2.2.2.2.2.2.2.2.2.2.2.2.2.2.2.2.2.2.2.2.2.2.2.2.2.2.2.2.2.2.2.2.2.2.2.2.2.2.2.2.2.2.2.2.2.2.2.2.2.2.2.2.2.2.2.2.2.2.2.2.2.2.2.2.2.2.2.2.2.1)
  gard := (h.2.2.2.2.2.2.2.2.2.2.2.2.2.2.2.2.2.2.2.2.2.2.2.2.2.2.2.2.2.2.2.2.2.2.2.2.2.2.2.2.2.2.2.2.2.2.2.2.2.2.2.2.2.2.2.2.2.2.2.2.2.2.2.2.2.2.2.2.2.2.2.2.2.2.2.2.2.2.2.2.2.2.2.2.2.2.2.2.2.2.2.2.2.2.2.2.2.2.2.2.2.2.2.2.2.2.2.2.2.2.2.2.2.2.2.2.2.2.2.2.2.2.2.2.2.2.2.2.2.2.2.2.2.2.1)
  lay0 := (h.2.2.2.2.2.2.2.2.2.2.2.2.2.2.2.2.2.2.2.2.2.2.2.2.2.2.2.2.2.2.2.2.2.2.2.2.2.2.2.2.2.2.2.2.2.2.2.2.2.2.2.2.2.2.2.2.2.2.2.2.2.2.2.2.2.2.2.2.2.2.2.2.2.2.2.2.2.2.2.2.2.2.2.2.2.2.2.2.2.2.2.2.2.2.2.2.2.2.2.2.2.2.2.2.2.2.2.2.2.2.2.2.2.2.2.2.2.2.2.2.2.2.2.2.2.2.2.2.2.2.2.2.2.2.2.1)
  lay1 := (h.2.2.2.2.2.2.2.2.2.2.2.2.2.2.2.2.2.2.2.2.2.2.2.2.2.2.2.2.2.2.2.2.2.2.2.2.2.2.2.2.2.2.2.2.2.2.2.2.2.2.2.2.2.2.2.2.2.2.2.2.2.2.2.2.2.2.2.2.2.2.2.2.2.2.2.2.2.2.2.2.2.2.2.2.2.2.2.2.2.2.2.2.2.2.2.2.2.2.2.2.2.2.2.2.2.2.2.2.2.2.2.2.2.2.2.2.2.2.2.2.2.2.2.2.2.2.2.2.2.2.2.2.2.2.2.2.1)
  lay2 := (h.2.2.2.2.2.2.2.2.2.2.2.2.2.2.2.2.2.2.2.2.2.2.2.2.2.2.2.2.2.2.2.2.2.2.2.2.2.2.2.2.2.2.2.2.2.2.2.2.2.2.2.2.2.2.2.2.2.2.2.2.2.2.2.2.2.2.2.2.2.2.2.2.2.2.2.2.2.2.2.2.2.2.2.2.2.2.2.2.2.2.2.2.2.2.2.2.2.2.2.2.2.2.2.2.2.2.2.2.2.2.2.2.2.2.2.2.2.2.2.2.2.2.2.2.2.2.2.2.2.2.2.2.2.2.2.2.2.1)
  rad := (h.2.2.2.2.2.2.2.2.2.2.2.2.2.2.2.2.2.2.2.2.2.2.2.2.2.2.2.2.2.2.2.2.2.2.2.2.2.2.2.2.2.2.2.2.2.2.2.2.2.2.2.2.2.2.2.2.2.2.2.2.2.2.2.2.2.2.2.2.2.2.2.2.2.2.2.2.2.2.2.2.2.2.2.2.2.2.2.2.2.2.2.2.2.2.2.2.2.2.2.2.2.2.2.2.2.2.2.2.2.2.2.2.2.2.2.2.2.2.2.2.2.2.2.2.2.2.2.2.2.2.2.2.2.2.2.2.2.2.1)
  sub := (h.2.2.2.2.2.2.2.2.2.2.2.2.2.2.2.2.2.2.2.2.2.2.2.2.2.2.2.2.2.2.2.2.2.2.2.2.2.2.2.2.2.2.2.2.2.2.2.2.2.2.2.2.2.2.2.2.2.2.2.2.2.2.2.2.2.2.2.2.2.2.2.2.2.2.2.2.2.2.2.2.2.2.2.2.2.2.2.2.2.2.2.2.2.2.2.2.2.2.2.2.2.2.2.2.2.2.2.2.2.2.2.2.2.2.2.2.2.2.2.2.2.2.2.2.2.2.2.2.2.2.2.2.2.2.2.2.2.2.2.1)
  sig := (h.2.2.2.2.2.2.2.2.2.2.2.2.2.2.2.2.2.2.2.2.2.2.2.2.2.2.2.2.2.2.2.2.2.2.2.2.2.2.2.2.2.2.2.2.2.2.2.2.2.2.2.2.2.2.2.2.2.2.2.2.2.2.2.2.2.2.2.2.2.2.2.2.2.2.2.2.2.2.2.2.2.2.2.2.2.2.2.2.2.2.2.2.2.2.2.2.2.2.2.2.2.2.2.2.2.2.2.2.2.2.2.2.2.2.2.2.2.2.2.2.2.2.2.2.2.2.2.2.2.2.2.2.2.2.2.2.2.2.2.2.1)
  tail := (h.2.2.2.2.2.2.2.2.2.2.2.2.2.2.2.2.2.2.2.2.2.2.2.2.2.2.2.2.2.2.2.2.2.2.2.2.2.2.2.2.2.2.2.2.2.2.2.2.2.2.2.2.2.2.2.2.2.2.2.2.2.2.2.2.2.2.2.2.2.2.2.2.2.2.2.2.2.2.2.2.2.2.2.2.2.2.2.2.2.2.2.2.2.2.2.2.2.2.2.2.2.2.2.2.2.2.2.2.2.2.2.2.2.2.2.2.2.2.2.2.2.2.2.2.2.2.2.2.2.2.2.2.2.2.2.2.2.2.2.2.2.1)
  zpsd := (h.2.2.2.2.2.2.2.2.2.2.2.2.2.2.2.2.2.2.2.2.2.2.2.2.2.2.2.2.2.2.2.2.2.2.2.2.2.2.2.2.2.2.2.2.2.2.2.2.2.2.2.2.2.2.2.2.2.2.2.2.2.2.2.2.2.2.2.2.2.2.2.2.2.2.2.2.2.2.2.2.2.2.2.2.2.2.2.2.2.2.2.2.2.2.2.2.2.2.2.2.2.2.2.2.2.2.2.2.2.2.2.2.2.2.2.2.2.2.2.2.2.2.2.2.2.2.2.2.2.2.2.2.2.2.2.2.2.2.2.2.2.2.1)
  zqp := (h.2.2.2.2.2.2.2.2.2.2.2.2.2.2.2.2.2.2.2.2.2.2.2.2.2.2.2.2.2.2.2.2.2.2.2.2.2.2.2.2.2.2.2.2.2.2.2.2.2.2.2.2.2.2.2.2.2.2.2.2.2.2.2.2.2.2.2.2.2.2.2.2.2.2.2.2.2.2.2.2.2.2.2.2.2.2.2.2.2.2.2.2.2.2.2.2.2.2.2.2.2.2.2.2.2.2.2.2.2.2.2.2.2.2.2.2.2.2.2.2.2.2.2.2.2.2.2.2.2.2.2.2.2.2.2.2.2.2.2.2.2.2.2.1)
  qpsd := (h.2.2.2.2.2.2.2.2.2.2.2.2.2.2.2.2.2.2.2.2.2.2.2.2.2.2.2.2.2.2.2.2.2.2.2.2.2.2.2.2.2.2.2.2.2.2.2.2.2.2.2.2.2.2.2.2.2.2.2.2.2.2.2.2.2.2.2.2.2.2.2.2.2.2.2.2.2.2.2.2.2.2.2.2.2.2.2.2.2.2.2.2.2.2.2.2.2.2.2.2.2.2.2.2.2.2.2.2.2.2.2.2.2.2.2.2.2.2.2.2.2.2.2.2.2.2.2.2.2.2.2.2.2.2.2.2.2.2.2.2.2.2.2.2.1)
  prs := (h.2.2.2.2.2.2.2.2.2.2.2.2.2.2.2.2.2.2.2.2.2.2.2.2.2.2.2.2.2.2.2.2.2.2.2.2.2.2.2.2.2.2.2.2.2.2.2.2.2.2.2.2.2.2.2.2.2.2.2.2.2.2.2.2.2.2.2.2.2.2.2.2.2.2.2.2.2.2.2.2.2.2.2.2.2.2.2.2.2.2.2.2.2.2.2.2.2.2.2.2.2.2.2.2.2.2.2.2.2.2.2.2.2.2.2.2.2.2.2.2.2.2.2.2.2.2.2.2.2.2.2.2.2.2.2.2.2.2.2.2.2.2.2.2.2.1)
  cnt := (h.2.2.2.2.2.2.2.2.2.2.2.2.2.2.2.2.2.2.2.2.2.2.2.2.2.2.2.2.2.2.2.2.2.2.2.2.2.2.2.2.2.2.2.2.2.2.2.2.2.2.2.2.2.2.2.2.2.2.2.2.2.2.2.2.2.2.2.2.2.2.2.2.2.2.2.2.2.2.2.2.2.2.2.2.2.2.2.2.2.2.2.2.2.2.2.2.2.2.2.2.2.2.2.2.2.2.2.2.2.2.2.2.2.2.2.2.2.2.2.2.2.2.2.2.2.2.2.2.2.2.2.2.2.2.2.2.2.2.2.2.2.2.2.2.2.2.1)
  blk := (h.2.2.2.2.2.2.2.2.2.2.2.2.2.2.2.2.2.2.2.2.2.2.2.2.2.2.2.2.2.2.2.2.2.2.2.2.2.2.2.2.2.2.2.2.2.2.2.2.2.2.2.2.2.2.2.2.2.2.2.2.2.2.2.2.2.2.2.2.2.2.2.2.2.2.2.2.2.2.2.2.2.2.2.2.2.2.2.2.2.2.2.2.2.2.2.2.2.2.2.2.2.2.2.2.2.2.2.2.2.2.2.2.2.2.2.2.2.2.2.2.2.2.2.2.2.2.2.2.2.2.2.2.2.2.2.2.2.2.2.2.2.2.2.2.2.2.2.1)
  fin := (h.2.2.2.2.2.2.2.2.2.2.2.2.2.2.2.2.2.2.2.2.2.2.2.2.2.2.2.2.2.2.2.2.2.2.2.2.2.2.2.2.2.2.2.2.2.2.2.2.2.2.2.2.2.2.2.2.2.2.2.2.2.2.2.2.2.2.2.2.2.2.2.2.2.2.2.2.2.2.2.2.2.2.2.2.2.2.2.2.2.2.2.2.2.2.2.2.2.2.2.2.2.2.2.2.2.2.2.2.2.2.2.2.2.2.2.2.2.2.2.2.2.2.2.2.2.2.2.2.2.2.2.2.2.2.2.2.2.2.2.2.2.2.2.2.2.2.2.2.1)
def i_a1 (h : Facts) : Cert (i_g2 h) where
  N := Numerics.N_a1
  lam := Numerics.lam_a1
  E := Numerics.E_a1
  e0 := Numerics.e0_a1
  cw := Numerics.cw_a1
  q1 := Numerics.q1_a1
  Bw := Numerics.Bw_a1
  tt := Numerics.tt_a1
  th := Numerics.th_a1
  Cg := Numerics.Cg_a1
  rho := Numerics.rho_a1
  M := Numerics.M_a1
  NR := Numerics.NR_a1
  NT := Numerics.NT_a1
  NG := Numerics.NG_a1
  nmax := Numerics.nmax_a1
  nl := Numerics.nl_a1
  ro := Numerics.ro_a1
  off := Numerics.off_a1
  an := Numerics.an_a1
  ri := Numerics.ri_a1
  Am := Numerics.Am_a1
  Zd := Numerics.Zd_a1
  ix2 := Numerics.ix2_a1
  nb := Numerics.nb_a1
  pa := Numerics.pa_a1
  pb := Numerics.pb_a1
  g := Numerics.g_a1
  g_ := by intros; (conv_lhs => delta Numerics.g_a1) <;> rfl
  ga := Numerics.ga_a1
  ga_ := by intros; (conv_lhs => delta Numerics.ga_a1) <;> rfl
  gb := Numerics.gb_a1
  gb_ := by intros; (conv_lhs => delta Numerics.gb_a1) <;> rfl
  o := Numerics.o_a1
  om := Numerics.om_a1
  om_ := by intros; (conv_lhs => delta Numerics.om_a1) <;> rfl
  As := Numerics.As_a1
  As_ := by intros; (conv_lhs => delta Numerics.As_a1) <;> rfl
  Ao := Numerics.Ao_a1
  Ao_ := by intros; (conv_lhs => delta Numerics.Ao_a1) <;> rfl
  co := Numerics.co_a1
  co_ := by intros; (conv_lhs => delta Numerics.co_a1) <;> rfl
  mq := Numerics.mq_a1
  mq_ := by intros; (conv_lhs => delta Numerics.mq_a1) <;> rfl
  mF := Numerics.mF_a1
  mF_ := by intros; (conv_lhs => delta Numerics.mF_a1) <;> rfl
  xX2 := Numerics.xX2_a1
  X := Numerics.X_a1
  X_ := by intros; (conv_lhs => delta Numerics.X_a1) <;> rfl
  FX := Numerics.FX_a1
  FX_ := by intros; (conv_lhs => delta Numerics.FX_a1) <;> rfl
  Sm := Numerics.Sm_a1
  Sm_ := by intros; (conv_lhs => delta Numerics.Sm_a1) <;> rfl
  RO := Numerics.RO_a1
  RO_ := by intros; (conv_lhs => delta Numerics.RO_a1) <;> rfl
  chi := Numerics.chi_a1
  ca := Numerics.ca_a1
  ca_ := by intros; (conv_lhs => delta Numerics.ca_a1) <;> rfl
  ec := Numerics.ec_a1
  ec_ := by intros; (conv_lhs => delta Numerics.ec_a1) <;> rfl
  g1 := Numerics.g1_a1
  g1_ := by intros; (conv_lhs => delta Numerics.g1_a1) <;> rfl
  g2 := Numerics.g2_a1
  g2_ := by intros; (conv_lhs => delta Numerics.g2_a1) <;> rfl
  g3 := Numerics.g3_a1
  g3_ := by intros; (conv_lhs => delta Numerics.g3_a1) <;> rfl
  ev1 := Numerics.ev1_a1
  ev1_ := by intros; (conv_lhs => delta Numerics.ev1_a1) <;> rfl
  ev2 := Numerics.ev2_a1
  ev2_ := by intros; (conv_lhs => delta Numerics.ev2_a1) <;> rfl
  ev := Numerics.ev_a1
  ev_ := by intros; (conv_lhs => delta Numerics.ev_a1) <;> rfl
  V2 := Numerics.V2_a1
  V2_ := by intros; (conv_lhs => delta Numerics.V2_a1) <;> rfl
  V := Numerics.V_a1
  V_ := by intros; (conv_lhs => delta Numerics.V_a1) <;> rfl
  Tm := Numerics.Tm_a1
  Tm_ := by intros; (conv_lhs => delta Numerics.Tm_a1) <;> rfl
  ov := Numerics.ov_a1
  ov_ := by intros; (conv_lhs => delta Numerics.ov_a1) <;> rfl
  b1 := Numerics.b1_a1
  b1_ := by intros; (conv_lhs => delta Numerics.b1_a1) <;> rfl
  b2 := Numerics.b2_a1
  b2_ := by intros; (conv_lhs => delta Numerics.b2_a1) <;> rfl
  b3 := Numerics.b3_a1
  b3_ := by intros; (conv_lhs => delta Numerics.b3_a1) <;> rfl
  bb := Numerics.bb_a1
  bb_ := by intros; (conv_lhs => delta Numerics.bb_a1) <;> rfl
  oo := Numerics.oo_a1
  oo_ := by intros; (conv_lhs => delta Numerics.oo_a1) <;> rfl
  r1 := Numerics.r1_a1
  r1_ := by intros; (conv_lhs => delta Numerics.r1_a1) <;> rfl
  r2 := Numerics.r2_a1
  r2_ := by intros; (conv_lhs => delta Numerics.r2_a1) <;> rfl
  r3 := Numerics.r3_a1
  r3_ := by intros; (conv_lhs => delta Numerics.r3_a1) <;> rfl
  r4 := Numerics.r4_a1
  r4_ := by intros; (conv_lhs => delta Numerics.r4_a1) <;> rfl
  r5 := Numerics.r5_a1
  r5_ := by intros; (conv_lhs => delta Numerics.r5_a1) <;> rfl
  Re := Numerics.Re_a1
  Re_ := by intros; (conv_lhs => delta Numerics.Re_a1) <;> rfl
  Z := Numerics.Z_a1
  Z_ := by intros; (conv_lhs => delta Numerics.Z_a1) <;> rfl
  zq := Numerics.zq_a1
  zq_ := by intros; (conv_lhs => delta Numerics.zq_a1) <;> rfl
  G1 := Numerics.G1_a1
  G1_ := by intros; (conv_lhs => delta Numerics.G1_a1) <;> rfl
  XQ := Numerics.XQ_a1
  XQ_ := by intros; (conv_lhs => delta Numerics.XQ_a1) <;> rfl
  Zn := Numerics.Zn_a1
  Zn_ := by intros; (conv_lhs => delta Numerics.Zn_a1) <;> rfl
  B4 := Numerics.B4_a1
  B4_ := by intros; (conv_lhs => delta Numerics.B4_a1) <;> rfl
  B5 := Numerics.B5_a1
  B5_ := by intros; (conv_lhs => delta Numerics.B5_a1) <;> rfl
  wn := Numerics.wn_a1
  wn_ := by intros; (conv_lhs => delta Numerics.wn_a1) <;> rfl
  Be := Numerics.Be_a1
  Be_ := by intros; (conv_lhs => delta Numerics.Be_a1) <;> rfl
  Rb := Numerics.Rb_a1
  Rb_ := by intros; (conv_lhs => delta Numerics.Rb_a1) <;> rfl
  Bb := Numerics.Bb_a1
  Bb_ := by intros; (conv_lhs => delta Numerics.Bb_a1) <;> rfl
  Tb := Numerics.Tb_a1
  Tb_ := by intros; (conv_lhs => delta Numerics.Tb_a1) <;> rfl
  pos := (h.2.2.2.2.2.2.2.2.2.2.2.2.2.2.2.2.2.2.2.2.2.2.2.2.2.2.2.2.2.2.2.2.2.2.2.2.2.2.2.2.2.2.2.2.2.2.2.2.2.2.2.2.2.2.2.2.2.2.2.2.2.2.2.2.2.2.2.2.2.2.2.2.2.2.2.2.2.2.2.2.2.2.2.2.2.2.2.2.2.2.2.2.2.2.2.2.2.2.2.2.2.2.2.2.2.2.2.2.2.2.2.2.2.2.2.2.2.2.2.2.2.2.2.2.2.2.2.2.2.2.2.2.2.2.2.2.2.2.2.2.2.2.2.2.2.2.2.2.2.1)
  gard := (h.2.2.2.2.2.2.2.2.2.2.2.2.2.2.2.2.2.2.2.2.2.2.2.2.2.2.2.2.2.2.2.2.2.2.2.2.2.2.2.2.2.2.2.2.2.2.2.2.2.2.2.2.2.2.2.2.2.2.2.2.2.2.2.2.2.2.2.2.2.2.2.2.2.2.2.2.2.2.2.2.2.2.2.2.2.2.2.2.2.2.2.2.2.2.2.2.2.2.2.2.2.2.2.2.2.2.2.2.2.2.2.2.2.2.2.2.2.2.2.2.2.2.2.2.2.2.2.2.2.2.2.2.2.2.2.2.2.2.2.2.2.2.2.2.2.2.2.2.2.2.1)
  lay0 := (h.2.2.2.2.2.2.2.2.2.2.2.2.2.2.2.2.2.2.2.2.2.2.2.2.2.2.2.2.2.2.2.2.2.2.2.2.2.2.2.2.2.2.2.2.2.2.2.2.2.2.2.2.2.2.2.2.2.2.2.2.2.2.2.2.2.2.2.2.2.2.2.2.2.2.2.2.2.2.2.2.2.2.2.2.2.2.2.2.2.2.2.2.2.2.2.2.2.2.2.2.2.2.2.2.2.2.2.2.2.2.2.2.2.2.2.2.2.2.2.2.2.2.2.2.2.2.2.2.2.2.2.2.2.2.2.2.2.2.2.2.2.2.2.2.2.2.2.2.2.2.2.1)
  lay1 := (h.2.2.2.2.2.2.2.2.2.2.2.2.2.2.2.2.2.2.2.2.2.2.2.2.2.2.2.2.2.2.2.2.2.2.2.2.2.2.2.2.2.2.2.2.2.2.2.2.2.2.2.2.2.2.2.2.2.2.2.2.2.2.2.2.2.2.2.2.2.2.2.2.2.2.2.2.2.2.2.2.2.2.2.2.2.2.2.2.2.2.2.2.2.2.2.2.2.2.2.2.2.2.2.2.2.2.2.2.2.2.2.2.2.2.2.2.2.2.2.2.2.2.2.2.2.2.2.2.2.2.2.2.2.2.2.2.2.2.2.2.2.2.2.2.2.2.2.2.2.2.2.2.1)
  lay2 := (h.2.2.2.2.2.2.2.2.2.2.2.2.2.2.2.2.2.2.2.2.2.2.2.2.2.2.2.2.2.2.2.2.2.2.2.2.2.2.2.2.2.2.2.2.2.2.2.2.2.2.2.2.2.2.2.2.2.2.2.2.2.2.2.2.2.2.2.2.2.2.2.2.2.2.2.2.2.2.2.2.2.2.2.2.2.2.2.2.2.2.2.2.2.2.2.2.2.2.2.2.2.2.2.2.2.2.2.2.2.2.2.2.2.2.2.2.2.2.2.2.2.2.2.2.2.2.2.2.2.2.2.2.2.2.2.2.2.2.2.2.2.2.2.2.2.2.2.2.2.2.2.2.2.1)
  rad := (h.2.2.2.2.2.2.2.2.2.2.2.2.2.2.2.2.2.2.2.2.2.2.2.2.2.2.2.2.2.2.2.2.2.2.2.2.2.2.2.2.2.2.2.2.2.2.2.2.2.2.2.2.2.2.2.2.2.2.2.2.2.2.2.2.2.2.2.2.2.2.2.2.2.2.2.2.2.2.2.2.2.2.2.2.2.2.2.2.2.2.2.2.2.2.2.2.2.2.2.2.2.2.2.2.2.2.2.2.2.2.2.2.2.2.2.2.2.2.2.2.2.2.2.2.2.2.2.2.2.2.2.2.2.2.2.2.2.2.2.2.2.2.2.2.2.2.2.2.2.2.2.2.2.2.1)
  sub := (h.2.2.2.2.2.2.2.2.2.2.2.2.2.2.2.2.2.2.2.2.2.2.2.2.2.2.2.2.2.2.2.2.2.2.2.2.2.2.2.2.2.2.2.2.2.2.2.2.2.2.2.2.2.2.2.2.2.2.2.2.2.2.2.2.2.2.2.2.2.2.2.2.2.2.2.2.2.2.2.2.2.2.2.2.2.2.2.2.2.2.2.2.2.2.2.2.2.2.2.2.2.2.2.2.2.2.2.2.2.2.2.2.2.2.2.2.2.2.2.2.2.2.2.2.2.2.2.2.2.2.2.2.2.2.2.2.2.2.2.2.2.2.2.2.2.2.2.2.2.2.2.2.2.2.2.1)
  sig := (h.2.2.2.2.2.2.2.2.2.2.2.2.2.2.2.2.2.2.2.2.2.2.2.2.2.2.2.2.2.2.2.2.2.2.2.2.2.2.2.2.2.2.2.2.2.2.2.2.2.2.2.2.2.2.2.2.2.2.2.2.2.2.2.2.2.2.2.2.2.2.2.2.2.2.2.2.2.2.2.2.2.2.2.2.2.2.2.2.2.2.2.2.2.2.2.2.2.2.2.2.2.2.2.2.2.2.2.2.2.2.2.2.2.2.2.2.2.2.2.2.2.2.2.2.2.2.2.2.2.2.2.2.2.2.2.2.2.2.2.2.2.2.2.2.2.2.2.2.2.2.2.2.2.2.2.2.1)
  tail := (h.2.2.2.2.2.2.2.2.2.2.2.2.2.2.2.2.2.2.2.2.2.2.2.2.2.2.2.2.2.2.2.2.2.2.2.2.2.2.2.2.2.2.2.2.2.2.2.2.2.2.2.2.2.2.2.2.2.2.2.2.2.2.2.2.2.2.2.2.2.2.2.2.2.2.2.2.2.2.2.2.2.2.2.2.2.2.2.2.2.2.2.2.2.2.2.2.2.2.2.2.2.2.2.2.2.2.2.2.2.2.2.2.2.2.2.2.2.2.2.2.2.2.2.2.2.2.2.2.2.2.2.2.2.2.2.2.2.2.2.2.2.2.2.2.2.2.2.2.2.2.2.2.2.2.2.2.2.1)
  zpsd := (h.2.2.2.2.2.2.2.2.2.2.2.2.2.2.2.2.2.2.2.2.2.2.2.2.2.2.2.2.2.2.2.2.2.2.2.2.2.2.2.2.2.2.2.2.2.2.2.2.2.2.2.2.2.2.2.2.2.2.2.2.2.2.2.2.2.2.2.2.2.2.2.2.2.2.2.2.2.2.2.2.2.2.2.2.2.2.2.2.2.2.2.2.2.2.2.2.2.2.2.2.2.2.2.2.2.2.2.2.2.2.2.2.2.2.2.2.2.2.2.2.2.2.2.2.2.2.2.2.2.2.2.2.2.2.2.2.2.2.2.2.2.2.2.2.2.2.2.2.2.2.2.2.2.2.2.2.2.2.1)
  zqp := (h.2.2.2.2.2.2.2.2.2.2.2.2.2.2.2.2.2.2.2.2.2.2.2.2.2.2.2.2.2.2.2.2.2.2.2.2.2.2.2.2.2.2.2.2.2.2.2.2.2.2.2.2.2.2.2.2.2.2.2.2.2.2.2.2.2.2.2.2.2.2.2.2.2.2.2.2.2.2.2.2.2.2.2.2.2.2.2.2.2.2.2.2.2.2.2.2.2.2.2.2.2.2.2.2.2.2.2.2.2.2.2.2.2.2.2.2.2.2.2.2.2.2.2.2.2.2.2.2.2.2.2.2.2.2.2.2.2.2.2.2.2.2.2.2.2.2.2.2.2.2.2.2.2.2.2.2.2.2.2.1)
  qpsd := (h.2.2.2.2.2.2.2.2.2.2.2.2.2.2.2.2.2.2.2.2.2.2.2.2.2.2.2.2.2.2.2.2.2.2.2.2.2.2.2.2.2.2.2.2.2.2.2.2.2.2.2.2.2.2.2.2.2.2.2.2.2.2.2.2.2.2.2.2.2.2.2.2.2.2.2.2.2.2.2.2.2.2.2.2.2.2.2.2.2.2.2.2.2.2.2.2.2.2.2.2.2.2.2.2.2.2.2.2.2.2.2.2.2.2.2.2.2.2.2.2.2.2.2.2.2.2.2.2.2.2.2.2.2.2.2.2.2.2.2.2.2.2.2.2.2.2.2.2.2.2.2.2.2.2.2.2.2.2.2.2.1)
  prs := (h.2.2.2.2.2.2.2.2.2.2.2.2.2.2.2.2.2.2.2.2.2.2.2.2.2.2.2.2.2.2.2.2.2.2.2.2.2.2.2.2.2.2.2.2.2.2.2.2.2.2.2.2.2.2.2.2.2.2.2.2.2.2.2.2.2.2.2.2.2.2.2.2.2.2.2.2.2.2.2.2.2.2.2.2.2.2.2.2.2.2.2.2.2.2.2.2.2.2.2.2.2.2.2.2.2.2.2.2.2.2.2.2.2.2.2.2.2.2.2.2.2.2.2.2.2.2.2.2.2.2.2.2.2.2.2.2.2.2.2.2.2.2.2.2.2.2.2.2.2.2.2.2.2.2.2.2.2.2.2.2.2.1)
  cnt := (h.2.2.2.2.2.2.2.2.2.2.2.2.2.2.2.2.2.2.2.2.2.2.2.2.2.2.2.2.2.2.2.2.2.2.2.2.2.2.2.2.2.2.2.2.2.2.2.2.2.2.2.2.2.2.2.2.2.2.2.2.2.2.2.2.2.2.2.2.2.2.2.2.2.2.2.2.2.2.2.2.2.2.2.2.2.2.2.2.2.2.2.2.2.2.2.2.2.2.2.2.2.2.2.2.2.2.2.2.2.2.2.2.2.2.2.2.2.2.2.2.2.2.2.2.2.2.2.2.2.2.2.2.2.2.2.2.2.2.2.2.2.2.2.2.2.2.2.2.2.2.2.2.2.2.2.2.2.2.2.2.2.2.1)
  blk := (h.2.2.2.2.2.2.2.2.2.2.2.2.2.2.2.2.2.2.2.2.2.2.2.2.2.2.2.2.2.2.2.2.2.2.2.2.2.2.2.2.2.2.2.2.2.2.2.2.2.2.2.2.2.2.2.2.2.2.2.2.2.2.2.2.2.2.2.2.2.2.2.2.2.2.2.2.2.2.2.2.2.2.2.2.2.2.2.2.2.2.2.2.2.2.2.2.2.2.2.2.2.2.2.2.2.2.2.2.2.2.2.2.2.2.2.2.2.2.2.2.2.2.2.2.2.2.2.2.2.2.2.2.2.2.2.2.2.2.2.2.2.2.2.2.2.2.2.2.2.2.2.2.2.2.2.2.2.2.2.2.2.2.2.1)
  fin := (h.2.2.2.2.2.2.2.2.2.2.2.2.2.2.2.2.2.2.2.2.2.2.2.2.2.2.2.2.2.2.2.2.2.2.2.2.2.2.2.2.2.2.2.2.2.2.2.2.2.2.2.2.2.2.2.2.2.2.2.2.2.2.2.2.2.2.2.2.2.2.2.2.2.2.2.2.2.2.2.2.2.2.2.2.2.2.2.2.2.2.2.2.2.2.2.2.2.2.2.2.2.2.2.2.2.2.2.2.2.2.2.2.2.2.2.2.2.2.2.2.2.2.2.2.2.2.2.2.2.2.2.2.2.2.2.2.2.2.2.2.2.2.2.2.2.2.2.2.2.2.2.2.2.2.2.2.2.2.2.2.2.2.2.2.1)
def i_a2 (h : Facts) : Cert (i_g2 h) where
  N := Numerics.N_a2
  lam := Numerics.lam_a2
  E := Numerics.E_a2
  e0 := Numerics.e0_a2
  cw := Numerics.cw_a2
  q1 := Numerics.q1_a2
  Bw := Numerics.Bw_a2
  tt := Numerics.tt_a2
  th := Numerics.th_a2
  Cg := Numerics.Cg_a2
  rho := Numerics.rho_a2
  M := Numerics.M_a2
  NR := Numerics.NR_a2
  NT := Numerics.NT_a2
  NG := Numerics.NG_a2
  nmax := Numerics.nmax_a2
  nl := Numerics.nl_a2
  ro := Numerics.ro_a2
  off := Numerics.off_a2
  an := Numerics.an_a2
  ri := Numerics.ri_a2
  Am := Numerics.Am_a2
  Zd := Numerics.Zd_a2
  ix2 := Numerics.ix2_a2
  nb := Numerics.nb_a2
  pa := Numerics.pa_a2
  pb := Numerics.pb_a2
  g := Numerics.g_a2
  g_ := by intros; (conv_lhs => delta Numerics.g_a2) <;> rfl
  ga := Numerics.ga_a2
  ga_ := by intros; (conv_lhs => delta Numerics.ga_a2) <;> rfl
  gb := Numerics.gb_a2
  gb_ := by intros; (conv_lhs => delta Numerics.gb_a2) <;> rfl
  o := Numerics.o_a2
  om := Numerics.om_a2
  om_ := by intros; (conv_lhs => delta Numerics.om_a2) <;> rfl
  As := Numerics.As_a2
  As_ := by intros; (conv_lhs => delta Numerics.As_a2) <;> rfl
  Ao := Numerics.Ao_a2
  Ao_ := by intros; (conv_lhs => delta Numerics.Ao_a2) <;> rfl
  co := Numerics.co_a2
  co_ := by intros; (conv_lhs => delta Numerics.co_a2) <;> rfl
  mq := Numerics.mq_a2
  mq_ := by intros; (conv_lhs => delta Numerics.mq_a2) <;> rfl
  mF := Numerics.mF_a2
  mF_ := by intros; (conv_lhs => delta Numerics.mF_a2) <;> rfl
  xX2 := Numerics.xX2_a2
  X := Numerics.X_a2
  X_ := by intros; (conv_lhs => delta Numerics.X_a2) <;> rfl
  FX := Numerics.FX_a2
  FX_ := by intros; (conv_lhs => delta Numerics.FX_a2) <;> rfl
  Sm := Numerics.Sm_a2
  Sm_ := by intros; (conv_lhs => delta Numerics.Sm_a2) <;> rfl
  RO := Numerics.RO_a2
  RO_ := by intros; (conv_lhs => delta Numerics.RO_a2) <;> rfl
  chi := Numerics.chi_a2
  ca := Numerics.ca_a2
  ca_ := by intros; (conv_lhs => delta Numerics.ca_a2) <;> rfl
  ec := Numerics.ec_a2
  ec_ := by intros; (conv_lhs => delta Numerics.ec_a2) <;> rfl
  g1 := Numerics.g1_a2
  g1_ := by intros; (conv_lhs => delta Numerics.g1_a2) <;> rfl
  g2 := Numerics.g2_a2
  g2_ := by intros; (conv_lhs => delta Numerics.g2_a2) <;> rfl
  g3 := Numerics.g3_a2
  g3_ := by intros; (conv_lhs => delta Numerics.g3_a2) <;> rfl
  ev1 := Numerics.ev1_a2
  ev1_ := by intros; (conv_lhs => delta Numerics.ev1_a2) <;> rfl
  ev2 := Numerics.ev2_a2
  ev2_ := by intros; (conv_lhs => delta Numerics.ev2_a2) <;> rfl
  ev := Numerics.ev_a2
  ev_ := by intros; (conv_lhs => delta Numerics.ev_a2) <;> rfl
  V2 := Numerics.V2_a2
  V2_ := by intros; (conv_lhs => delta Numerics.V2_a2) <;> rfl
  V := Numerics.V_a2
  V_ := by intros; (conv_lhs => delta Numerics.V_a2) <;> rfl
  Tm := Numerics.Tm_a2
  Tm_ := by intros; (conv_lhs => delta Numerics.Tm_a2) <;> rfl
  ov := Numerics.ov_a2
  ov_ := by intros; (conv_lhs => delta Numerics.ov_a2) <;> rfl
  b1 := Numerics.b1_a2
  b1_ := by intros; (conv_lhs => delta Numerics.b1_a2) <;> rfl
  b2 := Numerics.b2_a2
  b2_ := by intros; (conv_lhs => delta Numerics.b2_a2) <;> rfl
  b3 := Numerics.b3_a2
  b3_ := by intros; (conv_lhs => delta Numerics.b3_a2) <;> rfl
  bb := Numerics.bb_a2
  bb_ := by intros; (conv_lhs => delta Numerics.bb_a2) <;> rfl
  oo := Numerics.oo_a2
  oo_ := by intros; (conv_lhs => delta Numerics.oo_a2) <;> rfl
  r1 := Numerics.r1_a2
  r1_ := by intros; (conv_lhs => delta Numerics.r1_a2) <;> rfl
  r2 := Numerics.r2_a2
  r2_ := by intros; (conv_lhs => delta Numerics.r2_a2) <;> rfl
  r3 := Numerics.r3_a2
  r3_ := by intros; (conv_lhs => delta Numerics.r3_a2) <;> rfl
  r4 := Numerics.r4_a2
  r4_ := by intros; (conv_lhs => delta Numerics.r4_a2) <;> rfl
  r5 := Numerics.r5_a2
  r5_ := by intros; (conv_lhs => delta Numerics.r5_a2) <;> rfl
  Re := Numerics.Re_a2
  Re_ := by intros; (conv_lhs => delta Numerics.Re_a2) <;> rfl
  Z := Numerics.Z_a2
  Z_ := by intros; (conv_lhs => delta Numerics.Z_a2) <;> rfl
  zq := Numerics.zq_a2
  zq_ := by intros; (conv_lhs => delta Numerics.zq_a2) <;> rfl
  G1 := Numerics.G1_a2
  G1_ := by intros; (conv_lhs => delta Numerics.G1_a2) <;> rfl
  XQ := Numerics.XQ_a2
  XQ_ := by intros; (conv_lhs => delta Numerics.XQ_a2) <;> rfl
  Zn := Numerics.Zn_a2
  Zn_ := by intros; (conv_lhs => delta Numerics.Zn_a2) <;> rfl
  B4 := Numerics.B4_a2
  B4_ := by intros; (conv_lhs => delta Numerics.B4_a2) <;> rfl
  B5 := Numerics.B5_a2
  B5_ := by intros; (conv_lhs => delta Numerics.B5_a2) <;> rfl
  wn := Numerics.wn_a2
  wn_ := by intros; (conv_lhs => delta Numerics.wn_a2) <;> rfl
  Be := Numerics.Be_a2
  Be_ := by intros; (conv_lhs => delta Numerics.Be_a2) <;> rfl
  Rb := Numerics.Rb_a2
  Rb_ := by intros; (conv_lhs => delta Numerics.Rb_a2) <;> rfl
  Bb := Numerics.Bb_a2
  Bb_ := by intros; (conv_lhs => delta Numerics.Bb_a2) <;> rfl
  Tb := Numerics.Tb_a2
  Tb_ := by intros; (conv_lhs => delta Numerics.Tb_a2) <;> rfl
  pos := (h.2.2.2.2.2.2.2.2.2.2.2.2.2.2.2.2.2.2.2.2.2.2.2.2.2.2.2.2.2.2.2.2.2.2.2.2.2.2.2.2.2.2.2.2.2.2.2.2.2.2.2.2.2.2.2.2.2.2.2.2.2.2.2.2.2.2.2.2.2.2.2.2.2.2.2.2.2.2.2.2.2.2.2.2.2.2.2.2.2.2.2.2.2.2.2.2.2.2.2.2.2.2.2.2.2.2.2.2.2.2.2.2.2.2.2.2.2.2.2.2.2.2.2.2.2.2.2.2.2.2.2.2.2.2.2.2.2.2.2.2.2.2.2.2.2.2.2.2.2.2.2.2.2.2.2.2.2.2.2.2.2.2.2.2.2.1)
  gard := (h.2.2.2.2.2.2.2.2.2.2.2.2.2.2.2.2.2.2.2.2.2.2.2.2.2.2.2.2.2.2.2.2.2.2.2.2.2.2.2.2.2.2.2.2.2.2.2.2.2.2.2.2.2.2.2.2.2.2.2.2.2.2.2.2.2.2.2.2.2.2.2.2.2.2.2.2.2.2.2.2.2.2.2.2.2.2.2.2.2.2.2.2.2.2.2.2.2.2.2.2.2.2.2.2.2.2.2.2.2.2.2.2.2.2.2.2.2.2.2.2.2.2.2.2.2.2.2.2.2.2.2.2.2.2.2.2.2.2.2.2.2.2.2.2.2.2.2.2.2.2.2.2.2.2.2.2.2.2.2.2.2.2.2.2.2.2.1)
  lay0 := (h.2.2.2.2.2.2.2.2.2.2.2.2.2.2.2.2.2.2.2.2.2.2.2.2.2.2.2.2.2.2.2.2.2.2.2.2.2.2.2.2.2.2.2.2.2.2.2.2.2.2.2.2.2.2.2.2.2.2.2.2.2.2.2.2.2.2.2.2.2.2.2.2.2.2.2.2.2.2.2.2.2.2.2.2.2.2.2.2.2.2.2.2.2.2.2.2.2.2.2.2.2.2.2.2.2.2.2.2.2.2.2.2.2.2.2.2.2.2.2.2.2.2.2.2.2.2.2.2.2.2.2.2.2.2.2.2.2.2.2.2.2.2.2.2.2.2.2.2.2.2.2.2.2.2.2.2.2.2.2.2.2.2.2.2.2.2.2.1)
  lay1 := (h.2.2.2.2.2.2.2.2.2.2.2.2.2.2.2.2.2.2.2.2.2.2.2.2.2.2.2.2.2.2.2.2.2.2.2.2.2.2.2.2.2.2.2.2.2.2.2.2.2.2.2.2.2.2.2.2.2.2.2.2.2.2.2.2.2.2.2.2.2.2.2.2.2.2.2.2.2.2.2.2.2.2.2.2.2.2.2.2.2.2.2.2.2.2.2.2.2.2.2.2.2.2.2.2.2.2.2.2.2.2.2.2.2.2.2.2.2.2.2.2.2.2.2.2.2.2.2.2.2.2.2.2.2.2.2.2.2.2.2.2.2.2.2.2.2.2.2.2.2.2.2.2.2.2.2.2.2.2.2.2.2.2.2.2.2.2.2.2.1)
  lay2 := (h.2.2.2.2.2.2.2.2.2.2.2.2.2.2.2.2.2.2.2.2.2.2.2.2.2.2.2.2.2.2.2.2.2.2.2.2.2.2.2.2.2.2.2.2.2.2.2.2.2.2.2.2.2.2.2.2.2.2.2.2.2.2.2.2.2.2.2.2.2.2.2.2.2.2.2.2.2.2.2.2.2.2.2.2.2.2.2.2.2.2.2.2.2.2.2.2.2.2.2.2.2.2.2.2.2.2.2.2.2.2.2.2.2.2.2.2.2.2.2.2.2.2.2.2.2.2.2.2.2.2.2.2.2.2.2.2.2.2.2.2.2.2.2.2.2.2.2.2.2.2.2.2.2.2.2.2.2.2.2.2.2.2.2.2.2.2.2.2.2.1)
  rad := (h.2.2.2.2.2.2.2.2.2.2.2.2.2.2.2.2.2.2.2.2.2.2.2.2.2.2.2.2.2.2.2.2.2.2.2.2.2.2.2.2.2.2.2.2.2.2.2.2.2.2.2.2.2.2.2.2.2.2.2.2.2.2.2.2.2.2.2.2.2.2.2.2.2.2.2.2.2.2.2.2.2.2.2.2.2.2.2.2.2.2.2.2.2.2.2.2.2.2.2.2.2.2.2.2.2.2.2.2.2.2.2.2.2.2.2.2.2.2.2.2.2.2.2.2.2.2.2.2.2.2.2.2.2.2.2.2.2.2.2.2.2.2.2.2.2.2.2.2.2.2.2.2.2.2.2.2.2.2.2.2.2.2.2.2.2.2.2.2.2.2.1)
  sub := (h.2.2.2.2.2.2.2.2.2.2.2.2.2.2.2.2.2.2.2.2.2.2.2.2.2.2.2.2.2.2.2.2.2.2.2.2.2.2.2.2.2.2.2.2.2.2.2.2.2.2.2.2.2.2.2.2.2.2.2.2.2.2.2.2.2.2.2.2.2.2.2.2.2.2.2.2.2.2.2.2.2.2.2.2.2.2.2.2.2.2.2.2.2.2.2.2.2.2.2.2.2.2.2.2.2.2.2.2.2.2.2.2.2.2.2.2.2.2.2.2.2.2.2.2.2.2.2.2.2.2.2.2.2.2.2.2.2.2.2.2.2.2.2.2.2.2.2.2.2.2.2.2.2.2.2.2.2.2.2.2.2.2.2.2.2.2.2.2.2.2.2.1)
  sig := (h.2.2.2.2.2.2.2.2.2.2.2.2.2.2.2.2.2.2.2.2.2.2.2.2.2.2.2.2.2.2.2.2.2.2.2.2.2.2.2.2.2.2.2.2.2.2.2.2.2.2.2.2.2.2.2.2.2.2.2.2.2.2.2.2.2.2.2.2.2.2.2.2.2.2.2.2.2.2.2.2.2.2.2.2.2.2.2.2.2.2.2.2.2.2.2.2.2.2.2.2.2.2.2.2.2.2.2.2.2.2.2.2.2.2.2.2.2.2.2.2.2.2.2.2.2.2.2.2.2.2.2.2.2.2.2.2.2.2.2.2.2.2.2.2.2.2.2.2.2.2.2.2.2.2.2.2.2.2.2.2.2.2.2.2.2.2.2.2.2.2.2.2.1)
  tail := (h.2.2.2.2.2.2.2.2.2.2.2.2.2.2.2.2.2.2.2.2.2.2.2.2.2.2.2.2.2.2.2.2.2.2.2.2.2.2.2.2.2.2.2.2.2.2.2.2.2.2.2.2.2.2.2.2.2.2.2.2.2.2.2.2.2.2.2.2.2.2.2.2.2.2.2.2.2.2.2.2.2.2.2.2.2.2.2.2.2.2.2.2.2.2.2.2.2.2.2.2.2.2.2.2.2.2.2.2.2.2.2.2.2.2.2.2.2.2.2.2.2.2.2.2.2.2.2.2.2.2.2.2.2.2.2.2.2.2.2.2.2.2.2.2.2.2.2.2.2.2.2.2.2.2.2.2.2.2.2.2.2.2.2.2.2.2.2.2.2.2.2.2.2.1)
  zpsd := (h.2.2.2.2.2.2.2.2.2.2.2.2.2.2.2.2.2.2.2.2.2.2.2.2.2.2.2.2.2.2.2.2.2.2.2.2.2.2.2.2.2.2.2.2.2.2.2.2.2.2.2.2.2.2.2.2.2.2.2.2.2.2.2.2.2.2.2.2.2.2.2.2.2.2.2.2.2.2.2.2.2.2.2.2.2.2.2.2.2.2.2.2.2.2.2.2.2.2.2.2.2.2.2.2.2.2.2.2.2.2.2.2.2.2.2.2.2.2.2.2.2.2.2.2.2.2.2.2.2.2.2.2.2.2.2.2.2.2.2.2.2.2.2.2.2.2.2.2.2.2.2.2.2.2.2.2.2.2.2.2.2.2.2.2.2.2.2.2.2.2.2.2.2.2.1)
  zqp := (h.2.2.2.2.2.2.2.2.2.2.2.2.2.2.2.2.2.2.2.2.2.2.2.2.2.2.2.2.2.2.2.2.2.2.2.2.2.2.2.2.2.2.2.2.2.2.2.2.2.2.2.2.2.2.2.2.2.2.2.2.2.2.2.2.2.2.2.2.2.2.2.2.2.2.2.2.2.2.2.2.2.2.2.2.2.2.2.2.2.2.2.2.2.2.2.2.2.2.2.2.2.2.2.2.2.2.2.2.2.2.2.2.2.2.2.2.2.2.2.2.2.2.2.2.2.2.2.2.2.2.2.2.2.2.2.2.2.2.2.2.2.2.2.2.2.2.2.2.2.2.2.2.2.2.2.2.2.2.2.2.2.2.2.2.2.2.2.2.2.2.2.2.2.2.2.1)
  qpsd := (h.2.2.2.2.2.2.2.2.2.2.2.2.2.2.2.2.2.2.2.2.2.2.2.2.2.2.2.2.2.2.2.2.2.2.2.2.2.2.2.2.2.2.2.2.2.2.2.2.2.2.2.2.2.2.2.2.2.2.2.2.2.2.2.2.2.2.2.2.2.2.2.2.2.2.2.2.2.2.2.2.2.2.2.2.2.2.2.2.2.2.2.2.2.2.2.2.2.2.2.2.2.2.2.2.2.2.2.2.2.2.2.2.2.2.2.2.2.2.2.2.2.2.2.2.2.2.2.2.2.2.2.2.2.2.2.2.2.2.2.2.2.2.2.2.2.2.2.2.2.2.2.2.2.2.2.2.2.2.2.2.2.2.2.2.2.2.2.2.2.2.2.2.2.2.2.2.1)
  prs := (h.2.2.2.2.2.2.2.2.2.2.2.2.2.2.2.2.2.2.2.2.2.2.2.2.2.2.2.2.2.2.2.2.2.2.2.2.2.2.2.2.2.2.2.2.2.2.2.2.2.2.2.2.2.2.2.2.2.2.2.2.2.2.2.2.2.2.2.2.2.2.2.2.2.2.2.2.2.2.2.2.2.2.2.2.2.2.2.2.2.2.2.2.2.2.2.2.2.2.2.2.2.2.2.2.2.2.2.2.2.2.2.2.2.2.2.2.2.2.2.2.2.2.2.2.2.2.2.2.2.2.2.2.2.2.2.2.2.2.2.2.2.2.2.2.2.2.2.2.2.2.2.2.2.2.2.2.2.2.2.2.2.2.2.2.2.2.2.2.2.2.2.2.2.2.2.2.2.1)
  cnt := (h.2.2.2.2.2.2.2.2.2.2.2.2.2.2.2.2.2.2.2.2.2.2.2.2.2.2.2.2.2.2.2.2.2.2.2.2.2.2.2.2.2.2.2.2.2.2.2.2.2.2.2.2.2.2.2.2.2.2.2.2.2.2.2.2.2.2.2.2.2.2.2.2.2.2.2.2.2.2.2.2.2.2.2.2.2.2.2.2.2.2.2.2.2.2.2.2.2.2.2.2.2.2.2.2.2.2.2.2.2.2.2.2.2.2.2.2.2.2.2.2.2.2.2.2.2.2.2.2.2.2.2.2.2.2.2.2.2.2.2.2.2.2.2.2.2.2.2.2.2.2.2.2.2.2.2.2.2.2.2.2.2.2.2.2.2.2.2.2.2.2.2.2.2.2.2.2.2.2.1)
  blk := (h.2.2.2.2.2.2.2.2.2.2.2.2.2.2.2.2.2.2.2.2.2.2.2.2.2.2.2.2.2.2.2.2.2.2.2.2.2.2.2.2.2.2.2.2.2.2.2.2.2.2.2.2.2.2.2.2.2.2.2.2.2.2.2.2.2.2.2.2.2.2.2.2.2.2.2.2.2.2.2.2.2.2.2.2.2.2.2.2.2.2.2.2.2.2.2.2.2.2.2.2.2.2.2.2.2.2.2.2.2.2.2.2.2.2.2.2.2.2.2.2.2.2.2.2.2.2.2.2.2.2.2.2.2.2.2.2.2.2.2.2.2.2.2.2.2.2.2.2.2.2.2.2.2.2.2.2.2.2.2.2.2.2.2.2.2.2.2.2.2.2.2.2.2.2.2.2.2.2.2.1)
  fin := (h.2.2.2.2.2.2.2.2.2.2.2.2.2.2.2.2.2.2.2.2.2.2.2.2.2.2.2.2.2.2.2.2.2.2.2.2.2.2.2.2.2.2.2.2.2.2.2.2.2.2.2.2.2.2.2.2.2.2.2.2.2.2.2.2.2.2.2.2.2.2.2.2.2.2.2.2.2.2.2.2.2.2.2.2.2.2.2.2.2.2.2.2.2.2.2.2.2.2.2.2.2.2.2.2.2.2.2.2.2.2.2.2.2.2.2.2.2.2.2.2.2.2.2.2.2.2.2.2.2.2.2.2.2.2.2.2.2.2.2.2.2.2.2.2.2.2.2.2.2.2.2.2.2.2.2.2.2.2.2.2.2.2.2.2.2.2.2.2.2.2.2.2.2.2.2.2.2.2.2.2.1)
def i_a3 (h : Facts) : Cert (i_g2 h) where
  N := Numerics.N_a3
  lam := Numerics.lam_a3
  E := Numerics.E_a3
  e0 := Numerics.e0_a3
  cw := Numerics.cw_a3
  q1 := Numerics.q1_a3
  Bw := Numerics.Bw_a3
  tt := Numerics.tt_a3
  th := Numerics.th_a3
  Cg := Numerics.Cg_a3
  rho := Numerics.rho_a3
  M := Numerics.M_a3
  NR := Numerics.NR_a3
  NT := Numerics.NT_a3
  NG := Numerics.NG_a3
  nmax := Numerics.nmax_a3
  nl := Numerics.nl_a3
  ro := Numerics.ro_a3
  off := Numerics.off_a3
  an := Numerics.an_a3
  ri := Numerics.ri_a3
  Am := Numerics.Am_a3
  Zd := Numerics.Zd_a3
  ix2 := Numerics.ix2_a3
  nb := Numerics.nb_a3
  pa := Numerics.pa_a3
  pb := Numerics.pb_a3
  g := Numerics.g_a3
  g_ := by intros; (conv_lhs => delta Numerics.g_a3) <;> rfl
  ga := Numerics.ga_a3
  ga_ := by intros; (conv_lhs => delta Numerics.ga_a3) <;> rfl
  gb := Numerics.gb_a3
  gb_ := by intros; (conv_lhs => delta Numerics.gb_a3) <;> rfl
  o := Numerics.o_a3
  om := Numerics.om_a3
  om_ := by intros; (conv_lhs => delta Numerics.om_a3) <;> rfl
  As := Numerics.As_a3
  As_ := by intros; (conv_lhs => delta Numerics.As_a3) <;> rfl
  Ao := Numerics.Ao_a3
  Ao_ := by intros; (conv_lhs => delta Numerics.Ao_a3) <;> rfl
  co := Numerics.co_a3
  co_ := by intros; (conv_lhs => delta Numerics.co_a3) <;> rfl
  mq := Numerics.mq_a3
  mq_ := by intros; (conv_lhs => delta Numerics.mq_a3) <;> rfl
  mF := Numerics.mF_a3
  mF_ := by intros; (conv_lhs => delta Numerics.mF_a3) <;> rfl
  xX2 := Numerics.xX2_a3
  X := Numerics.X_a3
  X_ := by intros; (conv_lhs => delta Numerics.X_a3) <;> rfl
  FX := Numerics.FX_a3
  FX_ := by intros; (conv_lhs => delta Numerics.FX_a3) <;> rfl
  Sm := Numerics.Sm_a3
  Sm_ := by intros; (conv_lhs => delta Numerics.Sm_a3) <;> rfl
  RO := Numerics.RO_a3
  RO_ := by intros; (conv_lhs => delta Numerics.RO_a3) <;> rfl
  chi := Numerics.chi_a3
  ca := Numerics.ca_a3
  ca_ := by intros; (conv_lhs => delta Numerics.ca_a3) <;> rfl
  ec := Numerics.ec_a3
  ec_ := by intros; (conv_lhs => delta Numerics.ec_a3) <;> rfl
  g1 := Numerics.g1_a3
  g1_ := by intros; (conv_lhs => delta Numerics.g1_a3) <;> rfl
  g2 := Numerics.g2_a3
  g2_ := by intros; (conv_lhs => delta Numerics.g2_a3) <;> rfl
  g3 := Numerics.g3_a3
  g3_ := by intros; (conv_lhs => delta Numerics.g3_a3) <;> rfl
  ev1 := Numerics.ev1_a3
  ev1_ := by intros; (conv_lhs => delta Numerics.ev1_a3) <;> rfl
  ev2 := Numerics.ev2_a3
  ev2_ := by intros; (conv_lhs => delta Numerics.ev2_a3) <;> rfl
  ev := Numerics.ev_a3
  ev_ := by intros; (conv_lhs => delta Numerics.ev_a3) <;> rfl
  V2 := Numerics.V2_a3
  V2_ := by intros; (conv_lhs => delta Numerics.V2_a3) <;> rfl
  V := Numerics.V_a3
  V_ := by intros; (conv_lhs => delta Numerics.V_a3) <;> rfl
  Tm := Numerics.Tm_a3
  Tm_ := by intros; (conv_lhs => delta Numerics.Tm_a3) <;> rfl
  ov := Numerics.ov_a3
  ov_ := by intros; (conv_lhs => delta Numerics.ov_a3) <;> rfl
  b1 := Numerics.b1_a3
  b1_ := by intros; (conv_lhs => delta Numerics.b1_a3) <;> rfl
  b2 := Numerics.b2_a3
  b2_ := by intros; (conv_lhs => delta Numerics.b2_a3) <;> rfl
  b3 := Numerics.b3_a3
  b3_ := by intros; (conv_lhs => delta Numerics.b3_a3) <;> rfl
  bb := Numerics.bb_a3
  bb_ := by intros; (conv_lhs => delta Numerics.bb_a3) <;> rfl
  oo := Numerics.oo_a3
  oo_ := by intros; (conv_lhs => delta Numerics.oo_a3) <;> rfl
  r1 := Numerics.r1_a3
  r1_ := by intros; (conv_lhs => delta Numerics.r1_a3) <;> rfl
  r2 := Numerics.r2_a3
  r2_ := by intros; (conv_lhs => delta Numerics.r2_a3) <;> rfl
  r3 := Numerics.r3_a3
  r3_ := by intros; (conv_lhs => delta Numerics.r3_a3) <;> rfl
  r4 := Numerics.r4_a3
  r4_ := by intros; (conv_lhs => delta Numerics.r4_a3) <;> rfl
  r5 := Numerics.r5_a3
  r5_ := by intros; (conv_lhs => delta Numerics.r5_a3) <;> rfl
  Re := Numerics.Re_a3
  Re_ := by intros; (conv_lhs => delta Numerics.Re_a3) <;> rfl
  Z := Numerics.Z_a3
  Z_ := by intros; (conv_lhs => delta Numerics.Z_a3) <;> rfl
  zq := Numerics.zq_a3
  zq_ := by intros; (conv_lhs => delta Numerics.zq_a3) <;> rfl
  G1 := Numerics.G1_a3
  G1_ := by intros; (conv_lhs => delta Numerics.G1_a3) <;> rfl
  XQ := Numerics.XQ_a3
  XQ_ := by intros; (conv_lhs => delta Numerics.XQ_a3) <;> rfl
  Zn := Numerics.Zn_a3
  Zn_ := by intros; (conv_lhs => delta Numerics.Zn_a3) <;> rfl
  B4 := Numerics.B4_a3
  B4_ := by intros; (conv_lhs => delta Numerics.B4_a3) <;> rfl
  B5 := Numerics.B5_a3
  B5_ := by intros; (conv_lhs => delta Numerics.B5_a3) <;> rfl
  wn := Numerics.wn_a3
  wn_ := by intros; (conv_lhs => delta Numerics.wn_a3) <;> rfl
  Be := Numerics.Be_a3
  Be_ := by intros; (conv_lhs => delta Numerics.Be_a3) <;> rfl
  Rb := Numerics.Rb_a3
  Rb_ := by intros; (conv_lhs => delta Numerics.Rb_a3) <;> rfl
  Bb := Numerics.Bb_a3
  Bb_ := by intros; (conv_lhs => delta Numerics.Bb_a3) <;> rfl
  Tb := Numerics.Tb_a3
  Tb_ := by intros; (conv_lhs => delta Numerics.Tb_a3) <;> rfl
  pos := (h.2.2.2.2.2.2.2.2.2.2.2.2.2.2.2.2.2.2.2.2.2.2.2.2.2.2.2.2.2.2.2.2.2.2.2.2.2.2.2.2.2.2.2.2.2.2.2.2.2.2.2.2.2.2.2.2.2.2.2.2.2.2.2.2.2.2.2.2.2.2.2.2.2.2.2.2.2.2.2.2.2.2.2.2.2.2.2.2.2.2.2.2.2.2.2.2.2.2.2.2.2.2.2.2.2.2.2.2.2.2.2.2.2.2.2.2.2.2.2.2.2.2.2.2.2.2.2.2.2.2.2.2.2.2.2.2.2.2.2.2.2.2.2.2.2.2.2.2.2.2.2.2.2.2.2.2.2.2.2.2.2.2.2.2.2.2.2.2.2.2.2.2.2.2.2.2.2.2.2.2.2.1)
  gard := (h.2.2.2.2.2.2.2.2.2.2.2.2.2.2.2.2.2.2.2.2.2.2.2.2.2.2.2.2.2.2.2.2.2.2.2.2.2.2.2.2.2.2.2.2.2.2.2.2.2.2.2.2.2.2.2.2.2.2.2.2.2.2.2.2.2.2.2.2.2.2.2.2.2.2.2.2.2.2.2.2.2.2.2.2.2.2.2.2.2.2.2.2.2.2.2.2.2.2.2.2.2.2.2.2.2.2.2.2.2.2.2.2.2.2.2.2.2.2.2.2.2.2.2.2.2.2.2.2.2.2.2.2.2.2.2.2.2.2.2.2.2.2.2.2.2.2.2.2.2.2.2.2.2.2.2.2.2.2.2.2.2.2.2.2.2.2.2.2.2.2.2.2.2.2.2.2.2.2.2.2.2.2.1)
  lay0 := (h.2.2.2.2.2.2.2.2.2.2.2.2.2.2.2.2.2.2.2.2.2.2.2.2.2.2.2.2.2.2.2.2.2.2.2.2.2.2.2.2.2.2.2.2.2.2.2.2.2.2.2.2.2.2.2.2.2.2.2.2.2.2.2.2.2.2.2.2.2.2.2.2.2.2.2.2.2.2.2.2.2.2.2.2.2.2.2.2.2.2.2.2.2.2.2.2.2.2.2.2.2.2.2.2.2.2.2.2.2.2.2.2.2.2.2.2.2.2.2.2.2.2.2.2.2.2.2.2.2.2.2.2.2.2.2.2.2.2.2.2.2.2.2.2.2.2.2.2.2.2.2.2.2.2.2.2.2.2.2.2.2.2.2.2.2.2.2.2.2.2.2.2.2.2.2.2.2.2.2.2.2.2.2.1)
  lay1 := (h.2.2.2.2.2.2.2.2.2.2.2.2.2.2.2.2.2.2.2.2.2.2.2.2.2.2.2.2.2.2.2.2.2.2.2.2.2.2.2.2.2.2.2.2.2.2.2.2.2.2.2.2.2.2.2.2.2.2.2.2.2.2.2.2.2.2.2.2.2.2.2.2.2.2.2.2.2.2.2.2.2.2.2.2.2.2.2.2.2.2.2.2.2.2.2.2.2.2.2.2.2.2.2.2.2.2.2.2.2.2.2.2.2.2.2.2.2.2.2.2.2.2.2.2.2.2.2.2.2.2.2.2.2.2.2.2.2.2.2.2.2.2.2.2.2.2.2.2.2.2.2.2.2.2.2.2.2.2.2.2.2.2.2.2.2.2.2.2.2.2.2.2.2.2.2.2.2.2.2.2.2.2.2.2.1)
  lay2 := (h.2.2.2.2.2.2.2.2.2.2.2.2.2.2.2.2.2.2.2.2.2.2.2.2.2.2.2.2.2.2.2.2.2.2.2.2.2.2.2.2.2.2.2.2.2.2.2.2.2.2.2.2.2.2.2.2.2.2.2.2.2.2.2.2.2.2.2.2.2.2.2.2.2.2.2.2.2.2.2.2.2.2.2.2.2.2.2.2.2.2.2.2.2.2.2.2.2.2.2.2.2.2.2.2.2.2.2.2.2.2.2.2.2.2.2.2.2.2.2.2.2.2.2.2.2.2.2.2.2.2.2.2.2.2.2.2.2.2.2.2.2.2.2.2.2.2.2.2.2.2.2.2.2.2.2.2.2.2.2.2.2.2.2.2.2.2.2.2.2.2.2.2.2.2.2.2.2.2.2.2.2.2.2.2.2.1)
  rad := (h.2.2.2.2.2.2.2.2.2.2.2.2.2.2.2.2.2.2.2.2.2.2.2.2.2.2.2.2.2.2.2.2.2.2.2.2.2.2.2.2.2.2.2.2.2.2.2.2.2.2.2.2.2.2.2.2.2.2.2.2.2.2.2.2.2.2.2.2.2.2.2.2.2.2.2.2.2.2.2.2.2.2.2.2.2.2.2.2.2.2.2.2.2.2.2.2.2.2.2.2.2.2.2.2.2.2.2.2.2.2.2.2.2.2.2.2.2.2.2.2.2.2.2.2.2.2.2.2.2.2.2.2.2.2.2.2.2.2.2.2.2.2.2.2.2.2.2.2.2.2.2.2.2.2.2.2.2.2.2.2.2.2.2.2.2.2.2.2.2.2.2.2.2.2.2.2.2.2.2.2.2.2.2.2.2.2.1)
  sub := (h.2.2.2.2.2.2.2.2.2.2.2.2.2.2.2.2.2.2.2.2.2.2.2.2.2.2.2.2.2.2.2.2.2.2.2.2.2.2.2.2.2.2.2.2.2.2.2.2.2.2.2.2.2.2.2.2.2.2.2.2.2.2.2.2.2.2.2.2.2.2.2.2.2.2.2.2.2.2.2.2.2.2.2.2.2.2.2.2.2.2.2.2.2.2.2.2.2.2.2.2.2.2.2.2.2.2.2.2.2.2.2.2.2.2.2.2.2.2.2.2.2.2.2.2.2.2.2.2.2.2.2.2.2.2.2.2.2.2.2.2.2.2.2.2.2.2.2.2.2.2.2.2.2.2.2.2.2.2.2.2.2.2.2.2.2.2.2.2.2.2.2.2.2.2.2.2.2.2.2.2.2.2.2.2.2.2.2.1)
  sig := (h.2.2.2.2.2.2.2.2.2.2.2.2.2.2.2.2.2.2.2.2.2.2.2.2.2.2.2.2.2.2.2.2.2.2.2.2.2.2.2.2.2.2.2.2.2.2.2.2.2.2.2.2.2.2.2.2.2.2.2.2.2.2.2.2.2.2.2.2.2.2.2.2.2.2.2.2.2.2.2.2.2.2.2.2.2.2.2.2.2.2.2.2.2.2.2.2.2.2.2.2.2.2.2.2.2.2.2.2.2.2.2.2.2.2.2.2.2.2.2.2.2.2.2.2.2.2.2.2.2.2.2.2.2.2.2.2.2.2.2.2.2.2.2.2.2.2.2.2.2.2.2.2.2.2.2.2.2.2.2.2.2.2.2.2.2.2.2.2.2.2.2.2.2.2.2.2.2.2.2.2.2.2.2.2.2.2.2.2.1)
  tail := (h.2.2.2.2.2.2.2.2.2.2.2.2.2.2.2.2.2.2.2.2.2.2.2.2.2.2.2.2.2.2.2.2.2.2.2.2.2.2.2.2.2.2.2.2.2.2.2.2.2.2.2.2.2.2.2.2.2.2.2.2.2.2.2.2.2.2.2.2.2.2.2.2.2.2.2.2.2.2.2.2.2.2.2.2.2.2.2.2.2.2.2.2.2.2.2.2.2.2.2.2.2.2.2.2.2.2.2.2.2.2.2.2.2.2.2.2.2.2.2.2.2.2.2.2.2.2.2.2.2.2.2.2.2.2.2.2.2.2.2.2.2.2.2.2.2.2.2.2.2.2.2.2.2.2.2.2.2.2.2.2.2.2.2.2.2.2.2.2.2.2.2.2.2.2.2.2.2.2.2.2.2.2.2.2.2.2.2.2.2.1)
  zpsd := (h.2.2.2.2.2.2.2.2.2.2.2.2.2.2.2.2.2.2.2.2.2.2.2.2.2.2.2.2.2.2.2.2.2.2.2.2.2.2.2.2.2.2.2.2.2.2.2.2.2.2.2.2.2.2.2.2.2.2.2.2.2.2.2.2.2.2.2.2.2.2.2.2.2.2.2.2.2.2.2.2.2.2.2.2.2.2.2.2.2.2.2.2.2.2.2.2.2.2.2.2.2.2.2.2.2.2.2.2.2.2.2.2.2.2.2.2.2.2.2.2.2.2.2.2.2.2.2.2.2.2.2.2.2.2.2.2.2.2.2.2.2.2.2.2.2.2.2.2.2.2.2.2.2.2.2.2.2.2.2.2.2.2.2.2.2.2.2.2.2.2.2.2.2.2.2.2.2.2.2.2.2.2.2.2.2.2.2.2.2.2.1)
  zqp := (h.2.2.2.2.2.2.2.2.2.2.2.2.2.2.2.2.2.2.2.2.2.2.2.2.2.2.2.2.2.2.2.2.2.2.2.2.2.2.2.2.2.2.2.2.2.2.2.2.2.2.2.2.2.2.2.2.2.2.2.2.2.2.2.2.2.2.2.2.2.2.2.2.2.2.2.2.2.2.2.2.2.2.2.2.2.2.2.2.2.2.2.2.2.2.2.2.2.2.2.2.2.2.2.2.2.2.2.2.2.2.2.2.2.2.2.2.2.2.2.2.2.2.2.2.2.2.2.2.2.2.2.2.2.2.2.2.2.2.2.2.2.2.2.2.2.2.2.2.2.2.2.2.2.2.2.2.2.2.2.2.2.2.2.2.2.2.2.2.2.2.2.2.2.2.2.2.2.2.2.2.2.2.2.2.2.2.2.2.2.2.2.1)
  qpsd := (h.2.2.2.2.2.2.2.2.2.2.2.2.2.2.2.2.2.2.2.2.2.2.2.2.2.2.2.2.2.2.2.2.2.2.2.2.2.2.2.2.2.2.2.2.2.2.2.2.2.2.2.2.2.2.2.2.2.2.2.2.2.2.2.2.2.2.2.2.2.2.2.2.2.2.2.2.2.2.2.2.2.2.2.2.2.2.2.2.2.2.2.2.2.2.2.2.2.2.2.2.2.2.2.2.2.2.2.2.2.2.2.2.2.2.2.2.2.2.2.2.2.2.2.2.2.2.2.2.2.2.2.2.2.2.2.2.2.2.2.2.2.2.2.2.2.2.2.2.2.2.2.2.2.2.2.2.2.2.2.2.2.2.2.2.2.2.2.2.2.2.2.2.2.2.2.2.2.2.2.2.2.2.2.2.2.2.2.2.2.2.2.2.1)
  prs := (h.2.2.2.2.2.2.2.2.2.2.2.2.2.2.2.2.2.2.2.2.2.2.2.2.2.2.2.2.2.2.2.2.2.2.2.2.2.2.2.2.2.2.2.2.2.2.2.2.2.2.2.2.2.2.2.2.2.2.2.2.2.2.2.2.2.2.2.2.2.2.2.2.2.2.2.2.2.2.2.2.2.2.2.2.2.2.2.2.2.2.2.2.2.2.2.2.2.2.2.2.2.2.2.2.2.2.2.2.2.2.2.2.2.2.2.2.2.2.2.2.2.2.2.2.2.2.2.2.2.2.2.2.2.2.2.2.2.2.2.2.2.2.2.2.2.2.2.2.2.2.2.2.2.2.2.2.2.2.2.2.2.2.2.2.2.2.2.2.2.2.2.2.2.2.2.2.2.2.2.2.2.2.2.2.2.2.2.2.2.2.2.2.2.1)
  cnt := (h.2.2.2.2.2.2.2.2.2.2.2.2.2.2.2.2.2.2.2.2.2.2.2.2.2.2.2.2.2.2.2.2.2.2.2.2.2.2.2.2.2.2.2.2.2.2.2.2.2.2.2.2.2.2.2.2.2.2.2.2.2.2.2.2.2.2.2.2.2.2.2.2.2.2.2.2.2.2.2.2.2.2.2.2.2.2.2.2.2.2.2.2.2.2.2.2.2.2.2.2.2.2.2.2.2.2.2.2.2.2.2.2.2.2.2.2.2.2.2.2.2.2.2.2.2.2.2.2.2.2.2.2.2.2.2.2.2.2.2.2.2.2.2.2.2.2.2.2.2.2.2.2.2.2.2.2.2.2.2.2.2.2.2.2.2.2.2.2.2.2.2.2.2.2.2.2.2.2.2.2.2.2.2.2.2.2.2.2.2.2.2.2.2.2.1)
  blk := (h.2.2.2.2.2.2.2.2.2.2.2.2.2.2.2.2.2.2.2.2.2.2.2.2.2.2.2.2.2.2.2.2.2.2.2.2.2.2.2.2.2.2.2.2.2.2.2.2.2.2.2.2.2.2.2.2.2.2.2.2.2.2.2.2.2.2.2.2.2.2.2.2.2.2.2.2.2.2.2.2.2.2.2.2.2.2.2.2.2.2.2.2.2.2.2.2.2.2.2.2.2.2.2.2.2.2.2.2.2.2.2.2.2.2.2.2.2.2.2.2.2.2.2.2.2.2.2.2.2.2.2.2.2.2.2.2.2.2.2.2.2.2.2.2.2.2.2.2.2.2.2.2.2.2.2.2.2.2.2.2.2.2.2.2.2.2.2.2.2.2.2.2.2.2.2.2.2.2.2.2.2.2.2.2.2.2.2.2.2.2.2.2.2.2.2.1)
  fin := (h.2.2.2.2.2.2.2.2.2.2.2.2.2.2.2.2.2.2.2.2.2.2.2.2.2.2.2.2.2.2.2.2.2.2.2.2.2.2.2.2.2.2.2.2.2.2.2.2.2.2.2.2.2.2.2.2.2.2.2.2.2.2.2.2.2.2.2.2.2.2.2.2.2.2.2.2.2.2.2.2.2.2.2.2.2.2.2.2.2.2.2.2.2.2.2.2.2.2.2.2.2.2.2.2.2.2.2.2.2.2.2.2.2.2.2.2.2.2.2.2.2.2.2.2.2.2.2.2.2.2.2.2.2.2.2.2.2.2.2.2.2.2.2.2.2.2.2.2.2.2.2.2.2.2.2.2.2.2.2.2.2.2.2.2.2.2.2.2.2.2.2.2.2.2.2.2.2.2.2.2.2.2.2.2.2.2.2.2.2.2.2.2.2.2.2.2.1)
def i_a4 (h : Facts) : Cert (i_g2 h) where
  N := Numerics.N_a4
  lam := Numerics.lam_a4
  E := Numerics.E_a4
  e0 := Numerics.e0_a4
  cw := Numerics.cw_a4
  q1 := Numerics.q1_a4
  Bw := Numerics.Bw_a4
  tt := Numerics.tt_a4
  th := Numerics.th_a4
  Cg := Numerics.Cg_a4
  rho := Numerics.rho_a4
  M := Numerics.M_a4
  NR := Numerics.NR_a4
  NT := Numerics.NT_a4
  NG := Numerics.NG_a4
  nmax := Numerics.nmax_a4
  nl := Numerics.nl_a4
  ro := Numerics.ro_a4
  off := Numerics.off_a4
  an := Numerics.an_a4
  ri := Numerics.ri_a4
  Am := Numerics.Am_a4
  Zd := Numerics.Zd_a4
  ix2 := Numerics.ix2_a4
  nb := Numerics.nb_a4
  pa := Numerics.pa_a4
  pb := Numerics.pb_a4
  g := Numerics.g_a4
  g_ := by intros; (conv_lhs => delta Numerics.g_a4) <;> rfl
  ga := Numerics.ga_a4
  ga_ := by intros; (conv_lhs => delta Numerics.ga_a4) <;> rfl
  gb := Numerics.gb_a4
  gb_ := by intros; (conv_lhs => delta Numerics.gb_a4) <;> rfl
  o := Numerics.o_a4
  om := Numerics.om_a4
  om_ := by intros; (conv_lhs => delta Numerics.om_a4) <;> rfl
  As := Numerics.As_a4
  As_ := by intros; (conv_lhs => delta Numerics.As_a4) <;> rfl
  Ao := Numerics.Ao_a4
  Ao_ := by intros; (conv_lhs => delta Numerics.Ao_a4) <;> rfl
  co := Numerics.co_a4
  co_ := by intros; (conv_lhs => delta Numerics.co_a4) <;> rfl
  mq := Numerics.mq_a4
  mq_ := by intros; (conv_lhs => delta Numerics.mq_a4) <;> rfl
  mF := Numerics.mF_a4
  mF_ := by intros; (conv_lhs => delta Numerics.mF_a4) <;> rfl
  xX2 := Numerics.xX2_a4
  X := Numerics.X_a4
  X_ := by intros; (conv_lhs => delta Numerics.X_a4) <;> rfl
  FX := Numerics.FX_a4
  FX_ := by intros; (conv_lhs => delta Numerics.FX_a4) <;> rfl
  Sm := Numerics.Sm_a4
  Sm_ := by intros; (conv_lhs => delta Numerics.Sm_a4) <;> rfl
  RO := Numerics.RO_a4
  RO_ := by intros; (conv_lhs => delta Numerics.RO_a4) <;> rfl
  chi := Numerics.chi_a4
  ca := Numerics.ca_a4
  ca_ := by intros; (conv_lhs => delta Numerics.ca_a4) <;> rfl
  ec := Numerics.ec_a4
  ec_ := by intros; (conv_lhs => delta Numerics.ec_a4) <;> rfl
  g1 := Numerics.g1_a4
  g1_ := by intros; (conv_lhs => delta Numerics.g1_a4) <;> rfl
  g2 := Numerics.g2_a4
  g2_ := by intros; (conv_lhs => delta Numerics.g2_a4) <;> rfl
  g3 := Numerics.g3_a4
  g3_ := by intros; (conv_lhs => delta Numerics.g3_a4) <;> rfl
  ev1 := Numerics.ev1_a4
  ev1_ := by intros; (conv_lhs => delta Numerics.ev1_a4) <;> rfl
  ev2 := Numerics.ev2_a4
  ev2_ := by intros; (conv_lhs => delta Numerics.ev2_a4) <;> rfl
  ev := Numerics.ev_a4
  ev_ := by intros; (conv_lhs => delta Numerics.ev_a4) <;> rfl
  V2 := Numerics.V2_a4
  V2_ := by intros; (conv_lhs => delta Numerics.V2_a4) <;> rfl
  V := Numerics.V_a4
  V_ := by intros; (conv_lhs => delta Numerics.V_a4) <;> rfl
  Tm := Numerics.Tm_a4
  Tm_ := by intros; (conv_lhs => delta Numerics.Tm_a4) <;> rfl
  ov := Numerics.ov_a4
  ov_ := by intros; (conv_lhs => delta Numerics.ov_a4) <;> rfl
  b1 := Numerics.b1_a4
  b1_ := by intros; (conv_lhs => delta Numerics.b1_a4) <;> rfl
  b2 := Numerics.b2_a4
  b2_ := by intros; (conv_lhs => delta Numerics.b2_a4) <;> rfl
  b3 := Numerics.b3_a4
  b3_ := by intros; (conv_lhs => delta Numerics.b3_a4) <;> rfl
  bb := Numerics.bb_a4
  bb_ := by intros; (conv_lhs => delta Numerics.bb_a4) <;> rfl
  oo := Numerics.oo_a4
  oo_ := by intros; (conv_lhs => delta Numerics.oo_a4) <;> rfl
  r1 := Numerics.r1_a4
  r1_ := by intros; (conv_lhs => delta Numerics.r1_a4) <;> rfl
  r2 := Numerics.r2_a4
  r2_ := by intros; (conv_lhs => delta Numerics.r2_a4) <;> rfl
  r3 := Numerics.r3_a4
  r3_ := by intros; (conv_lhs => delta Numerics.r3_a4) <;> rfl
  r4 := Numerics.r4_a4
  r4_ := by intros; (conv_lhs => delta Numerics.r4_a4) <;> rfl
  r5 := Numerics.r5_a4
  r5_ := by intros; (conv_lhs => delta Numerics.r5_a4) <;> rfl
  Re := Numerics.Re_a4
  Re_ := by intros; (conv_lhs => delta Numerics.Re_a4) <;> rfl
  Z := Numerics.Z_a4
  Z_ := by intros; (conv_lhs => delta Numerics.Z_a4) <;> rfl
  zq := Numerics.zq_a4
  zq_ := by intros; (conv_lhs => delta Numerics.zq_a4) <;> rfl
  G1 := Numerics.G1_a4
  G1_ := by intros; (conv_lhs => delta Numerics.G1_a4) <;> rfl
  XQ := Numerics.XQ_a4
  XQ_ := by intros; (conv_lhs => delta Numerics.XQ_a4) <;> rfl
  Zn := Numerics.Zn_a4
  Zn_ := by intros; (conv_lhs => delta Numerics.Zn_a4) <;> rfl
  B4 := Numerics.B4_a4
  B4_ := by intros; (conv_lhs => delta Numerics.B4_a4) <;> rfl
  B5 := Numerics.B5_a4
  B5_ := by intros; (conv_lhs => delta Numerics.B5_a4) <;> rfl
  wn := Numerics.wn_a4
  wn_ := by intros; (conv_lhs => delta Numerics.wn_a4) <;> rfl
  Be := Numerics.Be_a4
  Be_ := by intros; (conv_lhs => delta Numerics.Be_a4) <;> rfl
  Rb := Numerics.Rb_a4
  Rb_ := by intros; (conv_lhs => delta Numerics.Rb_a4) <;> rfl
  Bb := Numerics.Bb_a4
  Bb_ := by intros; (conv_lhs => delta Numerics.Bb_a4) <;> rfl
  Tb := Numerics.Tb_a4
  Tb_ := by intros; (conv_lhs => delta Numerics.Tb_a4) <;> rfl
  pos := (h.2.2.2.2.2.2.2.2.2.2.2.2.2.2.2.2.2.2.2.2.2.2.2.2.2.2.2.2.2.2.2.2.2.2.2.2.2.2.2.2.2.2.2.2.2.2.2.2.2.2.2.2.2.2.2.2.2.2.2.2.2.2.2.2.2.2.2.2.2.2.2.2.2.2.2.2.2.2.2.2.2.2.2.2.2.2.2.2.2.2.2.2.2.2.2.2.2.2.2.2.2.2.2.2.2.2.2.2.2.2.2.2.2.2.2.2.2.2.2.2.2.2.2.2.2.2.2.2.2.2.2.2.2.2.2.2.2.2.2.2.2.2.2.2.2.2.2.2.2.2.2.2.2.2.2.2.2.2.2.2.2.2.2.2.2.2.2.2.2.2.2.2.2.2.2.2.2.2.2.2.2.2.2.2.2.2.2.2.2.2.2.2.2.2.2.2.2.1)
  gard := (h.2.2.2.2.2.2.2.2.2.2.2.2.2.2.2.2.2.2.2.2.2.2.2.2.2.2.2.2.2.2.2.2.2.2.2.2.2.2.2.2.2.2.2.2.2.2.2.2.2.2.2.2.2.2.2.2.2.2.2.2.2.2.2.2.2.2.2.2.2.2.2.2.2.2.2.2.2.2.2.2.2.2.2.2.2.2.2.2.2.2.2.2.2.2.2.2.2.2.2.2.2.2.2.2.2.2.2.2.2.2.2.2.2.2.2.2.2.2.2.2.2.2.2.2.2.2.2.2.2.2.2.2.2.2.2.2.2.2.2.2.2.2.2.2.2.2.2.2.2.2.2.2.2.2.2.2.2.2.2.2.2.2.2.2.2.2.2.2.2.2.2.2.2.2.2.2.2.2.2.2.2.2.2.2.2.2.2.2.2.2.2.2.2.2.2.2.2.2.1)
  lay0 := (h.2.2.2.2.2.2.2.2.2.2.2.2.2.2.2.2.2.2.2.2.2.2.2.2.2.2.2.2.2.2.2.2.2.2.2.2.2.2.2.2.2.2.2.2.2.2.2.2.2.2.2.2.2.2.2.2.2.2.2.2.2.2.2.2.2.2.2.2.2.2.2.2.2.2.2.2.2.2.2.2.2.2.2.2.2.2.2.2.2.2.2.2.2.2.2.2.2.2.2.2.2.2.2.2.2.2.2.2.2.2.2.2.2.2.2.2.2.2.2.2.2.2.2.2.2.2.2.2.2.2.2.2.2.2.2.2.2.2.2.2.2.2.2.2.2.2.2.2.2.2.2.2.2.2.2.2.2.2.2.2.2.2.2.2.2.2.2.2.2.2.2.2.2.2.2.2.2.2.2.2.2.2.2.2.2.2.2.2.2.2.2.2.2.2.2.2.2.2.2.1)
  lay1 := (h.2.2.2.2.2.2.2.2.2.2.2.2.2.2.2.2.2.2.2.2.2.2.2.2.2.2.2.2.2.2.2.2.2.2.2.2.2.2.2.2.2.2.2.2.2.2.2.2.2.2.2.2.2.2.2.2.2.2.2.2.2.2.2.2.2.2.2.2.2.2.2.2.2.2.2.2.2.2.2.2.2.2.2.2.2.2.2.2.2.2.2.2.2.2.2.2.2.2.2.2.2.2.2.2.2.2.2.2.2.2.2.2.2.2.2.2.2.2.2.2.2.2.2.2.2.2.2.2.2.2.2.2.2.2.2.2.2.2.2.2.2.2.2.2.2.2.2.2.2.2.2.2.2.2.2.2.2.2.2.2.2.2.2.2.2.2.2.2.2.2.2.2.2.2.2.2.2.2.2.2.2.2.2.2.2.2.2.2.2.2.2.2.2.2.2.2.2.2.2.2.1)
  lay2 := (h.2.2.2.2.2.2.2.2.2.2.2.2.2.2.2.2.2.2.2.2.2.2.2.2.2.2.2.2.2.2.2.2.2.2.2.2.2.2.2.2.2.2.2.2.2.2.2.2.2.2.2.2.2.2.2.2.2.2.2.2.2.2.2.2.2.2.2.2.2.2.2.2.2.2.2.2.2.2.2.2.2.2.2.2.2.2.2.2.2.2.2.2.2.2.2.2.2.2.2.2.2.2.2.2.2.2.2.2.2.2.2.2.2.2.2.2.2.2.2.2.2.2.2.2.2.2.2.2.2.2.2.2.2.2.2.2.2.2.2.2.2.2.2.2.2.2.2.2.2.2.2.2.2.2.2.2.2.2.2.2.2.2.2.2.2.2.2.2.2.2.2.2.2.2.2.2.2.2.2.2.2.2.2.2.2.2.2.2.2.2.2.2.2.2.2.2.2.2.2.2.2.1)
  rad := (h.2.2.2.2.2.2.2.2.2.2.2.2.2.2.2.2.2.2.2.2.2.2.2.2.2.2.2.2.2.2.2.2.2.2.2.2.2.2.2.2.2.2.2.2.2.2.2.2.2.2.2.2.2.2.2.2.2.2.2.2.2.2.2.2.2.2.2.2.2.2.2.2.2.2.2.2.2.2.2.2.2.2.2.2.2.2.2.2.2.2.2.2.2.2.2.2.2.2.2.2.2.2.2.2.2.2.2.2.2.2.2.2.2.2.2.2.2.2.2.2.2.2.2.2.2.2.2.2.2.2.2.2.2.2.2.2.2.2.2.2.2.2.2.2.2.2.2.2.2.2.2.2.2.2.2.2.2.2.2.2.2.2.2.2.2.2.2.2.2.2.2.2.2.2.2.2.2.2.2.2.2.2.2.2.2.2.2.2.2.2.2.2.2.2.2.2.2.2.2.2.2.2.1)
  sub := (h.2.2.2.2.2.2.2.2.2.2.2.2.2.2.2.2.2.2.2.2.2.2.2.2.2.2.2.2.2.2.2.2.2.2.2.2.2.2.2.2.2.2.2.2.2.2.2.2.2.2.2.2.2.2.2.2.2.2.2.2.2.2.2.2.2.2.2.2.2.2.2.2.2.2.2.2.2.2.2.2.2.2.2.2.2.2.2.2.2.2.2.2.2.2.2.2.2.2.2.2.2.2.2.2.2.2.2.2.2.2.2.2.2.2.2.2.2.2.2.2.2.2.2.2.2.2.2.2.2.2.2.2.2.2.2.2.2.2.2.2.2.2.2.2.2.2.2.2.2.2.2.2.2.2.2.2.2.2.2.2.2.2.2.2.2.2.2.2.2.2.2.2.2.2.2.2.2.2.2.2.2.2.2.2.2.2.2.2.2.2.2.2.2.2.2.2.2.2.2.2.2.2.2.1)
  sig := (h.2.2.2.2.2.2.2.2.2.2.2.2.2.2.2.2.2.2.2.2.2.2.2.2.2.2.2.2.2.2.2.2.2.2.2.2.2.2.2.2.2.2.2.2.2.2.2.2.2.2.2.2.2.2.2.2.2.2.2.2.2.2.2.2.2.2.2.2.2.2.2.2.2.2.2.2.2.2.2.2.2.2.2.2.2.2.2.2.2.2.2.2.2.2.2.2.2.2.2.2.2.2.2.2.2.2.2.2.2.2.2.2.2.2.2.2.2.2.2.2.2.2.2.2.2.2.2.2.2.2.2.2.2.2.2.2.2.2.2.2.2.2.2.2.2.2.2.2.2.2.2.2.2.2.2.2.2.2.2.2.2.2.2.2.2.2.2.2.2.2.2.2.2.2.2.2.2.2.2.2.2.2.2.2.2.2.2.2.2.2.2.2.2.2.2.2.2.2.2.2.2.2.2.2.1)
  tail := (h.2.2.2.2.2.2.2.2.2.2.2.2.2.2.2.2.2.2.2.2.2.2.2.2.2.2.2.2.2.2.2.2.2.2.2.2.2.2.2.2.2.2.2.2.2.2.2.2.2.2.2.2.2.2.2.2.2.2.2.2.2.2.2.2.2.2.2.2.2.2.2.2.2.2.2.2.2.2.2.2.2.2.2.2.2.2.2.2.2.2.2.2.2.2.2.2.2.2.2.2.2.2.2.2.2.2.2.2.2.2.2.2.2.2.2.2.2.2.2.2.2.2.2.2.2.2.2.2.2.2.2.2.2.2.2.2.2.2.2.2.2.2.2.2.2.2.2.2.2.2.2.2.2.2.2.2.2.2.2.2.2.2.2.2.2.2.2.2.2.2.2.2.2.2.2.2.2.2.2.2.2.2.2.2.2.2.2.2.2.2.2.2.2.2.2.2.2.2.2.2.2.2.2.2.2.1)
  zpsd := (h.2.2.2.2.2.2.2.2.2.2.2.2.2.2.2.2.2.2.2.2.2.2.2.2.2.2.2.2.2.2.2.2.2.2.2.2.2.2.2.2.2.2.2.2.2.2.2.2.2.2.2.2.2.2.2.2.2.2.2.2.2.2.2.2.2.2.2.2.2.2.2.2.2.2.2.2.2.2.2.2.2.2.2.2.2.2.2.2.2.2.2.2.2.2.2.2.2.2.2.2.2.2.2.2.2.2.2.2.2.2.2.2.2.2.2.2.2.2.2.2.2.2.2.2.2.2.2.2.2.2.2.2.2.2.2.2.2.2.2.2.2.2.2.2.2.2.2.2.2.2.2.2.2.2.2.2.2.2.2.2.2.2.2.2.2.2.2.2.2.2.2.2.2.2.2.2.2.2.2.2.2.2.2.2.2.2.2.2.2.2.2.2.2.2.2.2.2.2.2.2.2.2.2.2.2.2.1)
  zqp := (h.2.2.2.2.2.2.2.2.2.2.2.2.2.2.2.2.2.2.2.2.2.2.2.2.2.2.2.2.2.2.2.2.2.2.2.2.2.2.2.2.2.2.2.2.2.2.2.2.2.2.2.2.2.2.2.2.2.2.2.2.2.2.2.2.2.2.2.2.2.2.2.2.2.2.2.2.2.2.2.2.2.2.2.2.2.2.2.2.2.2.2.2.2.2.2.2.2.2.2.2.2.2.2.2.2.2.2.2.2.2.2.2.2.2.2.2.2.2.2.2.2.2.2.2.2.2.2.2.2.2.2.2.2.2.2.2.2.2.2.2.2.2.2.2.2.2.2.2.2.2.2.2.2.2.2.2.2.2.2.2.2.2.2.2.2.2.2.2.2.2.2.2.2.2.2.2.2.2.2.2.2.2.2.2.2.2.2.2.2.2.2.2.2.2.2.2.2.2.2.2.2.2.2.2.2.2.2.1)
  qpsd := (h.2.2.2.2.2.2.2.2.2.2.2.2.2.2.2.2.2.2.2.2.2.2.2.2.2.2.2.2.2.2.2.2.2.2.2.2.2.2.2.2.2.2.2.2.2.2.2.2.2.2.2.2.2.2.2.2.2.2.2.2.2.2.2.2.2.2.2.2.2.2.2.2.2.2.2.2.2.2.2.2.2.2.2.2.2.2.2.2.2.2.2.2.2.2.2.2.2.2.2.2.2.2.2.2.2.2.2.2.2.2.2.2.2.2.2.2.2.2.2.2.2.2.2.2.2.2.2.2.2.2.2.2.2.2.2.2.2.2.2.2.2.2.2.2.2.2.2.2.2.2.2.2.2.2.2.2.2.2.2.2.2.2.2.2.2.2.2.2.2.2.2.2.2.2.2.2.2.2.2.2.2.2.2.2.2.2.2.2.2.2.2.2.2.2.2.2.2.2.2.2.2.2.2.2.2.2.2.2.1)
  prs := (h.2.2.2.2.2.2.2.2.2.2.2.2.2.2.2.2.2.2.2.2.2.2.2.2.2.2.2.2.2.2.2.2.2.2.2.2.2.2.2.2.2.2.2.2.2.2.2.2.2.2.2.2.2.2.2.2.2.2.2.2.2.2.2.2.2.2.2.2.2.2.2.2.2.2.2.2.2.2.2.2.2.2.2.2.2.2.2.2.2.2.2.2.2.2.2.2.2.2.2.2.2.2.2.2.2.2.2.2.2.2.2.2.2.2.2.2.2.2.2.2.2.2.2.2.2.2.2.2.2.2.2.2.2.2.2.2.2.2.2.2.2.2.2.2.2.2.2.2.2.2.2.2.2.2.2.2.2.2.2.2.2.2.2.2.2.2.2.2.2.2.2.2.2.2.2.2.2.2.2.2.2.2.2.2.2.2.2.2.2.2.2.2.2.2.2.2.2.2.2.2.2.2.2.2.2.2.2.2.2.1)
  cnt := (h.2.2.2.2.2.2.2.2.2.2.2.2.2.2.2.2.2.2.2.2.2.2.2.2.2.2.2.2.2.2.2.2.2.2.2.2.2.2.2.2.2.2.2.2.2.2.2.2.2.2.2.2.2.2.2.2.2.2.2.2.2.2.2.2.2.2.2.2.2.2.2.2.2.2.2.2.2.2.2.2.2.2.2.2.2.2.2.2.2.2.2.2.2.2.2.2.2.2.2.2.2.2.2.2.2.2.2.2.2.2.2.2.2.2.2.2.2.2.2.2.2.2.2.2.2.2.2.2.2.2.2.2.2.2.2.2.2.2.2.2.2.2.2.2.2.2.2.2.2.2.2.2.2.2.2.2.2.2.2.2.2.2.2.2.2.2.2.2.2.2.2.2.2.2.2.2.2.2.2.2.2.2.2.2.2.2.2.2.2.2.2.2.2.2.2.2.2.2.2.2.2.2.2.2.2.2.2.2.2.2.1)
  blk := (h.2.2.2.2.2.2.2.2.2.2.2.2.2.2.2.2.2.2.2.2.2.2.2.2.2.2.2.2.2.2.2.2.2.2.2.2.2.2.2.2.2.2.2.2.2.2.2.2.2.2.2.2.2.2.2.2.2.2.2.2.2.2.2.2.2.2.2.2.2.2.2.2.2.2.2.2.2.2.2.2.2.2.2.2.2.2.2.2.2.2.2.2.2.2.2.2.2.2.2.2.2.2.2.2.2.2.2.2.2.2.2.2.2.2.2.2.2.2.2.2.2.2.2.2.2.2.2.2.2.2.2.2.2.2.2.2.2.2.2.2.2.2.2.2.2.2.2.2.2.2.2.2.2.2.2.2.2.2.2.2.2.2.2.2.2.2.2.2.2.2.2.2.2.2.2.2.2.2.2.2.2.2.2.2.2.2.2.2.2.2.2.2.2.2.2.2.2.2.2.2.2.2.2.2.2.2.2.2.2.2.2.1)
  fin := (h.2.2.2.2.2.2.2.2.2.2.2.2.2.2.2.2.2.2.2.2.2.2.2.2.2.2.2.2.2.2.2.2.2.2.2.2.2.2.2.2.2.2.2.2.2.2.2.2.2.2.2.2.2.2.2.2.2.2.2.2.2.2.2.2.2.2.2.2.2.2.2.2.2.2.2.2.2.2.2.2.2.2.2.2.2.2.2.2.2.2.2.2.2.2.2.2.2.2.2.2.2.2.2.2.2.2.2.2.2.2.2.2.2.2.2.2.2.2.2.2.2.2.2.2.2.2.2.2.2.2.2.2.2.2.2.2.2.2.2.2.2.2.2.2.2.2.2.2.2.2.2.2.2.2.2.2.2.2.2.2.2.2.2.2.2.2.2.2.2.2.2.2.2.2.2.2.2.2.2.2.2.2.2.2.2.2.2.2.2.2.2.2.2.2.2.2.2.2.2.2.2.2.2.2.2.2.2.2.2.2.2.2.1)
def i_a5 (h : Facts) : Cert (i_g2 h) where
  N := Numerics.N_a5
  lam := Numerics.lam_a5
  E := Numerics.E_a5
  e0 := Numerics.e0_a5
  cw := Numerics.cw_a5
  q1 := Numerics.q1_a5
  Bw := Numerics.Bw_a5
  tt := Numerics.tt_a5
  th := Numerics.th_a5
  Cg := Numerics.Cg_a5
  rho := Numerics.rho_a5
  M := Numerics.M_a5
  NR := Numerics.NR_a5
  NT := Numerics.NT_a5
  NG := Numerics.NG_a5
  nmax := Numerics.nmax_a5
  nl := Numerics.nl_a5
  ro := Numerics.ro_a5
  off := Numerics.off_a5
  an := Numerics.an_a5
  ri := Numerics.ri_a5
  Am := Numerics.Am_a5
  Zd := Numerics.Zd_a5
  ix2 := Numerics.ix2_a5
  nb := Numerics.nb_a5
  pa := Numerics.pa_a5
  pb := Numerics.pb_a5
  g := Numerics.g_a5
  g_ := by intros; (conv_lhs => delta Numerics.g_a5) <;> rfl
  ga := Numerics.ga_a5
  ga_ := by intros; (conv_lhs => delta Numerics.ga_a5) <;> rfl
  gb := Numerics.gb_a5
  gb_ := by intros; (conv_lhs => delta Numerics.gb_a5) <;> rfl
  o := Numerics.o_a5
  om := Numerics.om_a5
  om_ := by intros; (conv_lhs => delta Numerics.om_a5) <;> rfl
  As := Numerics.As_a5
  As_ := by intros; (conv_lhs => delta Numerics.As_a5) <;> rfl
  Ao := Numerics.Ao_a5
  Ao_ := by intros; (conv_lhs => delta Numerics.Ao_a5) <;> rfl
  co := Numerics.co_a5
  co_ := by intros; (conv_lhs => delta Numerics.co_a5) <;> rfl
  mq := Numerics.mq_a5
  mq_ := by intros; (conv_lhs => delta Numerics.mq_a5) <;> rfl
  mF := Numerics.mF_a5
  mF_ := by intros; (conv_lhs => delta Numerics.mF_a5) <;> rfl
  xX2 := Numerics.xX2_a5
  X := Numerics.X_a5
  X_ := by intros; (conv_lhs => delta Numerics.X_a5) <;> rfl
  FX := Numerics.FX_a5
  FX_ := by intros; (conv_lhs => delta Numerics.FX_a5) <;> rfl
  Sm := Numerics.Sm_a5
  Sm_ := by intros; (conv_lhs => delta Numerics.Sm_a5) <;> rfl
  RO := Numerics.RO_a5
  RO_ := by intros; (conv_lhs => delta Numerics.RO_a5) <;> rfl
  chi := Numerics.chi_a5
  ca := Numerics.ca_a5
  ca_ := by intros; (conv_lhs => delta Numerics.ca_a5) <;> rfl
  ec := Numerics.ec_a5
  ec_ := by intros; (conv_lhs => delta Numerics.ec_a5) <;> rfl
  g1 := Numerics.g1_a5
  g1_ := by intros; (conv_lhs => delta Numerics.g1_a5) <;> rfl
  g2 := Numerics.g2_a5
  g2_ := by intros; (conv_lhs => delta Numerics.g2_a5) <;> rfl
  g3 := Numerics.g3_a5
  g3_ := by intros; (conv_lhs => delta Numerics.g3_a5) <;> rfl
  ev1 := Numerics.ev1_a5
  ev1_ := by intros; (conv_lhs => delta Numerics.ev1_a5) <;> rfl
  ev2 := Numerics.ev2_a5
  ev2_ := by intros; (conv_lhs => delta Numerics.ev2_a5) <;> rfl
  ev := Numerics.ev_a5
  ev_ := by intros; (conv_lhs => delta Numerics.ev_a5) <;> rfl
  V2 := Numerics.V2_a5
  V2_ := by intros; (conv_lhs => delta Numerics.V2_a5) <;> rfl
  V := Numerics.V_a5
  V_ := by intros; (conv_lhs => delta Numerics.V_a5) <;> rfl
  Tm := Numerics.Tm_a5
  Tm_ := by intros; (conv_lhs => delta Numerics.Tm_a5) <;> rfl
  ov := Numerics.ov_a5
  ov_ := by intros; (conv_lhs => delta Numerics.ov_a5) <;> rfl
  b1 := Numerics.b1_a5
  b1_ := by intros; (conv_lhs => delta Numerics.b1_a5) <;> rfl
  b2 := Numerics.b2_a5
  b2_ := by intros; (conv_lhs => delta Numerics.b2_a5) <;> rfl
  b3 := Numerics.b3_a5
  b3_ := by intros; (conv_lhs => delta Numerics.b3_a5) <;> rfl
  bb := Numerics.bb_a5
  bb_ := by intros; (conv_lhs => delta Numerics.bb_a5) <;> rfl
  oo := Numerics.oo_a5
  oo_ := by intros; (conv_lhs => delta Numerics.oo_a5) <;> rfl
  r1 := Numerics.r1_a5
  r1_ := by intros; (conv_lhs => delta Numerics.r1_a5) <;> rfl
  r2 := Numerics.r2_a5
  r2_ := by intros; (conv_lhs => delta Numerics.r2_a5) <;> rfl
  r3 := Numerics.r3_a5
  r3_ := by intros; (conv_lhs => delta Numerics.r3_a5) <;> rfl
  r4 := Numerics.r4_a5
  r4_ := by intros; (conv_lhs => delta Numerics.r4_a5) <;> rfl
  r5 := Numerics.r5_a5
  r5_ := by intros; (conv_lhs => delta Numerics.r5_a5) <;> rfl
  Re := Numerics.Re_a5
  Re_ := by intros; (conv_lhs => delta Numerics.Re_a5) <;> rfl
  Z := Numerics.Z_a5
  Z_ := by intros; (conv_lhs => delta Numerics.Z_a5) <;> rfl
  zq := Numerics.zq_a5
  zq_ := by intros; (conv_lhs => delta Numerics.zq_a5) <;> rfl
  G1 := Numerics.G1_a5
  G1_ := by intros; (conv_lhs => delta Numerics.G1_a5) <;> rfl
  XQ := Numerics.XQ_a5
  XQ_ := by intros; (conv_lhs => delta Numerics.XQ_a5) <;> rfl
  Zn := Numerics.Zn_a5
  Zn_ := by intros; (conv_lhs => delta Numerics.Zn_a5) <;> rfl
  B4 := Numerics.B4_a5
  B4_ := by intros; (conv_lhs => delta Numerics.B4_a5) <;> rfl
  B5 := Numerics.B5_a5
  B5_ := by intros; (conv_lhs => delta Numerics.B5_a5) <;> rfl
  wn := Numerics.wn_a5
  wn_ := by intros; (conv_lhs => delta Numerics.wn_a5) <;> rfl
  Be := Numerics.Be_a5
  Be_ := by intros; (conv_lhs => delta Numerics.Be_a5) <;> rfl
  Rb := Numerics.Rb_a5
  Rb_ := by intros; (conv_lhs => delta Numerics.Rb_a5) <;> rfl
  Bb := Numerics.Bb_a5
  Bb_ := by intros; (conv_lhs => delta Numerics.Bb_a5) <;> rfl
  Tb := Numerics.Tb_a5
  Tb_ := by intros; (conv_lhs => delta Numerics.Tb_a5) <;> rfl
  pos := (h.2.2.2.2.2.2.2.2.2.2.2.2.2.2.2.2.2.2.2.2.2.2.2.2.2.2.2.2.2.2.2.2.2.2.2.2.2.2.2.2.2.2.2.2.2.2.2.2.2.2.2.2.2.2.2.2.2.2.2.2.2.2.2.2.2.2.2.2.2.2.2.2.2.2.2.2.2.2.2.2.2.2.2.2.2.2.2.2.2.2.2.2.2.2.2.2.2.2.2.2.2.2.2.2.2.2.2.2.2.2.2.2.2.2.2.2.2.2.2.2.2.2.2.2.2.2.2.2.2.2.2.2.2.2.2.2.2.2.2.2.2.2.2.2.2.2.2.2.2.2.2.2.2.2.2.2.2.2.2.2.2.2.2.2.2.2.2.2.2.2.2.2.2.2.2.2.2.2.2.2.2.2.2.2.2.2.2.2.2.2.2.2.2.2.2.2.2.2.2.2.2.2.2.2.2.2.2.2.2.2.2.2.2.1)
  gard := (h.2.2.2.2.2.2.2.2.2.2.2.2.2.2.2.2.2.2.2.2.2.2.2.2.2.2.2.2.2.2.2.2.2.2.2.2.2.2.2.2.2.2.2.2.2.2.2.2.2.2.2.2.2.2.2.2.2.2.2.2.2.2.2.2.2.2.2.2.2.2.2.2.2.2.2.2.2.2.2.2.2.2.2.2.2.2.2.2.2.2.2.2.2.2.2.2.2.2.2.2.2.2.2.2.2.2.2.2.2.2.2.2.2.2.2.2.2.2.2.2.2.2.2.2.2.2.2.2.2.2.2.2.2.2.2.2.2.2.2.2.2.2.2.2.2.2.2.2.2.2.2.2.2.2.2.2.2.2.2.2.2.2.2.2.2.2.2.2.2.2.2.2.2.2.2.2.2.2.2.2.2.2.2.2.2.2.2.2.2.2.2.2.2.2.2.2.2.2.2.2.2.2.2.2.2.2.2.2.2.2.2.2.2.2.1)
  lay0 := (h.2.2.2.2.2.2.2.2.2.2.2.2.2.2.2.2.2.2.2.2.2.2.2.2.2.2.2.2.2.2.2.2.2.2.2.2.2.2.2.2.2.2.2.2.2.2.2.2.2.2.2.2.2.2.2.2.2.2.2.2.2.2.2.2.2.2.2.2.2.2.2.2.2.2.2.2.2.2.2.2.2.2.2.2.2.2.2.2.2.2.2.2.2.2.2.2.2.2.2.2.2.2.2.2.2.2.2.2.2.2.2.2.2.2.2.2.2.2.2.2.2.2.2.2.2.2.2.2.2.2.2.2.2.2.2.2.2.2.2.2.2.2.2.2.2.2.2.2.2.2.2.2.2.2.2.2.2.2.2.2.2.2.2.2.2.2.2.2.2.2.2.2.2.2.2.2.2.2.2.2.2.2.2.2.2.2.2.2.2.2.2.2.2.2.2.2.2.2.2.2.2.2.2.2.2.2.2.2.2.2.2.2.2.2.2.1)
  lay1 := (h.2.2.2.2.2.2.2.2.2.2.2.2.2.2.2.2.2.2.2.2.2.2.2.2.2.2.2.2.2.2.2.2.2.2.2.2.2.2.2.2.2.2.2.2.2.2.2.2.2.2.2.2.2.2.2.2.2.2.2.2.2.2.2.2.2.2.2.2.2.2.2.2.2.2.2.2.2.2.2.2.2.2.2.2.2.2.2.2.2.2.2.2.2.2.2.2.2.2.2.2.2.2.2.2.2.2.2.2.2.2.2.2.2.2.2.2.2.2.2.2.2.2.2.2.2.2.2.2.2.2.2.2.2.2.2.2.2.2.2.2.2.2.2.2.2.2.2.2.2.2.2.2.2.2.2.2.2.2.2.2.2.2.2.2.2.2.2.2.2.2.2.2.2.2.2.2.2.2.2.2.2.2.2.2.2.2.2.2.2.2.2.2.2.2.2.2.2.2.2.2.2.2.2.2.2.2.2.2.2.2.2.2.2.2.2.2.1)
  lay2 := (h.2.2.2.2.2.2.2.2.2.2.2.2.2.2.2.2.2.2.2.2.2.2.2.2.2.2.2.2.2.2.2.2.2.2.2.2.2.2.2.2.2.2.2.2.2.2.2.2.2.2.2.2.2.2.2.2.2.2.2.2.2.2.2.2.2.2.2.2.2.2.2.2.2.2.2.2.2.2.2.2.2.2.2.2.2.2.2.2.2.2.2.2.2.2.2.2.2.2.2.2.2.2.2.2.2.2.2.2.2.2.2.2.2.2.2.2.2.2.2.2.2.2.2.2.2.2.2.2.2.2.2.2.2.2.2.2.2.2.2.2.2.2.2.2.2.2.2.2.2.2.2.2.2.2.2.2.2.2.2.2.2.2.2.2.2.2.2.2.2.2.2.2.2.2.2.2.2.2.2.2.2.2.2.2.2.2.2.2.2.2.2.2.2.2.2.2.2.2.2.2.2.2.2.2.2.2.2.2.2.2.2.2.2.2.2.2.2.1)
  rad := (h.2.2.2.2.2.2.2.2.2.2.2.2.2.2.2.2.2.2.2.2.2.2.2.2.2.2.2.2.2.2.2.2.2.2.2.2.2.2.2.2.2.2.2.2.2.2.2.2.2.2.2.2.2.2.2.2.2.2.2.2.2.2.2.2.2.2.2.2.2.2.2.2.2.2.2.2.2.2.2.2.2.2.2.2.2.2.2.2.2.2.2.2.2.2.2.2.2.2.2.2.2.2.2.2.2.2.2.2.2.2.2.2.2.2.2.2.2.2.2.2.2.2.2.2.2.2.2.2.2.2.2.2.2.2.2.2.2.2.2.2.2.2.2.2.2.2.2.2.2.2.2.2.2.2.2.2.2.2.2.2.2.2.2.2.2.2.2.2.2.2.2.2.2.2.2.2.2.2.2.2.2.2.2.2.2.2.2.2.2.2.2.2.2.2.2.2.2.2.2.2.2.2.2.2.2.2.2.2.2.2.2.2.2.2.2.2.2.2.1)
  sub := (h.2.2.2.2.2.2.2.2.2.2.2.2.2.2.2.2.2.2.2.2.2.2.2.2.2.2.2.2.2.2.2.2.2.2.2.2.2.2.2.2.2.2.2.2.2.2.2.2.2.2.2.2.2.2.2.2.2.2.2.2.2.2.2.2.2.2.2.2.2.2.2.2.2.2.2.2.2.2.2.2.2.2.2.2.2.2.2.2.2.2.2.2.2.2.2.2.2.2.2.2.2.2.2.2.2.2.2.2.2.2.2.2.2.2.2.2.2.2.2.2.2.2.2.2.2.2.2.2.2.2.2.2.2.2.2.2.2.2.2.2.2.2.2.2.2.2.2.2.2.2.2.2.2.2.2.2.2.2.2.2.2.2.2.2.2.2.2.2.2.2.2.2.2.2.2.2.2.2.2.2.2.2.2.2.2.2.2.2.2.2.2.2.2.2.2.2.2.2.2.2.2.2.2.2.2.2.2.2.2.2.2.2.2.2.2.2.2.2.2.1)
  sig := (h.2.2.2.2.2.2.2.2.2.2.2.2.2.2.2.2.2.2.2.2.2.2.2.2.2.2.2.2.2.2.2.2.2.2.2.2.2.2.2.2.2.2.2.2.2.2.2.2.2.2.2.2.2.2.2.2.2.2.2.2.2.2.2.2.2.2.2.2.2.2.2.2.2.2.2.2.2.2.2.2.2.2.2.2.2.2.2.2.2.2.2.2.2.2.2.2.2.2.2.2.2.2.2.2.2.2.2.2.2.2.2.2.2.2.2.2.2.2.2.2.2.2.2.2.2.2.2.2.2.2.2.2.2.2.2.2.2.2.2.2.2.2.2.2.2.2.2.2.2.2.2.2.2.2.2.2.2.2.2.2.2.2.2.2.2.2.2.2.2.2.2.2.2.2.2.2.2.2.2.2.2.2.2.2.2.2.2.2.2.2.2.2.2.2.2.2.2.2.2.2.2.2.2.2.2.2.2.2.2.2.2.2.2.2.2.2.2.2.2.2.1)
  tail := (h.2.2.2.2.2.2.2.2.2.2.2.2.2.2.2.2.2.2.2.2.2.2.2.2.2.2.2.2.2.2.2.2.2.2.2.2.2.2.2.2.2.2.2.2.2.2.2.2.2.2.2.2.2.2.2.2.2.2.2.2.2.2.2.2.2.2.2.2.2.2.2.2.2.2.2.2.2.2.2.2.2.2.2.2.2.2.2.2.2.2.2.2.2.2.2.2.2.2.2.2.2.2.2.2.2.2.2.2.2.2.2.2.2.2.2.2.2.2.2.2.2.2.2.2.2.2.2.2.2.2.2.2.2.2.2.2.2.2.2.2.2.2.2.2.2.2.2.2.2.2.2.2.2.2.2.2.2.2.2.2.2.2.2.2.2.2.2.2.2.2.2.2.2.2.2.2.2.2.2.2.2.2.2.2.2.2.2.2.2.2.2.2.2.2.2.2.2.2.2.2.2.2.2.2.2.2.2.2.2.2.2.2.2.2.2.2.2.2.2.2.2.1)
  zpsd := (h.2.2.2.2.2.2.2.2.2.2.2.2.2.2.2.2.2.2.2.2.2.2.2.2.2.2.2.2.2.2.2.2.2.2.2.2.2.2.2.2.2.2.2.2.2.2.2.2.2.2.2.2.2.2.2.2.2.2.2.2.2.2.2.2.2.2.2.2.2.2.2.2.2.2.2.2.2.2.2.2.2.2.2.2.2.2.2.2.2.2.2.2.2.2.2.2.2.2.2.2.2.2.2.2.2.2.2.2.2.2.2.2.2.2.2.2.2.2.2.2.2.2.2.2.2.2.2.2.2.2.2.2.2.2.2.2.2.2.2.2.2.2.2.2.2.2.2.2.2.2.2.2.2.2.2.2.2.2.2.2.2.2.2.2.2.2.2.2.2.2.2.2.2.2.2.2.2.2.2.2.2.2.2.2.2.2.2.2.2.2.2.2.2.2.2.2.2.2.2.2.2.2.2.2.2.2.2.2.2.2.2.2.2.2.2.2.2.2.2.2.2.2.1)
  zqp := (h.2.2.2.2.2.2.2.2.2.2.2.2.2.2.2.2.2.2.2.2.2.2.2.2.2.2.2.2.2.2.2.2.2.2.2.2.2.2.2.2.2.2.2.2.2.2.2.2.2.2.2.2.2.2.2.2.2.2.2.2.2.2.2.2.2.2.2.2.2.2.2.2.2.2.2.2.2.2.2.2.2.2.2.2.2.2.2.2.2.2.2.2.2.2.2.2.2.2.2.2.2.2.2.2.2.2.2.2.2.2.2.2.2.2.2.2.2.2.2.2.2.2.2.2.2.2.2.2.2.2.2.2.2.2.2.2.2.2.2.2.2.2.2.2.2.2.2.2.2.2.2.2.2.2.2.2.2.2.2.2.2.2.2.2.2.2.2.2.2.2.2.2.2.2.2.2.2.2.2.2.2.2.2.2.2.2.2.2.2.2.2.2.2.2.2.2.2.2.2.2.2.2.2.2.2.2.2.2.2.2.2.2.2.2.2.2.2.2.2.2.2.2.2.1)
  qpsd := (h.2.2.2.2.2.2.2.2.2.2.2.2.2.2.2.2.2.2.2.2.2.2.2.2.2.2.2.2.2.2.2.2.2.2.2.2.2.2.2.2.2.2.2.2.2.2.2.2.2.2.2.2.2.2.2.2.2.2.2.2.2.2.2.2.2.2.2.2.2.2.2.2.2.2.2.2.2.2.2.2.2.2.2.2.2.2.2.2.2.2.2.2.2.2.2.2.2.2.2.2.2.2.2.2.2.2.2.2.2.2.2.2.2.2.2.2.2.2.2.2.2.2.2.2.2.2.2.2.2.2.2.2.2.2.2.2.2.2.2.2.2.2.2.2.2.2.2.2.2.2.2.2.2.2.2.2.2.2.2.2.2.2.2.2.2.2.2.2.2.2.2.2.2.2.2.2.2.2.2.2.2.2.2.2.2.2.2.2.2.2.2.2.2.2.2.2.2.2.2.2.2.2.2.2.2.2.2.2.2.2.2.2.2.2.2.2.2.2.2.2.2.2.2.2.1)
  prs := (h.2.2.2.2.2.2.2.2.2.2.2.2.2.2.2.2.2.2.2.2.2.2.2.2.2.2.2.2.2.2.2.2.2.2.2.2.2.2.2.2.2.2.2.2.2.2.2.2.2.2.2.2.2.2.2.2.2.2.2.2.2.2.2.2.2.2.2.2.2.2.2.2.2.2.2.2.2.2.2.2.2.2.2.2.2.2.2.2.2.2.2.2.2.2.2.2.2.2.2.2.2.2.2.2.2.2.2.2.2.2.2.2.2.2.2.2.2.2.2.2.2.2.2.2.2.2.2.2.2.2.2.2.2.2.2.2.2.2.2.2.2.2.2.2.2.2.2.2.2.2.2.2.2.2.2.2.2.2.2.2.2.2.2.2.2.2.2.2.2.2.2.2.2.2.2.2.2.2.2.2.2.2.2.2.2.2.2.2.2.2.2.2.2.2.2.2.2.2.2.2.2.2.2.2.2.2.2.2.2.2.2.2.2.2.2.2.2.2.2.2.2.2.2.2.2.1)
  cnt := (h.2.2.2.2.2.2.2.2.2.2.2.2.2.2.2.2.2.2.2.2.2.2.2.2.2.2.2.2.2.2.2.2.2.2.2.2.2.2.2.2.2.2.2.2.2.2.2.2.2.2.2.2.2.2.2.2.2.2.2.2.2.2.2.2.2.2.2.2.2.2.2.2.2.2.2.2.2.2.2.2.2.2.2.2.2.2.2.2.2.2.2.2.2.2.2.2.2.2.2.2.2.2.2.2.2.2.2.2.2.2.2.2.2.2.2.2.2.2.2.2.2.2.2.2.2.2.2.2.2.2.2.2.2.2.2.2.2.2.2.2.2.2.2.2.2.2.2.2.2.2.2.2.2.2.2.2.2.2.2.2.2.2.2.2.2.2.2.2.2.2.2.2.2.2.2.2.2.2.2.2.2.2.2.2.2.2.2.2.2.2.2.2.2.2.2.2.2.2.2.2.2.2.2.2.2.2.2.2.2.2.2.2.2.2.2.2.2.2.2.2.2.2.2.2.2.2.1)
  blk := (h.2.2.2.2.2.2.2.2.2.2.2.2.2.2.2.2.2.2.2.2.2.2.2.2.2.2.2.2.2.2.2.2.2.2.2.2.2.2.2.2.2.2.2.2.2.2.2.2.2.2.2.2.2.2.2.2.2.2.2.2.2.2.2.2.2.2.2.2.2.2.2.2.2.2.2.2.2.2.2.2.2.2.2.2.2.2.2.2.2.2.2.2.2.2.2.2.2.2.2.2.2.2.2.2.2.2.2.2.2.2.2.2.2.2.2.2.2.2.2.2.2.2.2.2.2.2.2.2.2.2.2.2.2.2.2.2.2.2.2.2.2.2.2.2.2.2.2.2.2.2.2.2.2.2.2.2.2.2.2.2.2.2.2.2.2.2.2.2.2.2.2.2.2.2.2.2.2.2.2.2.2.2.2.2.2.2.2.2.2.2.2.2.2.2.2.2.2.2.2.2.2.2.2.2.2.2.2.2.2.2.2.2.2.2.2.2.2.2.2.2.2.2.2.2.2.2.2.1)
  fin := (h.2.2.2.2.2.2.2.2.2.2.2.2.2.2.2.2.2.2.2.2.2.2.2.2.2.2.2.2.2.2.2.2.2.2.2.2.2.2.2.2.2.2.2.2.2.2.2.2.2.2.2.2.2.2.2.2.2.2.2.2.2.2.2.2.2.2.2.2.2.2.2.2.2.2.2.2.2.2.2.2.2.2.2.2.2.2.2.2.2.2.2.2.2.2.2.2.2.2.2.2.2.2.2.2.2.2.2.2.2.2.2.2.2.2.2.2.2.2.2.2.2.2.2.2.2.2.2.2.2.2.2.2.2.2.2.2.2.2.2.2.2.2.2.2.2.2.2.2.2.2.2.2.2.2.2.2.2.2.2.2.2.2.2.2.2.2.2.2.2.2.2.2.2.2.2.2.2.2.2.2.2.2.2.2.2.2.2.2.2.2.2.2.2.2.2.2.2.2.2.2.2.2.2.2.2.2.2.2.2.2.2.2.2.2.2.2.2.2.2.2.2.2.2.2.2.2.2.2.1)
lemma step0 (h : Facts) (b : NB (i_f1 h).lam) : NB (i_f0 h).lam := step (glob h) (i_a0 h) (i_f0 h) (i_a1 h) (i_f1 h) (s := 0) (U := Uv 0 0) (U' := Uv 0 1) (Q := Qv 0) (h.2.2.2.2.2.2.2.2.2.2.2.2.2.2.2.2.2.2.2.2.2.2.2.2.2.2.2.2.2.2.2.2.2.2.2.2.2.2.2.2.2.2.2.2.2.2.2.2.2.2.2.2.2.2.2.2.2.2.2.2.2.2.2.2.2.2.2.2.2.2.2.2.2.2.2.2.2.2.2.2.2.2.2.2.2.2.2.2.2.2.2.2.2.2.2.2.2.2.2.2.2.2.2.2.2.2.2.2.2.2.2.2.2.2.2.2.2.2.2.2.2.2.2.2.2.2.2.2.2.2.2.2.2.2.2.2.2.2.2.2.2.2.2.2.2.2.2.2.2.2.2.2.2.2.2.2.2.2.2.2.2.2.2.2.2.2.2.2.2.2.2.2.2.2.2.2.2.2.2.2.2.2.2.2.2.2.2.2.2.2.2.2.2.2.2.2.2.2.2.2.2.2.2.2.2.2.2.2.2.2.2.2.2.2.2.2.2.2.2.2.2.2.2.2.2.2.2.2.2.1) (h.2.2.2.2.2.2.2.2.2.2.2.2.2.2.2.2.2.2.2.2.2.2.2.2.2.2.2.2.2.2.2.2.2.2.2.2.2.2.2.2.2.2.2.2.2.2.2.2.2.2.2.2.2.2.2.2.2.2.2.2.2.2.2.2.2.2.2.2.2.2.2.2.2.2.2.2.2.2.2.2.2.2.2.2.2.2.2.2.2.2.2.2.2.2.2.2.2.2.2.2.2.2.2.2.2.2.2.2.2.2.2.2.2.2.2.2.2.2.2.2.2.2.2.2.2.2.2.2.2.2.2.2.2.2.2.2.2.2.2.2.2.2.2.2.2.2.2.2.2.2.2.2.2.2.2.2.2.2.2.2.2.2.2.2.2.2.2.2.2.2.2.2.2.2.2.2.2.2.2.2.2.2.2.2.2.2.2.2.2.2.2.2.2.2.2.2.2.2.2.2.2.2.2.2.2.2.2.2.2.2.2.2.2.2.2.2.2.2.2.2.2.2.2.2.2.2.2.2.2.2.1) (h.2.2.2.2.2.2.2.2.2.2.2.2.2.2.2.2.2.2.2.2.2.2.2.2.2.2.2.2.2.2.2.2.2.2.2.2.2.2.2.2.2.2.2.2.2.2.2.2.2.2.2.2.2.2.2.2.2.2.2.2.2.2.2.2.2.2.2.2.2.2.2.2.2.2.2.2.2.2.2.2.2.2.2.2.2.2.2.2.2.2.2.2.2.2.2.2.2.2.2.2.2.2.2.2.2.2.2.2.2.2.2.2.2.2.2.2.2.2.2.2.2.2.2.2.2.2.2.2.2.2.2.2.2.2.2.2.2.2.2.2.2.2.2.2.2.2.2.2.2.2.2.2.2.2.2.2.2.2.2.2.2.2.2.2.2.2.2.2.2.2.2.2.2.2.2.2.2.2.2.2.2.2.2.2.2.2.2.2.2.2.2.2.2.2.2.2.2.2.2.2.2.2.2.2.2.2.2.2.2.2.2.2.2.2.2.2.2.2.2.2.2.2.2.2.2.2.2.2.2.2.2.1) b
lemma step1 (h : Facts) (b : NB (i_f2 h).lam) : NB (i_f1 h).lam := …  -- left out, as it's much like another proof
lemma step2 (h : Facts) (b : NB (i_f3 h).lam) : NB (i_f2 h).lam := …  -- left out, as it's much like another proof
lemma step3 (h : Facts) (b : NB (i_f4 h).lam) : NB (i_f3 h).lam := …  -- left out, as it's much like another proof
lemma step4 (h : Facts) (b : NB (i_f5 h).lam) : NB (i_f4 h).lam := …  -- left out, as it's much like another proof
theorem main : Facts → Claim (3.387533) ∧ ¬Claim (3.435010) :=
  fun h => finish (glob h) (i_u h) (step0 h (step1 h (step2 h (step3 h (step4 h fun l k => nb_big (le_trans (h.2.2.2.2.2.2.2.2.2.2.2.2.2.2.2.2.2.2.2.2.2.2.2.2.2.2.2.2.2.2.2.2.2.2.2.2.2.2.2.2.2.2.2.2.2.2.2.2.2.2.2.2.2.2.2.2.2.2.2.2.2.2.2.2.2.2.2.2.2.2.2.2.2.2.2.2.2.2.2.2.2.2.2.2.2.2.2.2.2.2.2.2.2.2.2.2.2.2.2.2.2.2.2.2.2.2.2.2.2.2.2.2.2.2.2.2.2.2.2.2.2.2.2.2.2.2.2.2.2.2.2.2.2.2.2.2.2.2.2.2.2.2.2.2.2.2.2.2.2.2.2.2.2.2.2.2.2.2.2.2.2.2.2.2.2.2.2.2.2.2.2.2.2.2.2.2.2.2.2.2.2.2.2.2.2.2.2.2.2.2.2.2.2.2.2.2.2.2.2.2.2.2.2.2.2.2.2.2.2.2.2.2.2.2.2.2.2.2.2.2.2.2.2.2.2.2.2.2.2.2.2.2.2.2.2.2.2.2.2.2.2.2.2.2.1) k)))))) (h.2.2.2.2.2.2.2.2.2.2.2.2.2.2.2.2.2.2.2.2.2.2.2.2.2.2.2.2.2.2.2.2.2.2.2.2.2.2.2.2.2.2.2.2.2.2.2.2.2.2.2.2.2.2.2.2.2.2.2.2.2.2.2.2.2.2.2.2.2.2.2.2.2.2.2.2.2.2.2.2.2.2.2.2.2.2.2.2.2.2.2.2.2.2.2.2.2.2.2.2.2.2.2.2.2.2.2.2.2.2.2.2.2.2.2.2.2.2.2.2.2.2.2.2.2.2.2.2.2.2.2.2.2.2.2.2.2.2.2.2.2.2.2.2.2.2.2.2.2.2.2.2.2.2.2.2.2.2.2.2.2.2.2.2.2.2.2.2.2.2.2.2.2.2.2.2.2.2.2.2.2.2.2.2.2.2.2.2.2.2.2.2.2.2.2.2.2.2.2.2.2.2.2.2.2.2.2.2.2.2.2.2.2.2.2.2.2.2.2.2.2.2.2.2.2.2.2.2.2.2.2.2.2.2.2.2.2.2.2.2.2.2.2.2.2.1)
```
